# BeBS⁺ in a magnetic field: bounds proved in Lean

## Problem

I want rigorous lower and upper bounds on the ground-state energy of the ion BeBS⁺ (SMILES [Be+][B]=S) in a magnetic field, in hartree. The field is uniform, along z, and of strength 1.3 in atomic units (one unit is 235,052 tesla). It acts on the electrons' motion and on their spins, with g = 2, and the energy is the lowest over all spin states. Otherwise the Hamiltonian is the nonrelativistic Coulomb one, with fixed point nuclei, and the energy includes their repulsion. The Lean file below gives their positions in bohr.

## Result

The exact value is between -445.9875 and -440.300998. The bounds differ by 1.3% of the size of the lower one.

## The claim in Lean 4

```lean
import Mathlib

open MeasureTheory

abbrev Space := EuclideanSpace ℝ (Fin 3)

/-- `N` quantum particles: their masses, their potential energy, and a condition on their wave function. -/
structure Particles (N : ℕ) where
  mass : Fin N → ℝ
  potential : (Fin N → Space) → ℝ
  Allowed : ((Fin N → Space) → ℝ) → Prop

def Particles.IsState {N : ℕ} (S : Particles N) (ψ : (Fin N → Space) → ℝ) : Prop :=
  ContDiff ℝ (⊤ : ℕ∞) ψ ∧ HasCompactSupport ψ ∧ S.Allowed ψ ∧ ∫ x, ψ x ^ 2 = 1

noncomputable def kinetic {N : ℕ} (mass : Fin N → ℝ) (ψ : (Fin N → Space) → ℝ)
    (x : Fin N → Space) : ℝ :=
  ∑ i, ∑ k, fderiv ℝ ψ x (Pi.single i (EuclideanSpace.single k 1)) ^ 2 / (2 * mass i)

noncomputable def Particles.energy {N : ℕ} (S : Particles N) (ψ : (Fin N → Space) → ℝ) : ℝ :=
  ∫ x, (kinetic S.mass ψ x + S.potential x * ψ x ^ 2)

noncomputable def Particles.groundEnergy {N : ℕ} (S : Particles N) : ℝ :=
  sInf (S.energy '' {ψ | S.IsState ψ})

/-- The Pauli principle for electrons, of which the first `up` have spin up and the rest spin down. -/
def Pauli {N : ℕ} (up : ℕ) (ψ : (Fin N → Space) → ℝ) : Prop :=
  ∀ i j : Fin N, i ≠ j → (i.val < up ↔ j.val < up) → ∀ x, ψ (x ∘ Equiv.swap i j) = -ψ x

/-- The Coulomb energy of electrons at `x`, among nuclei given as (charge, position). -/
noncomputable def coulomb {N : ℕ} (nuclei : List (ℝ × Space)) (x : Fin N → Space) : ℝ :=
  ∑ i, ((∑ j ∈ Finset.Iio i, 1 / ‖x i - x j‖) - (nuclei.map fun n => n.1 / ‖x i - n.2‖).sum)

/-- The Coulomb repulsion of the nuclei, with each pair counted once. -/
noncomputable def nuclearRepulsion : List (ℝ × Space) → ℝ
  | [] => 0
  | n :: rest => (rest.map fun m => n.1 * m.1 / ‖n.2 - m.2‖).sum + nuclearRepulsion rest

/-- `N` electrons, `up` of them with spin up, among fixed nuclei. -/
noncomputable def molecule (N up : ℕ) (nuclei : List (ℝ × Space)) : Particles N where
  mass _ := 1
  potential x := coulomb nuclei x + nuclearRepulsion nuclei
  Allowed := Pauli up

/-- The same particles, with a further condition on their wave function. -/
def Particles.restrict {N : ℕ} (S : Particles N) (P : ((Fin N → Space) → ℝ) → Prop) : Particles N :=
  { S with Allowed := fun ψ => S.Allowed ψ ∧ P ψ }

/-- The same particles, with `V` added to their potential energy. -/
def Particles.perturb {N : ℕ} (S : Particles N) (V : (Fin N → Space) → ℝ) : Particles N :=
  { S with potential := fun x => S.potential x + V x }

/-- The energy levels, by the min-max principle. They are counted from 0, with multiplicity. -/
noncomputable def Particles.level {N : ℕ} (S : Particles N) (k : ℕ) : ℝ :=
  sInf {E | ∃ ψ : Fin (k + 1) → (Fin N → Space) → ℝ, ∀ c : Fin (k + 1) → ℝ, ∑ a, c a ^ 2 = 1 →
    S.IsState (∑ a, c a • ψ a) ∧ S.energy (∑ a, c a • ψ a) ≤ E}

noncomputable def mean {N : ℕ} (f ψ : (Fin N → Space) → ℝ) : ℝ :=
  ∫ x, f x * ψ x ^ 2

/-- The value of `A` in the ground state, or its least value if there are several: the lower limit of
`A ψ` as the energy of `ψ` tends to the lowest. -/
noncomputable def Particles.groundValue {N : ℕ} (S : Particles N) (A : ((Fin N → Space) → ℝ) → ℝ) : ℝ :=
  sSup {a | ∃ ε > 0, ∀ ψ, S.IsState ψ → S.energy ψ ≤ S.groundEnergy + ε → a ≤ A ψ}

/-- The lowest energy of particles of charge -1 in a magnetic field with vector potential `A`, without
their spins' energy. The wave function is complex. -/
noncomputable def Particles.magneticEnergy {N : ℕ} (S : Particles N) (A : Space → Space) : ℝ :=
  sInf {E | ∃ ψ : (Fin N → Space) → ℂ, ContDiff ℝ (⊤ : ℕ∞) ψ ∧ HasCompactSupport ψ ∧
    S.Allowed (fun x => (ψ x).re) ∧ S.Allowed (fun x => (ψ x).im) ∧ (∫ x, ‖ψ x‖ ^ 2) = 1 ∧
    E = ∫ x, ((∑ i, ∑ k, ‖fderiv ℝ ψ x (Pi.single i (EuclideanSpace.single k 1)) +
      Complex.I * (A (x i) k : ℝ) * ψ x‖ ^ 2 / (2 * S.mass i)) + S.potential x * ‖ψ x‖ ^ 2)}

/-- The lowest energy in a uniform field `B` along z, if `up` of the `N` electrons have spin along it. -/
noncomputable def energyInField (B : ℝ) (N up : ℕ) (nuclei : List (ℝ × Space)) : ℝ :=
  (molecule N up nuclei).magneticEnergy (fun r => !₂[-B * r 1 / 2, B * r 0 / 2, 0]) +
    B * ((up : ℝ) - (N : ℝ) / 2)

noncomputable def nuclei : List (ℝ × Space) :=
  [(4, !₂[-4.769, 0, 0]), (5, !₂[-1.4, 0, 0]), (16, !₂[1.63, 0, 0])]

noncomputable def quantity : ℝ :=
  ⨅ up : Fin 25, energyInField 1.3 24 up.val nuclei

def Claim (bound : ℝ) : Prop :=
  bound ≤ quantity
```

## Numerical facts

These assertions were checked in ball arithmetic. The proof assumes them, as the proposition `Facts` about exact real numbers, with their definitions in the namespace `Numerics`. A body of `...` stands for an array in the certificate.

```python
def sg(d: Nat) -> Real: return -1 if d == 1 else 1
@table(64)
def cm(n: Nat) -> Real: return 1 if n == 0 else (0 if n == 1 else (real(n) - 1) * cm(n - 2))
@table(40, 40)
def ch(n: Nat, k: Nat) -> Real: return choose(n, k)
@table(40, 20)
def hw(n: Nat, j: Nat) -> Real: return ch(n, 2 * j) * cm(2 * j)
def mo(n: Nat, m: Real, v: Real) -> Real: return 1 if n == 0 else sum(hw(n, j) * m ** (n - 2 * j) * v ** j for j in range(n // 2 + 1))
def gmom(d: Nat, n: Nat, c: Real, A: Real, b: Real, k: Real) -> Real:
    v = sg(d) / (2 * A)
    return sqrt(pi / A) * exp(k + v * b * b / 2) * mo(n, v * b - c, v)
def nucX(A: Nat) -> Real: return 1.63 if A == 0 else (-1.4 if A == 1 else -4.769)
def nucZ(A: Nat) -> Real: return 16 if A == 0 else (5 if A == 1 else 4)
def ga(d: Nat, g: Nat) -> Real: ...
def gx(g: Nat) -> Real: ...
def gp(g: Nat) -> Real: ...
def fg(f: Nat) -> Nat: ...
def fm(f: Nat) -> Nat: ...
def nG() -> Nat: ...
def nF() -> Nat: ...
def nFall() -> Nat: ...
def gc(d: Nat, g: Nat) -> Real: return gx(g) if d == 0 else 0
def gq(d: Nat, g: Nat) -> Real: return gp(g) if d == 1 else 0
def gb(d: Nat, g: Nat) -> Real: return 2 * ga(d, g) * gc(d, g) + gq(d, g)
def gk(d: Nat, g: Nat) -> Real: return -(ga(d, g) * gc(d, g) ** 2)
def opc(o: Nat, k: Nat, n: Nat, s: Real, a: Real, c: Real, p: Real, w: Real) -> Real:
    return ((1 if k == 2 else 0) if o == 0 else (real(n) if k == 1 else p if k == 2 else -2 * s * a if k == 3 else 0) if o == 1 else (c if k == 2 else 1 if k == 3 else 0) if o == 2 else
        s / 2 * (real(n) * (1 - real(n)) if k == 0 else -2 * p * real(n) if k == 1 else w * c * c - p * p + 2 * s * a * (2 * real(n) + 1) if k == 2 else 2 * w * c + 4 * s * a * p if k == 3 else w - 4 * a * a))
@table(3, nFall(), 4, 5)
def oc(d: Nat, f: Nat, o: Nat, k: Nat) -> Real: return opc(o, k, fm(f), sg(d), ga(d, fg(f)), gc(d, fg(f)), gq(d, fg(f)), 0 if d == 2 else 0.4225)
def sc_f(d: Nat, f: Nat, o: Nat, g: Nat, j: Nat) -> Real: return sum(oc(d, f, o, k) * (ch(fm(f) + k - 2, j) * (gc(d, g) - gc(d, fg(f))) ** (fm(f) + k - 2 - j)) for k in range(5))
@table(3, nF(), 4, nG(), 16)
def sc_t(d: Nat, f: Nat, o: Nat, g: Nat, j: Nat) -> Real: return sc_f(d, f, o, g, j) if g < nG() and f < nF() else 0
def sc(d: Nat, f: Nat, o: Nat, g: Nat, j: Nat) -> Real: return sc_t(d, f, o, g, j) if g < nG() and f < nF() else sc_f(d, f, o, g, j)
def ua(i: Nat) -> Real: ...
def ug(i: Nat) -> Nat: ...
def cxd(A: Nat) -> Real: ...
def wnx(r: Nat) -> Nat: ...
def wcx(r: Nat, u: Nat) -> Real: ...
def wax(r: Nat, u: Nat) -> Real: ...
def wxx(r: Nat, u: Nat) -> Real: ...
def wb(d: Nat, r: Nat) -> Real: ...
def wt(k: Nat, r: Nat) -> Real: ...
def nR(k: Nat) -> Nat: ...
def nAll() -> Nat: ...
def i1() -> Nat: ...
def eD(e: Nat) -> Nat: ...
def eI(e: Nat) -> Nat: ...
def eR(e: Nat) -> Nat: ...
def wi(d: Nat, r: Nat, i: Nat) -> Nat: ...
def nE(k: Nat) -> Nat: ...
def mi(g: Nat, h: Nat) -> Nat: ...
def mlim(g: Nat, h: Nat) -> Nat: ...
def mg(x: Nat) -> Nat: ...
def mh(x: Nat) -> Nat: ...
def mm(x: Nat) -> Nat: ...
def nMo() -> Nat: ...
def moz(x: Nat, k: Nat) -> Nat: ...
def eK(e: Nat) -> Nat: ...
def cx(A: Nat) -> Real: return nucX(A) if A < 3 else cxd(A)
@table(3, nAll())
def ux(d: Nat, i: Nat) -> Real: return cx(ug(i)) if d == 0 else 0
def wn(d: Nat, r: Nat) -> Nat: return wnx(r) if d == 0 else 1
def wc(d: Nat, r: Nat, u: Nat) -> Real: return wcx(r, u) if d == 0 else 1
def wa(d: Nat, r: Nat, u: Nat) -> Real: return wax(r, u) if d == 0 else wb(d, r)
def wx(d: Nat, r: Nat, u: Nat) -> Real: return wxx(r, u) if d == 0 else 0
def Mo0(g: Nat, h: Nat, m: Nat, e: Nat) -> Real:
    d = eD(e)
    i = eI(e)
    r = eR(e)
    A = ga(d, g) + ga(d, h) + ua(i)
    b = sg(d) * gb(d, g) + gb(d, h) + 2 * ua(i) * ux(d, i)
    k = gk(d, g) + gk(d, h) - ua(i) * ux(d, i) ** 2
    return sum(wc(d, r, u) * gmom(d, m, gc(d, g), A + wa(d, r, u), b + 2 * wa(d, r, u) * wx(d, r, u), k - wa(d, r, u) * wx(d, r, u) ** 2) for u in range(wn(d, r)))
@table(nMo(), nE(0))
def Mo1(x: Nat, e: Nat) -> Real: return Mo0(mg(x), mh(x), mm(x), e) if 0 < moz(x, eK(e)) else 0
def Mo(g: Nat, h: Nat, m: Nat, e: Nat) -> Real: return Mo1(mi(g, h) + m, e) if g < nG() and e < nE(0) and m < mlim(g, h) and mg(mi(g, h) + m) == g and mh(mi(g, h) + m) == h and mm(mi(g, h) + m) == m and 0 < moz(mi(g, h) + m, eK(e)) else Mo0(g, h, m, e)
def JJ(f: Nat, o: Nat, h: Nat, p: Nat, e: Nat) -> Real:
    return sum((0 if (oc(eD(e), f, o, k)) == 0 else (oc(eD(e), f, o, k)) * (sg(eD(e)) ** (fm(f) + k - 2) * sum((0 if (sc(eD(e), h, p, fg(f), j)) == 0 else (sc(eD(e), h, p, fg(f), j)) * (Mo(fg(f), fg(h), fm(f) + k - 2 + j, e))) for j in range(fm(h) + 3)))) for k in range(5))
def J2_f(f: Nat, o: Nat, h: Nat, p: Nat, e: Nat) -> Real: return JJ(f, o, h, p, e)
@table(nF(), 4, nF(), 4, nE(2))
def J2_t(f: Nat, o: Nat, h: Nat, p: Nat, e: Nat) -> Real: return J2_f(f, o, h, p, e) if f < nF() else 0
def J2(f: Nat, o: Nat, h: Nat, p: Nat, e: Nat) -> Real: return J2_t(f, o, h, p, e) if f < nF() else J2_f(f, o, h, p, e)
@table(2, 5, 3)
def top(O: Nat, s: Nat, d: Nat) -> Nat: return 0 if O == 0 else (3 if s == d else 0) if s < 3 else 0 if d == 2 else 1 if s == d + 3 else 2
@table(5)
def tw(s: Nat) -> Real: return 1 if s < 3 else 0.65
def nEE() -> Nat: ...
def eea(t: Nat) -> Real: ...
def eec(t: Nat) -> Real: ...
def eeps() -> Real: ...
def ucf(i: Nat) -> Real: ...
def udl() -> Real: ...
def pf(q: Nat, p: Nat, d: Nat) -> Nat: ...
def nP(q: Nat) -> Nat: ...
def PG(k: Nat, i: Nat, O: Nat, P: Nat, q: Nat, a: Nat, b: Nat) -> Real:
    return sum(wt(k, r) * sum(tw(s) * sum(tw(t) * (J2(pf(q, a, 0), top(O, s, 0), pf(q, b, 0), top(P, t, 0), wi(0, r, i)) * J2(pf(q, a, 1), top(O, s, 1), pf(q, b, 1), top(P, t, 1), wi(1, r, i)) * J2(pf(q, a, 2), top(O, s, 2), pf(q, b, 2), top(P, t, 2), wi(2, r, i))) for t in range(1 + 4 * P)) for s in range(1 + 4 * O)) for r in range(nR(k)))
def gN(z: Nat) -> Nat: ...
def gM(z: Nat) -> Nat: ...
def C0(z: Nat, i: Nat, s: Nat) -> Real: ...
def sG(z: Nat, s: Nat) -> Nat: ...
@table(nP(2), nP(2))
def US(a: Nat, b: Nat) -> Real: return PG(0, i1(), 0, 0, 2, a, b)
def ex(z: Nat, s: Nat) -> Real: return ga(0, sG(z, s))
def G0(z: Nat, s: Nat, t: Nat) -> Real: return US(s, t) if z < 2 else sqrt(pi / (ex(z, s) + ex(z, t))) ** 3 * sqrt(1 / (2 * (ex(z, s) + ex(z, t)))) ** ((z - 2) % 8 + (z - 2) % 8)
@table(26, 18, 18)
def G1(z: Nat, i: Nat, j: Nat) -> Real: return sum(C0(z, i, s) * sum(C0(z, j, t) * G0(z, s, t) for t in range(gM(z))) for s in range(gM(z)))
@table(26, 18, 18)
def GB(z: Nat, i: Nat, s: Nat) -> Real:
    return (1 if i == s else 0) - sum((sum(GB(z, j, t) * G1(z, i, t) for t in range(gN(z))) / sum(GB(z, j, u) * sum(GB(z, j, t) * G1(z, u, t) for t in range(gN(z))) for u in range(gN(z))) * GB(z, j, s) if j < i else 0) for j in range(gN(z)))
@table(26, 18)
def GD(z: Nat, j: Nat) -> Real: return sum(GB(z, j, u) * sum(GB(z, j, t) * G1(z, u, t) for t in range(gN(z))) for u in range(gN(z)))
@table(26, 18, nP(2))
def GC(z: Nat, i: Nat, s: Nat) -> Real: return sum(GB(z, i, t) / sqrt(GD(z, i)) * C0(z, t, s) for t in range(gN(z)))
enn = 20 / 3.369 + 64 / 6.399 + 80 / 3.03
def uf(d: Nat, k: Nat) -> Nat: ...
def uk(p: Nat, d: Nat) -> Nat: ...
def nUf() -> Nat: ...
def up(d: Nat, a: Nat, b: Nat) -> Nat: ...
def upA(d: Nat, x: Nat) -> Real: ...
def upb(d: Nat, x: Nat) -> Real: ...
def upg(d: Nat, x: Nat) -> Nat: ...
def upd(d: Nat, x: Nat) -> Nat: ...
def nUp(k: Nat) -> Nat: ...
@table(3, nUf(), nUf(), 8)
def pc(d: Nat, a: Nat, b: Nat, j: Nat) -> Real:
    f = uf(d, a)
    h = uf(d, b)
    return sg(d) ** fm(f) * exp(gk(d, fg(f)) + gk(d, fg(h))) * sum(ch(fm(f), s) * (0 - gc(d, fg(f))) ** (fm(f) - s) * (ch(fm(h), t) * (0 - gc(d, fg(h))) ** (fm(h) - t)) if s + t == j else 0 for s in range(fm(f) + 1) for t in range(fm(h) + 1))
def two0(k: Nat, s: Real, A: Real, b: Real, C: Real, c: Real, g: Real) -> Real:
    w = s / (2 * C)
    p = g / (2 * C)
    D = A - g * p / 2
    v = s / (2 * D)
    return p if k == 0 else w * c if k == 1 else w if k == 2 else v * (b + p * c) if k == 3 else v if k == 4 else sqrt(pi / C) * sqrt(pi / D) * exp(w * c * c / 2 + v * (b + p * c) * (b + p * c) / 2)
@table(2, nP(2), nP(2))
def UD(s: Nat, a: Nat, b: Nat) -> Real: return sum(GC(s, i, a) * GC(s, i, b) for i in range(gN(s)))
def UZ(a: Nat, b: Nat) -> Nat: ...
def UB(d: Nat, x: Nat, y: Nat, t: Nat, k: Nat) -> Real: return two0(k, sg(d), upA(d, x) + eea(t), upb(d, x), upA(d, y) + eea(t), upb(d, y), 2 * eea(t))
def ulim(k: Nat, d: Nat, x: Nat) -> Nat: ...
def usz(k: Nat, a: Nat) -> Nat: ...
def UE(d: Nat, x: Nat, y: Nat, t: Nat) -> Real:
    g = upg(d, x)
    h = upg(d, y)
    n = upd(d, y)
    return UB(d, g, h, t, 5) * sum(hw(n, j) * UB(d, 0, h, t, 2) ** j * sum(ch(n - 2 * j, i) * UB(d, 0, h, t, 0) ** i * UB(d, 0, h, t, 1) ** (n - 2 * j - i) * mo(upd(d, x) + i, UB(d, g, h, t, 3), UB(d, g, h, t, 4)) for i in range(n - 2 * j + 1)) for j in range(n // 2 + 1))
def repulsion() -> Real:
    @table(3, nUp(0), nUp(0), nEE(), 3)
    def Bt(d: Nat, x: Nat, y: Nat, t: Nat, k: Nat) -> Real: return UB(d, x, y, t, k + 3) if y < ulim(0, d, x) else 0
    def B(d: Nat, x: Nat, y: Nat, t: Nat, k: Nat) -> Real: return Bt(d, x, y, t, k) if y < ulim(0, d, x) else UB(d, x, y, t, k + 3)
    @table(3, nUp(0), nEE(), 3)
    def P(d: Nat, y: Nat, t: Nat, k: Nat) -> Real: return UB(d, 0, y, t, k)
    @table(3, nUp(1), nUp(1), nEE())
    def Et(d: Nat, x: Nat, y: Nat, t: Nat) -> Real:
        g = upg(d, x)
        h = upg(d, y)
        n = upd(d, y)
        return B(d, g, h, t, 2) * sum(hw(n, j) * P(d, h, t, 2) ** j * sum(ch(n - 2 * j, i) * P(d, h, t, 0) ** i * P(d, h, t, 1) ** (n - 2 * j - i) * mo(upd(d, x) + i, B(d, g, h, t, 0), B(d, g, h, t, 1)) for i in range(n - 2 * j + 1)) for j in range(n // 2 + 1)) if y < ulim(1, d, x) else 0
    def E0(d: Nat, x: Nat, y: Nat, t: Nat) -> Real: return Et(d, x, y, t) if y < ulim(1, d, x) else UE(d, x, y, t)
    def row(a: Nat, b: Nat) -> Real:
        @table(3, usz(0, a), nEE())
        def E1t(d: Nat, y: Nat, t: Nat) -> Real: return sum(pc(d, uk(a, d), uk(b, d), j) * E0(d, up(d, uk(a, d), uk(b, d)) + j, y, t) for j in range(fm(uf(d, uk(a, d))) + fm(uf(d, uk(b, d))) + 1)) if y < usz(2 + d, a) else 0
        def E1(d: Nat, y: Nat, t: Nat) -> Real: return E1t(d, y, t) if y < usz(2 + d, a) else sum(pc(d, uk(a, d), uk(b, d), j) * E0(d, up(d, uk(a, d), uk(b, d)) + j, y, t) for j in range(fm(uf(d, uk(a, d))) + fm(uf(d, uk(b, d))) + 1))
        @table(3, usz(1, a), usz(1, a), nEE())
        def E2(d: Nat, f: Nat, h: Nat, t: Nat) -> Real: return sum(pc(d, f, h, j) * E1(d, up(d, f, h) + j, t) for j in range(fm(uf(d, f)) + fm(uf(d, h)) + 1))
        return sum(0 if (UZ(a, b) == 0 or UZ(c, e) == 0) and (UZ(a, e) == 0 or UZ(c, b) == 0) else 4 / (1 + (real(1) if b == a else 0) + (real(1) if c == a else 0) + (real(1) if e == a else 0)) * (((UD(0, a, b) + UD(1, a, b)) * (UD(0, c, e) + UD(1, c, e)) - UD(0, a, e) * UD(0, c, b) - UD(1, a, e) * UD(1, c, b)) *
            sum(eec(t) * (E2(0, uk(c, 0), uk(e, 0), t) * E2(1, uk(c, 1), uk(e, 1), t) * E2(2, uk(c, 2), uk(e, 2), t)) for t in range(nEE()))) for c in range(a + 1) for e in range(a + 1))
    return sum(row(a, b) for a in range(nP(2)) for b in range(a + 1))
upper = enn + 600 * udl() + repulsion() / 2 + sum((UD(0, a, b) + UD(1, a, b)) * ((1 + 92 * eeps()) * PG(0, i1(), 0, 1, 2, a, b) + sum((0 if (-(nucZ(ug(i)) * ucf(i)) if ug(i) < 3 else 0) == 0 else (-(nucZ(ug(i)) * ucf(i)) if ug(i) < 3 else 0) * (PG(0, i, 0, 0, 2, a, b))) for i in range(nAll()))) + 0.65 * (UD(1, a, b) - UD(0, a, b)) * US(a, b) for a in range(nP(2)) for b in range(nP(2)))
assert show(upper) < -440.300998
def cmom(d: Nat, n: Nat, c: Real, A: Real, b: Real, q: Real, k: Real, ph: Nat) -> Real:
    v = sg(d) / (2 * A)
    z = cos(v * b * q)
    y = sin(v * b * q)
    return sqrt(pi / A) * exp(k + v * (b * b - q * q) / 2) * sum(ch(n, j) * (v * q) ** j * mo(n - j, v * b - c, v) * (z if (j + 3 * ph) % 4 == 0 else (-y if (j + 3 * ph) % 4 == 1 else (-z if (j + 3 * ph) % 4 == 2 else y))) for j in range(n + 1))
def gs(a: Real, c: Real, t: Real) -> Real: return exp(-(a * (t - c) ** 2))
assert all(0.001 < ga(d, fg(f)) for f in range(nFall()) for d in range(3))
def nV() -> Nat: ...
def nU() -> Nat: ...
def nS() -> Nat: ...
def nRs() -> Nat: ...
def nA() -> Nat: ...
def jz(f: Nat, h: Nat, k: Nat) -> Nat: ...
assert all(0 <= ua(i) and eD(wi(d, r, i)) == d and eR(wi(d, r, i)) == r and (eI(wi(d, r, i)) == i or (0 < d and ua(eI(wi(d, r, i))) == ua(i))) for i in range(nAll()) for r in range(nR(2)) for d in range(3))
assert all(0 <= wa(d, r, u) for r in range(nR(2)) for d in range(3) for u in range(wn(d, r)))
assert nR(0) == 1 and wt(0, 0) == 1 and wnx(0) == 1 and wcx(0, 0) == 1 and wax(0, 0) == 0 and wb(1, 0) == 0 and wb(2, 0) == 0
assert 0 < nR(2) and nR(1) <= nR(2) and nS() <= nU() and nU() <= nV() and nV() <= nAll() and i1() < nAll() and ua(i1()) == 0 and nRs() <= nU()
@table(nF(), nF(), nE(0))
def J0(f: Nat, h: Nat, e: Nat) -> Real: return JJ(f, 0, h, 0, e) if 0 < jz(f, h, eK(e)) else 0
@table(nF(), nF(), 4, nE(1))
def J1(f: Nat, h: Nat, p: Nat, e: Nat) -> Real: return JJ(f, 0, h, p, e) if 0 < jz(f, h, eK(e)) else 0
def td(i: Nat) -> Real: ...
def hcf(i: Nat) -> Real: ...
def ncf(i: Nat) -> Real: ...
def vcf(i: Nat) -> Real: ...
def nT() -> Nat: ...
def ta(t: Nat) -> Real: ...
def tc(t: Nat) -> Real: ...
def nH(t: Nat) -> Nat: ...
def ty(t: Nat, i: Nat) -> Real: ...
def fermi() -> Real: ...
def eps() -> Real: ...
def eta() -> Real: ...
def dlt() -> Real: ...
def epsW() -> Real: ...
def th(A: Nat) -> Real: ...
@table(nAll())
def uc(i: Nat) -> Real: return hcf(i) - (nucZ(ug(i)) * ncf(i) if ug(i) < 3 else 0)
@table(nAll())
def ur(i: Nat) -> Real: return uc(i) if i < nRs() else uc(i) - abs(uc(i)) * td(i)
@table(nAll())
def uv(i: Nat) -> Real: return uc(i) if i < nRs() else uc(i) - abs(uc(i)) / td(i)
kap = 1 - 200 * eps()
def tb(t: Nat, i: Nat) -> Real: return 2 * ta(t) * ua(i) / (2 * ta(t) - ua(i))
@table(nT(), nU())
def tn(t: Nat, i: Nat) -> Real: return ty(t, i) * sqrt(pi / (2 * ta(t) + tb(t, i))) ** 3 if i < nH(t) else 0
assert all(0 < ta(t) and 0 <= tc(t) and nH(t) <= nU() and all(0 < ua(i) and ua(i) < 2 * ta(t) for i in range(nH(t))) for t in range(nT()))
cW = sum(tc(t) * (sqrt(pi / (2 * ta(t) + 2 * ta(t))) ** 3 / 2 * sum(ty(t, i) * sum(ty(t, j) * (sqrt(pi / (tb(t, i) + tb(t, j))) ** 3 * gs(tb(t, i) * tb(t, j) / (tb(t, i) + tb(t, j)), ux(0, j), ux(0, i))) for j in range(nH(t))) for i in range(nH(t)))) for t in range(nT()))
assert all(ug(i) < nA() and 0 < td(i) for i in range(nU())) and all(0 < ua(nS() + i) for i in range(nU() - nS())) and sum(abs(uv(nS() + i)) / (2.7 * ua(nS() + i)) for i in range(nU() - nS())) * 8 <= eta()
def nK() -> Nat: ...
def ka(t: Nat) -> Real: ...
def kc(t: Nat) -> Real: ...
def nN() -> Nat: ...
def na(A: Nat, t: Nat) -> Real: ...
def nc(A: Nat, t: Nat) -> Real: ...
def rn(z: Nat) -> Nat: ...
def rp(z: Nat, k: Nat) -> Real: ...
def nSl() -> Nat: ...
def slab(j: Nat) -> Real: ...
def spi(A: Nat, j: Nat) -> Real: ...
def zn(z: Nat, b: Nat) -> Nat: return nU() if z < 3 else nEE() if z == 3 else (nT() if b == 0 else nK()) if z == 4 else (nAll() if b == 0 else 1) if z < 8 else nN() if z < 11 else nRs() if b == 0 else nV()
def za(z: Nat, b: Nat, j: Nat) -> Real: return ua(j) if z < 3 else eea(j) if z == 3 else (ta(j) if b == 0 else ka(j)) if z == 4 else (ua(j) if b == 0 else 0) if z < 8 else na(z - 8, j) if z < 11 else ua(j)
def zc(z: Nat, b: Nat, j: Nat) -> Real:
    return ((ncf(j) if ug(j) == z else 0) if z < 3 else eec(j) if z == 3 else (tc(j) if b == 0 else kc(j)) if z == 4 else ((ucf(j) if ug(j) == z - 5 else 0) if b == 0 else 1000000000) if z < 8 else
        nc(z - 8, j) if z < 11 else ((uc(j) if b == 0 else vcf(j)) if ug(j) == z - 11 else 0))
@table(11 + nA(), rn(0) + 2)
def rs(z: Nat, i: Nat) -> Real: return 0 if i == 0 else exp(rp(z, 0) + i * (rp(z, 1) + i * (rp(z, 2) + i * rp(z, 3))))
def rF_f(z: Nat, b: Nat, i: Nat) -> Real: return sum((0 if (zc(z, b, j)) == 0 else (zc(z, b, j)) * (exp(-(za(z, b, j) * rs(z, i))))) for j in range(zn(z, b)))
@table(11 + nA(), 2, rn(0) + 2)
def rF_t(z: Nat, b: Nat, i: Nat) -> Real: return rF_f(z, b, i) if i <= rn(z) else 0
def rF(z: Nat, b: Nat, i: Nat) -> Real: return rF_t(z, b, i) if i <= rn(z) else rF_f(z, b, i)
def rE_f(z: Nat, b: Nat, i: Nat) -> Real:
    return (rs(z, i + 1) - rs(z, i)) ** 2 / 8 * abs(sum((0 if (zc(z, b, j)) == 0 else (zc(z, b, j)) * (za(z, b, j) ** 2 * exp(-(za(z, b, j) * rs(z, i))))) for j in range(zn(z, b)))) + (rs(z, i + 1) - rs(z, i)) ** 3 * sum((0 if (abs(zc(z, b, j))) == 0 else (abs(zc(z, b, j))) * (za(z, b, j) ** 3 * exp(-(za(z, b, j) * rs(z, i))))) for j in range(zn(z, b))) if i < rn(z) else sum(abs(zc(z, b, j)) * (0 if za(z, b, j) == 0 else exp(-(za(z, b, j) * rs(z, i)))) for j in range(zn(z, b)))
@table(11 + nA(), 2, rn(0) + 2)
def rE_t(z: Nat, b: Nat, i: Nat) -> Real: return rE_f(z, b, i) if i <= rn(z) else 0
def rE(z: Nat, b: Nat, i: Nat) -> Real: return rE_t(z, b, i) if i <= rn(z) else rE_f(z, b, i)
def rL(z: Nat, b: Nat, i: Nat, c: Nat) -> Real: return rF(z, b, min(i + c, rn(z))) - rE(z, b, i)
def rH(z: Nat, b: Nat, i: Nat, c: Nat) -> Real: return rF(z, b, min(i + c, rn(z))) + rE(z, b, i)
def rep(z: Nat) -> Real: return eps() if z < 3 else eeps()
def rdl(z: Nat) -> Real: return dlt() if z == 0 else udl()
assert all(0 <= za(z, b, j) for z in range(11 + nA()) for b in range(2) for j in range(zn(z, b)))
assert all(0 < rep(z) and ((i < rn(z) and 0 <= rL(z, 0, i, 0) and 0 <= rL(z, 0, i, 1) and rs(z, i + 1) <= rep(z) ** 2) or (0 < rs(z, i) and all(1 / sqrt(rs(z, min(i + c, rn(z)))) <= rL(z, 0, i, c) + (rep(z) / rs(z, i + 1) if i < rn(z) else 0) for c in range(2)))) for z in range(4) for i in range(rn(z) + 1))
assert all(0 < rL(4 + z, 1, i, c) and rH(4 + z, 0, i, c) + 1 / rL(4 + z, 1, i, c) <= rdl(z) + ((3 - rs(4 + z, i + c) / rs(4 + z, i + 1)) / (2 * sqrt(rs(4 + z, i + 1))) if i < rn(4 + z) else 0) for z in range(4) for i in range(rn(4 + z) + 1) for c in range(2))
assert all(max(rH(11 + A, 0, i, c), -rL(11 + A, 0, i, c)) ** 2 <= rL(11 + A, 1, i, c) for A in range(nA()) for i in range(rn(11 + A) + 1) for c in range(2))
def modg(A: Nat) -> Nat: ...
@table(3, nSl() + 1)
def sdist(A: Nat, j: Nat) -> Real: return max(0, max(slab(j) - gx(modg(A)) if 0 < j else 0, gx(modg(A)) - slab(j + 1) if j < nSl() else 0)) ** 2
@table(3, rn(8) + 1)
def plo(A: Nat, i: Nat) -> Real: return min(rL(8 + A, 0, i, 0), rL(8 + A, 0, i, 1))
assert all(sum(spi(A, j) for A in range(3)) <= 1 and all(0 < spi(A, j) and all((i < rn(8 + A) and rs(8 + A, i + 1) < sdist(A, j)) or 1 <= spi(A, j) * plo(A, i) for i in range(rn(8 + A) + 1)) for A in range(3)) for j in range(nSl() + 1))
def nM() -> Nat: ...
def mx(m: Nat) -> Real: ...
def mw(m: Nat) -> Real: ...
def ra(r: Nat) -> Real: ...
def ry(d: Nat, r: Nat) -> Real: ...
def la(d: Nat) -> Real: ...
def lx() -> Real: ...
def gn(p: Nat, d: Nat) -> Nat: ...
def gt(p: Nat, d: Nat, i: Nat) -> Real: ...
def fo(f: Nat) -> Nat: ...
def ff(R: Nat) -> Nat: ...
def fR(R: Nat) -> Nat: ...
def nFR() -> Nat: ...
def gmax(d: Nat) -> Nat: ...
def fp(f: Nat) -> Nat: return 0 if f < 7 else 1
def fr(f: Nat) -> Nat: return nM() if f < 2 else nR(f - 1) if f < 4 else 1 if f < 6 else nS() if f == 6 else nU() if f == 7 else nH(f - 8)
def fn(f: Nat, r: Nat) -> Nat: return 1 if f < 2 else wnx(r) if f < 4 else 1
def fc(f: Nat, r: Nat, u: Nat) -> Real:
    return ((mw(r) if f == 0 else mw(r) * (ra(r) - 0.65)) if f < 2 else wt(f - 1, r) * wcx(r, u) if f < 4 else 1 if f < 6 else uv(r) if f == 6 else
        hcf(r) - sum(tc(t) * tn(t, r) for t in range(nT())) if f == 7 else tn(f - 8, r))
def fa(d: Nat, f: Nat, r: Nat, u: Nat) -> Real: return ra(r) if f < 2 else wa(d, r, u) if f < 4 else la(d) if f == 4 else 2 * la(d) if f == 5 else ua(r)
def fx(d: Nat, f: Nat, r: Nat, u: Nat) -> Real: return (mx(r) if d == 0 else ry(d, r)) if f < 2 else 0 if 0 < d else wxx(r, u) if f < 4 else lx() if f < 6 else ux(0, r)
def kant(x: Real, y: Real) -> Real:
    m = min((x + y) / 2, min(x, y) + 0.99)
    return exp(m) * (x - m + 1)
def enc(p: Nat, d: Nat, b: Nat, i: Nat, a: Real, c: Real) -> Real:
    t = gt(p, d, i)
    g = gs(a, c, t)
    return (1 if a == 0 else (0 if i == gn(p, d) or (d == 0 and i == 0) else min(kant(-(a * (t - c) ** 2), -(a * (gt(p, d, i - 1) - c) ** 2)), kant(-(a * (t - c) ** 2), -(a * (gt(p, d, i + 1) - c) ** 2)))) if b == 0 else
        max(g * exp(a * max((t - gt(p, d, i - 1)) ** 2, (gt(p, d, i + 1) - t) ** 2) / 4), 1 if (i == gn(p, d) and t < c) or (d == 0 and i == 0 and c < t) else 0))
assert all(0 <= fa(1, f, r, 0) and 0 <= fa(2, f, r, 0) and ff(fo(f) + r) == f and fR(fo(f) + r) == r and all(0 <= fa(0, f, r, u) for u in range(fn(f, r))) for f in range(8 + nT()) for r in range(fr(f)))
assert all(0 < gn(p, d) and (d == 0 or gt(p, d, 0) == 0) for p in range(2) for d in range(3))
def XSum_f(s: Nat, b: Nat, i: Nat, R: Nat) -> Real: return sum((0 if (max(0, fc(ff(R), fR(R), u) if s == 0 else -fc(ff(R), fR(R), u))) == 0 else (max(0, fc(ff(R), fR(R), u) if s == 0 else -fc(ff(R), fR(R), u))) * (enc(fp(ff(R)), 0, b, i, fa(0, ff(R), fR(R), u), fx(0, ff(R), fR(R), u)))) for u in range(fn(ff(R), fR(R))))
@table(2, 2, gmax(0), nFR())
def XSum_t(s: Nat, b: Nat, i: Nat, R: Nat) -> Real: return XSum_f(s, b, i, R) if i <= gn(fp(ff(R)), 0) else 0
def XSum(s: Nat, b: Nat, i: Nat, R: Nat) -> Real: return XSum_t(s, b, i, R) if i <= gn(fp(ff(R)), 0) else XSum_f(s, b, i, R)
@table(2, 2, gmax(1), nFR())
def YS(d: Nat, b: Nat, i: Nat, R: Nat) -> Real: return (enc(fp(ff(R)), d + 1, b, i, fa(d + 1, ff(R), fR(R), 0), fx(d + 1, ff(R), fR(R), 0)) + enc(fp(ff(R)), d + 1, b, i, fa(d + 1, ff(R), fR(R), 0), -fx(d + 1, ff(R), fR(R), 0))) / 2
def YZ_f(b: Nat, j: Nat, k: Nat, R: Nat) -> Real: return YS(0, b, j, R) * YS(1, b, k, R)
@table(2, gmax(2), gmax(2), nFR())
def YZ_t(b: Nat, j: Nat, k: Nat, R: Nat) -> Real: return YZ_f(b, j, k, R) if j < gmax(2) else 0
def YZ(b: Nat, j: Nat, k: Nat, R: Nat) -> Real: return YZ_t(b, j, k, R) if j < gmax(2) else YZ_f(b, j, k, R)
@table(2, 2, gmax(0), 8 + nT())
def XZ(s: Nat, b: Nat, i: Nat, f: Nat) -> Nat: return 0 if sum(XSum(s, b, i, fo(f) + r) for r in range(fr(f))) <= 0 else 1
def half(s: Nat, b: Nat, f: Nat, i: Nat, j: Nat, k: Nat) -> Real:
    o = fo(f)
    return 0 if XZ(s, b, i, f) == 0 else sum(XSum(s, b, i, o + r) * YZ(b, j, k, o + r) for r in range(fr(f)))
def hi(f: Nat, i: Nat, j: Nat, k: Nat) -> Real: return half(0, 1, f, i, j, k) - half(1, 0, f, i, j, k)
def lo(f: Nat, i: Nat, j: Nat, k: Nat) -> Real: return half(0, 0, f, i, j, k) - half(1, 1, f, i, j, k)
assert all(hi(0, i, j, k) + 0.9 * (1 - 2 * lo(4, i, j, k) + hi(5, i, j, k)) + eta() <= kap and 0 < lo(3, i, j, k) and hi(3, i, j, k) <= epsW() * lo(2, i, j, k) and 1 / lo(3, i, j, k) <= lo(1, i, j, k) + 0.9 * (0.65 * (1 - 2 * hi(4, i, j, k) + lo(5, i, j, k)) - (la(0) + la(1)) / 2 * (1 - lo(4, i, j, k))) + lo(6, i, j, k) for i in range(gn(0, 0) + 1) for j in range(gn(0, 1) + 1) for k in range(gn(0, 2) + 1))
@table(gn(1, 0) + 1, gn(1, 1) + 1, nT() + 1)
def HT(i: Nat, j: Nat, t: Nat) -> Real: return hi(7 + t, i, j, 0)
def hcut(i: Nat, j: Nat, t: Nat) -> Real: return max(0, min(1, (HT(i, j, t + 1) + HT(i + 1, j + 1, t + 1)) / 2))
assert all(0.65 + fermi() + HT(i + a, j + b, 0) + sum(tc(t) * (hcut(i, j, t) ** 2 / 2 + (1 - hcut(i, j, t)) * HT(i + a, j + b, t + 1)) for t in range(nT())) <= 0 for i in range(gn(1, 0)) for j in range(gn(1, 1)) for a in range(2) for b in range(2))
def nB(q: Nat) -> Nat: ...
def ba(q: Nat, n: Nat) -> Nat: ...
def bg(q: Nat, n: Nat, d: Nat) -> Nat: ...
def cp(q: Nat, n: Nat, j: Nat) -> Nat: ...
def hn(a: Nat) -> Nat: ...
def hm(a: Nat, j: Nat) -> Nat: ...
def hz(a: Nat, j: Nat) -> Real: ...
def mp(m: Nat, d: Nat) -> Nat: ...
def nHa() -> Nat: ...
def nL() -> Nat: ...
def nFrame(k: Nat, q: Nat) -> Nat: ...
def Zf(k: Nat, q: Nat, j: Nat, n: Nat) -> Real: ...
@table(nHa(), nHa())
def hG(a: Nat, b: Nat) -> Real: return sum(hz(a, i) * sum(hz(b, j) * prod(sg(d) ** mp(hm(a, i), d) * (cm(mp(hm(a, i), d) + mp(hm(b, j), d)) * sg(d) ** ((mp(hm(a, i), d) + mp(hm(b, j), d)) // 2)) for d in range(3)) for j in range(hn(b))) for i in range(hn(a)))
@table(nHa(), 16)
def hc(a: Nat, j: Nat) -> Real: return hz(a, j) / sqrt(hG(a, a))
assert all(pf(q, p, d) < nFall() for q in range(3) for p in range(nP(q)) for d in range(3))
assert all(cp(q, n, j) < nP(q) and mp(hm(ba(q, n), j), 2) % 2 == q and all(fg(pf(q, cp(q, n, j), d)) == bg(q, n, d) and fm(pf(q, cp(q, n, j), d)) == mp(hm(ba(q, n), j), d) for d in range(3)) for q in range(2) for n in range(nB(q)) for j in range(hn(ba(q, n))))
def PGr(r: Nat, i: Nat, O: Nat, P: Nat, q: Nat, a: Nat, b: Nat) -> Real: return sum(tw(s) * sum(tw(t) * (J2(pf(q, a, 0), top(O, s, 0), pf(q, b, 0), top(P, t, 0), wi(0, r, i)) * J2(pf(q, a, 1), top(O, s, 1), pf(q, b, 1), top(P, t, 1), wi(1, r, i)) * J2(pf(q, a, 2), top(O, s, 2), pf(q, b, 2), top(P, t, 2), wi(2, r, i))) for t in range(1 + 4 * P)) for s in range(1 + 4 * O))
def PG0(k: Nat, i: Nat, q: Nat, a: Nat, b: Nat) -> Real: return sum(wt(k, r) * (J0(pf(q, a, 0), pf(q, b, 0), wi(0, r, i)) * J0(pf(q, a, 1), pf(q, b, 1), wi(1, r, i)) * J0(pf(q, a, 2), pf(q, b, 2), wi(2, r, i)) if 0 < jz(pf(q, a, 0), pf(q, b, 0), eK(wi(0, r, i))) and 0 < jz(pf(q, a, 1), pf(q, b, 1), eK(wi(1, r, i))) and 0 < jz(pf(q, a, 2), pf(q, b, 2), eK(wi(2, r, i))) else PGr(r, i, 0, 0, q, a, b)) for r in range(nR(k)))
def PG1(k: Nat, i: Nat, q: Nat, a: Nat, b: Nat) -> Real:
    return sum(wt(k, r) * ((J1(pf(q, a, 0), pf(q, b, 0), 3, wi(0, r, i)) * J1(pf(q, a, 1), pf(q, b, 1), 0, wi(1, r, i)) + J1(pf(q, a, 0), pf(q, b, 0), 0, wi(0, r, i)) * J1(pf(q, a, 1), pf(q, b, 1), 3, wi(1, r, i)) + tw(3) * (J1(pf(q, a, 0), pf(q, b, 0), 1, wi(0, r, i)) * J1(pf(q, a, 1), pf(q, b, 1), 2, wi(1, r, i)) + J1(pf(q, a, 0), pf(q, b, 0), 2, wi(0, r, i)) * J1(pf(q, a, 1), pf(q, b, 1), 1, wi(1, r, i)))) * J1(pf(q, a, 2), pf(q, b, 2), 0, wi(2, r, i)) + J1(pf(q, a, 0), pf(q, b, 0), 0, wi(0, r, i)) * J1(pf(q, a, 1), pf(q, b, 1), 0, wi(1, r, i)) * J1(pf(q, a, 2), pf(q, b, 2), 3, wi(2, r, i)) if 0 < jz(pf(q, a, 0), pf(q, b, 0), eK(wi(0, r, i))) and 0 < jz(pf(q, a, 1), pf(q, b, 1), eK(wi(1, r, i))) and 0 < jz(pf(q, a, 2), pf(q, b, 2), eK(wi(2, r, i))) else PGr(r, i, 0, 1, q, a, b)) for r in range(nR(k)))
def PM_f(c: Nat, q: Nat, a: Nat, b: Nat) -> Real:
    return (PG(c // 2, i1(), 0, c % 2, q, a, b) if c < 4 else PG(c - 3, i1(), 1, 1, q, a, b) if c < 6 else sum(ur(i) * PG0(0, i, q, a, b) for i in range(nU())) if c == 6 else
        sum(uc(i) * PG1(1, i, q, a, b) if ug(i) == c - 7 else 0 for i in range(nRs())) if c < 7 + nA() else sum((0 if (vcf(i)) == 0 else (vcf(i)) * (PG0(1, i, q, a, b))) if ug(i) == c - 7 - nA() else 0 for i in range(nV())))
@table(7 + 2 * nA(), 2, nP(0), nP(0))
def PM_t(c: Nat, q: Nat, a: Nat, b: Nat) -> Real: return PM_f(c, q, a, b) if a < nP(q) and b < nP(q) else 0
def PM(c: Nat, q: Nat, a: Nat, b: Nat) -> Real: return PM_t(c, q, a, b) if a < nP(q) and b < nP(q) else PM_f(c, q, a, b)
def CM_f(c: Nat, q: Nat, a: Nat, b: Nat) -> Real: return sum(hc(ba(q, a), i) * sum(hc(ba(q, b), j) * PM(c, q, cp(q, a, i), cp(q, b, j)) for j in range(hn(ba(q, b)))) for i in range(hn(ba(q, a))))
@table(7 + 2 * nA(), 2, nB(0), nB(0))
def CM_t(c: Nat, q: Nat, a: Nat, b: Nat) -> Real: return CM_f(c, q, a, b) if a < nB(q) and b < nB(q) else 0
def CM(c: Nat, q: Nat, a: Nat, b: Nat) -> Real: return CM_t(c, q, a, b) if a < nB(q) and b < nB(q) else CM_f(c, q, a, b)
@table(7 + nA(), 2, nB(0), nB(0))
def CT(c: Nat, q: Nat, a: Nat, b: Nat) -> Real: return CM(c, q, a, b)
def zl(k: Nat, q: Nat, j: Nat) -> Nat: ...
@table(4 + nA(), 2, nB(0), nB(0))
def HZ(c: Nat, q: Nat, a: Nat, j: Nat) -> Real: return sum(Zf(1 if c == 2 else 0, q, j, n) * CT(c + 3, q, a, n) for n in range(zl(1 if c == 2 else 0, q, j)))
assert all(all(zl(k, q, j) <= nB(q) for j in range(nFrame(k, q))) and psd(nFrame(k, q), lambda i, j: (1 if i == j else 0) - sum(Zf(k, q, i, n) * HZ(k + 1, q, n, j) for n in range(zl(k, q, i)))) for k in range(2) for q in range(2))
def mb(d: Nat, c: Nat, e: Nat) -> Real: return 2 * ra(c) * mx(c) if d == 0 else -0.65 * mx(c) if d == 1 else sg(e) * 2 * ra(c) * ry(2, c)
def mq(d: Nat, c: Nat, e: Nat) -> Real: return sg(e) * 0.65 * ry(1, c) if d == 0 else sg(e) * -2 * ra(c) * ry(1, c) if d == 1 else 0
def mkk(d: Nat, c: Nat) -> Real: return -(ra(c) * (mx(c) if d == 0 else ry(d, c)) ** 2)
assert all(0 < mw(m) and 0.65 < ra(m) for m in range(nM()))
def cw(d: Nat, c: Nat, e: Nat, r: Nat, n: Nat, x: Real, A: Real, b: Real, q: Real, k: Real, ph: Nat) -> Real:
    return sum(wc(d, r, u) * cmom(d, n, x, ra(c) + A + wa(d, r, u), sg(d) * mb(d, c, e) + b + 2 * wa(d, r, u) * wx(d, r, u), q - sg(d) * mq(d, c, e), mkk(d, c) + k - wa(d, r, u) * wx(d, r, u) ** 2, ph) for u in range(wn(d, r)))
def glim(g: Nat) -> Nat: ...
def MP_f(d: Nat, c: Nat, g: Nat, n: Nat, r: Nat, p: Nat) -> Real: return cw(d, c, p if d == 2 else 0, r, n, gc(d, g), ga(d, g), gb(d, g), 0, gk(d, g), 0 if d == 2 else p)
@table(3, nM(), nG(), 13, nR(2), 2)
def MP_t(d: Nat, c: Nat, g: Nat, n: Nat, r: Nat, p: Nat) -> Real: return MP_f(d, c, g, n, r, p) if n < glim(g) else 0
def MP(d: Nat, c: Nat, g: Nat, n: Nat, r: Nat, p: Nat) -> Real: return MP_t(d, c, g, n, r, p) if n < glim(g) else MP_f(d, c, g, n, r, p)
def MF_f(d: Nat, c: Nat, f: Nat, o: Nat, r: Nat, p: Nat) -> Real: return sum((0 if (oc(d, f, o, k)) == 0 else (oc(d, f, o, k)) * (MP(d, c, fg(f), fm(f) + k - 2, r, p))) for k in range(5))
@table(3, nM(), nF(), 4, nR(2), 2)
def MF_t(d: Nat, c: Nat, f: Nat, o: Nat, r: Nat, p: Nat) -> Real: return MF_f(d, c, f, o, r, p) if f < nF() else 0
def MF(d: Nat, c: Nat, f: Nat, o: Nat, r: Nat, p: Nat) -> Real: return MF_t(d, c, f, o, r, p) if f < nF() else MF_f(d, c, f, o, r, p)
def cmul(p: Nat, a: Real, b: Real, c: Real, d: Real) -> Real: return a * c - b * d if p == 0 else a * d + b * c
def MH_f(q: Nat, m: Nat, p: Nat, a: Nat) -> Real:
    return sum(wt(2, r) * sum(tw(t) * (2 * cmul(p, MF(0, m, pf(q, a, 0), top(1, t, 0), r, 0), MF(0, m, pf(q, a, 0), top(1, t, 0), r, 1), MF(1, m, pf(q, a, 1), top(1, t, 1), r, 0), MF(1, m, pf(q, a, 1), top(1, t, 1), r, 1)) * (MF(2, m, pf(q, a, 2), top(1, t, 2), r, 0) + sg(q) * MF(2, m, pf(q, a, 2), top(1, t, 2), r, 1))) for t in range(5)) for r in range(nR(2)))
@table(2, nM(), 2, nP(0))
def MH_t(q: Nat, m: Nat, p: Nat, a: Nat) -> Real: return MH_f(q, m, p, a) if a < nP(q) else 0
def MH(q: Nat, m: Nat, p: Nat, a: Nat) -> Real: return MH_t(q, m, p, a) if a < nP(q) else MH_f(q, m, p, a)
@table(2, 2 * nM(), nB(0))
def MC(q: Nat, m: Nat, n: Nat) -> Real: return sum(hc(ba(q, n), j) * MH(q, m // 2, m % 2, cp(q, n, j)) for j in range(hn(ba(q, n))))
@table(2, 2 * nM(), nFrame(1, 0))
def MK(q: Nat, m: Nat, j: Nat) -> Real: return sum(Zf(1, q, j, n) * MC(q, m, n) for n in range(zl(1, q, j)))
def cc(d: Nat, c: Nat, e: Nat, b: Nat, h: Nat, r: Nat, ph: Nat) -> Real: return cw(d, c, e, r, 0, 0, ra(b), mb(d, b, h), mq(d, b, h), mkk(d, b), ph)
def CC_f(c: Nat, b: Nat, d: Nat, h: Nat, r: Nat, ph: Nat) -> Real: return cc(d, c, 0, b, h, r, ph)
@table(nM(), nM(), 2, 2, nR(2), 2)
def CC_t(c: Nat, b: Nat, d: Nat, h: Nat, r: Nat, ph: Nat) -> Real: return CC_f(c, b, d, h, r, ph) if b <= c else 0
def CC(c: Nat, b: Nat, d: Nat, h: Nat, r: Nat, ph: Nat) -> Real: return CC_t(c, b, d, h, r, ph) if b <= c else CC_f(c, b, d, h, r, ph)
def XY(c: Nat, b: Nat, h: Nat, r: Nat, ph: Nat) -> Real: return cmul(ph, CC(c, b, 0, h, r, 0), CC(c, b, 0, h, r, 1), CC(c, b, 1, h, r, 0), CC(c, b, 1, h, r, 1))
def ZZ_f(q: Nat, c: Nat, b: Nat, r: Nat) -> Real: return cc(2, c, 0, b, 0, r, 0) + cc(2, c, 1, b, 1, r, 0) + sg(q) * (cc(2, c, 0, b, 1, r, 0) + cc(2, c, 1, b, 0, r, 0))
@table(2, nM(), nM(), nR(2))
def ZZ_t(q: Nat, c: Nat, b: Nat, r: Nat) -> Real: return ZZ_f(q, c, b, r) if b <= c else 0
def ZZ(q: Nat, c: Nat, b: Nat, r: Nat) -> Real: return ZZ_t(q, c, b, r) if b <= c else ZZ_f(q, c, b, r)
def MM(q: Nat, m: Nat, p: Nat, n: Nat, s: Nat) -> Real:
    return sum(wt(2, r) * ((-2 if p < s else 2) * (XY(m, n, 0, r, (p + s) % 2) + sg(s) * XY(m, n, 1, r, (p + s) % 2)) * ZZ(q, m, n, r)) for r in range(nR(2)))
def md(m: Nat) -> Real: return mw(m) * (ra(m) - 0.65) / (16 * sqrt(pi / ra(m)) ** 3)
assert all(psd(nM() * 2, lambda i, j: ((1 - epsW()) / md(i // 2) if i == j else 0) - (0 if i < j else (real(1) if i == j else 2) * (MM(q, i // 2, i % 2, j // 2, j % 2) - sum(MK(q, i, k) * MK(q, j, k) for k in range(nFrame(1, q)))))) for q in range(2))
assert all(0 < GD(z, j) for z in range(26) for j in range(gN(z)))
def pm(a: Nat, b: Nat) -> Nat: ...
def nMon(k: Nat) -> Nat: ...
def nW() -> Nat: ...
def wl(w: Nat, k: Nat) -> Nat: ...
def AW(w: Nat, m: Nat, n: Nat) -> Real: ...
assert all(all(hm(l * l + m, j) < nMon(0) and mp(hm(l * l + m, j), 0) + mp(hm(l * l + m, j), 1) + mp(hm(l * l + m, j), 2) == l for j in range(hn(l * l + m))) and 0 < hG(l * l + m, l * l + m) and all((k == l and n == m) or hG(l * l + m, k * k + n) == 0 for k in range(nL()) for n in range(2 * k + 1)) for l in range(nL()) for m in range(2 * l + 1))
assert all(mp(pm(a, b), d) == mp(a, d) + mp(b, d) for a in range(nMon(0)) for b in range(nMon(0)) for d in range(3))
@table(3, 20, 20, 10)
def W1(d: Nat, m: Nat, n: Nat, j: Nat) -> Real: return hw(n, j) * sg(d) ** j * (cm(m + (n - 2 * j)) * sg(d) ** ((m + (n - 2 * j)) // 2))
@table(nMon(1), nMon(1), nL())
def W3(a: Nat, b: Nat, J: Nat) -> Real: return sum(W1(0, mp(a, 0), mp(b, 0), i) * W1(1, mp(a, 1), mp(b, 1), j) * W1(2, mp(a, 2), mp(b, 2), k) if i + j + k == J else 0 for i in range(mp(b, 0) // 2 + 1) for j in range(mp(b, 1) // 2 + 1) for k in range(mp(b, 2) // 2 + 1))
@table(nL() * nL(), nL() * nL(), 16, 16)
def hh(a: Nat, b: Nat, i: Nat, j: Nat) -> Real: return hc(a, i) * hc(b, j) * sg(1) ** mp(hm(a, i), 1)
@table(nL() * nL(), nL() * nL(), nL(), nMon(1))
def H2(b: Nat, d: Nat, J: Nat, a: Nat) -> Real: return sum((0 if (W3(a, pm(hm(b, i), hm(d, j)), J)) == 0 else (W3(a, pm(hm(b, i), hm(d, j)), J)) * (hh(b, d, i, j))) for i in range(hn(b)) for j in range(hn(d)))
def A4(a: Nat, b: Nat, c: Nat, d: Nat, J: Nat) -> Real: return sum(hh(a, c, i, j) * H2(b, d, J, pm(hm(a, i), hm(c, j))) for i in range(hn(a)) for j in range(hn(c)))
@table(nL() * nL(), nL() * nL(), nL(), nMon(1))
def H2z(b: Nat, d: Nat, J: Nat, a: Nat) -> Nat: return sum(0 if W3(a, pm(hm(b, i), hm(d, j)), J) == 0 else 1 for i in range(hn(b)) for j in range(hn(d)))
@table(nL() * nL(), nL() * nL(), nL(), nL() * nL(), nL() * nL())
def A4z(b: Nat, d: Nat, J: Nat, a: Nat, c: Nat) -> Nat: return sum(H2z(b, d, J, pm(hm(a, i), hm(c, j))) for i in range(hn(a)) for j in range(hn(c)))
@table(nW(), 2 * nL(), 2 * nL())
def AWz(w: Nat, m: Nat, n: Nat) -> Nat: return 0 if AW(w, m, n) == 0 else 1
@table(nW(), nL(), nL() * nL(), nL() * nL())
def HA(w: Nat, J: Nat, c: Nat, d: Nat) -> Real:
    return sum(0 if AWz(w, m, n) == 0 or A4z(wl(w, 1) * wl(w, 1) + n, d, J, wl(w, 0) * wl(w, 0) + m, c) == 0 else AW(w, m, n) * A4(wl(w, 0) * wl(w, 0) + m, wl(w, 1) * wl(w, 1) + n, c, d, J) for m in range(2 * wl(w, 0) + 1) for n in range(2 * wl(w, 1) + 1))
@table(nW(), nW(), nL())
def AA(w: Nat, v: Nat, J: Nat) -> Real: return sum(AW(v, m, n) * HA(w, J, wl(v, 0) * wl(v, 0) + m, wl(v, 1) * wl(v, 1) + n) for m in range(2 * wl(v, 0) + 1) for n in range(2 * wl(v, 1) + 1))
def m0n() -> Nat: ...
def m0q() -> Nat: ...
def m0nl() -> Nat: ...
def m0ol(a: Nat) -> Nat: ...
def m0om(a: Nat) -> Nat: ...
def m0orr(a: Nat) -> Nat: ...
def m0ix(l: Nat, m: Nat, r: Nat) -> Nat: ...
def m0oq(a: Nat) -> Nat: ...
def m0ci(a: Nat, s: Nat) -> Nat: ...
def m0hcl(l: Nat, m: Nat) -> Nat: ...
def m0hc3(l: Nat, m: Nat, i: Nat, j: Nat) -> Nat: ...
def m0lo(c: Nat) -> Nat: ...
def m0mx() -> Nat: ...
def m0R2(p: Nat, r: Nat, s: Nat) -> Real: ...
def m0xn(i: Nat, j: Nat) -> Nat: ...
def m0xc(i: Nat, j: Nat, u: Nat) -> Real: ...
def m0xj(i: Nat, j: Nat, u: Nat) -> Nat: ...
def m0nJ() -> Nat: ...
def m0cn(J: Nat) -> Nat: ...
def m0jw(J: Nat, c: Nat) -> Nat: ...
def m0jr(J: Nat, c: Nat) -> Nat: ...
def m0nRho() -> Nat: ...
def m0rl(p: Nat, k: Nat) -> Nat: ...
def m0R(p: Nat, r: Nat, s: Nat) -> Real: ...
def m0sh(l: Nat, s: Nat) -> Nat: ...
def m0shl(s: Nat) -> Nat: ...
def m0nSh() -> Nat: ...
def m0pi(l: Nat, s: Nat, t: Nat) -> Nat: ...
def m0pE(p: Nat) -> Nat: ...
def m0pd(p: Nat) -> Nat: ...
def m0nPi() -> Nat: ...
def m0se(e: Nat) -> Real: ...
def m0nSe() -> Nat: ...
def m0sed(e: Nat) -> Nat: ...
def m0ZQ(i: Nat, j: Nat, k: Nat, l: Nat) -> Real: ...
def m0ZT(i: Nat, j: Nat, k: Nat, l: Nat) -> Real: ...
def m0ZS(i: Nat, j: Nat, k: Nat, l: Nat) -> Real: ...
def m0w(i: Nat, j: Nat) -> Real: ...
def m0u(m: Nat, i: Nat) -> Real: ...
def m0o(i: Nat, j: Nat) -> Real: ...
def m0s(m: Nat) -> Real: ...
def m0F(k: Nat, a: Nat) -> Real: ...
def m0mu(k: Nat) -> Real: ...
m0N = m0n() + m0q()
assert m0nl() <= nL() and m0nl() <= 8
assert all(m0ol(a) < m0nl() and m0om(a) < 2 * m0ol(a) + 1 and m0orr(a) < gN(2 + m0ol(a)) and m0ix(m0ol(a), m0om(a), m0orr(a)) == a for a in range(m0N))
assert all(m0ix(l, m, r) < m0N and m0ol(m0ix(l, m, r)) == l and m0om(m0ix(l, m, r)) == m and m0orr(m0ix(l, m, r)) == r for l in range(m0nl()) for m in range(2 * l + 1) for r in range(gN(2 + l)))
assert all(0.001 < ex(2 + l, s) and ga(1, sG(2 + l, s)) == ex(2 + l, s) and ga(2, sG(2 + l, s)) == ex(2 + l, s) and gx(sG(2 + l, s)) == gx(modg(0)) and gp(sG(2 + l, s)) == gp(modg(0)) for l in range(m0nl()) for s in range(gM(2 + l)))
assert all(m0oq(a) < 2 and all(m0ci(a, s) < nB(m0oq(a)) and ba(m0oq(a), m0ci(a, s)) == m0ol(a) * m0ol(a) + m0om(a) and all(bg(m0oq(a), m0ci(a, s), d) == sG(2 + m0ol(a), s) for d in range(3)) for s in range(gM(2 + m0ol(a)))) for a in range(m0N))
assert all(m0pd(m0pi(l, s, m0sh(k, t))) == l + k and m0se(m0pE(m0pi(l, s, m0sh(k, t)))) == ex(2 + l, s) + ex(2 + k, t) for l in range(m0nl()) for s in range(gM(2 + l)) for k in range(m0nl()) for t in range(gM(2 + k)))
assert all(wl(m0jw(m0xj(i, j, u), c), k) < m0nl() and m0rl(m0jr(m0xj(i, j, u), c), k) == wl(m0jw(m0xj(i, j, u), c), k) for i in range(m0n()) for j in range(m0n()) for u in range(m0xn(i, j)) for c in range(m0cn(m0xj(i, j, u))) for k in range(2))
@table(nK() * nN())
def m0al(t: Nat) -> Real: return ka(t // nN()) + na(0, t % nN()) / 4
@table(nK() * nN())
def m0gm(t: Nat) -> Real: return 2 * ka(t // nN()) - na(0, t % nN()) / 2
@table(m0nSe(), m0nSe(), nK() * nN(), 2)
def m0T0(e: Nat, f: Nat, t: Nat, k: Nat) -> Real:
    C = m0se(f) + m0al(t)
    D = m0se(e) + m0al(t) - m0gm(t) * (m0gm(t) / (2 * C)) / 2
    return kc(t // nN()) * nc(0, t % nN()) * (sqrt(pi / C) * sqrt(pi / D)) ** 3 if k == 0 else sqrt(1 / (2 * D))
def m0T1_f(e: Nat, f: Nat, h: Nat, t: Nat) -> Real: return m0T0(e, f, t, 0) * m0T0(e, f, t, 1) ** (2 * h)
@table(m0nSe(), m0nSe(), 2 * m0nl() - 1, nK() * nN())
def m0T1_t(e: Nat, f: Nat, h: Nat, t: Nat) -> Real: return m0T1_f(e, f, h, t) if 2 * h <= m0sed(e) + m0sed(f) else 0
def m0T1(e: Nat, f: Nat, h: Nat, t: Nat) -> Real: return m0T1_t(e, f, h, t) if 2 * h <= m0sed(e) + m0sed(f) else m0T1_f(e, f, h, t)
@table(m0nPi(), nL(), nK() * nN())
def m0T2(p: Nat, J: Nat, t: Nat) -> Real: return (m0gm(t) / (2 * (m0se(m0pE(p)) + m0al(t)))) ** (m0pd(p) - 2 * J) * (1 / (2 * (m0se(m0pE(p)) + m0al(t)))) ** J
@table(m0nl(), m0nPi(), m0nPi())
def m0Rad(J: Nat, p: Nat, r: Nat) -> Real: return sum(m0T1(m0pE(p), m0pE(r), (m0pd(p) + m0pd(r)) // 2 - J, t) * m0T2(r, J, t) for t in range(nK() * nN())) if 2 * J <= m0pd(r) and (m0pd(p) + m0pd(r)) % 2 == 0 else 0
@table(m0nRho(), 16, 16)
def m0RP(p: Nat, s: Nat, t: Nat) -> Real: return sum(m0R(p, a, b) * GC(2 + m0rl(p, 0), a, s) * GC(2 + m0rl(p, 1), b, t) for a in range(gN(2 + m0rl(p, 0))) for b in range(gN(2 + m0rl(p, 1))))
def m0HR_f(p: Nat, J: Nat, c: Nat, d: Nat) -> Real: return sum(m0RP(p, s, t) * m0Rad(J, m0pi(m0rl(p, 0), s, c), m0pi(m0rl(p, 1), t, d)) for s in range(gM(2 + m0rl(p, 0))) for t in range(gM(2 + m0rl(p, 1))))
@table(m0nRho(), m0nl(), m0nSh(), m0nSh())
def m0HR_t(p: Nat, J: Nat, c: Nat, d: Nat) -> Real: return m0HR_f(p, J, c, d) if 2 * J <= m0rl(p, 1) + m0shl(d) and (m0rl(p, 0) + m0rl(p, 1) + m0shl(c) + m0shl(d)) % 2 == 0 else 0
def m0HR(p: Nat, J: Nat, c: Nat, d: Nat) -> Real: return m0HR_t(p, J, c, d) if 2 * J <= m0rl(p, 1) + m0shl(d) and (m0rl(p, 0) + m0rl(p, 1) + m0shl(c) + m0shl(d)) % 2 == 0 else m0HR_f(p, J, c, d)
@table(m0nRho(), m0nRho(), m0nl())
def m0RR(p: Nat, r: Nat, J: Nat) -> Real:
    return (sum(m0RP(r, s, t) * m0HR(p, J, m0sh(m0rl(r, 0), s), m0sh(m0rl(r, 1), t)) for s in range(gM(2 + m0rl(r, 0))) for t in range(gM(2 + m0rl(r, 1))))
        if 2 * J <= m0rl(p, 1) + m0rl(r, 1) and (m0rl(p, 0) + m0rl(r, 0) + (m0rl(p, 1) + m0rl(r, 1))) % 2 == 0 else 0)
@table(nW(), nW())
def m0AAz(w: Nat, v: Nat) -> Nat: return sum(0 if wl(w, 2) != wl(v, 2) and AA(w, v, J) == 0 else 1 for J in range(m0nl()))
def m0GJ0(a: Nat, b: Nat) -> Real: return sum(AA(m0jw(a, c), m0jw(b, d), J) * m0RR(m0jr(a, c), m0jr(b, d), J) for c in range(m0cn(a)) for d in range(m0cn(b)) for J in range(m0nl()))
@table(m0nJ(), m0nJ())
def m0GJ(a: Nat, b: Nat) -> Real: return 0 if sum(m0AAz(m0jw(a, c), m0jw(b, d)) for c in range(m0cn(a)) for d in range(m0cn(b))) == 0 else m0GJ0(a, b)
def m0W(i: Nat, j: Nat, k: Nat, l: Nat) -> Real: return sum(m0xc(i, j, u) * sum(m0xc(k, l, v) * m0GJ(m0xj(i, j, u), m0xj(k, l, v)) for v in range(m0xn(k, l))) for u in range(m0xn(i, j)))
def m0XJ(J: Nat, a: Nat, b: Nat) -> Real: return sum(AW(m0jw(J, c), m0om(a), m0om(b)) * m0R(m0jr(J, c), m0orr(a), m0orr(b)) if m0ol(a) == wl(m0jw(J, c), 0) and m0ol(b) == wl(m0jw(J, c), 1) else 0 for c in range(m0cn(J)))
@table(m0nJ(), m0nl(), 2 * m0nl(), m0nl(), 2 * m0nl())
def m0Xz(J: Nat, l: Nat, m: Nat, k: Nat, n: Nat) -> Nat: return sum(AWz(m0jw(J, c), m, n) if l == wl(m0jw(J, c), 0) and k == wl(m0jw(J, c), 1) else 0 for c in range(m0cn(J)))
def m0X(i: Nat, j: Nat, a: Nat, b: Nat) -> Real: return sum(0 if m0Xz(m0xj(i, j, u), m0ol(a), m0om(a), m0ol(b), m0om(b)) == 0 else m0xc(i, j, u) * m0XJ(m0xj(i, j, u), a, b) for u in range(m0xn(i, j)))
def m0X2(i: Nat, j: Nat, a: Nat, b: Nat) -> Real:
    return sum(0 if m0Xz(m0xj(i, j, u), m0ol(a), m0om(a), m0ol(b), m0om(b)) == 0 else m0xc(i, j, u) * sum(AW(m0jw(m0xj(i, j, u), c), m0om(a), m0om(b)) * m0R2(m0jr(m0xj(i, j, u), c), m0orr(a), m0orr(b)) if m0ol(a) == wl(m0jw(m0xj(i, j, u), c), 0) and m0ol(b) == wl(m0jw(m0xj(i, j, u), c), 1) else 0 for c in range(m0cn(m0xj(i, j, u)))) for u in range(m0xn(i, j)))
@table(m0q(), m0q())
def m0fl(m: Nat, k: Nat) -> Real: return m0s(m) / (2 * (m0s(m) ** 2 + m0s(k) ** 2))
def m0t0(k: Nat, i: Nat, j: Nat, m: Nat) -> Real: return m0X2(i, j, m0n() + m, k) if k < m0n() else (m0X(i, j, m0n() + m, k) + m0X(j, i, k, m0n() + m)) * m0fl(m, k - m0n())
assert all(0 < m0s(m) for m in range(m0q())) and all(0 < m0w(i, j) for i in range(m0n()) for j in range(m0n()))
def m0cl(m: Nat) -> Nat: return m0hcl(m0ol(m0n() + m), m0om(m0n() + m))
@table(m0N, m0n(), m0n())
def m0cl3(k: Nat, i: Nat, j: Nat) -> Nat: return m0hc3(m0ol(k), m0om(k), i, j)
assert all(m0lo(c + 1) <= m0q() and all(m0cl(m0lo(c) + m) == c for m in range(m0lo(c + 1) - m0lo(c))) for c in range(8)) and all(m0cl(m) < 8 and m0lo(m0cl(m)) <= m and m < m0lo(m0cl(m) + 1) for m in range(m0q()))
assert all(m0cl3(k, i, j) < 8 and m0cl3(k, j, i) == m0cl3(k, i, j) for k in range(m0N) for i in range(m0n()) for j in range(m0n()))
assert all(m0hcl(l, m) == m0hc3(k, r, i, j) or (sum(m0Xz(m0xj(i, j, u), l, m, k, r) for u in range(m0xn(i, j))) == 0 and sum(m0Xz(m0xj(j, i, u), k, r, l, m) for u in range(m0xn(j, i))) == 0) for i in range(m0n()) for j in range(m0n()) for l in range(m0nl()) for m in range(2 * l + 1) for k in range(m0nl()) for r in range(2 * k + 1))
@table(m0N, m0n(), m0n(), m0mx())
def m0tt(k: Nat, i: Nat, j: Nat, m: Nat) -> Real: return m0t0(k, i, j, m0lo(m0cl3(k, i, j)) + m) if m < m0lo(m0cl3(k, i, j) + 1) - m0lo(m0cl3(k, i, j)) else 0
@table(m0N, m0n(), m0n(), m0mx())
def m0ee(k: Nat, i: Nat, j: Nat, m: Nat) -> Real: return 2 * m0tt(k, i, j, m) - m0tt(k, j, i, m)
def m0Z(k: Nat, i: Nat, j: Nat, c: Nat, a: Nat, b: Nat) -> Real:
    s = m0cl3(k, i, j)
    return sum(m0tt(k, i, j, m) * m0tt(c, a, b, m) for m in range(m0lo(s + 1) - m0lo(s))) if s == m0cl3(c, a, b) else 0
def m0ZE(k: Nat, i: Nat, j: Nat, c: Nat, a: Nat, b: Nat) -> Real:
    s = m0cl3(k, i, j)
    return sum(m0ee(k, i, j, m) * m0ee(c, a, b, m) for m in range(m0lo(s + 1) - m0lo(s))) if s == m0cl3(c, a, b) else 0
@table(m0N, m0n(), m0n(), m0n())
def m0Y(p: Nat, q: Nat, r: Nat, s: Nat) -> Real: return sum(m0Z(r, q, x, p, s, x) for x in range(m0n()))
def m0Z3(p: Nat, q: Nat, r: Nat, s: Nat) -> Real: return (sum(m0ZE(s, x, q, p, x, r) for x in range(m0n())) - m0Y(p, q, s, r)) / 2 - m0Y(p, q, r, s)
def m0Z1(a: Nat, b: Nat) -> Real: return sum(2 * m0Z(b, x, y, a, x, y) - m0Z(b, x, y, a, y, x) for x in range(m0n()) for y in range(m0n()))
def m0ut(k: Nat, i: Nat, j: Nat, x: Nat) -> Real: return sum(m0u(m0lo(m0cl3(k, i, j)) + m, x) * m0tt(k, i, j, m) for m in range(m0lo(m0cl3(k, i, j) + 1) - m0lo(m0cl3(k, i, j))))
def m0UT(a: Nat, b: Nat) -> Real: return sum(2 * m0ut(a, x, b, x) - m0ut(a, b, x, x) for x in range(m0n()))
@table(m0n(), m0n())
def m0iw(i: Nat, j: Nat) -> Real: return 3 + 5.25 * (sum(m0w(i, x) for x in range(m0n())) / m0w(i, j) + sum(m0w(j, x) for x in range(m0n())) / m0w(j, i))
def m0LP(k: Nat, c: Nat) -> Real: return sum(m0iw(i, j) * m0Z(k, i, j, c, i, j) for i in range(m0n()) for j in range(m0n()))
def m0M(a: Nat, b: Nat) -> Real: return sum(m0F(k, a) * m0F(k, b) * m0mu(k) for k in range(m0N))
@table(m0n(), m0n(), m0n(), m0n())
def m0C2(p: Nat, q: Nat, r: Nat, s: Nat) -> Real:
    return (m0X(r, s, p, q) - m0W(p, q, r, s) / 2 - sum(m0Z(k, p, q, k, r, s) for k in range(m0N)) - m0Z3(p, q, r, s)
        - m0ZQ(r, s, p, q) - (-2 * m0ZT(s, p, q, r) - m0ZT(r, p, q, s)) - m0ZS(r, p, q, s))
def m0CP(p: Nat, q: Nat, r: Nat, s: Nat) -> Real: return m0C2(p, q, r, s) + m0C2(q, p, s, r)
def m0C1(a: Nat, b: Nat) -> Real:
    return (2 * m0UT(a, b) - m0Z1(a, b)
        - sum(m0ZQ(b, x, x, a) + m0ZQ(x, b, a, x) - 2 * m0ZQ(x, b, x, a) - 2 * m0ZQ(b, x, a, x) for x in range(m0n())) - sum(3 * m0ZT(x, a, x, b) for x in range(m0n()))
        - (sum(m0ZS(x, a, x, b) for x in range(m0n())) - sum(m0ZS(x, y, a, b) * m0o(x, y) for x in range(m0n()) for y in range(m0n())) - sum(m0ZS(b, a, x, y) * m0o(x, y) for x in range(m0n()) for y in range(m0n()))))
assert psd(m0n() * m0n(), lambda i, j: m0ZQ(i // m0n(), i % m0n(), j // m0n(), j % m0n()))
assert psd(m0n() * m0n(), lambda i, j: m0ZT(i // m0n(), i % m0n(), j // m0n(), j % m0n()))
assert psd(m0n() * m0n(), lambda i, j: m0ZS(i // m0n(), i % m0n(), j // m0n(), j % m0n()))
assert psd(m0n() * m0n(), lambda i, j: m0CP(i // m0n(), i % m0n(), j // m0n(), j % m0n()))
assert psd(m0N, lambda a, b: ((m0C1(a, b) if b < m0n() else 0) if a < m0n() else 2 * (m0s(a - m0n()) * m0u(a - m0n(), b) + m0UT(a, b) - m0Z1(a, b)) if b < m0n() else -m0LP(a, b) - (m0s(a - m0n()) ** 2 if a == b else real(0))) - m0M(a, b))
m0const = sum(2 * m0u(m, x) ** 2 for m in range(m0q()) for x in range(m0n())) + 4 * sum(abs(m0X(i, j, m0n() + m, k) + m0X(j, i, k, m0n() + m) - 2 * m0s(m) * (m0t0(k, i, j, m) if m0cl(m) == m0cl3(k, i, j) else 0) - 2 * m0Z3(m0n() + m, k, i, j)) for m in range(m0q()) for k in range(m0n()) for i in range(m0n()) for j in range(m0n())) + sum(4 * m0ZQ(i, j, i, j) - 2 * m0ZQ(i, j, j, i) for i in range(m0n()) for j in range(m0n())) + sum(m0ZS(i, j, k, l) * m0o(i, j) * m0o(k, l) for i in range(m0n()) for j in range(m0n()) for k in range(m0n()) for l in range(m0n()))
@table(2, nB(0), m0N)
def m0EC(q: Nat, n: Nat, a: Nat) -> Real: return sum(GC(2 + m0ol(a), m0orr(a), s) if m0oq(a) == q and m0ci(a, s) == n else 0 for s in range(gM(2 + m0ol(a))))
def m0FC(q: Nat, k: Nat, n: Nat) -> Real: return sum((0 if (m0F(k, a)) == 0 else (m0F(k, a)) * (m0EC(q, n, a))) for a in range(m0N))
def m1n() -> Nat: ...
def m1q() -> Nat: ...
def m1nl() -> Nat: ...
def m1ol(a: Nat) -> Nat: ...
def m1om(a: Nat) -> Nat: ...
def m1orr(a: Nat) -> Nat: ...
def m1ix(l: Nat, m: Nat, r: Nat) -> Nat: ...
def m1oq(a: Nat) -> Nat: ...
def m1ci(a: Nat, s: Nat) -> Nat: ...
def m1hcl(l: Nat, m: Nat) -> Nat: ...
def m1hc3(l: Nat, m: Nat, i: Nat, j: Nat) -> Nat: ...
def m1lo(c: Nat) -> Nat: ...
def m1mx() -> Nat: ...
def m1R2(p: Nat, r: Nat, s: Nat) -> Real: ...
def m1xn(i: Nat, j: Nat) -> Nat: ...
def m1xc(i: Nat, j: Nat, u: Nat) -> Real: ...
# Left out here: 67 repetitive lines, which define m1xj, m1nJ, m1cn, m1jw, m1jr, m1nRho, m1rl, m1R, m1sh, m1shl, m1nSh, m1pi and more.

def m1W(i: Nat, j: Nat, k: Nat, l: Nat) -> Real: return sum(m1xc(i, j, u) * sum(m1xc(k, l, v) * m1GJ(m1xj(i, j, u), m1xj(k, l, v)) for v in range(m1xn(k, l))) for u in range(m1xn(i, j)))
def m1XJ(J: Nat, a: Nat, b: Nat) -> Real: return sum(AW(m1jw(J, c), m1om(a), m1om(b)) * m1R(m1jr(J, c), m1orr(a), m1orr(b)) if m1ol(a) == wl(m1jw(J, c), 0) and m1ol(b) == wl(m1jw(J, c), 1) else 0 for c in range(m1cn(J)))
@table(m1nJ(), m1nl(), 2 * m1nl(), m1nl(), 2 * m1nl())
def m1Xz(J: Nat, l: Nat, m: Nat, k: Nat, n: Nat) -> Nat: return sum(AWz(m1jw(J, c), m, n) if l == wl(m1jw(J, c), 0) and k == wl(m1jw(J, c), 1) else 0 for c in range(m1cn(J)))
def m1X(i: Nat, j: Nat, a: Nat, b: Nat) -> Real: return sum(0 if m1Xz(m1xj(i, j, u), m1ol(a), m1om(a), m1ol(b), m1om(b)) == 0 else m1xc(i, j, u) * m1XJ(m1xj(i, j, u), a, b) for u in range(m1xn(i, j)))
# Left out here: 189 repetitive lines, which define m1X2, m1fl, m1t0, m1cl, m1cl3, m1tt, m1ee, m1Z, m1ZE, m1Y, m1Z3, m1Z1 and more.

def yv(k: Nat) -> Real: ...
def yc(q: Nat, k: Nat, n: Nat) -> Real: ...
def nu(k: Nat) -> Real: ...
KM = m0N + m1N + m2N
nFun = KM + nY()
@table(nFun)
def fmu(k: Nat) -> Real: return m0mu(k) if k < m0N else m1mu(k - m0N) if k < m0N + m1N else m2mu(k - (m0N + m1N)) if k < KM else yv(k - KM)
@table(2, nFun, nB(0))
def FC(q: Nat, k: Nat, n: Nat) -> Real: return m0FC(q, k, n) if k < m0N else m1FC(q, k - m0N, n) if k < m0N + m1N else m2FC(q, k - (m0N + m1N), n) if k < KM else yc(q, k - KM, n)
def fq(k: Nat) -> Nat: ...
assert all(0 < nu(k) and 0 <= fmu(k) + nu(k) and fq(k) < 2 and all(FC(1 - fq(k), k, n) == 0 for n in range(nB(1 - fq(k)))) for k in range(nFun))
@table(2, nFun, nB(0))
def FO(q: Nat, k: Nat, n: Nat) -> Real: return sum(FC(q, k, a) * CT(0, q, a, n) for a in range(nB(q)))
@table(2, nB(0), nB(0))
def DX(q: Nat, a: Nat, b: Nat) -> Real: return CM(2, q, a, b) - sum(HZ(0, q, a, k) * HZ(0, q, b, k) for k in range(nFrame(0, q)))
@table(2, nFun, nB(0))
def FD(q: Nat, k: Nat, a: Nat) -> Real: return sum(FC(q, k, b) * DX(q, a, b) for b in range(nB(q)))
@table(2, nY(), nY())
def YG(q: Nat, i: Nat, j: Nat) -> Real: return sum(FC(q, KM + j, n) * FO(q, KM + i, n) for n in range(nB(q)))
assert all(psd(nY(), lambda i, j: (1 if i == j else 0) - YG(q, i, j)) for q in range(2)) and all(0 <= yv(k) and YG(fq(KM + k), k, k) <= 1 for k in range(nY()))
assert all(0 < th(A) for A in range(nA() + 1)) and sum(th(A) for A in range(nA() + 1)) <= 1 and 0 < epsW() and epsW() < 1
@table(nFun)
def fmw(k: Nat) -> Real: return fmu(k) + fmu(k) ** 2 / nu(k)
def Bcc(q: Nat, i: Nat, j: Nat) -> Real:
    return kap * CM(1, q, i, j) + CM(6, q, i, j) + (0 if i < j else (real(1) if i == j else 2) * (sum(FO(q, k, i) * FO(q, k, j) * fmw(k) for k in range(nFun)))) - sum((CM(7 + nA() + A, q, i, j) - (0 if i < j else (real(1) if i == j else 2) * (sum(HZ(4 + A, q, i, k) * HZ(4 + A, q, j, k) for k in range(nFrame(0, q)))))) / th(A) for A in range(nA()))
def Btt(q: Nat, i: Nat, j: Nat) -> Real: return (1 / nu(i) if i == j else 0) - sum(FC(q, i, a) * FD(q, j, a) for a in range(nB(q))) / th(nA())
assert all(psd(nB(q) + nFun, lambda i, j: (Bcc(q, i, j) if j < nB(q) else 0) if i < nB(q) else -2 * fmu(i - nB(q)) / nu(i - nB(q)) * FO(q, i - nB(q), j) if j < nB(q) else Btt(q, i - nB(q), j - nB(q))) for q in range(2))
lower = enn + 24 * fermi() - 276 * dlt() - cW - m0const - m1const - m2const - sum(yv(k) + max(yv(k) - 1.3, 0) for k in range(nY()))
assert gN(0) == 17 and gN(1) == 7 and gM(0) == nP(2) and gM(1) == nP(2) and all(uk(p, d) < nUf() and uf(d, uk(p, d)) == pf(2, p, d) for p in range(nP(2)) for d in range(3))
assert all(upd(d, up(d, a, b) + j) == j and upA(d, upg(d, up(d, a, b) + j)) == ga(d, fg(uf(d, a))) + ga(d, fg(uf(d, b))) and upb(d, upg(d, up(d, a, b) + j)) == sg(d) * gb(d, fg(uf(d, a))) + gb(d, fg(uf(d, b))) for d in range(3) for a in range(nUf()) for b in range(nUf()) for j in range(fm(uf(d, a)) + fm(uf(d, b)) + 1))
assert all(0 < UZ(a, b) or (UD(0, a, b) == 0 and UD(1, a, b) == 0) for a in range(nP(2)) for b in range(nP(2)))
assert -445.9875 <= show(lower)
assert lower <= -20
```

## Proof

Comments that start with `-->` or `/->` are Lean's own output: what is new in the first goal and its hypotheses before the next tactic, apart from very long entries. In them, … is a subterm that hasn't changed since that goal or hypothesis was last shown.

```lean
open Numerics in
macro "uncache" : tactic => `(tactic| (split_ifs <;> rfl))
lemma sc_eq (d f o g j) : Numerics.sc d f o g j = Numerics.sc_f d f o g j := by unfold Numerics.sc Numerics.sc_t; /-> ⊢ (if g < Numerics.nG ∧ f < Numerics.nF then if g < Numerics.nG ∧ f < Numerics.nF then Numerics.sc_f d f o g j else 0 else Numerics.sc_f d f o g j) = Numerics.sc_f d f o g j -/ uncache
lemma J2_eq (f o h p e) : Numerics.J2 f o h p e = Numerics.J2_f f o h p e := by unfold Numerics.J2 Numerics.J2_t; /-> ⊢ (if f < Numerics.nF then if f < Numerics.nF then Numerics.J2_f f o h p e else 0 else Numerics.J2_f f o h p e) = Numerics.J2_f f o h p e -/ uncache
lemma rF_eq (z b i) : Numerics.rF z b i = Numerics.rF_f z b i := by unfold Numerics.rF Numerics.rF_t; /-> ⊢ (if i ≤ Numerics.rn z then if i ≤ Numerics.rn z then Numerics.rF_f z b i else 0 else Numerics.rF_f z b i) = Numerics.rF_f z b i -/ uncache
lemma rE_eq (z b i) : Numerics.rE z b i = Numerics.rE_f z b i := by unfold Numerics.rE Numerics.rE_t; /-> ⊢ (if i ≤ Numerics.rn z then if i ≤ Numerics.rn z then Numerics.rE_f z b i else 0 else Numerics.rE_f z b i) = Numerics.rE_f z b i -/ uncache
lemma XSum_eq (s b i R) : Numerics.XSum s b i R = Numerics.XSum_f s b i R := by unfold Numerics.XSum Numerics.XSum_t; /-> ⊢ (if i ≤ Numerics.gn (Numerics.fp (Numerics.ff R)) 0 then if i ≤ Numerics.gn (Numerics.fp (Numerics.ff R)) 0 then Numerics.XSum_f s b i R else 0 else Numerics.XSum_f s b i R) = Numerics.XSum_f s b i R -/ uncache
lemma YZ_eq (b j k R) : Numerics.YZ b j k R = Numerics.YZ_f b j k R := by unfold Numerics.YZ Numerics.YZ_t; /-> ⊢ (if j < Numerics.gmax 2 then if j < Numerics.gmax 2 then Numerics.YZ_f b j k R else 0 else Numerics.YZ_f b j k R) = Numerics.YZ_f b j k R -/ uncache
lemma PM_eq (c q a b) : Numerics.PM c q a b = Numerics.PM_f c q a b := by unfold Numerics.PM Numerics.PM_t; /-> ⊢ (if a < Numerics.nP q ∧ b < Numerics.nP q then if a < Numerics.nP q ∧ b < Numerics.nP q then Numerics.PM_f c q a b else 0 else Numerics.PM_f c q a b) = Numerics.PM_f c q a b -/ uncache
lemma CM_eq (c q a b) : Numerics.CM c q a b = Numerics.CM_f c q a b := by unfold Numerics.CM Numerics.CM_t; /-> ⊢ (if a < Numerics.nB q ∧ b < Numerics.nB q then if a < Numerics.nB q ∧ b < Numerics.nB q then Numerics.CM_f c q a b else 0 else Numerics.CM_f c q a b) = Numerics.CM_f c q a b -/ uncache
lemma MP_eq (d c g n r p) : Numerics.MP d c g n r p = Numerics.MP_f d c g n r p := by unfold Numerics.MP Numerics.MP_t; /-> ⊢ (if n < Numerics.glim g then if n < Numerics.glim g then Numerics.MP_f d c g n r p else 0 else Numerics.MP_f d c g n r p) = Numerics.MP_f d c g n r p -/ uncache
lemma MF_eq (d c f o r p) : Numerics.MF d c f o r p = Numerics.MF_f d c f o r p := by unfold Numerics.MF Numerics.MF_t; /-> ⊢ (if f < Numerics.nF then if f < Numerics.nF then Numerics.MF_f d c f o r p else 0 else Numerics.MF_f d c f o r p) = Numerics.MF_f d c f o r p -/ uncache
lemma MH_eq (q m p a) : Numerics.MH q m p a = Numerics.MH_f q m p a := by unfold Numerics.MH Numerics.MH_t; /-> ⊢ (if a < Numerics.nP q then if a < Numerics.nP q then Numerics.MH_f q m p a else 0 else Numerics.MH_f q m p a) = Numerics.MH_f q m p a -/ uncache
lemma CC_eq (c b d h r ph) : Numerics.CC c b d h r ph = Numerics.CC_f c b d h r ph := by unfold Numerics.CC Numerics.CC_t; /-> ⊢ (if b ≤ c then if b ≤ c then Numerics.CC_f c b d h r ph else 0 else Numerics.CC_f c b d h r ph) = Numerics.CC_f c b d h r ph -/ uncache
lemma ZZ_eq (q c b r) : Numerics.ZZ q c b r = Numerics.ZZ_f q c b r := by unfold Numerics.ZZ Numerics.ZZ_t; /-> ⊢ (if b ≤ c then if b ≤ c then Numerics.ZZ_f q c b r else 0 else Numerics.ZZ_f q c b r) = Numerics.ZZ_f q c b r -/ uncache
lemma m0T1_eq (e f h t) : Numerics.m0T1 e f h t = Numerics.m0T1_f e f h t := by unfold Numerics.m0T1 Numerics.m0T1_t; /-> ⊢ (if 2 * h ≤ Numerics.m0sed e + Numerics.m0sed f then if 2 * h ≤ Numerics.m0sed e + Numerics.m0sed f then Numerics.m0T1_f e f h t else 0 else Numerics.m0T1_f e f h t) = Numerics.m0T1_f e f h t -/ uncache
lemma m0HR_eq (p J c d) : Numerics.m0HR p J c d = Numerics.m0HR_f p J c d := by unfold Numerics.m0HR Numerics.m0HR_t; /-> ⊢ (if 2 * J ≤ Numerics.m0rl p 1 + Numerics.m0shl d ∧ (Numerics.m0rl p 0 + Numerics.m0rl p 1 + Numerics.m0shl c + Numerics.m0shl d) % 2 = 0 then if 2 * J ≤ Numerics.m0rl p 1 + Numerics.m0shl d ∧ (Numerics.m0rl p 0 + Numerics.m0rl p 1 + Numerics.m0shl c + Numerics.m0shl d) % 2 = 0 then Numerics.m0HR_f p J c d else 0 else Numerics.m0HR_f p J c d) = Numerics.m0HR_f p J c d -/ uncache
lemma m1T1_eq (e f h t) : Numerics.m1T1 e f h t = Numerics.m1T1_f e f h t := by unfold Numerics.m1T1 Numerics.m1T1_t; uncache
lemma m1HR_eq (p J c d) : Numerics.m1HR p J c d = Numerics.m1HR_f p J c d := by unfold Numerics.m1HR Numerics.m1HR_t; uncache
lemma m2T1_eq (e f h t) : Numerics.m2T1 e f h t = Numerics.m2T1_f e f h t := by unfold Numerics.m2T1 Numerics.m2T1_t; uncache
lemma m2HR_eq (p J c d) : Numerics.m2HR p J c d = Numerics.m2HR_f p J c d := by unfold Numerics.m2HR Numerics.m2HR_t; uncache
lemma Facts.upper (H : Facts) : ((Numerics.«upper») < (-(440.300998 : ℝ)))  := H.1

-- Left out here: 24 repetitive declarations (ga, wi, wa, …, pm).
lemma Facts.m0sz (H : Facts) : (((Numerics.«m0nl») ≤ (Numerics.«nL»)) ∧ ((Numerics.«m0nl») ≤ (8 : ℕ)))  := H.2.2.2.2.2.2.2.2.2.2.2.2.2.2.2.2.2.2.2.2.2.2.2.2.2.1

-- Left out here: 54 repetitive declarations (m0ix, m0xi, m0g, …, uz).
lemma Facts.lower (H : Facts) : ((-(445.9875 : ℝ)) ≤ (Numerics.«lower»))  := H.2.2.2.2.2.2.2.2.2.2.2.2.2.2.2.2.2.2.2.2.2.2.2.2.2.2.2.2.2.2.2.2.2.2.2.2.2.2.2.2.2.2.2.2.2.2.2.2.2.2.2.2.2.2.2.2.2.2.2.2.2.2.2.2.2.2.2.2.2.2.2.2.2.2.2.2.2.2.2.2.1
lemma Facts.small (H : Facts) : (Numerics.«lower» ≤ (-(20 : ℝ)))  := H.2.2.2.2.2.2.2.2.2.2.2.2.2.2.2.2.2.2.2.2.2.2.2.2.2.2.2.2.2.2.2.2.2.2.2.2.2.2.2.2.2.2.2.2.2.2.2.2.2.2.2.2.2.2.2.2.2.2.2.2.2.2.2.2.2.2.2.2.2.2.2.2.2.2.2.2.2.2.2.2.2.1

section PartFock
open MeasureTheory
open scoped ComplexConjugate InnerProductSpace
noncomputable section

/-- Measurable, and bounded by a multiple of the weight `w`. -/
def Dom {α : Type} [MeasurableSpace α] (w : α → ℝ) (F : α → ℂ) : Prop :=
  Measurable F ∧ ∃ C, 0 ≤ C ∧ ∀ x, ‖F x‖ ≤ C * w x

section
variable {α β : Type} [MeasurableSpace α] [MeasurableSpace β] {w w' : α → ℝ} {F G : α → ℂ}
lemma Dom.zero : Dom w fun _ => 0 := ⟨measurable_const, 0, le_rfl, by simp⟩
lemma Dom.add (h : Dom w F) (g : Dom w G) : Dom w fun x => F x + G x := by
  obtain ⟨m, C, c, h⟩ := h; obtain ⟨m', D, d, g⟩ := g
  exact ⟨m.add m', C + D, by positivity, fun x => by linarith [norm_add_le (F x) (G x), h x, g x]⟩
lemma Dom.mul (h : Dom w F) (g : Dom w' G) : Dom (fun x => w x * w' x) fun x => F x * G x := by
  obtain ⟨m, C, c, h⟩ := h; obtain ⟨m', D, d, g⟩ := g
  refine ⟨m.mul m', C * D, by positivity, fun x => ?_⟩
  rw [norm_mul]
  linarith [mul_le_mul (h x) (g x) (norm_nonneg _) ((norm_nonneg _).trans (h x))]
lemma Dom.mono (h : Dom w F) (g : ∀ x, w x ≤ w' x) : Dom w' F := by
  obtain ⟨m, C, c, h⟩ := h
  exact ⟨m, C, c, fun x => (h x).trans (mul_le_mul_of_nonneg_left (g x) c)⟩
lemma Dom.const (c : ℂ) : Dom (fun _ : α => 1) fun _ => c := ⟨measurable_const, ‖c‖, by simp, by simp⟩
lemma Dom.bmul (g : Dom (fun _ => 1) G) (h : Dom w F) : Dom w fun x => G x * F x :=
  (g.mul h).mono (by simp)
lemma Dom.cmul (h : Dom w F) (c : ℂ) : Dom w fun x => c * F x := (Dom.const c).bmul h
lemma Dom.sub (h : Dom w F) (g : Dom w G) : Dom w fun x => F x - G x := by
  simpa [sub_eq_add_neg] using h.add (g.cmul (-1))
lemma Dom.cj (h : Dom w F) : Dom w fun x => conj (F x) :=
  ⟨Complex.continuous_conj.measurable.comp h.1, by simpa using h.2⟩
lemma Dom.comp (h : Dom w F) {f : β → α} (m : Measurable f) : Dom (fun x => w (f x)) fun x => F (f x) := by
  obtain ⟨m', C, c, h⟩ := h
  --> m' : Measurable F;  C : ℝ;  c : 0 ≤ C;  h : ∀ (x : α), ‖F x‖ ≤ C * w x
  exact ⟨m'.comp m, C, c, fun x => h _⟩
lemma Dom.sum {ι} (s : Finset ι) {F : ι → α → ℂ} (h : ∀ i ∈ s, Dom w (F i)) : Dom w fun x => ∑ i ∈ s, F i x := …  -- left out, as it's much like another proof
lemma Dom.int {μ : Measure α} (h : Dom w F) (i : Integrable w μ) : Integrable F μ := by
  obtain ⟨m, C, c, h⟩ := h
  exact (i.const_mul C).mono' m.aestronglyMeasurable (.of_forall h)
lemma Dom.integral {ν : Measure β} [SFinite ν] {u : β → ℝ} {F : α × β → ℂ}
    (h : Dom (fun p => w p.1 * u p.2) F) (i : Integrable u ν) (hu : ∀ y, 0 ≤ u y) :
    Dom w fun x => ∫ y, F (x, y) ∂ν := by
  obtain ⟨m, C, c, h⟩ := h
  --> m : Measurable F;  C : ℝ;  c : 0 ≤ C;  h : ∀ (x : α × β), ‖F x‖ ≤ C * (fun p => w p.1 * u p.2) x
  refine ⟨m.stronglyMeasurable.integral_prod_right'.measurable, C * ∫ y, u y ∂ν,
    mul_nonneg c (integral_nonneg hu), fun x => ?_⟩
  --> x : α  ⊢ ‖(fun x => ∫ (y : β), F (x, y) ∂ν) x‖ ≤ (C * ∫ (y : β), u y ∂ν) * w x
  refine (norm_integral_le_of_norm_le (i.const_mul (C * w x)) (.of_forall fun y => ?_)).trans ?_
  --> y : β  ⊢ ‖F (x, y)‖ ≤ C * w x * u y
  · linarith [h (x, y)]
  --> ⊢ ∫ (x_1 : β), C * w x * u x_1 ∂ν ≤ (C * ∫ (y : β), u y ∂ν) * w x
  · rw [integral_const_mul]; /-> ⊢ C * w x * ∫ (a : β), u a ∂ν ≤ (C * ∫ (y : β), u y ∂ν) * w x -/ linarith
lemma Dom.prod {u : β → ℝ} {G : β → ℂ} (h : Dom w F) (g : Dom u G) :
    Dom (fun p : α × β => w p.1 * u p.2) fun p => F p.1 * G p.2 :=
  (h.comp measurable_fst).mul (g.comp measurable_snd)
end

section
variable {X : Type} [MeasureSpace X] [SigmaFinite (volume : Measure X)]
  {V : Type} [NormedAddCommGroup V] [NormedSpace ℝ V] {n : ℕ}
lemma cons_mp : ∃ e : X × (Fin n → X) ≃ᵐ (Fin (n + 1) → X),
    MeasurePreserving e (volume.prod volume) ∧ ∀ p, e p = Fin.cons p.1 p.2 :=
  ⟨(MeasurableEquiv.piFinSuccAbove (fun _ => X) 0).symm, (volume_preserving_piFinSuccAbove _ 0).symm, fun p => by
    simp [Fin.consEquiv]⟩
lemma meas_cons : Measurable fun p : X × (Fin n → X) => (Fin.cons p.1 p.2 : Fin (n + 1) → X) := by
  obtain ⟨e, -, h⟩ := cons_mp (X := X) (n := n)
  simpa only [← h] using e.measurable
lemma integrable_cons {F : (Fin (n + 1) → X) → V} (i : Integrable F) :
    Integrable (fun p : X × (Fin n → X) => F (Fin.cons p.1 p.2)) (volume.prod volume) := by
  obtain ⟨e, m, h⟩ := cons_mp (X := X) (n := n)
  --> e : X × (Fin n → X) ≃ᵐ (Fin (n + 1) → X);  m : MeasurePreserving (⇑e) (volume.prod volume) volume
  --> h : ∀ (p : X × (Fin n → X)), e p = Fin.cons p.1 p.2
  simp only [← h]; /-> ⊢ Integrable (fun p => F (e p)) (volume.prod volume) -/ exact (m.integrable_comp_emb e.measurableEmbedding).2 i
lemma int_cons0 (F : (Fin (n + 1) → X) → V) :
    ∫ r, F r = ∫ p : X × (Fin n → X), F (Fin.cons p.1 p.2) ∂volume.prod volume := by
  obtain ⟨e, m, h⟩ := cons_mp (X := X) (n := n)
  simp only [← h, m.integral_comp']
lemma int_cons {F : (Fin (n + 1) → X) → V} (i : Integrable F) : ∫ r, F r = ∫ x, ∫ r, F (Fin.cons x r) := by
  rw [int_cons0, integral_prod _ (integrable_cons i)]
lemma int_cons' {F : (Fin (n + 1) → X) → V} (i : Integrable F) : ∫ r, F r = ∫ r, ∫ x, F (Fin.cons x r) := by
  rw [int_cons0, integral_prod_symm _ (integrable_cons i)]
end

/-- A measure space with an integrable envelope. -/
class Env (X : Type) [MeasureSpace X] where
  env : X → ℝ
  pos : ∀ x, 0 ≤ env x
  le : ∀ x, env x ≤ 1
  int : Integrable env
export Env (env)

namespace Fk
variable {X : Type} [MeasureSpace X] [SigmaFinite (volume : Measure X)] [Env X] {n : ℕ}
def envN (r : Fin n → X) : ℝ := ∏ i, env (r i)
lemma envN_pos (r : Fin n → X) : 0 ≤ envN r := Finset.prod_nonneg fun _ _ => Env.pos _
lemma envN_le (r : Fin n → X) : envN r ≤ 1 := Finset.prod_le_one (fun _ _ => Env.pos _) fun _ _ => Env.le _
lemma envN_int : Integrable (envN (X := X) (n := n)) := Integrable.fintype_prod (f := fun _ => env) fun _ => Env.int
@[simp] lemma envN_cons (x : X) (r : Fin n → X) : envN (Fin.cons x r) = env x * envN r := by
  simp [envN, Fin.prod_univ_succ]

variable (X) in
def space : Submodule ℂ (List X → ℂ) where
  carrier := {Φ | (∀ n, Dom envN fun r : Fin n → X => Φ (List.ofFn r)) ∧
    (∀ l x y m, Φ (l ++ x :: y :: m) = -Φ (l ++ y :: x :: m)) ∧ ∃ N, ∀ l, N ≤ l.length → Φ l = 0}
  zero_mem' := ⟨fun _ => Dom.zero, by simp, 0, by simp⟩
  add_mem' := by
    rintro Φ Ψ ⟨a, b, N, c⟩ ⟨a', b', N', c'⟩
    --> Φ Ψ : List X → ℂ;  a : ∀ (n : ℕ), Dom envN fun r => Φ (List.ofFn r)
    --> b : ∀ (l : List X) (x y : X) (m : List X), Φ (l ++ x :: y :: m) = -Φ (l ++ y :: x :: m);  N : ℕ
    --> c : ∀ (l : List X), N ≤ l.length → Φ l = 0;  a' : ∀ (n : ℕ), Dom envN fun r => Ψ (List.ofFn r)
    --> b' : ∀ (l : List X) (x y : X) (m : List X), Ψ (l ++ x :: y :: m) = -Ψ (l ++ y :: x :: m);  N' : ℕ
    --> c' : ∀ (l : List X), N' ≤ l.length → Ψ l = 0
    --> ⊢ Φ + Ψ ∈ {Φ | (∀ (n : ℕ), Dom envN fun r => Φ (List.ofFn r)) ∧ (∀ (l : List X) (x y : X) (m : List X), Φ (l ++ x :: y :: m) = -Φ (l ++ y :: x :: m)) ∧ ∃ N, ∀ (l : List X), N ≤ l.length → Φ l = 0}
    refine ⟨fun n => (a n).add (a' n), fun l x y m => ?_, N + N', fun l h => ?_⟩
    --> l : List X;  x y : X;  m : List X  ⊢ (Φ + Ψ) (l ++ x :: y :: m) = -(Φ + Ψ) (l ++ y :: x :: m)
    · simp only [Pi.add_apply]; rw [b, b']; /-> ⊢ -Φ (l ++ y :: x :: m) + -Ψ (l ++ y :: x :: m) = -(Φ (l ++ y :: x :: m) + Ψ (l ++ y :: x :: m)) -/ ring
    --> l : List X;  h : N + N' ≤ l.length  ⊢ (Φ + Ψ) l = 0
    · simp [c l (by omega), c' l (by omega)]
  smul_mem' := by
    --> ⊢ ∀ (c : ℂ) {x : List X → ℂ}, x ∈ {Φ | (∀ (n : ℕ), Dom envN fun r => Φ (List.ofFn r)) ∧ (∀ (l : List X) (x y : X) (m : List X), Φ (l ++ x :: y :: m) = -Φ (l ++ y :: x :: m)) ∧ ∃ N, ∀ (l : List X), N ≤ l.length → Φ l = 0} → c • x ∈ {Φ | (∀ (n : ℕ), Dom envN fun r => Φ (List.ofFn r)) ∧ (∀ (l : List X) (x y : X) (m : List X), Φ (l ++ x :: y :: m) = -Φ (l ++ y :: x :: m)) ∧ ∃ N, ∀ (l : List X), N ≤ l.length → Φ l = 0}
    rintro z Φ ⟨a, b, N, c⟩
    --> z : ℂ;  Φ : List X → ℂ;  a : ∀ (n : ℕ), Dom envN fun r => Φ (List.ofFn r)
    --> b : ∀ (l : List X) (x y : X) (m : List X), Φ (l ++ x :: y :: m) = -Φ (l ++ y :: x :: m);  N : ℕ
    --> c : ∀ (l : List X), N ≤ l.length → Φ l = 0
    --> ⊢ z • Φ ∈ {Φ | (∀ (n : ℕ), Dom envN fun r => Φ (List.ofFn r)) ∧ (∀ (l : List X) (x y : X) (m : List X), Φ (l ++ x :: y :: m) = -Φ (l ++ y :: x :: m)) ∧ ∃ N, ∀ (l : List X), N ≤ l.length → Φ l = 0}
    refine ⟨fun n => (a n).cmul z, fun l x y m => ?_, N, fun l h => by simp [c l h]⟩
    --> l : List X;  x y : X;  m : List X  ⊢ (z • Φ) (l ++ x :: y :: m) = -(z • Φ) (l ++ y :: x :: m)
    simp only [Pi.smul_apply]; rw [b]; /-> ⊢ z • -Φ (l ++ y :: x :: m) = -(z • Φ (l ++ y :: x :: m)) -/ simp

variable (X) in
/-- Fermionic Fock space. -/
def _root_.Fock : Type := space X
instance : AddCommGroup (Fock X) := inferInstanceAs (AddCommGroup (space X))
instance : Module ℂ (Fock X) := inferInstanceAs (Module ℂ (space X))
def ev (Φ : Fock X) : List X → ℂ := Subtype.val (p := (· ∈ space X)) Φ
lemma mem (Φ : Fock X) : ev Φ ∈ space X := Subtype.prop (p := (· ∈ space X)) Φ
def mk (Φ : List X → ℂ) (h : Φ ∈ space X) : Fock X := (⟨Φ, h⟩ : space X)
@[simp] lemma ev_mk (Φ : List X → ℂ) (h) : ev (mk Φ h) = Φ := rfl
@[ext] lemma ext {Φ Ψ : Fock X} (h : ∀ l, ev Φ l = ev Ψ l) : Φ = Ψ := Subtype.ext (funext h)
@[simp] lemma ev_add (Φ Ψ : Fock X) (l) : ev (Φ + Ψ) l = ev Φ l + ev Ψ l := rfl
@[simp] lemma ev_sub (Φ Ψ : Fock X) (l) : ev (Φ - Ψ) l = ev Φ l - ev Ψ l := rfl
@[simp] lemma ev_neg (Φ : Fock X) (l) : ev (-Φ) l = -ev Φ l := rfl
@[simp] lemma ev_smul (z : ℂ) (Φ : Fock X) (l) : ev (z • Φ) l = z * ev Φ l := rfl
lemma dom (Φ : Fock X) (n) : Dom envN fun r : Fin n → X => ev Φ (List.ofFn r) := (mem Φ).1 n
lemma dom1 (Φ : Fock X) (n) : Dom (fun p : X × (Fin n → X) => env p.1 * envN p.2) fun p => ev Φ (p.1 :: List.ofFn p.2) := by
  simpa using (dom Φ (n + 1)).comp meas_cons
lemma dom2 (Φ : Fock X) (n) : Dom (fun p : (X × X) × (Fin n → X) => (env p.1.1 * env p.1.2) * envN p.2)
    fun p => ev Φ (p.1.1 :: p.1.2 :: List.ofFn p.2) := by
  have := (dom1 Φ (n + 1)).comp (f := fun p : (X × X) × (Fin n → X) => (p.1.1, Fin.cons p.1.2 p.2))
    (measurable_fst.fst.prodMk (meas_cons.comp (measurable_fst.snd.prodMk measurable_snd)))
  --> this : Dom (fun x => env (x.1.1, Fin.cons x.1.2 x.2).1 * envN (x.1.1, Fin.cons x.1.2 x.2).2) fun x => ev Φ ((x.1.1, Fin.cons x.1.2 x.2).1 :: List.ofFn (x.1.1, Fin.cons x.1.2 x.2).2)
  simpa [mul_assoc] using this
lemma domx (Φ : Fock X) (l) : Dom env fun x => ev Φ (x :: l) := by
  have := ((dom1 Φ l.length).comp (f := fun x => (x, l.get)) (by fun_prop)).mono (w' := env)
    fun x => mul_le_of_le_one_right (Env.pos _) (envN_le _)
  --> this : Dom env fun x => ev Φ ((x, l.get).1 :: List.ofFn (x, l.get).2)
  simpa using this
lemma domxy (Φ : Fock X) (l) : Dom (fun p : X × X => env p.1 * env p.2) fun p => ev Φ (p.1 :: p.2 :: l) := by
  have := ((dom2 Φ l.length).comp (f := fun x => (x, l.get)) (by fun_prop)).mono (w' := fun p : X × X => env p.1 * env p.2)
    fun x => mul_le_of_le_one_right (mul_nonneg (Env.pos _) (Env.pos _)) (envN_le _)
  --> this : Dom (fun p => env p.1 * env p.2) fun x => ev Φ ((x, l.get).1.1 :: (x, l.get).1.2 :: List.ofFn (x, l.get).2)
  simpa using this
lemma env2_int : Integrable (fun p : X × X => env p.1 * env p.2) (volume.prod volume) := Env.int.mul_prod Env.int
lemma _root_.Dom.bdd {f : X → ℂ} (h : Dom env f) : Dom (fun _ => 1) f := h.mono Env.le

def sl (x : X) (Φ : Fock X) : Fock X := mk (fun l => ev Φ (x :: l)) <| by
  --> ⊢ (fun l => ev Φ (x :: l)) ∈ space X
  obtain ⟨a, b, N, c⟩ := mem Φ
  --> a : ∀ (n : ℕ), Dom envN fun r => ev Φ (List.ofFn r)
  --> b : ∀ (l : List X) (x y : X) (m : List X), ev Φ (l ++ x :: y :: m) = -ev Φ (l ++ y :: x :: m);  N : ℕ
  --> c : ∀ (l : List X), N ≤ l.length → ev Φ l = 0
  refine ⟨fun n => ?_, fun l => b (x :: l), N, fun l h => c _ (by simp; /-> l : List X;  h : N ≤ l.length  ⊢ N ≤ l.length + 1 -/ omega)⟩
  --> ⊢ Dom envN fun r => (fun l => ev Φ (x :: l)) (List.ofFn r)
  exact ((dom1 Φ n).comp (f := fun r => (x, r)) (by fun_prop)).mono fun r => mul_le_of_le_one_left (envN_pos _) (Env.le _)
@[simp] lemma ev_sl (x : X) (Φ l) : ev (sl x Φ) l = ev Φ (x :: l) := rfl

def ip (n : ℕ) (Φ Ψ : Fock X) : ℂ := (∫ r : Fin n → X, conj (ev Φ (List.ofFn r)) * ev Ψ (List.ofFn r)) / n.factorial
lemma ip_int (n) (Φ Ψ : Fock X) : Integrable fun r : Fin n → X => conj (ev Φ (List.ofFn r)) * ev Ψ (List.ofFn r) :=
  (((dom Φ n).cj.mono envN_le).bmul (dom Ψ n)).int envN_int
def Below (N) (Φ : Fock X) := ∀ l : List X, N ≤ l.length → ev Φ l = 0
lemma below (Φ : Fock X) : ∃ N, Below N Φ := (mem Φ).2.2
lemma tsum_ip {N} {Φ Ψ : Fock X} (h : Below N Φ ∨ Below N Ψ) : ∑' n, ip n Φ Ψ = ∑ n ∈ Finset.range N, ip n Φ Ψ := by
  refine tsum_eq_sum fun n hn => ?_
  --> n : ℕ;  hn : n ∉ Finset.range N  ⊢ ip n Φ Ψ = 0
  have e (r : Fin n → X) : N ≤ (List.ofFn r).length := by simpa using hn
  rcases h with h | h <;> simp [ip, h _ (e _)]
lemma ip_self (n) (Φ : Fock X) : ip n Φ Φ = ((∫ r : Fin n → X, ‖ev Φ (List.ofFn r)‖ ^ 2) / n.factorial : ℝ) := by
  rw [Complex.ofReal_div, ← integral_complex_ofReal]; /-> ⊢ ip n Φ Φ = (∫ (x : Fin n → X), ↑(‖ev Φ (List.ofFn x)‖ ^ 2)) / ↑↑n.factorial -/ simp [ip, Complex.conj_mul']

instance core : PreInnerProductSpace.Core ℂ (Fock X) where
  inner Φ Ψ := ∑' n, ip n Φ Ψ
  conj_inner_symm Φ Ψ := by simp [Complex.conj_tsum, ip, ← integral_conj, mul_comm]
  re_inner_nonneg Φ := by
    --> ⊢ 0 ≤ RCLike.re (∑' (n : ℕ), ip n Φ Φ)
    simp only [ip_self, ← Complex.ofReal_tsum, RCLike.re_to_complex, Complex.ofReal_re]; /-> ⊢ 0 ≤ ∑' (a : ℕ), (∫ (r : Fin a → X), ‖ev Φ (List.ofFn r)‖ ^ 2) / ↑a.factorial -/ positivity
  add_left Φ Θ Ψ := by
    --> ⊢ ∑' (n : ℕ), ip n (Φ + Θ) Ψ = ∑' (n : ℕ), ip n Φ Ψ + ∑' (n : ℕ), ip n Θ Ψ
    obtain ⟨N, h⟩ := below Ψ
    --> N : ℕ;  h : Below N Ψ
    simp only [tsum_ip (.inr h), ← Finset.sum_add_distrib]
    --> ⊢ ∑ n ∈ Finset.range N, ip n (Φ + Θ) Ψ = ∑ x ∈ Finset.range N, (ip x Φ Ψ + ip x Θ Ψ)
    refine Finset.sum_congr rfl fun n _ => ?_
    --> x✝ : n ∈ Finset.range N  ⊢ ip n (Φ + Θ) Ψ = ip n Φ Ψ + ip n Θ Ψ
    simp only [ip, ev_add, map_add, add_mul, integral_add (ip_int ..) (ip_int ..), add_div]
  smul_left Φ Ψ z := by simp [ip, mul_assoc, integral_const_mul, mul_div_assoc, tsum_mul_left]
instance : SeminormedAddCommGroup (Fock X) := InnerProductSpace.Core.toSeminormedAddCommGroup (𝕜 := ℂ)
instance : InnerProductSpace ℂ (Fock X) := InnerProductSpace.ofCore core
lemma inner_eq {N} {Φ Ψ : Fock X} (h : Below N Φ ∨ Below N Ψ) : ⟪Φ, Ψ⟫_ℂ = ∑ n ∈ Finset.range N, ip n Φ Ψ := tsum_ip h

def cr (f : X → ℂ) (Φ : List X → ℂ) : List X → ℂ
  | [] => 0
  | x :: l => f x * Φ l - cr f (fun m => Φ (x :: m)) l
lemma cr_lin (f : X → ℂ) (a b : ℂ) (l) : ∀ Φ Ψ, cr f (fun m => a * Φ m + b * Ψ m) l = a * cr f Φ l + b * cr f Ψ l := by
  induction l with
  --> ⊢ ∀ (Φ Ψ : List X → ℂ), cr f (fun m => a * Φ m + b * Ψ m) [] = a * cr f Φ [] + b * cr f Ψ []
  | nil => simp [cr]
  --> x : X;  ih : ∀ (Φ Ψ : List X → ℂ), cr f (fun m => a * Φ m + b * Ψ m) l = a * cr f Φ l + b * cr f Ψ l
  --> ⊢ ∀ (Φ Ψ : List X → ℂ), cr f (fun m => a * Φ m + b * Ψ m) (x :: l) = a * cr f Φ (x :: l) + b * cr f Ψ (x :: l)
  | cons x l ih => intro Φ Ψ; simp only [cr, ih]; /-> Φ Ψ : List X → ℂ  ⊢ f x * (a * Φ l + b * Ψ l) - (a * cr f (fun m => Φ (x :: m)) l + b * cr f (fun m => Ψ (x :: m)) l) = a * (f x * Φ l - cr f (fun m => Φ (x :: m)) l) + b * (f x * Ψ l - cr f (fun m => Ψ (x :: m)) l) -/ ring
lemma cr_lin' (f g : X → ℂ) (a b : ℂ) (l) : ∀ Φ, cr (fun x => a * f x + b * g x) Φ l = a * cr f Φ l + b * cr g Φ l := by
  induction l with
  --> ⊢ ∀ (Φ : List X → ℂ), cr (fun x => a * f x + b * g x) Φ [] = a * cr f Φ [] + b * cr g Φ []
  | nil => simp [cr]
  --> x : X;  ih : ∀ (Φ : List X → ℂ), cr (fun x => a * f x + b * g x) Φ l = a * cr f Φ l + b * cr g Φ l
  --> ⊢ ∀ (Φ : List X → ℂ), cr (fun x => a * f x + b * g x) Φ (x :: l) = a * cr f Φ (x :: l) + b * cr g Φ (x :: l)
  | cons x l ih => intro Φ; simp only [cr, ih]; /-> Φ : List X → ℂ  ⊢ (a * f x + b * g x) * Φ l - (a * cr f (fun m => Φ (x :: m)) l + b * cr g (fun m => Φ (x :: m)) l) = a * (f x * Φ l - cr f (fun m => Φ (x :: m)) l) + b * (g x * Φ l - cr g (fun m => Φ (x :: m)) l) -/ ring
lemma cr_swap (f : X → ℂ) (Φ : Fock X) (x y l) : cr f (fun m => ev Φ (x :: y :: m)) l = -cr f (fun m => ev Φ (y :: x :: m)) l := by
  have h m : ev Φ (x :: y :: m) = -ev Φ (y :: x :: m) := (mem Φ).2.1 [] x y m
  simpa [h] using cr_lin f (-1) 0 l (fun m => ev Φ (y :: x :: m)) 0
lemma cr_ofFn (f : X → ℂ) (n) : ∀ Φ (r : Fin (n + 1) → X), cr f Φ (List.ofFn r) =
    ∑ i : Fin (n + 1), (-1) ^ i.1 * (f (r i) * Φ (List.ofFn fun j => r (i.succAbove j))) := by
  induction n with
  --> ⊢ ∀ (Φ : List X → ℂ) (r : Fin (0 + 1) → X), …
  | zero => simp [cr]
  | succ n ih =>
    --> ih : ∀ (Φ : List X → ℂ) (r : Fin (n + 1) → X), cr f Φ (List.ofFn r) = ∑ i, (-1) ^ ↑i * (f (r i) * Φ (List.ofFn fun j => r (i.succAbove j)))
    --> ⊢ ∀ (Φ : List X → ℂ) (r : Fin (n + 1 + 1) → X), …
    intro Φ r
    --> Φ : List X → ℂ;  r : Fin (n + 1 + 1) → X
    rw [List.ofFn_succ, cr, ih, Fin.sum_univ_succ (n := n + 1)]
    --> ⊢ f (r 0) * Φ (List.ofFn fun i => r i.succ) - ∑ i, (-1) ^ ↑i * (f (r i.succ) * Φ (r 0 :: List.ofFn fun j => r (i.succAbove j).succ)) = (-1) ^ ↑0 * (f (r 0) * Φ (List.ofFn fun j => r (Fin.succAbove 0 j))) + ∑ i, (-1) ^ ↑i.succ * (f (r i.succ) * Φ (List.ofFn fun j => r (i.succ.succAbove j)))
    simp [pow_succ, sub_eq_add_neg]

def cre {f : X → ℂ} (hf : Dom env f) (Φ : Fock X) : Fock X := mk (cr f (ev Φ)) <| by
  --> ⊢ cr f (ev Φ) ∈ space X
  refine ⟨fun n => ?_, fun l => ?_, ?_⟩
  --> ⊢ Dom envN fun r => cr f (ev Φ) (List.ofFn r)
  · cases n with
    | zero => simpa [cr] using Dom.zero
    | succ n =>
      simp only [cr_ofFn]
      --> ⊢ Dom envN fun r => ∑ i, (-1) ^ ↑i * (f (r i) * ev Φ (List.ofFn fun j => r (i.succAbove j)))
      refine Dom.sum _ fun i _ => Dom.cmul ?_ _
      --> i : Fin (n + 1);  x✝ : i ∈ Finset.univ
      --> ⊢ Dom envN fun r => f (r i) * ev Φ (List.ofFn fun j => r (i.succAbove j))
      refine ((hf.comp (measurable_pi_apply i)).mul ((dom Φ n).comp (f := fun (r : Fin (n + 1) → X) j => r (i.succAbove j)) (by fun_prop))).mono fun r => ?_
      --> r : Fin (n + 1) → X  ⊢ (env (r i) * envN fun j => r (i.succAbove j)) ≤ envN r
      simp [envN, Fin.prod_univ_succAbove _ i]
  --> l : List X
  --> ⊢ ∀ (x y : X) (m : List X), cr f (ev Φ) (l ++ x :: y :: m) = -cr f (ev Φ) (l ++ y :: x :: m)
  · induction l generalizing Φ with
    --> ⊢ ∀ (x y : X) (m : List X), cr f (ev Φ) ([] ++ x :: y :: m) = -cr f (ev Φ) ([] ++ y :: x :: m)
    | nil => intro x y m; simp only [List.nil_append, cr]; rw [cr_swap]; /-> x y : X;  m : List X  ⊢ f x * ev Φ (y :: m) - (f y * ev Φ (x :: m) - -cr f (fun m => ev Φ (y :: x :: m)) m) = -(f y * ev Φ (x :: m) - (f x * ev Φ (y :: m) - cr f (fun m => ev Φ (y :: x :: m)) m)) -/ ring
    | cons z l ih =>
      --> z : X
      --> ih : ∀ (Φ : Fock X) (x y : X) (m : List X), cr f (ev Φ) (l ++ x :: y :: m) = -cr f (ev Φ) (l ++ y :: x :: m)
      --> ⊢ ∀ (x y : X) (m : List X), cr f (ev Φ) (z :: l ++ x :: y :: m) = -cr f (ev Φ) (z :: l ++ y :: x :: m)
      intro x y m
      --> x y : X;  m : List X
      have := ih (sl z Φ) x y m
      --> this : cr f (ev (sl z Φ)) (l ++ x :: y :: m) = -cr f (ev (sl z Φ)) (l ++ y :: x :: m)
      simp only [sl, ev_mk] at this
      --> this : cr f (fun l => ev Φ (z :: l)) (l ++ x :: y :: m) = -cr f (fun l => ev Φ (z :: l)) (l ++ y :: x :: m)
      simp only [List.cons_append, cr]; rw [this, (mem Φ).2.1]; /-> ⊢ f z * -ev Φ (l ++ y :: x :: m) - -cr f (fun l => ev Φ (z :: l)) (l ++ y :: x :: m) = -(f z * ev Φ (l ++ y :: x :: m) - cr f (fun m => ev Φ (z :: m)) (l ++ y :: x :: m)) -/ ring
  --> ⊢ ∃ N, ∀ (l : List X), N ≤ l.length → cr f (ev Φ) l = 0
  · obtain ⟨N, h⟩ := below Φ
    --> N : ℕ;  h : Below N Φ
    refine ⟨N + 1, fun l hl => ?_⟩
    --> l : List X;  hl : N + 1 ≤ l.length
    obtain ⟨n, r, rfl⟩ : ∃ n, ∃ r : Fin n → X, List.ofFn r = l := ⟨_, _, List.ofFn_get l⟩
    --> ⊢ cr f (ev Φ) (List.ofFn r) = 0
    rw [List.length_ofFn] at hl
    --> hl : N + 1 ≤ n
    obtain ⟨n, rfl⟩ : ∃ m, n = m + 1 := ⟨n - 1, by omega⟩
    rw [cr_ofFn]; /-> ⊢ ∑ i, (-1) ^ ↑i * (f (r i) * ev Φ (List.ofFn fun j => r (i.succAbove j))) = 0 -/ exact Finset.sum_eq_zero fun i _ => by rw [h _ (by simp; omega)]; /-> i : Fin (n + 1);  x✝ : i ∈ Finset.univ  ⊢ (-1) ^ ↑i * (f (r i) * 0) = 0 -/ simp
@[simp] lemma ev_cre {f : X → ℂ} (hf : Dom env f) (Φ) : ev (cre hf Φ) = cr f (ev Φ) := rfl
lemma sl_cre {f : X → ℂ} (hf : Dom env f) (x Φ) : sl x (cre hf Φ) = f x • Φ - cre hf (sl x Φ) := by ext l; /-> l : List X  ⊢ ev (sl x (cre hf Φ)) l = ev (f x • Φ - cre hf (sl x Φ)) l -/ rfl

def ann {f : X → ℂ} (hf : Dom env f) (Φ : Fock X) : Fock X := mk (fun l => ∫ x, conj (f x) * ev Φ (x :: l)) <| by
  --> ⊢ (fun l => ∫ (x : X), (starRingEnd ℂ) (f x) * ev Φ (x :: l)) ∈ space X
  obtain ⟨a, b, N, c⟩ := mem Φ
  --> a : ∀ (n : ℕ), Dom envN fun r => ev Φ (List.ofFn r)
  --> b : ∀ (l : List X) (x y : X) (m : List X), ev Φ (l ++ x :: y :: m) = -ev Φ (l ++ y :: x :: m);  N : ℕ
  --> c : ∀ (l : List X), N ≤ l.length → ev Φ l = 0
  refine ⟨fun n => ?_, fun l x y m => ?_, N, fun l h => ?_⟩
  --> ⊢ Dom envN fun r => (fun l => ∫ (x : X), (starRingEnd ℂ) (f x) * ev Φ (x :: l)) (List.ofFn r)
  · exact (((hf.cj.bdd.comp measurable_snd).bmul ((dom1 Φ n).comp measurable_swap)).mono
      (w' := fun p => envN p.1 * env p.2) fun p => by simp [mul_comm]).integral Env.int Env.pos
  --> l : List X;  x y : X;  m : List X
  --> ⊢ … (l ++ x :: y :: m) = -(fun l => ∫ (x : X), (starRingEnd ℂ) (f x) * ev Φ (x :: l)) (l ++ y :: x :: m)
  · simp only [← integral_neg, ← mul_neg]; congr 1; ext z; congr 1; /-> z : X  ⊢ ev Φ (z :: (l ++ x :: y :: m)) = -ev Φ (z :: (l ++ y :: x :: m)) -/ exact b (z :: l) x y m
  --> l : List X;  h : N ≤ l.length  ⊢ (fun l => ∫ (x : X), (starRingEnd ℂ) (f x) * ev Φ (x :: l)) l = 0
  · simp [fun x => c (x :: l) (by simp; /-> x : X  ⊢ N ≤ l.length + 1 -/ omega)]
@[simp] lemma ev_ann {f : X → ℂ} (hf : Dom env f) (Φ) : ev (ann hf Φ) = fun l => ∫ x, conj (f x) * ev Φ (x :: l) := rfl
variable {f g : X → ℂ} (hf : Dom env f) (hg : Dom env g)
include hf in
lemma ann_int (Φ : Fock X) (l) : Integrable fun x => conj (f x) * ev Φ (x :: l) := (hf.cj.bdd.bmul (domx Φ l)).int Env.int
lemma sl_sl (x y : X) (Φ) : sl x (sl y Φ) = -sl y (sl x Φ) := by ext l; /-> l : List X  ⊢ ev (sl x (sl y Φ)) l = ev (-sl y (sl x Φ)) l -/ exact (mem Φ).2.1 [] y x l
lemma ann_ann (Φ) : ann hf (ann hg Φ) = -ann hg (ann hf Φ) := by
  ext l
  --> l : List X  ⊢ ev (ann hf (ann hg Φ)) l = ev (-ann hg (ann hf Φ)) l
  simp only [ev_ann, ev_neg, ← integral_const_mul, ← integral_neg]
  --> ⊢ ∫ (x : X) (a : X), (starRingEnd ℂ) (f x) * ((starRingEnd ℂ) (g a) * ev Φ (a :: x :: l)) = ∫ (a : X) (a_1 : X), -((starRingEnd ℂ) (g a) * ((starRingEnd ℂ) (f a_1) * ev Φ (a_1 :: a :: l)))
  rw [integral_integral_swap]
  --> ⊢ ∫ (y : X) (x : X), (starRingEnd ℂ) (f x) * ((starRingEnd ℂ) (g y) * ev Φ (y :: x :: l)) = …
  · congr 1; ext x; congr 1; ext y
    --> x y : X
    --> ⊢ (starRingEnd ℂ) (f y) * ((starRingEnd ℂ) (g x) * ev Φ (x :: y :: l)) = -((starRingEnd ℂ) (g x) * ((starRingEnd ℂ) (f y) * ev Φ (y :: x :: l)))
    have : ev Φ (x :: y :: l) = -ev Φ (y :: x :: l) := (mem Φ).2.1 [] x y l
    rw [this]; /-> ⊢ (starRingEnd ℂ) (f y) * ((starRingEnd ℂ) (g x) * -ev Φ (y :: x :: l)) = … -/ ring
  --> ⊢ Integrable (Function.uncurry fun x a => …) (volume.prod volume)
  · exact (((hf.cj.bdd.comp measurable_snd).bmul ((hg.cj.bdd.comp measurable_fst).bmul (domxy Φ l))).int env2_int).swap
lemma cr_int (f : X → ℂ) (l) : ∀ F : X → List X → ℂ, (∀ m, Integrable fun x => g x * F x m) →
    Integrable (fun x => g x * cr f (F x) l) ∧ ∫ x, g x * cr f (F x) l = cr f (fun m => ∫ x, g x * F x m) l := by
  induction l with
  --> ⊢ ∀ (F : X → List X → ℂ), … → Integrable (fun x => g x * cr f (F x) []) volume ∧ ∫ (x : X), g x * cr f (F x) [] = cr f (fun m => ∫ (x : X), g x * F x m) []
  | nil => simp [cr]
  | cons y l ih =>
    --> y : X
    --> ih : ∀ (F : X → List X → ℂ), (∀ (m : List X), Integrable (fun x => g x * F x m) volume) → Integrable (fun x => g x * cr f (F x) l) volume ∧ ∫ (x : X), g x * cr f (F x) l = cr f (fun m => ∫ (x : X), g x * F x m) l
    --> ⊢ ∀ (F : X → List X → ℂ), … → Integrable (fun x => g x * cr f (F x) (y :: l)) volume ∧ ∫ (x : X), g x * cr f (F x) (y :: l) = cr f (fun m => ∫ (x : X), g x * F x m) (y :: l)
    intro F h
    --> F : X → List X → ℂ;  h : ∀ (m : List X), Integrable (fun x => g x * F x m) volume
    obtain ⟨i, e⟩ := ih (fun x m => F x (y :: m)) fun m => h _
    --> i : Integrable (fun x => g x * cr f (fun m => F x (y :: m)) l) volume
    --> e : ∫ (x : X), g x * cr f (fun m => F x (y :: m)) l = cr f (fun m => ∫ (x : X), g x * F x (y :: m)) l
    simp only [cr, mul_sub, mul_left_comm _ (f y)]
    --> ⊢ Integrable (fun x => f y * (g x * F x l) - g x * cr f (fun m => F x (y :: m)) l) volume ∧ ∫ (x : X), f y * (g x * F x l) - g x * cr f (fun m => F x (y :: m)) l = (f y * ∫ (x : X), g x * F x l) - cr f (fun m => ∫ (x : X), g x * F x (y :: m)) l
    exact ⟨((h l).const_mul _).sub i, by rw [integral_sub ((h l).const_mul _) i, e, integral_const_mul]⟩
lemma ann_cre (Φ) : ann hg (cre hf Φ) = (∫ x, conj (g x) * f x) • Φ - cre hf (ann hg Φ) := by
  ext l
  --> l : List X
  --> ⊢ ev (ann hg (cre hf Φ)) l = ev ((∫ (x : X), (starRingEnd ℂ) (g x) * f x) • Φ - cre hf (ann hg Φ)) l
  obtain ⟨i, e⟩ := cr_int (g := fun x => conj (g x)) f l (fun x m => ev Φ (x :: m)) (ann_int hg Φ)
  --> i : Integrable (fun x => (starRingEnd ℂ) (g x) * cr f (fun m => ev Φ (x :: m)) l) volume
  --> e : ∫ (x : X), (starRingEnd ℂ) (g x) * cr f (fun m => ev Φ (x :: m)) l = cr f (fun m => ∫ (x : X), (starRingEnd ℂ) (g x) * ev Φ (x :: m)) l
  simp only [ev_ann, ev_cre, cr, mul_sub, ev_sub, ev_smul, ← mul_assoc]
  --> ⊢ ∫ (x : X), (starRingEnd ℂ) (g x) * f x * ev Φ l - (starRingEnd ℂ) (g x) * cr f (fun m => ev Φ (x :: m)) l = … * ev Φ l - cr f (fun l => ∫ (x : X), (starRingEnd ℂ) (g x) * ev Φ (x :: l)) l
  rw [integral_sub (((hg.cj.bdd.bmul hf).int Env.int).mul_const _) i, e, integral_mul_const]

lemma dom_ip {Z : Type} [MeasurableSpace Z] {w : Z → ℝ} {Φ Θ : Z → Fock X} {n}
    (a : Dom (fun p : Z × (Fin n → X) => w p.1 * envN p.2) fun p => ev (Φ p.1) (List.ofFn p.2))
    (b : Dom (fun p : Z × (Fin n → X) => 1) fun p => ev (Θ p.1) (List.ofFn p.2)) : Dom w fun z => ip n (Φ z) (Θ z) := by
  simpa [ip, div_eq_mul_inv, mul_comm] using ((b.bmul a.cj).integral envN_int envN_pos).cmul (n.factorial : ℂ)⁻¹
lemma dom_c {Z : Type} [MeasurableSpace Z] (Θ : Fock X) (n) : Dom (fun p : Z × (Fin n → X) => 1) fun p => ev Θ (List.ofFn p.2) :=
  ((dom Θ n).mono envN_le).comp measurable_snd
lemma dom_sl (n) (Φ Θ : Fock X) : Dom env fun x => ip n (sl x Φ) Θ := dom_ip (Φ := fun x => sl x Φ) (dom1 Φ n) (dom_c Θ n)
lemma dom_slsl (n) (Φ Θ : Fock X) : Dom env fun x => ip n (sl x Φ) (sl x Θ) :=
  dom_ip (Φ := fun x => sl x Φ) (Θ := fun x => sl x Θ) (dom1 Φ n) ((dom1 Θ n).mono fun p => mul_le_one₀ (Env.le _) (envN_pos _) (envN_le _))
lemma ip_ann (n Φ Θ) : ip n (ann hf Φ) Θ = ∫ x, f x * ip n (sl x Φ) Θ := by
  simp only [ip, ev_ann, ← integral_conj, ← integral_mul_const, ← mul_div_assoc, integral_div, ← integral_const_mul]
  --> ⊢ (∫ (r : Fin n → X) (a : X), (starRingEnd ℂ) ((starRingEnd ℂ) (f a) * ev Φ (a :: List.ofFn r)) * ev Θ (List.ofFn r)) / ↑n.factorial = (∫ (a : X) (a_1 : Fin n → X), f a * ((starRingEnd ℂ) (ev (sl a Φ) (List.ofFn a_1)) * ev Θ (List.ofFn a_1))) / ↑n.factorial
  rw [eq_comm, integral_integral_swap]
  --> ⊢ (∫ (y : Fin n → X) (x : X), f x * ((starRingEnd ℂ) (ev (sl x Φ) (List.ofFn y)) * ev Θ (List.ofFn y))) / ↑n.factorial = …
  · simp [mul_assoc]
  --> ⊢ Integrable (Function.uncurry fun a a_1 => …) (volume.prod volume)
  · exact ((hf.bdd.comp measurable_fst).bmul (((dom1 Φ n).cj.mul (dom_c Θ n)).mono (by simp))).int (Env.int.mul_prod envN_int)
lemma ip_succ (n) (Φ Θ : Fock X) : (n + 1 : ℕ) * ip (n + 1) Φ Θ = ∫ x, ip n (sl x Φ) (sl x Θ) := by
  rw [ip, int_cons (ip_int ..)]
  --> ⊢ ↑(n + 1) * ((∫ (x : X) (r : Fin n → X), (starRingEnd ℂ) (ev Φ (List.ofFn (Fin.cons x r))) * ev Θ (List.ofFn (Fin.cons x r))) / ↑(n + 1).factorial) = ∫ (x : X), ip n (sl x Φ) (sl x Θ)
  simp only [ip, integral_div, List.ofFn_cons, ev_sl, Nat.factorial_succ, Nat.cast_mul]
  --> ⊢ ↑(n + 1) * ((∫ (x : X) (r : Fin n → X), (starRingEnd ℂ) (ev Φ (x :: List.ofFn r)) * ev Θ (x :: List.ofFn r)) / (↑(n + 1) * ↑n.factorial)) = (∫ (x : X) (r : Fin n → X), (starRingEnd ℂ) (ev Φ (x :: List.ofFn r)) * ev Θ (x :: List.ofFn r)) / ↑n.factorial
  field_simp
lemma ip_lin (n) (z : ℂ) (Φ Θ Ψ : Fock X) : ip n Φ (z • Θ - Ψ) = z * ip n Φ Θ - ip n Φ Ψ := by
  simp only [ip, ev_sub, ev_smul, mul_sub, mul_left_comm _ z]
  --> ⊢ (∫ (r : Fin n → X), z * ((starRingEnd ℂ) (ev Φ (List.ofFn r)) * ev Θ (List.ofFn r)) - (starRingEnd ℂ) (ev Φ (List.ofFn r)) * ev Ψ (List.ofFn r)) / ↑n.factorial = z * ((∫ (r : Fin n → X), (starRingEnd ℂ) (ev Φ (List.ofFn r)) * ev Θ (List.ofFn r)) / ↑n.factorial) - (∫ (r : Fin n → X), (starRingEnd ℂ) (ev Φ (List.ofFn r)) * ev Ψ (List.ofFn r)) / ↑n.factorial
  rw [integral_sub ((ip_int ..).const_mul _) (ip_int ..), integral_const_mul]; /-> ⊢ ((z * ∫ (a : Fin n → X), (starRingEnd ℂ) (ev Φ (List.ofFn a)) * ev Θ (List.ofFn a)) - ∫ (a : Fin n → X), (starRingEnd ℂ) (ev Φ (List.ofFn a)) * ev Ψ (List.ofFn a)) / ↑n.factorial = … -/ ring
lemma ip_neg (n) (Φ Θ : Fock X) : ip n (-Φ) Θ = -ip n Φ Θ := by simp [ip, integral_neg, neg_div]
lemma ann_sl (x Φ) : ann hf (sl x Φ) = -sl x (ann hf Φ) := by
  ext l; simp only [ev_ann, ev_sl, ev_neg, ← integral_neg, ← mul_neg]
  --> l : List X
  --> ⊢ ∫ (x_1 : X), (starRingEnd ℂ) (f x_1) * ev Φ (x :: x_1 :: l) = ∫ (a : X), (starRingEnd ℂ) (f a) * -ev Φ (a :: x :: l)
  congr 1; ext y; congr 1; /-> y : X  ⊢ ev Φ (x :: y :: l) = -ev Φ (y :: x :: l) -/ exact (mem Φ).2.1 [] x y l
lemma ip_cre (n) : ∀ Φ Θ, ip (n + 1) Φ (cre hf Θ) = ip n (ann hf Φ) Θ := by
  have key (n Φ Θ) (i : Integrable fun x => ip n (sl x Φ) (cre hf (sl x Θ)))
      (e : ∫ x, ip n (sl x Φ) (cre hf (sl x Θ)) = -(n * ip n (ann hf Φ) Θ)) : ip (n + 1) Φ (cre hf Θ) = ip n (ann hf Φ) Θ := by
    refine mul_left_cancel₀ (Nat.cast_ne_zero.2 n.succ_ne_zero) ?_
    --> ⊢ ↑n.succ * ip (n + 1) Φ (cre hf Θ) = ↑n.succ * ip n (ann hf Φ) Θ
    simp only [Nat.succ_eq_add_one, ip_succ, sl_cre, ip_lin]
    --> ⊢ ∫ (x : X), f x * ip n (sl x Φ) Θ - ip n (sl x Φ) (cre hf (sl x Θ)) = ↑(n + 1) * ip n (ann hf Φ) Θ
    rw [integral_sub ((hf.bdd.bmul (dom_sl ..)).int Env.int) i, e, ← ip_ann hf]; push_cast; /-> ⊢ ip n (ann hf Φ) Θ - -(↑n * ip n (ann hf Φ) Θ) = (↑n + 1) * ip n (ann hf Φ) Θ -/ ring
  induction n with
  --> ⊢ ∀ (Φ Θ : Fock X), ip (0 + 1) Φ (cre hf Θ) = ip 0 (ann hf Φ) Θ
  | zero => intro Φ Θ; /-> Φ Θ : Fock X -/ apply key <;> simp [ip, cr]
  | succ n ih =>
    --> ih : ∀ (Φ Θ : Fock X), ip (n + 1) Φ (cre hf Θ) = ip n (ann hf Φ) Θ
    --> ⊢ ∀ (Φ Θ : Fock X), ip (n + 1 + 1) Φ (cre hf Θ) = ip (n + 1) (ann hf Φ) Θ
    intro Φ Θ; apply key <;> simp only [ih, ann_sl, ip_neg]
    --> Φ Θ : Fock X  ⊢ Integrable (fun x => -ip n (sl x (ann hf Φ)) (sl x Θ)) volume
    · exact ((dom_slsl ..).int Env.int).neg
    --> Φ Θ : Fock X  ⊢ ∫ (x : X), -ip n (sl x (ann hf Φ)) (sl x Θ) = -(↑(n + 1) * ip (n + 1) (ann hf Φ) Θ)
    · rw [ip_succ, integral_neg]
lemma inner_cre (Φ Θ) : ⟪Φ, cre hf Θ⟫_ℂ = ⟪ann hf Φ, Θ⟫_ℂ := by
  obtain ⟨N, h⟩ := below Φ
  --> N : ℕ;  h : Below N Φ
  obtain ⟨M, h'⟩ := below Θ
  --> M : ℕ;  h' : Below M Θ
  rw [inner_eq (N := N + M + 1) (.inl fun l hl => h l (by omega)), inner_eq (N := N + M) (.inr fun l hl => h' l (by omega)),
    Finset.sum_range_succ']
  --> ⊢ ∑ k ∈ Finset.range (N + M), ip (k + 1) Φ (cre hf Θ) + ip 0 Φ (cre hf Θ) = ∑ n ∈ Finset.range (N + M), ip n (ann hf Φ) Θ
  simp only [ip_cre]; /-> ⊢ ∑ x ∈ Finset.range (N + M), ip x (ann hf Φ) Θ + ip 0 Φ (cre hf Θ) = ∑ x ∈ Finset.range (N + M), ip x (ann hf Φ) Θ -/ simp [ip, cr]
lemma dom_inner (Φ Θ : Fock X) : Dom env fun x => ⟪sl x Φ, Θ⟫_ℂ := by
  obtain ⟨M, h⟩ := below Θ
  --> M : ℕ;  h : Below M Θ
  simp only [inner_eq (.inr h)]; /-> ⊢ Dom env fun x => ∑ n ∈ Finset.range M, ip n (sl x Φ) Θ -/ exact Dom.sum _ fun n _ => dom_sl ..
lemma inner_ann (Φ Θ) : ⟪ann hf Φ, Θ⟫_ℂ = ∫ x, f x * ⟪sl x Φ, Θ⟫_ℂ := by
  obtain ⟨M, h⟩ := below Θ
  --> M : ℕ;  h : Below M Θ
  simp only [inner_eq (.inr h), ip_ann, Finset.mul_sum]
  --> ⊢ ∑ x ∈ Finset.range M, ∫ (x_1 : X), f x_1 * ip x (sl x_1 Φ) Θ = ∫ (x : X), ∑ i ∈ Finset.range M, f x * ip i (sl x Φ) Θ
  rw [integral_finset_sum _ fun n _ => (hf.bdd.bmul (dom_sl ..)).int Env.int]
lemma dom_inner2 (Φ Θ : Fock X) : Dom (fun p : X × X => env p.1 * env p.2) fun p => ⟪sl p.2 (sl p.1 Φ), Θ⟫_ℂ := by
  obtain ⟨M, h⟩ := below Θ
  --> M : ℕ;  h : Below M Θ
  simp only [inner_eq (.inr h)]
  --> ⊢ Dom (fun p => env p.1 * env p.2) fun p => ∑ n ∈ Finset.range M, ip n (sl p.2 (sl p.1 Φ)) Θ
  exact Dom.sum _ fun n _ => dom_ip (Φ := fun p : X × X => sl p.2 (sl p.1 Φ)) (dom2 Φ n) (dom_c Θ n)
lemma inner_ann2 (Φ Θ) : ⟪ann hg (ann hf Φ), Θ⟫_ℂ = ∫ x, f x * ∫ y, g y * ⟪sl y (sl x Φ), Θ⟫_ℂ := by
  rw [← inner_cre, inner_ann]; /-> ⊢ ∫ (x : X), f x * ⟪sl x Φ, cre hg Θ⟫_ℂ = ∫ (x : X), f x * ∫ (y : X), g y * ⟪sl y (sl x Φ), Θ⟫_ℂ -/ simp only [inner_cre, inner_ann]

/-- `Φ` has exactly `n` particles. -/
def Level (n) (Φ : Fock X) := ∀ l : List X, l.length ≠ n → ev Φ l = 0
lemma Level.norm {Φ : Fock X} (h : Level n Φ) : ‖Φ‖ ^ 2 = (∫ r : Fin n → X, ‖ev Φ (List.ofFn r)‖ ^ 2) / n.factorial := by
  rw [← inner_self_eq_norm_sq (𝕜 := ℂ)]
  --> ⊢ RCLike.re ⟪Φ, Φ⟫_ℂ = (∫ (r : Fin n → X), ‖ev Φ (List.ofFn r)‖ ^ 2) / ↑n.factorial
  change RCLike.re (∑' n, ip n Φ Φ) = _
  --> ⊢ RCLike.re (∑' (n : ℕ), ip n Φ Φ) = (∫ (r : Fin n → X), ‖ev Φ (List.ofFn r)‖ ^ 2) / ↑n.factorial
  rw [tsum_eq_single n, ip_self]
  --> ⊢ RCLike.re ↑(… / ↑n.factorial) = (∫ (r : Fin n → X), ‖ev Φ (List.ofFn r)‖ ^ 2) / ↑n.factorial
  · rfl
  --> ⊢ ∀ (b' : ℕ), b' ≠ n → ip b' Φ Φ = 0
  · intro m hm; /-> m : ℕ;  hm : m ≠ n  ⊢ ip m Φ Φ = 0 -/ simp [ip, fun r : Fin m → X => h (List.ofFn r) (by simpa)]
lemma Level.inner {Φ : Fock X} (h : Level n Φ) (Θ) : ⟪Φ, Θ⟫_ℂ = ip n Φ Θ :=
  tsum_eq_single n fun m hm => by simp [ip, fun r : Fin m → X => h (List.ofFn r) (by simpa)]
lemma Level.sl {Φ : Fock X} (h : Level (n + 1) Φ) (x) : Level n (sl x Φ) := fun l hl => h _ (by simpa)
lemma Level.ann {Φ : Fock X} (h : Level (n + 1) Φ) : Level n (ann hf Φ) := fun l hl => by
  --> ⊢ ev (Fk.ann hf Φ) l = 0
  simp [fun x => h (x :: l) (by simpa)]

def mul {u : X → ℂ} (hu : Dom (fun _ => 1) u) (Φ : Fock X) : Fock X := mk (fun l => (l.map u).sum * ev Φ l) <| by
  --> ⊢ (fun l => (List.map u l).sum * ev Φ l) ∈ space X
  obtain ⟨a, b, N, c⟩ := mem Φ
  --> a : ∀ (n : ℕ), Dom envN fun r => ev Φ (List.ofFn r)
  --> b : ∀ (l : List X) (x y : X) (m : List X), ev Φ (l ++ x :: y :: m) = -ev Φ (l ++ y :: x :: m);  N : ℕ
  --> c : ∀ (l : List X), N ≤ l.length → ev Φ l = 0
  refine ⟨fun n => Dom.bmul ?_ (a n), fun l x y m => ?_, N, fun l h => by simp [c l h]⟩
  --> ⊢ Dom (fun x => 1) fun r => (List.map u (List.ofFn r)).sum
  · simp only [List.map_ofFn, List.sum_ofFn]; /-> ⊢ Dom (fun x => 1) fun r => ∑ i, (u ∘ r) i -/ exact Dom.sum _ fun i _ => hu.comp (measurable_pi_apply i)
  --> l : List X;  x y : X;  m : List X
  --> ⊢ … (l ++ x :: y :: m) = -(fun l => (List.map u l).sum * ev Φ l) (l ++ y :: x :: m)
  · simp only [List.map_append, List.map_cons, List.sum_append, List.sum_cons]; rw [b]; /-> ⊢ ((List.map u l).sum + (u x + (u y + (List.map u m).sum))) * -ev Φ (l ++ y :: x :: m) = -(((List.map u l).sum + (u y + (u x + (List.map u m).sum))) * ev Φ (l ++ y :: x :: m)) -/ ring
variable {u : X → ℂ} (hu : Dom (fun _ => 1) u)
@[simp] lemma ev_mul (Φ) : ev (mul hu Φ) = fun l => (l.map u).sum * ev Φ l := rfl
lemma inner_mul (σ : ℂ) (h : ∀ x, conj (u x) = σ * u x) (Φ Θ) : ⟪mul hu Φ, Θ⟫_ℂ = σ * ⟪Φ, mul hu Θ⟫_ℂ := by
  refine Eq.trans (tsum_congr fun n => ?_) tsum_mul_left
  --> n : ℕ  ⊢ ip n (mul hu Φ) Θ = σ * ip n Φ (mul hu Θ)
  simp only [ip, ← mul_div_assoc, ← integral_const_mul]
  --> ⊢ (∫ (r : Fin n → X), (starRingEnd ℂ) (ev (mul hu Φ) (List.ofFn r)) * ev Θ (List.ofFn r)) / ↑n.factorial = (∫ (a : Fin n → X), σ * ((starRingEnd ℂ) (ev Φ (List.ofFn a)) * ev (mul hu Θ) (List.ofFn a))) / ↑n.factorial
  congr 2; ext r; simp [List.sum_ofFn, h, ← Finset.mul_sum]; /-> r : Fin n → X  ⊢ (σ * ∑ x, u (r x)) * (starRingEnd ℂ) (ev Φ (List.ofFn r)) * ev Θ (List.ofFn r) = σ * ((starRingEnd ℂ) (ev Φ (List.ofFn r)) * ((∑ x, u (r x)) * ev Θ (List.ofFn r))) -/ ring
lemma mul_cre (Φ) : mul hu (cre hf Φ) = cre (hu.bmul hf) Φ + cre hf (mul hu Φ) := by
  ext l; simp only [ev_mul, ev_cre, ev_add]
  --> l : List X
  --> ⊢ (List.map u l).sum * cr f (ev Φ) l = cr (fun x => u x * f x) (ev Φ) l + cr f (fun l => (List.map u l).sum * ev Φ l) l
  generalize ev Φ = F
  --> F : List X → ℂ
  --> ⊢ (List.map u l).sum * cr f F l = cr (fun x => u x * f x) F l + cr f (fun l => (List.map u l).sum * F l) l
  induction l generalizing F with
  --> ⊢ (List.map u []).sum * cr f F [] = cr (fun x => u x * f x) F [] + cr f (fun l => (List.map u l).sum * F l) []
  | nil => simp [cr]
  | cons x l ih =>
    --> x : X
    --> ih : ∀ (F : List X → ℂ), (List.map u l).sum * cr f F l = cr (fun x => u x * f x) F l + cr f (fun l => (List.map u l).sum * F l) l
    --> ⊢ (List.map u (x :: l)).sum * cr f F (x :: l) = cr (fun x => u x * f x) F (x :: l) + cr f (fun l => (List.map u l).sum * F l) (x :: l)
    have := cr_lin f (u x) 1 l (fun m => F (x :: m)) fun m => (m.map u).sum * F (x :: m)
    --> this : cr f (fun m => u x * F (x :: m) + 1 * ((List.map u m).sum * F (x :: m))) l = u x * cr f (fun m => F (x :: m)) l + 1 * cr f (fun m => (List.map u m).sum * F (x :: m)) l
    simp only [one_mul] at this
    --> this : cr f (fun m => u x * F (x :: m) + (List.map u m).sum * F (x :: m)) l = u x * cr f (fun m => F (x :: m)) l + …
    simp only [cr, List.map_cons, List.sum_cons, add_mul, this]
    --> ⊢ u x * (f x * F l - cr f (fun m => F (x :: m)) l) + (List.map u l).sum * (f x * F l - cr f (fun m => F (x :: m)) l) = u x * f x * F l - cr (fun x => u x * f x) (fun m => F (x :: m)) l + (f x * ((List.map u l).sum * F l) - (u x * cr f (fun m => F (x :: m)) l + cr f (fun m => (List.map u m).sum * F (x :: m)) l))
    linear_combination -ih fun m => F (x :: m)
end Fk
end

end PartFock

section PartSch
open MeasureTheory Finset
open scoped ComplexConjugate InnerProductSpace SchwartzMap ContDiff
open Complex (I)
noncomputable section

section
variable {α V : Type} [MeasureSpace α] [NormedAddCommGroup V] [NormedSpace ℝ V] {F G : α → V} {a b : V}
/-- `F` is integrable with integral `c`. -/
def HI (F : α → V) (c : V) : Prop := Integrable F ∧ ∫ x, F x = c
lemma HI.add (f : HI F a) (g : HI G b) : HI (fun x => F x + G x) (a + b) := ⟨f.1.add g.1, by rw [integral_add f.1 g.1, f.2, g.2]⟩
lemma HI.sub (f : HI F a) (g : HI G b) : HI (fun x => F x - G x) (a - b) := ⟨f.1.sub g.1, by rw [integral_sub f.1 g.1, f.2, g.2]⟩
lemma HI.zero : HI (fun _ : α => (0 : V)) 0 := ⟨integrable_zero .., by simp⟩
lemma HI.sum {ι} (s : Finset ι) {F : ι → α → V} {c : ι → V} (h : ∀ i ∈ s, HI (F i) (c i)) : HI (fun x => ∑ i ∈ s, F i x) (∑ i ∈ s, c i) :=
  ⟨integrable_finset_sum _ fun i hi => (h i hi).1, by rw [integral_finset_sum _ fun i hi => (h i hi).1]; /-> ⊢ ∑ i ∈ s, ∫ (a : α), F i a = ∑ i ∈ s, c i -/ exact sum_congr rfl fun i hi => (h i hi).2⟩
lemma HI.to (f : HI F a) (h : ∀ x, F x = G x) (e : a = b) : HI G b := by rwa [← funext h, ← e]
lemma HI.eq (f : HI F a) (g : HI G b) (h : ∀ x, F x = G x) : a = b := (f.to h rfl).2.symm.trans g.2
lemma HI.mul {K : Type} [RCLike K] {F : α → K} {a} (f : HI F a) (c : K) : HI (fun x => c * F x) (c * a) := ⟨f.1.const_mul c, by rw [integral_const_mul, f.2]⟩
lemma HI.le {F G : α → ℝ} {a b} (f : HI F a) (g : HI G b) (h : ∀ x, F x ≤ G x) : a ≤ b := f.2 ▸ g.2 ▸ integral_mono f.1 g.1 h
lemma HI.re {F : α → ℂ} {a} (f : HI F a) : HI (fun x => (F x).re) a.re := ⟨f.1.re, f.2 ▸ integral_re f.1⟩
lemma HI.im {F : α → ℂ} {a} (f : HI F a) : HI (fun x => (F x).im) a.im := ⟨f.1.im, f.2 ▸ integral_im f.1⟩
end
lemma nsq (z : ℂ) : ‖z‖ ^ 2 = z.re ^ 2 + z.im ^ 2 := by rw [Complex.sq_norm, Complex.normSq_apply]; ring
macro "reim" : tactic => `(tactic| simp only [nsq, Complex.mul_re, Complex.mul_im, Complex.add_re, Complex.add_im, Complex.sub_re, Complex.sub_im,
  Complex.neg_re, Complex.neg_im, Complex.ofReal_re, Complex.ofReal_im, Complex.I_re, Complex.I_im, Complex.conj_re, Complex.conj_im, Complex.zero_re, Complex.zero_im])

notation "TG" => Function.HasTemperateGrowth
section
variable {E : Type} [NormedAddCommGroup E] [NormedSpace ℝ E] {q : E → ℂ}
lemma tg_to {V : Type} [NormedAddCommGroup V] [NormedSpace ℝ V] {f g : E → V} (h : TG f) (e : ∀ x, g x = f x) : TG g := funext e ▸ h
lemma exp_bd (h : TG q) (n : ℕ) : ∃ (k : ℕ) (C : ℝ), 0 ≤ C ∧ ∀ x, ‖iteratedFDeriv ℝ n (fun x => (q x).exp) x‖ ≤ C * (1 + ‖x‖) ^ k * (q x).re.exp := by
  obtain ⟨k, C, c, b⟩ := h.norm_iteratedFDeriv_le_uniform n
  --> k : ℕ;  C : ℝ;  c : 0 ≤ C;  b : ∀ N ≤ n, ∀ (x : E), ‖iteratedFDeriv ℝ N q x‖ ≤ C * (1 + ‖x‖) ^ k
  refine ⟨k * n, n.factorial * (C + 1) ^ n, by positivity, fun x => ?_⟩
  --> x : E  ⊢ … ≤ ↑n.factorial * (C + 1) ^ n * (1 + ‖x‖) ^ (k * n) * Real.exp (q x).re
  refine (norm_iteratedFDeriv_comp_le (g := Complex.exp) (C := (q x).re.exp) (D := (C + 1) * (1 + ‖x‖) ^ k)
    Complex.contDiff_exp h.1 (mod_cast le_top) x (fun i _ => ?_) fun i h1 h2 => ?_).trans (le_of_eq ?_)
  --> i : ℕ;  x✝ : i ≤ n  ⊢ ‖iteratedFDeriv ℝ i Complex.exp (q x)‖ ≤ Real.exp (q x).re
  · rw [← (Complex.contDiff_exp (𝕜 := ℂ)).contDiffAt.restrictScalars_iteratedFDeriv (𝕜 := ℝ)]
    --> ⊢ ‖(ContinuousMultilinearMap.restrictScalars ℝ ∘ iteratedFDeriv ℂ i Complex.exp) (q x)‖ ≤ Real.exp (q x).re
    simp [norm_iteratedFDeriv_eq_norm_iteratedDeriv, iteratedDeriv_eq_iterate, Complex.norm_exp]
  --> i : ℕ;  h1 : 1 ≤ i;  h2 : i ≤ n  ⊢ ‖iteratedFDeriv ℝ i q x‖ ≤ ((C + 1) * (1 + ‖x‖) ^ k) ^ i
  · refine (b i h2 x).trans (le_trans (by gcongr; simp) (le_self_pow₀ ?_ (by omega)))
    --> ⊢ 1 ≤ (C + 1) * (1 + ‖x‖) ^ k
    exact one_le_mul_of_one_le_of_one_le (by simpa) (one_le_pow₀ (by simp))
  --> ⊢ ↑n.factorial * Real.exp (q x).re * ((C + 1) * (1 + ‖x‖) ^ k) ^ n = …
  · rw [mul_pow, pow_mul]; /-> ⊢ ↑n.factorial * Real.exp (q x).re * ((C + 1) ^ n * ((1 + ‖x‖) ^ k) ^ n) = ↑n.factorial * (C + 1) ^ n * ((1 + ‖x‖) ^ k) ^ n * Real.exp (q x).re -/ ring
lemma tg_exp (h : TG q) (M : ℝ) (b : ∀ x, (q x).re ≤ M) : TG fun x => (q x).exp := by
  refine ⟨h.1.cexp, fun n => ?_⟩
  --> n : ℕ  ⊢ ∃ k C, ∀ (x : E), ‖iteratedFDeriv ℝ n (fun x => Complex.exp (q x)) x‖ ≤ C * (1 + ‖x‖) ^ k
  obtain ⟨k, C, c, e⟩ := exp_bd h n
  --> k : ℕ;  C : ℝ;  c : 0 ≤ C
  --> e : ∀ (x : E), ‖iteratedFDeriv ℝ n (fun x => Complex.exp (q x)) x‖ ≤ C * (1 + ‖x‖) ^ k * Real.exp (q x).re
  refine ⟨k, C * M.exp, fun x => (e x).trans ?_⟩
  --> x : E  ⊢ C * (1 + ‖x‖) ^ k * Real.exp (q x).re ≤ C * Real.exp M * (1 + ‖x‖) ^ k
  rw [mul_right_comm]; gcongr; /-> ⊢ (q x).re ≤ M -/ exact b x
def swExp (h : TG q) (M : ℝ) (b : ∀ x, (q x).re + (1 + ‖x‖) ≤ M) : 𝓢(E, ℂ) := ⟨fun x => (q x).exp, h.1.cexp, fun m n => by
  --> ⊢ ∃ C, ∀ (x : E), ‖x‖ ^ m * ‖iteratedFDeriv ℝ n (fun x => Complex.exp (q x)) x‖ ≤ C
  obtain ⟨k, C, c, e⟩ := exp_bd h n
  --> k : ℕ;  C : ℝ;  c : 0 ≤ C
  --> e : ∀ (x : E), ‖iteratedFDeriv ℝ n (fun x => Complex.exp (q x)) x‖ ≤ C * (1 + ‖x‖) ^ k * Real.exp (q x).re
  refine ⟨C * (m + k).factorial * M.exp, fun x => ?_⟩
  --> x : E
  --> ⊢ ‖x‖ ^ m * ‖iteratedFDeriv ℝ n (fun x => Complex.exp (q x)) x‖ ≤ C * ↑(m + k).factorial * Real.exp M
  calc _ ≤ (1 + ‖x‖) ^ m * (C * (1 + ‖x‖) ^ k * (q x).re.exp) := by gcongr; simp; /-> ⊢ ‖iteratedFDeriv ℝ n (fun x => Complex.exp (q x)) x‖ ≤ C * (1 + ‖x‖) ^ k * Real.exp (q x).re -/ exact e x
    _ = C * (m + k).factorial * ((q x).re.exp * ((1 + ‖x‖) ^ (m + k) / (m + k).factorial)) := by rw [pow_add]; /-> ⊢ … = C * ↑(m + k).factorial * (Real.exp (q x).re * ((1 + ‖x‖) ^ m * (1 + ‖x‖) ^ k / ↑(m + k).factorial)) -/ field_simp
    _ ≤ C * (m + k).factorial * ((q x).re.exp * (1 + ‖x‖).exp) := by gcongr; /-> ⊢ (1 + ‖x‖) ^ (m + k) / ↑(m + k).factorial ≤ Real.exp (1 + ‖x‖) -/ exact Real.pow_div_factorial_le_exp _ (by positivity) _
    _ ≤ _ := by rw [← Real.exp_add]; gcongr; /-> ⊢ (q x).re + (1 + ‖x‖) ≤ M -/ exact b x⟩
@[fun_prop] lemma tg_ofReal {f : E → ℝ} (h : TG f) : TG fun x => (f x : ℂ) := Complex.ofRealCLM.hasTemperateGrowth.comp h
lemma tg_rexp {q : E → ℝ} (h : TG q) (b : ∀ x, q x ≤ 0) : TG fun x => (q x).exp :=
  Complex.reCLM.hasTemperateGrowth.comp (tg_exp (tg_ofReal h) 0 b)
end
@[fun_prop] lemma tg_coord (k : Fin 3) : TG fun x : Space => x k := (EuclideanSpace.proj k : Space →L[ℝ] ℝ).hasTemperateGrowth
lemma nrm3 (x : Space) : ‖x‖ ^ 2 = x 0 ^ 2 + x 1 ^ 2 + x 2 ^ 2 := by simp [EuclideanSpace.norm_sq_eq, Fin.sum_univ_three]

abbrev Sw := 𝓢(Space, ℂ)
def mu (w : Space → ℂ) : Sw →L[ℂ] Sw := SchwartzMap.smulLeftCLM ℂ w
lemma mu_ap {w : Space → ℂ} (h : TG w) (u x) : mu w u x = w x * u x := SchwartzMap.smulLeftCLM_apply_apply h u x
def Av (k : Fin 3) (x : Space) : ℝ := ![0, 0.65, 0] k * x 0 + ![-0.65, 0, 0] k * x 1
lemma Av0 (x) : Av 0 x = -0.65 * x 1 := by simp [Av]
lemma Av1 (x) : Av 1 x = 0.65 * x 0 := by simp [Av]
lemma Av2 (x) : Av 2 x = 0 := by simp [Av]
@[fun_prop] lemma tg_Av (k) : TG (Av k) := by unfold Av; /-> ⊢ TG fun x => ![0, 0.65, 0] k * x.ofLp 0 + ![-0.65, 0, 0] k * x.ofLp 1 -/ fun_prop
def ek (k : Fin 3) : Space := EuclideanSpace.single k 1
def Pf (k : Fin 3) (u : Space → ℂ) (x : Space) : ℂ := fderiv ℝ u x (ek k) + I * Av k x * u x
def DD (k : Fin 3) : Sw →L[ℂ] Sw := LineDeriv.lineDerivOpCLM ℂ Sw (ek k)
def PP (k : Fin 3) : Sw →L[ℂ] Sw := DD k + mu fun x => I * Av k x
lemma DD_ap (k) (u : Sw) (x) : DD k u x = fderiv ℝ u x (ek k) := rfl
lemma PP_ap (k u x) : PP k u x = DD k u x + I * Av k x * u x := by
  simp [PP, mu_ap (show TG fun x => I * Av k x by fun_prop)]
def kd (u : Space → ℂ) (x : Space) : ℝ := ∑ k, ‖Pf k u x‖ ^ 2 / 2
lemma kd_pos (u x) : 0 ≤ kd u x := by unfold kd; /-> ⊢ 0 ≤ ∑ k, ‖Pf k u x‖ ^ 2 / 2 -/ positivity
lemma Pf_sw (k) (u : Sw) (x) : Pf k u x = PP k u x := (PP_ap k u x).symm
lemma kd_sw (u : Sw) (x) : kd u x = (‖PP 0 u x‖ ^ 2 + ‖PP 1 u x‖ ^ 2 + ‖PP 2 u x‖ ^ 2) / 2 := by
  simp only [kd, Pf_sw, Fin.sum_univ_three, add_div]

def HD (k : Fin 3) (F F' : Space → ℂ) := ∀ x, HasDerivAt (fun t : ℝ => F (x + t • ek k)) (F' x) 0
def HR (k : Fin 3) (F F' : Space → ℝ) := ∀ x, HasDerivAt (fun t : ℝ => F (x + t • ek k)) (F' x) 0
section
variable {k : Fin 3} {F F' G G' : Space → ℂ} {w w' v v' : Space → ℝ}
lemma HD.sw (k) (u : Sw) : HD k u (DD k u) := fun x => u.differentiableAt.hasFDerivAt.hasLineDerivAt _
lemma HD.mul (f : HD k F F') (g : HD k G G') : HD k (fun x => F x * G x) fun x => F' x * G x + F x * G' x := fun x => by
  simpa using (f x).fun_mul (g x)
lemma HR.mul (f : HR k w w') (g : HR k v v') : HR k (fun x => w x * v x) fun x => w' x * v x + w x * v' x := fun x => by
  simpa using (f x).fun_mul (g x)
lemma HR.c (f : HR k w w') : HD k (fun x => w x) fun x => w' x := fun x => (f x).ofReal_comp
lemma HR.coord (k d : Fin 3) : HR k (fun x => x d) fun _ => if d = k then 1 else 0 := fun x => by
  exact (((hasDerivAt_id (0 : ℝ)).mul_const (ek k d)).const_add (x d)).congr_deriv (by simp [ek])
lemma HR.lin (k) (c : ℝ) : HR k (fun x => x k - c) fun _ => 1 := fun x => by simpa only [if_true] using (HR.coord k k x).sub_const c
lemma HD.eq {u : Sw} (f : HD k F F') (e : ∀ x, u x = F x) (x) : DD k u x = F' x := (HD.sw k u x).unique (by simpa only [e] using f x)
lemma PP_mu (t : TG F) (f : HD k F F') (u x) : PP k (mu F u) x = F' x * u x + F x * PP k u x := by
  rw [PP_ap, PP_ap, (f.mul (.sw k u)).eq (mu_ap t u), mu_ap t]; /-> ⊢ F' x * u x + F x * ((DD k) u) x + I * ↑(Av k x) * (F x * u x) = F' x * u x + F x * (((DD k) u) x + I * ↑(Av k x) * u x) -/ ring
lemma HR.Av (k d) : HR k (Av d) fun _ => Av d (ek k) := fun x => by
  --> ⊢ HasDerivAt (fun t => _root_.Av d (x + t • ek k)) ((fun x => _root_.Av d (ek k)) x) 0
  refine (((HR.coord k 0 x).const_mul _).add ((HR.coord k 1 x).const_mul _)).congr_deriv ?_
  --> ⊢ ![0, 0.65, 0] d * (fun x => if 0 = k then 1 else 0) x + ![-0.65, 0, 0] d * (fun x => if 1 = k then 1 else 0) x = (fun x => _root_.Av d (ek k)) x
  simp [_root_.Av, ek]
lemma DD_comm (k d u x) : DD k (DD d u) x = DD d (DD k u) x := by
  have e (k d) : DD k (DD d u) x = fderiv ℝ (fderiv ℝ u) x (ek k) (ek d) := by
    change fderiv ℝ (fun x => fderiv ℝ u x (ek d)) x _ = _
    --> ⊢ (fderiv ℝ (fun x => (fderiv ℝ (⇑u) x) (ek d)) x) (ek k) = ((fderiv ℝ (fderiv ℝ ⇑u) x) (ek k)) (ek d)
    rw [fderiv_clm_apply (c := fderiv ℝ u) (SchwartzMap.fderivCLM ℝ _ _ u).differentiableAt (differentiableAt_const _)]; /-> ⊢ (fderiv ℝ (⇑u) x ∘SL fderiv ℝ (fun x => ek d) x + (fderiv ℝ (fderiv ℝ ⇑u) x).flip (ek d)) (ek k) = … -/ simp
  rw [e, e]; /-> ⊢ ((fderiv ℝ (fderiv ℝ ⇑u) x) (ek k)) (ek d) = ((fderiv ℝ (fderiv ℝ ⇑u) x) (ek d)) (ek k) -/ exact (u.smooth 2).contDiffAt.isSymmSndFDerivAt (by simp) _ _
lemma PP_comm (u x) : PP 0 (PP 1 u) x = PP 1 (PP 0 u) x + (1.3 : ℝ) * I * u x := by
  have e (k d) : DD k (PP d u) x = DD k (DD d u) x + I * (Av d (ek k) * u x + Av d x * DD k u x) :=
    HD.eq (F := fun x => DD d u x + I * (Av d x * u x)) (fun x => (HD.sw k _ x).add (((HR.Av k d).c.mul (.sw k u) x).const_mul I))
      (fun x => by rw [PP_ap, mul_assoc]) x
  rw [PP_ap, PP_ap 1 (PP 0 u), e, e, DD_comm]; simp [PP_ap, Av0, Av1, ek]; /-> ⊢ ((DD 1) ((DD 0) u)) x + I * (0.65 * u x + 0.65 * ↑(x.ofLp 0) * ((DD 0) u) x) + -(I * (0.65 * ↑(x.ofLp 1)) * (((DD 1) u) x + I * (0.65 * ↑(x.ofLp 0)) * u x)) = ((DD 1) ((DD 0) u)) x + I * (-(0.65 * u x) + -(0.65 * ↑(x.ofLp 1) * ((DD 1) u) x)) + I * (0.65 * ↑(x.ofLp 0)) * (((DD 0) u) x + -(I * (0.65 * ↑(x.ofLp 1)) * u x)) + 1.3 * I * u x -/ ring

/-- Weighted inner product. -/
def wip (w : Space → ℝ) (f g : Sw) : ℂ := ∫ x, w x * (conj (f x) * g x)
def wN (w : Space → ℝ) (u : Space → ℂ) : ℝ := ∫ x, w x * ‖u x‖ ^ 2
def wK (w : Space → ℝ) (u : Space → ℂ) : ℝ := ∫ x, w x * kd u x
def one : Space → ℝ := fun _ => 1
@[fun_prop] lemma tg1 : TG one := .const 1
lemma hip (t : TG w) (f g : Sw) : HI (fun x => w x * (conj (f x) * g x)) (wip w f g) := by
  refine ⟨((mu (fun x => w x) g).integrable.bdd_mul (f := fun x => conj (f x)) (c := SchwartzMap.seminorm ℝ 0 0 f)
    (Continuous.aestronglyMeasurable (by fun_prop)) (.of_forall fun x => by simpa using f.norm_le_seminorm ℝ x)).congr (.of_forall fun x => ?_), rfl⟩
  --> x : Space  ⊢ (fun x => (starRingEnd ℂ) (f x) * ((mu fun x => ↑(w x)) g) x) x = … x
  simp only [mu_ap (tg_ofReal t)]; /-> ⊢ (starRingEnd ℂ) (f x) * (↑(w x) * g x) = ↑(w x) * ((starRingEnd ℂ) (f x) * g x) -/ ring
lemma hN' (t : TG w) (u : Sw) : HI (fun x => w x * ‖u x‖ ^ 2) (wip w u u).re := (hip t u u).re.to (fun x => by reim; ring) rfl
lemma hN (t : TG w) (u : Sw) : HI (fun x => w x * ‖u x‖ ^ 2) (wN w u) := ⟨(hN' t u).1, rfl⟩
lemma hK (t : TG w) (u : Sw) : HI (fun x => w x * kd u x) (wK w u) :=
  ⟨(((((hN t (PP 0 u)).add (hN t (PP 1 u))).add (hN t (PP 2 u))).mul (1 / 2)).to (fun x => by rw [kd_sw]; ring) rfl).1, rfl⟩
lemma ibp (k) (f g : Sw) : HI (fun x => conj (PP k f x) * g x + conj (f x) * PP k g x) 0 := by
  refine ((hip tg1 (DD k f) g).add (hip tg1 f (DD k g))).to (fun x => by simp [PP_ap, one]; ring) ?_
  --> ⊢ wip one ((DD k) f) g + wip one f ((DD k) g) = 0
  have : ∫ x, conj (f x) * DD k g x = -∫ x, conj (DD k f x) * g x := SchwartzMap.integral_bilinear_lineDerivOp_right_eq_neg_left f g
    ((ContinuousLinearMap.mul ℝ ℂ).comp Complex.conjCLE.toContinuousLinearMap) (ek k)
  simp [wip, one, this]
lemma nl1 (t : TG w) (h : HR k w w') (u : Sw) : HI (fun x => w' x * ‖u x‖ ^ 2 + 2 * w x * (conj (u x) * PP k u x).re) 0 :=
  (ibp k u (mu (fun x => w x) u)).re.to (fun x => by rw [PP_mu (tg_ofReal t) h.c, mu_ap (tg_ofReal t)]; reim; ring) rfl
lemma nlB (t : TG w) (h : HR 0 w w') (h' : HR 1 w v') (u : Sw) : HI (fun x => w x * (1.3 * ‖u x‖ ^ 2 + 2 * (conj (PP 0 u x) * PP 1 u x).im)
    + w' x * (conj (u x) * PP 1 u x).im - v' x * (conj (u x) * PP 0 u x).im) 0 :=
  ((ibp 0 (mu (fun x => w x) u) (PP 1 u)).sub (ibp 1 (mu (fun x => w x) u) (PP 0 u))).im.to (fun x => by
    rw [PP_mu (tg_ofReal t) h.c, PP_mu (tg_ofReal t) h'.c, mu_ap (tg_ofReal t), PP_comm]; reim; ring) (by simp)
end

/-- The kinetic energy operator. -/
def TT : Sw →L[ℂ] Sw := (-1 / 2 : ℂ) • ∑ k, (PP k).comp (PP k)
lemma TT_ap (u x) : TT u x = -1 / 2 * (PP 0 (PP 0 u) x + PP 1 (PP 1 u) x + PP 2 (PP 2 u) x) := by
  simp [TT, Fin.sum_univ_three, mul_add]
lemma hTT (f g : Sw) : HI (fun x => ∑ k, conj (PP k f x) * PP k g x / 2) (wip one f (TT g)) :=
  ((hip tg1 f (TT g)).add ((HI.sum univ fun k _ => ibp k f (PP k g)).mul (1 / 2))).to
    (fun x => by simp [TT_ap, Fin.sum_univ_three, one]; ring) (by simp)
lemma wK_TT (u : Sw) : wK one u = (wip one u (TT u)).re :=
  (hK tg1 u).eq (hTT u u).re fun x => by simp [kd_sw, Fin.sum_univ_three, one, nsq]; /-> ⊢ ((((PP 0) u) x).re ^ 2 + (((PP 0) u) x).im ^ 2 + ((((PP 1) u) x).re ^ 2 + (((PP 1) u) x).im ^ 2) + ((((PP 2) u) x).re ^ 2 + (((PP 2) u) x).im ^ 2)) / 2 = ((((PP 0) u) x).re * (((PP 0) u) x).re + (((PP 0) u) x).im * (((PP 0) u) x).im) / 2 + ((((PP 1) u) x).re * (((PP 1) u) x).re + (((PP 1) u) x).im * (((PP 1) u) x).im) / 2 + ((((PP 2) u) x).re * (((PP 2) u) x).re + (((PP 2) u) x).im * (((PP 2) u) x).im) / 2 -/ ring

lemma tg_inv (c : Space) {d : ℝ} (h : 0 < d) : TG fun x : Space => (‖x - c‖ ^ 2 + d)⁻¹ := by
  refine tg_to ((Function.HasTemperateGrowth.const d⁻¹).mul ((Function.hasTemperateGrowth_one_add_norm_sq_rpow Space (-1)).comp
    (f := fun x => (√d)⁻¹ • (x - c)) (by fun_prop))) fun x => ?_
  --> x : Space
  --> ⊢ (‖x - c‖ ^ 2 + d)⁻¹ = ((fun x => d⁻¹) * (fun x => (1 + ‖x‖ ^ 2) ^ (-1)) ∘ fun x => (√d)⁻¹ • (x - c)) x
  simp [Real.rpow_neg_one, norm_smul, mul_pow, h.le]; field_simp; /-> ⊢ d + ‖x - c‖ ^ 2 = ‖x - c‖ ^ 2 + d -/ ring
lemma hardy0 (c : Space) {d : ℝ} (h : 0 < d) (u : Sw) : wN (fun x => (‖x - c‖ ^ 2 + d)⁻¹) u ≤ 8 * wK one u := by
  have t := tg_inv c h
  --> t : TG fun x => (‖x - c‖ ^ 2 + d)⁻¹
  have D (k) : HR k (fun x : Space => (‖x - c‖ ^ 2 + d)⁻¹) fun x => -2 * (x k - c k) * (‖x - c‖ ^ 2 + d)⁻¹ ^ 2 := fun x => by
    --> k : Fin 3;  x : Space
    --> ⊢ HasDerivAt (fun t => (fun x => (‖x - c‖ ^ 2 + d)⁻¹) (x + t • ek k)) ((fun x => -2 * (x.ofLp k - c.ofLp k) * (‖x - c‖ ^ 2 + d)⁻¹ ^ 2) x) 0
    refine ((((((hasDerivAt_id (0 : ℝ)).smul_const (ek k)).const_add x).sub_const c).norm_sq.add_const d).inv (by positivity)).congr_deriv ?_
    --> ⊢ -(2 * ⟪x + id 0 • ek k - c, 1 • ek k⟫_ℝ) / (‖x + id 0 • ek k - c‖ ^ 2 + d) ^ 2 = … x
    simp [ek, EuclideanSpace.inner_single_right, div_eq_mul_inv]
  have := ((hN t u).sub ((HI.sum univ fun k _ => nl1 (by fun_prop) ((HR.lin k (c k)).mul (D k)) u).mul 2)).le ((hK tg1 u).mul 8) fun x => by
    --> x : Space
    --> ⊢ (‖x - c‖ ^ 2 + d)⁻¹ * ‖u x‖ ^ 2 - 2 * ∑ i, ((1 * (‖x - c‖ ^ 2 + d)⁻¹ + (x.ofLp i - c.ofLp i) * (-2 * (x.ofLp i - c.ofLp i) * (‖x - c‖ ^ 2 + d)⁻¹ ^ 2)) * ‖u x‖ ^ 2 + 2 * ((x.ofLp i - c.ofLp i) * (‖x - c‖ ^ 2 + d)⁻¹) * ((starRingEnd ℂ) (u x) * ((PP i) u) x).re) ≤ 8 * (one x * kd (⇑u) x)
    have e : (‖x - c‖ ^ 2 + d)⁻¹ * ((x 0 - c 0) ^ 2 + (x 1 - c 1) ^ 2 + (x 2 - c 2) ^ 2 + d) = 1 := by
      rw [nrm3]; /-> ⊢ ((x - c).ofLp 0 ^ 2 + (x - c).ofLp 1 ^ 2 + (x - c).ofLp 2 ^ 2 + d)⁻¹ * … = 1 -/ exact inv_mul_cancel₀ (by positivity)
    generalize (‖x - c‖ ^ 2 + d)⁻¹ = p at e ⊢
    --> p : ℝ
    --> e : p * ((x.ofLp 0 - c.ofLp 0) ^ 2 + (x.ofLp 1 - c.ofLp 1) ^ 2 + (x.ofLp 2 - c.ofLp 2) ^ 2 + d) = 1
    --> ⊢ p * ‖u x‖ ^ 2 - 2 * ∑ i, ((1 * p + (x.ofLp i - c.ofLp i) * (-2 * (x.ofLp i - c.ofLp i) * p ^ 2)) * ‖u x‖ ^ 2 + 2 * ((x.ofLp i - c.ofLp i) * p) * …) ≤ 8 * (one x * kd (⇑u) x)
    have s : 0 ≤ ∑ k, ‖(2 : ℝ) * PP k u x + (p * (x k - c k) : ℝ) * u x‖ ^ 2 + 5 * d * p ^ 2 * ‖u x‖ ^ 2 := by positivity
    revert s; simp only [Fin.sum_univ_three, kd_sw, one]; reim; intro s
    linear_combination s + 5 * p * ((u x).re ^ 2 + (u x).im ^ 2) * e
  --> this : wN (fun x => (‖x - c‖ ^ 2 + d)⁻¹) ⇑u - 2 * ∑ i, 0 ≤ 8 * wK one ⇑u
  simpa using this
lemma hardy (c : Space) (u : Sw) : Integrable (fun x => (‖x - c‖ ^ 2)⁻¹ * ‖u x‖ ^ 2) ∧ wN (fun x => (‖x - c‖ ^ 2)⁻¹) u ≤ 8 * wK one u := by
  have p (n : ℕ) : 0 < 1 / (n + 1 : ℝ) := by positivity
  have l : ∫⁻ x, .ofReal ((‖x - c‖ ^ 2)⁻¹ * ‖u x‖ ^ 2) ≤ .ofReal (8 * wK one u) := by
    refine le_of_tendsto' (lintegral_tendsto_of_tendsto_of_monotone (f := fun (n : ℕ) x => .ofReal ((‖x - c‖ ^ 2 + 1 / (n + 1))⁻¹ * ‖u x‖ ^ 2))
      (fun n => (hN (tg_inv c (p n)) u).1.aemeasurable.ennreal_ofReal) (.of_forall fun x n m h => by dsimp only; gcongr) ?_) fun n => ?_
    --> ⊢ ∀ᵐ (x : Space), Filter.Tendsto (fun n => ENNReal.ofReal ((‖x - c‖ ^ 2 + 1 / (↑n + 1))⁻¹ * ‖u x‖ ^ 2)) Filter.atTop (nhds (ENNReal.ofReal ((‖x - c‖ ^ 2)⁻¹ * ‖u x‖ ^ 2)))
    · filter_upwards [Measure.ae_ne volume c] with x hx
      --> x : Space;  hx : x ≠ c
      refine ENNReal.tendsto_ofReal (.mul_const _ (.inv₀ ?_ (by simpa [sub_eq_zero])))
      --> ⊢ Filter.Tendsto (fun n => ‖x - c‖ ^ 2 + 1 / (↑n + 1)) Filter.atTop (nhds (‖x - c‖ ^ 2))
      simpa using (tendsto_one_div_add_atTop_nhds_zero_nat (𝕜 := ℝ)).const_add (‖x - c‖ ^ 2)
    --> n : ℕ
    --> ⊢ ∫⁻ (x : Space), ENNReal.ofReal ((‖x - c‖ ^ 2 + 1 / (↑n + 1))⁻¹ * ‖u x‖ ^ 2) ≤ ENNReal.ofReal (8 * wK one ⇑u)
    · rw [← ofReal_integral_eq_lintegral_ofReal (hN (tg_inv c (p n)) u).1 (.of_forall fun x => by positivity)]
      --> ⊢ ENNReal.ofReal (∫ (x : Space), (‖x - c‖ ^ 2 + 1 / (↑n + 1))⁻¹ * ‖u x‖ ^ 2) ≤ ENNReal.ofReal (8 * wK one ⇑u)
      exact ENNReal.ofReal_le_ofReal (hardy0 c (p n) u)
  have z : 0 ≤ᵐ[volume] fun x => (‖x - c‖ ^ 2)⁻¹ * ‖u x‖ ^ 2 := .of_forall fun x => by positivity
  have := u.continuous.measurable
  --> this : Measurable ⇑u
  have i : Integrable fun x => (‖x - c‖ ^ 2)⁻¹ * ‖u x‖ ^ 2 :=
    ⟨Measurable.aestronglyMeasurable (by fun_prop), (hasFiniteIntegral_iff_ofReal z).2 (l.trans_lt ENNReal.ofReal_lt_top)⟩
  rw [← ofReal_integral_eq_lintegral_ofReal i z] at l
  --> l : ENNReal.ofReal (∫ (x : Space), (‖x - c‖ ^ 2)⁻¹ * ‖u x‖ ^ 2) ≤ ENNReal.ofReal (8 * wK one ⇑u)
  exact ⟨i, (ENNReal.ofReal_le_ofReal_iff (mul_nonneg (by simp) (integral_nonneg fun x => by simp [one, kd_pos]))).1 l⟩

/-- Anisotropic Gaussian. -/
def GA (a c : Fin 3 → ℝ) (x : Space) : ℝ := Real.exp (-∑ d, a d * (x d - c d) ^ 2)
lemma GA_pos (a c x) : 0 < GA a c x := Real.exp_pos _
lemma GA_tg {a : Fin 3 → ℝ} (h : ∀ d, 0 ≤ a d) (c) : TG (GA a c) :=
  tg_rexp (by simp only [Fin.sum_univ_three]; fun_prop) fun x => neg_nonpos.2 (sum_nonneg fun d _ => mul_nonneg (h d) (sq_nonneg _))
lemma GA_d (a c k) : HR k (GA a c) fun x => -2 * a k * ((x k - c k) * GA a c x) := fun x => by
  --> ⊢ HasDerivAt (fun t => GA a c (x + t • ek k)) ((fun x => -2 * a k * ((x.ofLp k - c k) * GA a c x)) x) 0
  refine (HasDerivAt.fun_sum (u := univ) fun d _ => (((HR.coord k d x).sub_const (c d)).fun_pow 2).const_mul (a d)).fun_neg.exp.congr_deriv ?_
  --> ⊢ Real.exp (-∑ i, a i * ((fun x => x.ofLp i) (x + 0 • ek k) - c i) ^ 2) * -∑ i, a i * (↑2 * ((fun x => x.ofLp i) (x + 0 • ek k) - c i) ^ (2 - 1) * (fun x => if i = k then 1 else 0) x) = … x
  simp [GA]; /-> ⊢ Real.exp (-∑ x_1, a x_1 * (x.ofLp x_1 - c x_1) ^ 2) * (a k * (2 * (x.ofLp k - c k))) = 2 * a k * ((x.ofLp k - c k) * Real.exp (-∑ x_1, a x_1 * (x.ofLp x_1 - c x_1) ^ 2)) -/ ring
lemma landau {a : Fin 3 → ℝ} (h : ∀ d, 0 ≤ a d) (c) (v : Sw) :
    wN (fun x => 0.65 * (1 - GA a c x) ^ 2 - (a 0 + a 1) / 2 * (1 - GA a c x)) v ≤ wK (fun x => (1 - GA a c x) ^ 2) v := by
  have t := GA_tg h c
  --> t : TG (GA a c)
  have D (k) : HR k (fun x => 1 - GA a c x) _ := fun x => (GA_d a c k x).const_sub 1
  --> D : ∀ (k : Fin 3), HR k (fun x => 1 - GA a c x) fun x => -(fun x => -2 * a k * ((x.ofLp k - c k) * GA a c x)) x
  have T : TG fun x => ((1 - GA a c x : ℝ) : ℂ) := by fun_prop
  have n (k) := (nl1 (by fun_prop) ((D k).mul ((HR.lin k (c k)).mul (GA_d a c k))) v).mul (a k)
  --> n : ∀ (k : Fin 3), HI (fun x => a k * ((-(fun x => -2 * a k * ((x.ofLp k - c k) * GA a c x)) x * ((x.ofLp k - c k) * GA a c x) + (1 - GA a c x) * (1 * GA a c x + (x.ofLp k - c k) * (-2 * a k * ((x.ofLp k - c k) * GA a c x)))) * ‖v x‖ ^ 2 + 2 * ((1 - GA a c x) * ((x.ofLp k - c k) * GA a c x)) * ((starRingEnd ℂ) (v x) * ((PP k) v) x).re)) (a k * 0)
  have b := nlB (w' := fun _ => 0) (v' := fun _ => 0) tg1 (fun x => hasDerivAt_const _ _) (fun x => hasDerivAt_const _ _) (mu (fun x => (1 - GA a c x : ℝ)) v)
  --> b : HI (fun x => one x * (1.3 * ‖((mu fun x => ↑(1 - GA a c x)) v) x‖ ^ 2 + 2 * ((starRingEnd ℂ) (((PP 0) ((mu fun x => ↑(1 - GA a c x)) v)) x) * ((PP 1) ((mu fun x => ↑(1 - GA a c x)) v)) x).im) + 0 * ((starRingEnd ℂ) (((mu fun x => ↑(1 - GA a c x)) v) x) * ((PP 1) ((mu fun x => ↑(1 - GA a c x)) v)) x).im - 0 * ((starRingEnd ℂ) (((mu fun x => ↑(1 - GA a c x)) v) x) * ((PP 0) ((mu fun x => ↑(1 - GA a c x)) v)) x).im) 0
  have := ((((hN (w := fun x => 0.65 * (1 - GA a c x) ^ 2 - (a 0 + a 1) / 2 * (1 - GA a c x)) (by fun_prop) v).sub (n 0)).sub (n 1)).sub (b.mul (1 / 2))).le
    (hK (w := fun x => (1 - GA a c x) ^ 2) (by fun_prop) v) fun x => by
    --> x : Space  ⊢ (long)
    have q (d) : 0 ≤ a d * (x d - c d) ^ 2 := mul_nonneg (h d) (sq_nonneg _)
    have j : 0 ≤ 1 - GA a c x := by simpa [GA] using sum_nonneg fun d _ => q d
    have e (k) : 0 ≤ 1 / 2 - (2 * a k * (x k - c k) ^ 2 - 1) * GA a c x := by
      rw [GA, Real.exp_neg, sub_nonneg, mul_inv_le_iff₀ (Real.exp_pos _)]
      --> ⊢ 2 * a k * (x.ofLp k - c k) ^ 2 - 1 ≤ 1 / 2 * Real.exp (∑ d, a d * (x.ofLp d - c d) ^ 2)
      have l := single_le_sum (fun d _ => q d) (mem_univ k)
      --> l : a k * (x.ofLp k - c k) ^ 2 ≤ ∑ x_1, a x_1 * (x.ofLp x_1 - c x_1) ^ 2
      generalize ∑ d, a d * (x d - c d) ^ 2 = s at l
      --> s : ℝ;  l : a k * (x.ofLp k - c k) ^ 2 ≤ s  ⊢ 2 * a k * (x.ofLp k - c k) ^ 2 - 1 ≤ 1 / 2 * Real.exp s
      have p := (q k).trans l
      --> p : 0 ≤ s
      have := Real.sum_le_exp_of_nonneg p 4
      --> this : ∑ i ∈ range 4, s ^ i / ↑i.factorial ≤ Real.exp s
      norm_num [sum_range_succ, Nat.factorial] at this
      --> this : 1 + s + s ^ 2 / 2 + s ^ 3 / 6 ≤ Real.exp s
      nlinarith [mul_nonneg p (sq_nonneg (s - 1.65)), sq_nonneg (s - 1.65)]
    have s := sq_nonneg ‖PP 0 (mu (fun x => (1 - GA a c x : ℝ)) v) x - I * PP 1 (mu (fun x => (1 - GA a c x : ℝ)) v) x‖
    --> s : 0 ≤ ‖((PP 0) ((mu fun x => ↑(1 - GA a c x)) v)) x - I * ((PP 1) ((mu fun x => ↑(1 - GA a c x)) v)) x‖ ^ 2
    --> ⊢ (long)
    have s2 := add_nonneg (mul_nonneg (mul_nonneg j (sq_nonneg ‖v x‖)) (add_nonneg (mul_nonneg (h 0) (e 0)) (mul_nonneg (h 1) (e 1))))
      (mul_nonneg (sq_nonneg (1 - GA a c x)) (div_nonneg (sq_nonneg ‖PP 2 v x‖) zero_le_two))
    --> s2 : 0 ≤ (1 - GA a c x) * ‖v x‖ ^ 2 * (a 0 * (1 / 2 - (2 * a 0 * (x.ofLp 0 - c 0) ^ 2 - 1) * GA a c x) + a 1 * (1 / 2 - (2 * a 1 * (x.ofLp 1 - c 1) ^ 2 - 1) * GA a c x)) + (1 - GA a c x) ^ 2 * (‖((PP 2) v) x‖ ^ 2 / 2)
    --> ⊢ (long)
    revert s s2; simp only [PP_mu T (D _).c, mu_ap T, kd_sw, one]; reim; intro s s2
    --> s2 : 0 ≤ (1 - GA a c x) * ((v x).re ^ 2 + (v x).im ^ 2) * … + (1 - GA a c x) ^ 2 * (((((PP 2) v) x).re ^ 2 + (((PP 2) v) x).im ^ 2) / 2)
    --> ⊢ (long)
    linear_combination s / 2 + s2
  --> this : wN (fun x => 0.65 * (1 - GA a c x) ^ 2 - (a 0 + a 1) / 2 * (1 - GA a c x)) ⇑v - a 0 * 0 - a 1 * 0 - 1 / 2 * 0 ≤ wK (fun x => (1 - GA a c x) ^ 2) ⇑v
  simpa using this
end

end PartSch

section PartPoin
open MeasureTheory Finset
open scoped ComplexConjugate InnerProductSpace SchwartzMap ContDiff
open Complex (I)
noncomputable section
section
variable {α β : Type} [MeasurableSpace α] [MeasurableSpace β] (μ : Measure α) (ν : Measure β) [IsProbabilityMeasure μ] [IsProbabilityMeasure ν]
def Vr (F : α → ℂ) : ℝ := ∫ x, ‖F x - ∫ y, F y ∂μ‖ ^ 2 ∂μ
lemma Dom.i1 {F : α → ℂ} (h : Dom (fun _ => 1) F) : Integrable F μ := h.int (integrable_const _)
lemma Dom.i2 {F : α → ℂ} (h : Dom (fun _ => 1) F) : Integrable (fun x => ‖F x‖ ^ 2) μ := by simpa [sq] using ((h.bmul h).i1 μ).norm
lemma Vr_eq {F : α → ℂ} (h : Dom (fun _ => 1) F) (c : ℂ) : ∫ x, ‖F x - c‖ ^ 2 ∂μ = Vr μ F + ‖(∫ y, F y ∂μ) - c‖ ^ 2 := by
  let _ : MeasureSpace α := ⟨μ⟩
  have a : HI F (∫ y, F y ∂μ) := ⟨h.i1 μ, rfl⟩
  have b : HI _ (Vr μ F) := ⟨(h.sub (.const (∫ y, F y ∂μ))).i2 μ, rfl⟩
  --> b : HI (fun x => ‖F x - ∫ (y : α), F y ∂μ‖ ^ 2) (Vr μ F)
  have o : HI (fun _ : α => (1 : ℝ)) 1 := ⟨integrable_const (μ := μ) _, by change ∫ _, _ ∂μ = _; /-> ⊢ ∫ (x : α), 1 ∂μ = 1 -/ simp⟩
  --> o : HI (fun x => 1) 1
  generalize ∫ y, F y ∂μ = m at a b
  --> m : ℂ;  a : HI F m;  b : HI (fun x => ‖F x - m‖ ^ 2) (Vr μ F)
  --> ⊢ ∫ (x : α), ‖F x - c‖ ^ 2 ∂μ = Vr μ F + ‖m - c‖ ^ 2
  exact (((b.add ((a.mul (conj (m - c))).re.mul 2)).add (o.mul (‖c‖ ^ 2 - ‖m‖ ^ 2))).to (G := fun x => ‖F x - c‖ ^ 2) (fun x => by reim; ring) (by reim; ring)).2
lemma Vr_pos (F : α → ℂ) : 0 ≤ Vr μ F := by unfold Vr; /-> ⊢ 0 ≤ ∫ (x : α), ‖F x - ∫ (y : α), F y ∂μ‖ ^ 2 ∂μ -/ positivity
lemma Vr_prod {F : α × β → ℂ} (h : Dom (fun _ => 1) F) {D E : α × β → ℝ} (d : Integrable D (μ.prod ν)) (e : Integrable E (μ.prod ν))
    (a : ∀ y, Vr μ (fun x => F (x, y)) ≤ ∫ x, D (x, y) ∂μ) (b : ∀ x, Vr ν (fun y => F (x, y)) ≤ ∫ y, E (x, y) ∂ν) :
    Vr (μ.prod ν) F ≤ ∫ p, D p + E p ∂μ.prod ν := by
  have m : Dom (fun _ => 1) fun y => ∫ x, F (x, y) ∂μ :=
    Dom.integral (u := fun _ => 1) (F := fun p => F p.swap) ((h.comp measurable_swap).mono (by simp)) (integrable_const _) (by simp)
  --> m : Dom (fun x => 1) fun y => ∫ (x : α), F (x, y) ∂μ
  have g := h.sub (m.comp measurable_snd)
  --> g : Dom (fun x => 1) fun x => F x - ∫ (x_1 : α), F (x_1, x.2) ∂μ
  have i := g.i2 (μ.prod ν)
  --> i : Integrable (fun x => ‖F x - ∫ (x_1 : α), F (x_1, x.2) ∂μ‖ ^ 2) (μ.prod ν)
  have j := (h.sub (.const (∫ p, F p ∂μ.prod ν))).i2 (μ.prod ν)
  --> j : Integrable (fun x => ‖F x - ∫ (p : α × β), F p ∂μ.prod ν‖ ^ 2) (μ.prod ν)
  have A : ∫ p, ‖F p - ∫ x, F (x, p.2) ∂μ‖ ^ 2 ∂μ.prod ν ≤ ∫ p, D p ∂μ.prod ν := by
    rw [integral_prod_symm _ i, integral_prod_symm _ d]; /-> ⊢ ∫ (y : β), ∫ (x : α), ‖F (x, y) - ∫ (x_1 : α), F (x_1, (x, y).2) ∂μ‖ ^ 2 ∂μ ∂ν ≤ ∫ (y : β), ∫ (x : α), D (x, y) ∂μ ∂ν -/ exact integral_mono i.integral_prod_right d.integral_prod_right a
  rw [integral_add d e]; refine le_trans ?_ (add_le_add A le_rfl)
  --> ⊢ Vr (μ.prod ν) F ≤ ∫ (p : α × β), ‖F p - ∫ (x : α), F (x, p.2) ∂μ‖ ^ 2 ∂μ.prod ν + ∫ (a : α × β), E a ∂μ.prod ν
  rw [Vr, integral_prod _ j, integral_prod _ i, integral_prod _ e, ← integral_add i.integral_prod_left e.integral_prod_left]
  --> ⊢ ∫ (x : α), ∫ (y : β), ‖F (x, y) - ∫ (p : α × β), F p ∂μ.prod ν‖ ^ 2 ∂ν ∂μ ≤ ∫ (a : α), ∫ (y : β), ‖F (a, y) - ∫ (x : α), F (x, (a, y).2) ∂μ‖ ^ 2 ∂ν + ∫ (y : β), E (a, y) ∂ν ∂μ
  refine integral_mono j.integral_prod_left (i.integral_prod_left.add e.integral_prod_left) fun x => ?_
  --> x : α
  --> ⊢ … ≤ ∫ (y : β), ‖F (x, y) - ∫ (x_1 : α), F (x_1, (x, y).2) ∂μ‖ ^ 2 ∂ν + ∫ (y : β), E (x, y) ∂ν
  have hx := h.comp (measurable_prodMk_left (x := x))
  --> hx : Dom (fun x => 1) fun x_1 => F (x, x_1)
  have := Vr_eq ν (g.comp (measurable_prodMk_left (x := x))) 0
  --> this : ∫ (x_1 : β), ‖F (x, x_1) - ∫ (x_2 : α), F (x_2, (x, x_1).2) ∂μ - 0‖ ^ 2 ∂ν = (Vr ν fun x_1 => F (x, x_1) - ∫ (x_2 : α), F (x_2, (x, x_1).2) ∂μ) + ‖∫ (y : β), F (x, y) - ∫ (x_1 : α), F (x_1, (x, y).2) ∂μ ∂ν - 0‖ ^ 2
  simp only [sub_zero] at this ⊢
  --> this : ∫ (x_1 : β), ‖F (x, x_1) - ∫ (x : α), F (x, x_1) ∂μ‖ ^ 2 ∂ν = (Vr ν fun x_1 => F (x, x_1) - ∫ (x : α), F (x, x_1) ∂μ) + ‖∫ (x_1 : β), F (x, x_1) - ∫ (x : α), F (x, x_1) ∂μ ∂ν‖ ^ 2
  --> ⊢ … ≤ ∫ (y : β), ‖F (x, y) - ∫ (x : α), F (x, y) ∂μ‖ ^ 2 ∂ν + ∫ (y : β), E (x, y) ∂ν
  rw [Vr_eq ν hx, this, integral_sub (hx.i1 ν) (m.i1 ν), ← integral_prod_symm _ (h.i1 _)]
  --> ⊢ (Vr ν fun x_1 => F (x, x_1)) + ‖∫ (y : β), F (x, y) ∂ν - ∫ (p : α × β), F p ∂μ.prod ν‖ ^ 2 ≤ (Vr ν fun x_1 => F (x, x_1) - ∫ (x : α), F (x, x_1) ∂μ) + ‖∫ (a : β), F (x, a) ∂ν - ∫ (z : α × β), F z ∂μ.prod ν‖ ^ 2 + ∫ (y : β), E (x, y) ∂ν
  linarith [b x, Vr_pos ν fun y => F (x, y) - ∫ x, F (x, y) ∂μ]
end
def gd (a c t : ℝ) : ℝ := Real.exp (-a * (t - c) ^ 2) / √(Real.pi / a)
lemma gd_pos (a c t) : 0 ≤ gd a c t := by unfold gd; positivity
@[fun_prop] lemma gd_c (a c) : Continuous (gd a c) := by unfold gd; /-> ⊢ Continuous fun t => Real.exp (-a * (t - c) ^ 2) / √(Real.pi / a) -/ fun_prop
def gm (a c : ℝ) : Measure ℝ := volume.withDensity fun t => .ofReal (gd a c t)
lemma gm_p {a : ℝ} (h : 0 < a) (c) : IsProbabilityMeasure (gm a c) := ⟨by
  rw [gm, withDensity_apply _ .univ, Measure.restrict_univ, ← ofReal_integral_eq_lintegral_ofReal
    (f := gd a c) (((integrable_exp_neg_mul_sq h).comp_sub_right c).div_const _) (.of_forall (gd_pos a c))]
  unfold gd; rw [integral_div, integral_sub_right_eq_self (fun t => Real.exp (-a * t ^ 2)), integral_gaussian, div_self (by positivity)]; simp⟩
lemma int_wd {α : Type} [MeasureSpace α] {w : α → ℝ} (m : Measurable w) (p : ∀ x, 0 ≤ w x) {V : Type} [NormedAddCommGroup V] [NormedSpace ℝ V] (F : α → V) :
    ∫ x, F x ∂volume.withDensity (fun x => .ofReal (w x)) = ∫ x, w x • F x := by
  rw [integral_withDensity_eq_integral_toReal_smul m.ennreal_ofReal (by simp)]; /-> ⊢ ∫ (x : α), (ENNReal.ofReal (w x)).toReal • F x = ∫ (x : α), w x • F x -/ simp [p]
lemma poin1 {a : ℝ} (h : 0 < a) (c : ℝ) {f f' : ℝ → ℂ} (d : ∀ t, HasDerivAt f (f' t) t) (b : Dom (fun _ => 1) f) (b' : Dom (fun _ => 1) f') :
    Vr (gm a c) f ≤ ∫ t, ‖f' t‖ ^ 2 / (2 * a) ∂gm a c := by
  have := gm_p h c
  --> this : IsProbabilityMeasure (gm a c)
  have i1 := b'.i2 (gm a c)
  --> i1 : Integrable (fun x => ‖f' x‖ ^ 2) (gm a c)
  have i2 := ((b.sub (.const (f c))).i2 (gm a c)).const_mul (2 * a)
  --> i2 : Integrable (fun x => 2 * a * ‖f x - f c‖ ^ 2) (gm a c)
  suffices 0 ≤ ∫ t, ‖f' t‖ ^ 2 - 2 * a * ‖f t - f c‖ ^ 2 ∂gm a c by
    --> this : 0 ≤ ∫ (t : ℝ), ‖f' t‖ ^ 2 - 2 * a * ‖f t - f c‖ ^ 2 ∂gm a c
    rw [integral_sub i1 i2, integral_const_mul, Vr_eq _ b] at this
    --> this : 0 ≤ ∫ (a : ℝ), ‖f' a‖ ^ 2 ∂gm a c - 2 * a * (Vr (gm a c) f + ‖∫ (y : ℝ), f y ∂gm a c - f c‖ ^ 2)
    rw [integral_div, le_div_iff₀ (by positivity)]; /-> ⊢ Vr (gm a c) f * (2 * a) ≤ ∫ (a : ℝ), ‖f' a‖ ^ 2 ∂gm a c -/ nlinarith [sq_nonneg ‖(∫ y, f y ∂gm a c) - f c‖]
  have i := (integrable_withDensity_iff_integrable_smul' (gd_c a c).measurable.ennreal_ofReal (by simp)).1 (i1.sub i2)
  --> i : Integrable (fun x => (ENNReal.ofReal (gd a c x)).toReal • ((fun x => ‖f' x‖ ^ 2) - fun x => 2 * a * ‖f x - f c‖ ^ 2) x) volume
  simp only [ENNReal.toReal_ofReal (gd_pos ..), Pi.sub_apply] at i
  --> i : Integrable (fun x => gd a c x • (‖f' x‖ ^ 2 - 2 * a * ‖f x - f c‖ ^ 2)) volume
  rw [gm, int_wd (gd_c a c).measurable (gd_pos a c)]
  --> ⊢ 0 ≤ ∫ (x : ℝ), gd a c x • (‖f' x‖ ^ 2 - 2 * a * ‖f x - f c‖ ^ 2)
  let H t := gd a c t * ‖f t - f c‖ ^ 2 * (t - c)⁻¹
  have ct : Continuous H := by
    have : Continuous (dslope f c) := continuousOn_univ.1 ((continuousOn_dslope Filter.univ_mem).2
      ⟨fun t _ => (d t).continuousAt.continuousWithinAt, (d c).differentiableAt⟩)
    refine Continuous.congr (f := fun t => gd a c t * (t - c) * ‖dslope f c t‖ ^ 2) (by fun_prop) fun t => ?_
    --> t : ℝ  ⊢ gd a c t * (t - c) * ‖dslope f c t‖ ^ 2 = H t
    simp only [H, ← sub_smul_dslope f c t, norm_smul, mul_pow, Real.norm_eq_abs, sq_abs]; /-> ⊢ gd a c t * (t - c) * ‖dslope f c t‖ ^ 2 = gd a c t * ((t - c) ^ 2 * ‖dslope f c t‖ ^ 2) * (t - c)⁻¹ -/ field_simp
  have key (s t) (l : s ≤ t) (n : c ∉ Set.Ioo s t) : H t - H s ≤ ∫ t in s..t, gd a c t • (‖f' t‖ ^ 2 - 2 * a * ‖f t - f c‖ ^ 2) := by
    have g (t) : HasDerivAt (gd a c) (-2 * a * (t - c) * gd a c t) t :=
      (((((hasDerivAt_id t).sub_const c).fun_pow 2).const_mul (-a)).exp.div_const _).congr_deriv (by simp [gd]; /-> l : s ≤ t✝;  n : c ∉ Set.Ioo s t✝  ⊢ -(Real.exp (-(a * (t - c) ^ 2)) * (a * (2 * (t - c)))) / √(Real.pi / a) = -(2 * a * (t - c) * (Real.exp (-(a * (t - c) ^ 2)) / √(Real.pi / a))) -/ ring)
    have ne {x} (hx : x ∈ Set.Ioo s t) : x - c ≠ 0 := sub_ne_zero.2 fun e => n (e ▸ hx)
    refine intervalIntegral.sub_le_integral_of_hasDeriv_right_of_le l ct.continuousOn (fun x hx =>
      (((g x).fun_mul ((d x).sub_const (f c)).norm_sq).fun_mul (((hasDerivAt_id' x).sub_const c).fun_inv (ne hx))).hasDerivWithinAt) i.integrableOn fun x hx => ?_
    --> x : ℝ;  hx : x ∈ Set.Ioo s t
    --> ⊢ (-2 * a * (x - c) * gd a c x * ‖f x - f c‖ ^ 2 + gd a c x * (2 * ⟪f x - f c, f' x⟫_ℝ)) * (x - c)⁻¹ + gd a c x * ‖f x - f c‖ ^ 2 * (-1 / (x - c) ^ 2) ≤ gd a c x • (‖f' x‖ ^ 2 - 2 * a * ‖f x - f c‖ ^ 2)
    have := ne hx
    --> this : x - c ≠ 0
    have p := mul_nonneg (gd_pos a c x) (sq_nonneg ‖(x - c)⁻¹ • (f x - f c) - f' x‖)
    --> p : 0 ≤ gd a c x * ‖(x - c)⁻¹ • (f x - f c) - f' x‖ ^ 2
    rw [norm_sub_sq_real, real_inner_smul_left, norm_smul, mul_pow, Real.norm_eq_abs, sq_abs] at p
    --> p : 0 ≤ gd a c x * ((x - c)⁻¹ ^ 2 * ‖f x - f c‖ ^ 2 - 2 * ((x - c)⁻¹ * ⟪f x - f c, f' x⟫_ℝ) + ‖f' x‖ ^ 2)
    refine sub_nonneg.1 (p.trans_eq ?_); simp only [smul_eq_mul]; field_simp; /-> ⊢ gd a c x * (‖f x - f c‖ ^ 2 - (x - c) * 2 * ⟪f x - f c, f' x⟫_ℝ + (x - c) ^ 2 * ‖f' x‖ ^ 2) = gd a c x * ((x - c) ^ 2 * (‖f' x‖ ^ 2 - ‖f x - f c‖ ^ 2 * 2 * a) - ((x - c) * 2 * (-((x - c) * ‖f x - f c‖ ^ 2 * a) + ⟪f x - f c, f' x⟫_ℝ) + -‖f x - f c‖ ^ 2)) -/ ring
  refine ge_of_tendsto (intervalIntegral_tendsto_integral i Filter.tendsto_neg_atTop_atBot Filter.tendsto_id) ?_
  --> ⊢ ∀ᶠ (c_1 : ℝ) in Filter.atTop, 0 ≤ ∫ (x : ℝ) in -c_1..id c_1, gd a c x • (‖f' x‖ ^ 2 - 2 * a * ‖f x - f c‖ ^ 2)
  filter_upwards [Filter.eventually_ge_atTop c, Filter.eventually_ge_atTop (-c)] with R r1 r2
  --> R : ℝ;  r1 : c ≤ R;  r2 : -c ≤ R
  --> ⊢ 0 ≤ ∫ (x : ℝ) in -R..id R, gd a c x • (‖f' x‖ ^ 2 - 2 * a * ‖f x - f c‖ ^ 2)
  rw [← intervalIntegral.integral_add_adjacent_intervals (b := c) i.intervalIntegrable i.intervalIntegrable, id]
  --> ⊢ 0 ≤ (∫ (x : ℝ) in -R..c, …) + ∫ (x : ℝ) in c..R, gd a c x • (‖f' x‖ ^ 2 - 2 * a * ‖f x - f c‖ ^ 2)
  have p (t) := mul_nonneg (gd_pos a c t) (sq_nonneg ‖f t - f c‖)
  --> p : ∀ (t : ℝ), 0 ≤ gd a c t * ‖f t - f c‖ ^ 2
  have : 0 ≤ H R := mul_nonneg (p _) (by simpa)
  have : H (-R) ≤ 0 := mul_nonpos_of_nonneg_of_nonpos (p _) (inv_nonpos.2 (by linarith))
  linarith [key (-R) c (by linarith) (by simp), key c R r1 (by simp)]

def p3 (p : ℝ × ℝ × ℝ) : Space := !₂[p.1, p.2.1, p.2.2]
lemma p3_mp : ∃ e : ℝ × ℝ × ℝ ≃ᵐ Space, MeasurePreserving e ∧ ⇑e = p3 := by
  obtain ⟨e, m, h⟩ := cons_mp (X := ℝ) (n := 2)
  --> e : ℝ × (Fin 2 → ℝ) ≃ᵐ (Fin (2 + 1) → ℝ);  m : MeasurePreserving (⇑e) (volume.prod volume) volume
  --> h : ∀ (p : ℝ × (Fin 2 → ℝ)), e p = Fin.cons p.1 p.2
  refine ⟨(((MeasurableEquiv.refl ℝ).prodCongr MeasurableEquiv.finTwoArrow.symm).trans e).trans (MeasurableEquiv.toLp 2 _),
    (PiLp.volume_preserving_toLp _).comp (m.comp ((MeasurePreserving.id _).prod (volume_preserving_finTwoArrow ℝ).symm)), funext fun p => ?_⟩
  --> p : ℝ × ℝ × ℝ
  --> ⊢ ((((MeasurableEquiv.refl ℝ).prodCongr MeasurableEquiv.finTwoArrow.symm).trans e).trans (MeasurableEquiv.toLp 2 (Fin (2 + 1) → ℝ))) p = p3 p
  simp only [MeasurableEquiv.trans_apply, h]; /-> ⊢ … (Fin.cons (((MeasurableEquiv.refl ℝ).prodCongr MeasurableEquiv.finTwoArrow.symm) p).1 (((MeasurableEquiv.refl ℝ).prodCongr MeasurableEquiv.finTwoArrow.symm) p).2) = p3 p -/ rfl
lemma sw_bdd (u : Sw) : Dom (fun _ => 1) u :=
  ⟨u.continuous.measurable, SchwartzMap.seminorm ℝ 0 0 u, by positivity, fun x => by simpa using u.norm_le_seminorm ℝ x⟩
lemma poin3 {a : ℝ} (h : 0 < a) (c : Fin 3 → ℝ) (f : Sw) : wN (GA (fun _ => a) c) f - ‖∫ x, GA (fun _ => a) c x * f x‖ ^ 2 / √(Real.pi / a) ^ 3 ≤
    ∑ k, (2 * a)⁻¹ * wN (GA (fun _ => a) c) (DD k f) := by
  have := gm_p h
  --> this : ∀ (c : ℝ), IsProbabilityMeasure (gm a c)
  obtain ⟨e, m, he⟩ := p3_mp
  --> e : ℝ × ℝ × ℝ ≃ᵐ Space;  m : MeasurePreserving (⇑e) volume volume;  he : ⇑e = p3
  have B (u : Sw) : Dom (fun _ => 1) fun p => u (p3 p) := (sw_bdd u).comp (he ▸ e.measurable)
  --> B : ∀ (u : Sw), Dom (fun x => 1) fun p => u (p3 p)
  have P (k z) (g : ℝ → ℝ × ℝ × ℝ) (mg : Measurable g) (l : ∀ t, p3 (g t) = p3 (g 0) + t • ek k) :=
    poin1 h z (f := fun t => f (p3 (g t))) (f' := fun t => DD k f (p3 (g t))) (fun t => f.differentiableAt.hasFDerivAt.comp_hasDerivAt t (by
      --> k : Fin 3;  z : ℝ;  g : ℝ → ℝ × ℝ × ℝ;  mg : Measurable g
      --> l : ∀ (t : ℝ), p3 (g t) = p3 (g 0) + t • ek k;  t : ℝ  ⊢ HasDerivAt (fun t => p3 (g t)) (ek k) t
      rw [funext l]; simpa using (hasDerivAt_id t).smul_const (ek k))) ((B f).comp mg) ((B _).comp mg)
  --> P : ∀ (k : Fin 3) (z : ℝ) (g : ℝ → ℝ × ℝ × ℝ), Measurable g → (∀ (t : ℝ), p3 (g t) = p3 (g 0) + t • ek k) → (Vr (gm a z) fun t => f (p3 (g t))) ≤ ∫ (t : ℝ), ‖((DD k) f) (p3 (g t))‖ ^ 2 / (2 * a) ∂gm a z
  let D k p := ‖DD k f (p3 p)‖ ^ 2 / (2 * a)
  let μ := (gm a (c 0)).prod ((gm a (c 1)).prod (gm a (c 2)))
  have iD k : Integrable (D k) μ := ((B _).i2 μ).div_const _
  have V : Vr μ (fun p => f (p3 p)) ≤ ∫ p, D 0 p + (D 1 p + D 2 p) ∂μ := by
    refine Vr_prod _ _ (B f) (iD 0) ((iD 1).add (iD 2)) (fun y => P 0 _ (fun t => (t, y)) (by fun_prop) ?_) fun x =>
      Vr_prod _ _ (D := fun y => D 1 (x, y)) (E := fun y => D 2 (x, y)) ((B f).comp measurable_prodMk_left)
        ((((B _).comp measurable_prodMk_left).i2 _).div_const _) ((((B _).comp measurable_prodMk_left).i2 _).div_const _)
        (fun z => P 1 _ (fun t => (x, t, z)) (by fun_prop) ?_) fun y => P 2 _ (fun t => (x, y, t)) (by fun_prop) ?_
    --> y : ℝ × ℝ  ⊢ ∀ (t : ℝ), p3 (t, y) = p3 (0, y) + t • ek 0
    all_goals intro t; ext i; fin_cases i <;> simp [p3, ek]
  have Z : 0 < √(Real.pi / a) := by positivity
  have In {V : Type} [NormedAddCommGroup V] [NormedSpace ℝ V] (F : Space → V) :
      ∫ p, F (p3 p) ∂μ = (√(Real.pi / a) ^ 3)⁻¹ • ∫ x, GA (fun _ => a) c x • F x := by
    simp only [μ, gm]
    --> ⊢ ∫ (p : ℝ × ℝ × ℝ), F (p3 p) ∂(volume.withDensity fun t => ENNReal.ofReal (gd a (c 0) t)).prod ((volume.withDensity fun t => ENNReal.ofReal (gd a (c 1) t)).prod (volume.withDensity fun t => ENNReal.ofReal (gd a (c 2) t))) = …
    rw [prod_withDensity (by fun_prop) (by fun_prop), prod_withDensity (by fun_prop) (by fun_prop)]
    --> ⊢ (∫ (p : ℝ × ℝ × ℝ), F (p3 p) ∂(volume.prod (volume.prod volume)).withDensity fun z => ENNReal.ofReal (gd a (c 0) z.1) * (ENNReal.ofReal (gd a (c 1) z.2.1) * ENNReal.ofReal (gd a (c 2) z.2.2))) = …
    simp only [← ENNReal.ofReal_mul (gd_pos ..), ← Measure.volume_eq_prod]
    --> ⊢ (∫ (p : ℝ × ℝ × ℝ), F (p3 p) ∂volume.withDensity fun z => ENNReal.ofReal (gd a (c 0) z.1 * (gd a (c 1) z.2.1 * gd a (c 2) z.2.2))) = …
    rw [int_wd (by fun_prop) (fun p => by unfold gd; positivity), ← m.integral_comp', ← integral_smul, he]
    --> ⊢ ∫ (x : ℝ × ℝ × ℝ), (gd a (c 0) x.1 * (gd a (c 1) x.2.1 * gd a (c 2) x.2.2)) • F (p3 x) = ∫ (a_1 : ℝ × ℝ × ℝ), (√(Real.pi / a) ^ 3)⁻¹ • GA (fun x => a) c (p3 a_1) • F (p3 a_1) ∂volume
    congr 1; ext p; rw [smul_smul]; congr 1
    --> p : ℝ × ℝ × ℝ
    --> ⊢ gd a (c 0) p.1 * (gd a (c 1) p.2.1 * gd a (c 2) p.2.2) = (√(Real.pi / a) ^ 3)⁻¹ * GA (fun x => a) c (p3 p)
    simp [gd, GA, Fin.sum_univ_three, p3, Real.exp_add, -Real.sqrt_div, -Real.sqrt_div']; /-> ⊢ Real.exp (-(a * (p.1 - c 0) ^ 2)) / √(Real.pi / a) * (Real.exp (-(a * (p.2.1 - c 1) ^ 2)) / √(Real.pi / a) * (Real.exp (-(a * (p.2.2 - c 2) ^ 2)) / √(Real.pi / a))) = (√(Real.pi / a) ^ 3)⁻¹ * (Real.exp (-(a * (p.2.2 - c 2) ^ 2)) * (Real.exp (-(a * (p.2.1 - c 1) ^ 2)) * Real.exp (-(a * (p.1 - c 0) ^ 2)))) -/ ring
  --> In : ∀ {V : Type} [inst : NormedAddCommGroup V] [inst_1 : NormedSpace ℝ V] (F : Space → V), ∫ (p : ℝ × ℝ × ℝ), F (p3 p) ∂μ = (√(Real.pi / a) ^ 3)⁻¹ • ∫ (x : Space), GA (fun x => a) c x • F x
  have E := Vr_eq μ (B f) 0
  --> E : ∫ (x : ℝ × ℝ × ℝ), ‖f (p3 x) - 0‖ ^ 2 ∂μ = (Vr μ fun p => f (p3 p)) + ‖∫ (y : ℝ × ℝ × ℝ), f (p3 y) ∂μ - 0‖ ^ 2
  have t := GA_tg (fun _ => h.le) c
  --> t : TG (GA (fun x => a) c)
  have S := (HI.sum univ fun k _ => (hN t (DD k f)).mul (2 * a)⁻¹).to
    (G := fun x => GA (fun _ => a) c x • (‖DD 0 f x‖ ^ 2 / (2 * a) + (‖DD 1 f x‖ ^ 2 / (2 * a) + ‖DD 2 f x‖ ^ 2 / (2 * a))))
    (fun x => by simp only [Fin.sum_univ_three, smul_eq_mul]; ring) rfl
  --> S : HI (fun x => GA (fun x => a) c x • (‖((DD 0) f) x‖ ^ 2 / (2 * a) + (‖((DD 1) f) x‖ ^ 2 / (2 * a) + ‖((DD 2) f) x‖ ^ 2 / (2 * a)))) (∑ i, (2 * a)⁻¹ * wN (GA (fun x => a) c) ⇑((DD i) f))
  simp only [D] at V
  --> V : (Vr μ fun p => f (p3 p)) ≤ ∫ (p : ℝ × ℝ × ℝ), ‖((DD 0) f) (p3 p)‖ ^ 2 / (2 * a) + (‖((DD 1) f) (p3 p)‖ ^ 2 / (2 * a) + ‖((DD 2) f) (p3 p)‖ ^ 2 / (2 * a)) ∂μ
  rw [In fun x => ‖DD 0 f x‖ ^ 2 / (2 * a) + (‖DD 1 f x‖ ^ 2 / (2 * a) + ‖DD 2 f x‖ ^ 2 / (2 * a)), S.2] at V
  --> V : (Vr μ fun p => f (p3 p)) ≤ (√(Real.pi / a) ^ 3)⁻¹ • ∑ i, (2 * a)⁻¹ * wN (GA (fun x => a) c) ⇑((DD i) f)
  simp only [sub_zero] at E
  --> E : ∫ (x : ℝ × ℝ × ℝ), ‖f (p3 x)‖ ^ 2 ∂μ = (Vr μ fun p => f (p3 p)) + ‖∫ (p : ℝ × ℝ × ℝ), f (p3 p) ∂μ‖ ^ 2
  rw [In f, In fun x => ‖f x‖ ^ 2, norm_smul, mul_pow, Real.norm_eq_abs, sq_abs] at E
  --> E : (√(Real.pi / a) ^ 3)⁻¹ • ∫ (x : Space), GA (fun x => a) c x • ‖f x‖ ^ 2 = (Vr μ fun p => f (p3 p)) + (√(Real.pi / a) ^ 3)⁻¹ ^ 2 * ‖∫ (x : Space), GA (fun x => a) c x • f x‖ ^ 2
  simp only [smul_eq_mul, Complex.real_smul] at E V
  --> V : (Vr μ fun p => f (p3 p)) ≤ (√(Real.pi / a) ^ 3)⁻¹ * ∑ i, (2 * a)⁻¹ * wN (GA (fun x => a) c) ⇑((DD i) f)
  --> E : (√(Real.pi / a) ^ 3)⁻¹ * ∫ (x : Space), GA (fun x => a) c x * ‖f x‖ ^ 2 = (Vr μ fun p => f (p3 p)) + (√(Real.pi / a) ^ 3)⁻¹ ^ 2 * ‖∫ (x : Space), ↑(GA (fun x => a) c x) * f x‖ ^ 2
  refine le_of_mul_le_mul_left ?_ (inv_pos.2 (pow_pos Z 3))
  --> ⊢ (√(Real.pi / a) ^ 3)⁻¹ * (wN (GA (fun x => a) c) ⇑f - …) ≤ (√(Real.pi / a) ^ 3)⁻¹ * …
  rw [wN]; /-> ⊢ (√(Real.pi / a) ^ 3)⁻¹ * ((∫ (x : Space), GA (fun x => a) c x * ‖f x‖ ^ 2) - …) ≤ … -/ linear_combination V + E

/-- The local Poincaré inequality in the magnetic field. -/
lemma poinB {a : ℝ} (h : 0.65 < a) (c : Fin 3 → ℝ) (g v : Sw)
    (hg : ∀ x, g x = GA (fun _ => a) c x * Complex.exp (-(I * (0.65 * (c 0 * x 1 - c 1 * x 0) : ℝ)))) :
    (a - 0.65) * (wN (GA (fun _ => a) c) v - ‖wip one g v‖ ^ 2 / √(Real.pi / a) ^ 3) ≤ wK (GA (fun _ => a) c) v := by
  have h0 : 0 < a := by linarith
  have t := GA_tg (fun _ => h0.le) c
  --> t : TG (GA (fun x => a) c)
  let ph (x : Space) := Complex.exp (I * (0.65 * (c 0 * x 1 - c 1 * x 0) : ℝ))
  have T : TG ph := tg_exp (by fun_prop) 0 fun x => by reim; /-> x : Space  ⊢ 0 * (0.65 * (c 0 * x.ofLp 1 - c 1 * x.ofLp 0)) - 1 * 0 ≤ 0 -/ simp
  have n (x) : ‖ph x‖ = 1 := Complex.norm_exp_I_mul_ofReal _
  have D (k x) : DD k (mu ph v) x = ph x * (PP k v x - I * Av k (x - .toLp 2 c) * v x) := by
    rw [(HD.mul (F := ph) (fun x => (((((HR.coord k 1 x).const_mul (c 0)).fun_sub ((HR.coord k 0 x).const_mul (c 1))).const_mul 0.65).ofReal_comp.const_mul I).cexp)
      (.sw k v)).eq (mu_ap T v), PP_ap]
    --> ⊢ Complex.exp (I * ↑(0.65 * (c 0 * (fun x => x.ofLp 1) (x + 0 • ek k) - c 1 * (fun x => x.ofLp 0) (x + 0 • ek k)))) * (I * ↑(0.65 * (c 0 * (fun x => if 1 = k then 1 else 0) x - c 1 * (fun x => if 0 = k then 1 else 0) x))) * v x + ph x * ((DD k) v) x = ph x * (((DD k) v) x + I * ↑(Av k x) * v x - …)
    fin_cases k <;> simp [ph, Av0, Av1, Av2] <;> ring
  have P := poin3 h0 c (mu ph v)
  --> P : wN (GA (fun x => a) c) ⇑((mu ph) v) - ‖∫ (x : Space), ↑(GA (fun x => a) c x) * ((mu ph) v) x‖ ^ 2 / √(Real.pi / a) ^ 3 ≤ ∑ k, (2 * a)⁻¹ * wN (GA (fun x => a) c) ⇑((DD k) ((mu ph) v))
  have e : ∫ x, GA (fun _ => a) c x * mu ph v x = wip one g v := by
    unfold wip; congr 1; ext x
    --> x : Space  ⊢ ↑(GA (fun x => a) c x) * ((mu ph) v) x = ↑(one x) * ((starRingEnd ℂ) (g x) * v x)
    simp only [mu_ap T, hg, one, map_mul, map_neg, Complex.conj_ofReal, ← Complex.exp_conj]; /-> ⊢ ↑(GA (fun x => a) c x) * (ph x * v x) = ↑1 * (↑(GA (fun x => a) c x) * Complex.exp (-((starRingEnd ℂ) I * ↑(0.65 * (c 0 * x.ofLp 1 - c 1 * x.ofLp 0)))) * v x) -/ simp [ph, mul_assoc]
  --> e : ∫ (x : Space), ↑(GA (fun x => a) c x) * ((mu ph) v) x = wip one g v
  rw [e, show wN _ (mu ph v) = wN (GA (fun _ => a) c) v by simp [wN, mu_ap T, n]] at P
  --> P : wN (GA (fun x => a) c) ⇑v - ‖wip one g v‖ ^ 2 / √(Real.pi / a) ^ 3 ≤ …
  refine (mul_le_mul_of_nonneg_left P (by linarith)).trans ?_
  --> ⊢ (a - 0.65) * ∑ k, (2 * a)⁻¹ * wN (GA (fun x => a) c) ⇑((DD k) ((mu ph) v)) ≤ wK (GA (fun x => a) c) ⇑v
  have N (k) := nl1 (by fun_prop) ((HR.lin k (c k)).mul (GA_d (fun _ => a) c k)) v
  --> N : ∀ (k : Fin 3), HI (fun x => (1 * GA (fun x => a) c x + (x.ofLp k - c k) * (-2 * a * ((x.ofLp k - c k) * GA (fun x => a) c x))) * ‖v x‖ ^ 2 + 2 * ((x.ofLp k - c k) * GA (fun x => a) c x) * ((starRingEnd ℂ) (v x) * ((PP k) v) x).re) 0
  have := (((HI.sum univ fun k _ => (hN t (DD k (mu ph v))).mul (2 * a)⁻¹).mul (a - 0.65)).sub
    (((nlB t (GA_d _ c 0) (GA_d _ c 1) v).sub (((N 0).add (N 1)).mul 0.65)).mul (0.65 / (2 * a)))).le (hK t v) fun x => by
    --> x : Space  ⊢ (long)
    have p := GA_pos (fun _ => a) c x
    --> p : 0 < GA (fun x => a) c x  ⊢ (long)
    have s : 0 ≤ GA (fun _ => a) c x * (0.65 / (2 * a) * (‖(PP 0 v x - I * Av 0 (x - .toLp 2 c) * v x) - I * (PP 1 v x - I * Av 1 (x - .toLp 2 c) * v x)‖ ^ 2
      + ‖PP 2 v x‖ ^ 2) + 0.65 ^ 2 / 2 * ((x 0 - c 0) ^ 2 + (x 1 - c 1) ^ 2) * ‖v x‖ ^ 2) := by positivity
    --> s : 0 ≤ GA (fun x => a) c x * (0.65 / (2 * a) * (‖((PP 0) v) x - I * ↑(Av 0 (x - WithLp.toLp 2 c)) * v x - I * (((PP 1) v) x - I * ↑(Av 1 (x - WithLp.toLp 2 c)) * v x)‖ ^ 2 + ‖((PP 2) v) x‖ ^ 2) + 0.65 ^ 2 / 2 * ((x.ofLp 0 - c 0) ^ 2 + (x.ofLp 1 - c 1) ^ 2) * ‖v x‖ ^ 2)
    --> ⊢ (long)
    refine sub_nonneg.1 (s.trans_eq ?_)
    simp only [D, norm_mul, n, one_mul, Fin.sum_univ_three, kd_sw, Av0, Av1, Av2, PiLp.sub_apply]; reim
    field_simp; ring
  --> this : (a - 0.65) * ∑ i, (2 * a)⁻¹ * wN (GA (fun x => a) c) ⇑((DD i) ((mu ph) v)) - 0.65 / (2 * a) * (0 - 0.65 * (0 + 0)) ≤ wK (GA (fun x => a) c) ⇑v
  simpa using this
end

end PartPoin

section PartCar
open Finset
open scoped InnerProductSpace
noncomputable section
section
variable {M A B C D E : Type} [AddCommMonoid M] {s : Finset A} {t : Finset B} {u : Finset C} {v : Finset D} {w : Finset E}
lemma sc1 {g : B → M} {f : A → B → M} (h : ∀ b ∈ t, g b = ∑ a ∈ s, f a b) : ∑ b ∈ t, g b = ∑ a ∈ s, ∑ b ∈ t, f a b :=
  (sum_congr rfl h).trans sum_comm
lemma sc2 {g : C → M} {f : A → B → C → M} (h : ∀ c ∈ u, g c = ∑ a ∈ s, ∑ b ∈ t, f a b c) : ∑ c ∈ u, g c = ∑ a ∈ s, ∑ b ∈ t, ∑ c ∈ u, f a b c :=
  (sc1 h).trans (sum_congr rfl fun _ _ => sum_comm)
lemma sc3 {g : D → M} {f : A → B → C → D → M} (h : ∀ d ∈ v, g d = ∑ a ∈ s, ∑ b ∈ t, ∑ c ∈ u, f a b c d) :
    ∑ d ∈ v, g d = ∑ a ∈ s, ∑ b ∈ t, ∑ c ∈ u, ∑ d ∈ v, f a b c d := (sc2 h).trans (sum_congr rfl fun _ _ => sum_congr rfl fun _ _ => sum_comm)
lemma sc4 {g : E → M} {f : A → B → C → D → E → M} (h : ∀ e ∈ w, g e = ∑ a ∈ s, ∑ b ∈ t, ∑ c ∈ u, ∑ d ∈ v, f a b c d e) :
    ∑ e ∈ w, g e = ∑ a ∈ s, ∑ b ∈ t, ∑ c ∈ u, ∑ d ∈ v, ∑ e ∈ w, f a b c d e := (sc1 h).trans (sum_congr rfl fun _ _ => sc3 fun _ _ => rfl)
end
lemma sc0 {M A : Type} [AddCommMonoid M] {s : Finset A} {f g : A → M} (h : ∀ a ∈ s, f a = g a) : ∑ a ∈ s, f a = ∑ a ∈ s, g a := sum_congr rfl h
open Lean Elab Tactic Meta in
def sumPerm : ℕ → MVarId → TacticM Bool
  | 0, _ => pure false
  | fuel + 1, g => g.withContext do
    let t ← Core.betaReduce (← instantiateMVars (← g.getType)).consumeMData
    let g ← g.replaceTargetDefEq t
    unless t.isAppOfArity ``Eq 3 do return false
    let s ← saveState
    if (t.getArg! 1).consumeMData.isAppOf ``Finset.sum then
      for n in [``sc0, ``sc1, ``sc2, ``sc3, ``sc4] do
        try
          let [g'] ← withReducibleAndInstances (g.applyConst n) | failure
          if ← sumPerm fuel (← g'.introN 2).2 then return true
        catch _ => pure ()
        s.restore
      return false
    try
      setGoals [g]; withoutRecover (evalTactic (← `(tactic| ring1))); return true
    catch _ => s.restore; return false
open Lean Elab Tactic in
/-- Nested sums that agree up to the order of summation. -/
elab "sum_perm" : tactic => focus do unless ← sumPerm 12 (← getMainGoal) do throwError "sum_perm failed {← getMainGoal}"
macro "sring" : tactic => `(tactic| ((try simp only [Finset.mul_sum, Finset.sum_mul, Finset.sum_div]) <;> sum_perm))
macro "sgo" : tactic => `(tactic| repeat with_reducible_and_instances refine Finset.sum_congr rfl fun _ _ => ?_)
lemma rcongr {M : Type} [AddCommMonoid M] {n} {f g : ℕ → M} (h : ∀ i < n, f i = g i) : ∑ i ∈ range n, f i = ∑ i ∈ range n, g i :=
  sum_congr rfl fun i hi => h i (mem_range.1 hi)
lemma rle {n} {f g : ℕ → ℝ} (h : ∀ i < n, f i ≤ g i) : ∑ i ∈ range n, f i ≤ ∑ i ∈ range n, g i := sum_le_sum fun i hi => h i (mem_range.1 hi)
lemma rpos {n} {f : ℕ → ℝ} (h : ∀ i < n, 0 ≤ f i) : 0 ≤ ∑ i ∈ range n, f i := sum_nonneg fun i hi => h i (mem_range.1 hi)
def Psd (n : ℕ) (m : ℕ → ℕ → ℝ) := … (left out)
def Psd2 (n : ℕ) (Z : ℕ → ℕ → ℕ → ℕ → ℝ) := Psd (n * n) fun i j => Z (i / n) (i % n) (j / n) (j % n)
lemma sum_dm {M : Type} [AddCommMonoid M] (m n : ℕ) (f : ℕ → ℕ → M) : ∑ i ∈ range m, ∑ j ∈ range n, f i j = ∑ i ∈ range (m * n), f (i / n) (i % n) := by
  simp only [sum_range]; rw [← Fintype.sum_prod_type', ← finProdFinEquiv.symm.sum_comp]; rfl
def dl {α : Type} [DecidableEq α] (i j : α) : ℝ := if i = j then 1 else 0
lemma dl_comm (i j : ℕ) : dl i j = dl j i := by simp [dl, eq_comm]
lemma dlb : dl true true = 1 ∧ dl false false = 1 ∧ dl true false = 0 ∧ dl false true = 0 := by simp [dl]
section
variable {F : Type} [SeminormedAddCommGroup F] [InnerProductSpace ℝ F]
lemma Psd.inner {n m} (h : Psd n m) (x : ℕ → F) : 0 ≤ ∑ i ∈ range n, ∑ j ∈ range n, m i j * ⟪x i, x j⟫_ℝ := …  -- left out, as it's proved elsewhere
lemma Psd2.inner {n Z} (h : Psd2 n Z) (x : ℕ → ℕ → F) :
    0 ≤ ∑ i ∈ range n, ∑ j ∈ range n, ∑ k ∈ range n, ∑ l ∈ range n, Z i j k l * ⟪x i j, x k l⟫_ℝ := by
  refine (Psd.inner h fun i => x (i / n) (i % n)).trans_eq ?_
  --> ⊢ ∑ i ∈ range (n * n), ∑ j ∈ range (n * n), Z (i / n) (i % n) (j / n) (j % n) * ⟪x (i / n) (i % n), x (j / n) (j % n)⟫_ℝ = …
  rw [sum_dm n n]; /-> ⊢ … = ∑ i ∈ range (n * n), ∑ k ∈ range n, ∑ l ∈ range n, Z (i / n) (i % n) k l * ⟪x (i / n) (i % n), x k l⟫_ℝ -/ exact sum_congr rfl fun _ _ => by rw [sum_dm n n]
lemma Psd2.spin {n Z} (h : Psd2 n Z) (x : Bool → Bool → ℕ → ℕ → F) (K : ℕ → ℕ → ℕ → ℕ → ℝ)
    (e : ∀ i < n, ∀ j < n, ∀ k < n, ∀ l < n, K i j k l = ∑ σ, ∑ τ, ⟪x σ τ i j, x σ τ k l⟫_ℝ) :
    0 ≤ ∑ i ∈ range n, ∑ j ∈ range n, ∑ k ∈ range n, ∑ l ∈ range n, Z i j k l * K i j k l := by
  rw [rcongr fun i a => rcongr fun j b => rcongr fun k c => rcongr fun l d => by rw [e i a j b k c l d]]
  --> ⊢ 0 ≤ ∑ i ∈ range n, ∑ i_1 ∈ range n, ∑ i_2 ∈ range n, ∑ i_3 ∈ range n, Z i i_1 i_2 i_3 * ∑ σ, ∑ τ, ⟪x σ τ i i_1, x σ τ i_2 i_3⟫_ℝ
  simp only [Fintype.sum_bool, mul_add, sum_add_distrib]
  exact add_nonneg (add_nonneg (h.inner _) (h.inner _)) (add_nonneg (h.inner _) (h.inner _))

variable (F) in
/-- Anticommutation relations for `N` orbitals with spin, and a unit vector. -/
structure CAR (N : ℕ) where
  a : ℕ → Bool → F →ₗ[ℝ] F
  c : ℕ → Bool → F →ₗ[ℝ] F
  adj : ∀ i σ x y, ⟪x, c i σ y⟫_ℝ = ⟪a i σ x, y⟫_ℝ
  aa : ∀ i j σ τ x, a i σ (a j τ x) = -a j τ (a i σ x)
  ac : ∀ i j σ τ x, i < N → j < N → a i σ (c j τ x) = (dl i j * dl σ τ) • x - c j τ (a i σ x)
  v : F
  nv : ⟪v, v⟫_ℝ = 1
namespace CAR
variable {N n : ℕ} (S : CAR F N)
def g (p q : ℕ) : ℝ := ∑ σ, ⟪S.a p σ S.v, S.a q σ S.v⟫_ℝ
def G (p q r s : ℕ) : ℝ := ∑ σ, ∑ τ, ⟪S.a q τ (S.a p σ S.v), S.a s τ (S.a r σ S.v)⟫_ℝ
def P1 (n : ℕ) (C : ℕ → ℕ → ℝ) := ∑ i ∈ range n, ∑ j ∈ range n, C i j * S.g i j
def P2 (n : ℕ) (C : ℕ → ℕ → ℕ → ℕ → ℝ) := ∑ i ∈ range n, ∑ j ∈ range n, ∑ k ∈ range n, ∑ l ∈ range n, C i j k l * S.G i j k l
lemma adj' (i σ x y) : ⟪S.c i σ x, y⟫_ℝ = ⟪x, S.a i σ y⟫_ℝ := by rw [real_inner_comm, adj, real_inner_comm]
macro "nord" "[" l:Lean.Parser.Tactic.simpLemma,* "]" : tactic => `(tactic| (
  simp (disch := omega) only [CAR.adj, ↓CAR.adj', CAR.ac, LinearMap.map_sub, LinearMap.map_smul, inner_sub_right, inner_sub_left, real_inner_smul_right, real_inner_smul_left]
  simp only [CAR.g, CAR.G, Fintype.sum_bool, dlb, LinearMap.map_neg, inner_neg_left, inner_neg_right, Bool.not_true, Bool.not_false, CAR.nv, $l,*]))
macro "delta!" "at" h:ident : tactic => `(tactic| (
  simp only [mul_add, mul_sub, sum_add_distrib, sum_sub_distrib] at $h:ident
  simp +contextual only [dl, ite_mul, mul_ite, one_mul, mul_one, zero_mul, mul_zero, sum_ite_irrel, sum_const_zero, sum_ite_eq, sum_ite_eq', if_true] at $h:ident))
macro "pieces" : tactic => `(tactic| (
  simp only [P1, P2, add_mul, sub_mul, sum_add_distrib, sum_sub_distrib, ← add_assoc, ← add_sub_assoc, sum_mul]
  repeat' with_reducible first | refine congrArg₂ (fun a b : ℝ => a + b) ?_ ?_ | refine congrArg₂ (fun a b : ℝ => a - b) ?_ ?_
  all_goals sum_perm))
lemma G_sw (p q r s) : S.G p q r s = S.G q p s r := by
  simp only [G, S.aa p q, S.aa r s, inner_neg_neg]; /-> ⊢ ∑ σ, ∑ τ, ⟪(S.a q τ) ((S.a p σ) S.v), (S.a s τ) ((S.a r σ) S.v)⟫_ℝ = ∑ x, ∑ x_1, ⟪(S.a q x) ((S.a p x_1) S.v), (S.a s x) ((S.a r x_1) S.v)⟫_ℝ -/ exact sum_comm
lemma condP {Z} (h : Psd2 n Z) : 0 ≤ S.P2 n Z := h.spin (fun σ τ i j => S.a j τ (S.a i σ S.v)) _ (by intros; /-> a✝³ : i✝ < n;  a✝² : j✝ < n;  a✝¹ : k✝ < n;  a✝ : l✝ < n  ⊢ S.G i✝ j✝ k✝ l✝ = ∑ σ, ∑ τ, ⟪(S.a j✝ τ) ((S.a i✝ σ) S.v), (S.a l✝ τ) ((S.a k✝ σ) S.v)⟫_ℝ -/ rfl)
lemma cond1 {Z} (h : Psd n Z) : 0 ≤ S.P1 n Z := by
  simp only [P1, g, Fintype.sum_bool, mul_add, sum_add_distrib]; /-> ⊢ 0 ≤ ∑ x ∈ range n, ∑ x_1 ∈ range n, Z x x_1 * ⟪(S.a x true) S.v, (S.a x_1 true) S.v⟫_ℝ + ∑ x ∈ range n, ∑ x_1 ∈ range n, Z x x_1 * ⟪(S.a x false) S.v, (S.a x_1 false) S.v⟫_ℝ -/ exact add_nonneg (h.inner _) (h.inner _)
lemma condQ (hn : n ≤ N) {Z} (h : Psd2 n Z) : 0 ≤ ∑ i ∈ range n, ∑ j ∈ range n, (4 * Z i j i j - 2 * Z i j j i) +
    S.P1 n (fun p q => ∑ x ∈ range n, (Z q x x p + Z x q p x - 2 * Z x q x p - 2 * Z q x p x)) + S.P2 n fun p q r s => Z r s p q := by
  have := h.spin (fun σ τ i j => S.c i σ (S.c j τ S.v)) (fun i j k l => dl i k * dl j l * 4 - dl i l * dl j k * 2 + dl j k * S.g l i + dl i l * S.g k j
    - dl i k * 2 * S.g l j - dl j l * 2 * S.g k i + S.G k l i j) fun i _ j _ k _ l _ => by nord [mul_one]; /-> i : ℕ;  x✝³ : i < n;  j : ℕ;  x✝² : j < n;  k : ℕ;  x✝¹ : k < n;  l : ℕ;  x✝ : l < n  ⊢ (long) -/ ring
  --> this : 0 ≤ ∑ i ∈ range n, ∑ j ∈ range n, ∑ k ∈ range n, ∑ l ∈ range n, Z i j k l * (dl i k * dl j l * 4 - dl i l * dl j k * 2 + dl j k * S.g l i + dl i l * S.g k j - dl i k * 2 * S.g l j - dl j l * 2 * S.g k i + S.G k l i j)
  delta! at this; refine this.trans_eq ?_; pieces
lemma condT (hn : n ≤ N) {Z} (h : Psd2 n Z) : 0 ≤ S.P1 n (fun p q => ∑ x ∈ range n, 3 * Z x p x q) + S.P2 n fun p q r s => -2 * Z s p q r - Z r p q s := by
  have := h.spin (fun σ τ i j => S.c i σ (S.a j τ S.v) - (dl σ τ - dl σ true * dl τ false + dl σ false * dl τ true) • S.c i (!σ) (S.a j (!τ) S.v)
      - (dl σ true * dl τ true) • (S.c i σ (S.a j τ S.v) - S.c i (!σ) (S.a j (!τ) S.v)))
    (fun i j k l => dl i k * 3 * S.g j l + -2 * S.G j k l i - S.G j k i l) fun i _ j _ k _ l _ => by nord [S.aa i l, dl_comm k i]; ring
  --> this : 0 ≤ ∑ i ∈ range n, ∑ j ∈ range n, ∑ k ∈ range n, ∑ l ∈ range n, Z i j k l * (dl i k * 3 * S.g j l + -2 * S.G j k l i - S.G j k i l)
  delta! at this; refine this.trans_eq ?_; pieces
lemma condS (hn : n ≤ N) {Z} (h : Psd2 n Z) (o : ℕ → ℕ → ℝ) : 0 ≤ ∑ i ∈ range n, ∑ j ∈ range n, ∑ k ∈ range n, ∑ l ∈ range n, Z i j k l * o i j * o k l +
    S.P1 n (fun p q => ∑ x ∈ range n, Z x p x q - ∑ x ∈ range n, ∑ y ∈ range n, Z x y p q * o x y - ∑ x ∈ range n, ∑ y ∈ range n, Z q p x y * o x y)
    + S.P2 n fun p q r s => Z r p q s := by
  have := h.spin (fun _ _ i j => (1 / 2 : ℝ) • (o i j • S.v - S.c i true (S.a j true S.v) - S.c i false (S.a j false S.v)))
    (fun i j k l => o i j * o k l + dl i k * S.g j l - o i j * S.g k l - o k l * S.g j i + S.G j k i l) fun i _ j _ k _ l _ => by nord [S.aa i l, dl_comm k i]; ring
  --> this : 0 ≤ ∑ i ∈ range n, ∑ j ∈ range n, ∑ k ∈ range n, ∑ l ∈ range n, Z i j k l * (o i j * o k l + dl i k * S.g j l - o i j * S.g k l - o k l * S.g j i + S.G j k i l)
  delta! at this; refine this.trans_eq ?_; pieces
def A3 (k i j : ℕ) (σ : Bool) := ∑ τ, S.c k τ (S.a j τ (S.a i σ S.v))
def B3 (k i j : ℕ) (σ : Bool) := ∑ τ, S.c i σ (S.c j τ (S.a k τ S.v))
lemma t33 {k i j c a b} (_ : k < N) (_ : i < N) (_ : j < N) (_ : c < N) (_ : a < N) (_ : b < N) :
    ∑ σ, (⟪S.A3 k i j σ, S.A3 c a b σ⟫_ℝ + ⟪S.B3 c a b σ, S.B3 k i j σ⟫_ℝ) = dl a i * dl b j * 2 * S.g c k - dl b i * dl a j * S.g c k +
    dl k c * S.G i j a b + dl a i * 2 * S.G c j b k - dl b j * S.G c i k a - dl b i * S.G c j a k - dl a j * S.G c i b k := by
  simp only [A3, B3, sum_inner, inner_sum]; nord [S.aa c i, S.aa c j, S.aa k a, S.aa k b]; ring
lemma t13 {i c a b} (_ : i < N) (_ : c < N) (_ : a < N) (_ : b < N) :
    ∑ σ, (⟪S.a i σ S.v, S.A3 c a b σ⟫_ℝ + ⟪S.B3 c a b σ, S.c i σ S.v⟫_ℝ) = dl a i * 2 * S.g c b - dl b i * S.g c a := by
  simp only [A3, B3, sum_inner, inner_sum]; nord [S.aa c i]; ring
lemma t11 {i a} (_ : i < N) (_ : a < N) : ∑ σ, (⟪S.a i σ S.v, S.a a σ S.v⟫_ℝ + ⟪S.c a σ S.v, S.c i σ S.v⟫_ℝ) = dl a i * 2 := by
  nord [mul_one]; /-> ⊢ ⟪(S.a i true) S.v, (S.a a true) S.v⟫_ℝ + (dl a i - ⟪(S.a i true) S.v, (S.a a true) S.v⟫_ℝ) + (⟪(S.a i false) S.v, (S.a a false) S.v⟫_ℝ + (dl a i - ⟪(S.a i false) S.v, (S.a a false) S.v⟫_ℝ)) = dl a i * 2 -/ ring
lemma csq (m) {l : ℝ} (h : 0 < l) (z : Bool → F) {b e} (hb : ∑ σ, ⟪z σ, z σ⟫_ℝ ≤ b) (he : e = ∑ σ, ⟪S.a m σ S.v, z σ⟫_ℝ) : 0 ≤ e + l * S.g m m + (4 * l)⁻¹ * b := by
  have p (σ) := real_inner_self_nonneg (x := (2 * l) • S.a m σ S.v + z σ)
  --> p : ∀ (σ : Bool), 0 ≤ ⟪(2 * l) • (S.a m σ) S.v + z σ, (2 * l) • (S.a m σ) S.v + z σ⟫_ℝ
  simp only [real_inner_add_add_self, real_inner_smul_left, real_inner_smul_right, Fintype.sum_bool, g, he] at p hb ⊢
  --> p : ∀ (σ : Bool), 0 ≤ 2 * l * (2 * l * ⟪(S.a m σ) S.v, (S.a m σ) S.v⟫_ℝ) + 2 * (2 * l * ⟪(S.a m σ) S.v, z σ⟫_ℝ) + ⟪z σ, z σ⟫_ℝ
  --> hb : ⟪z true, z true⟫_ℝ + ⟪z false, z false⟫_ℝ ≤ b
  --> ⊢ 0 ≤ ⟪(S.a m true) S.v, z true⟫_ℝ + ⟪(S.a m false) S.v, z false⟫_ℝ + l * (⟪(S.a m true) S.v, (S.a m true) S.v⟫_ℝ + ⟪(S.a m false) S.v, (S.a m false) S.v⟫_ℝ) + (4 * l)⁻¹ * b
  field_simp; /-> ⊢ 0 * l * 4 ≤ l * (… + …) * 4 + b -/ linarith [p true, p false]
lemma G_A3 (m k i j) : S.G m k i j = ∑ σ, ⟪S.a m σ S.v, S.A3 k i j σ⟫_ℝ := by simp only [G, A3, inner_sum, adj]
def Z1 (n : ℕ) (Z : ℕ → ℕ → ℕ → ℕ → ℕ → ℕ → ℝ) (p q : ℕ) := ∑ x ∈ range n, ∑ y ∈ range n, (2 * Z q x y p x y - Z q x y p y x)
def Z2 (n : ℕ) (Z : ℕ → ℕ → ℕ → ℕ → ℕ → ℕ → ℝ) (p q r s : ℕ) :=
  ∑ x ∈ range n, (Z x p q x r s + 2 * Z s x q p x r - Z r q x p s x - Z s x q p r x - Z s q x p x r)
lemma type2 (hn : n ≤ N) (m) {l : ℝ} (h : 0 < l) (t : ℕ → ℕ → ℕ → ℝ) (u : ℕ → ℝ) :
    0 ≤ ∑ k ∈ range n, ∑ i ∈ range n, ∑ j ∈ range n, t k i j * S.G m k i j - ∑ i ∈ range n, u i * S.g m i + l * S.g m m + (4 * l)⁻¹ *
    (S.P1 n (Z1 n fun k i j c a b => t k i j * t c a b) + S.P2 n (Z2 n fun k i j c a b => t k i j * t c a b)
      - 2 * S.P1 n (fun p q => ∑ x ∈ range n, (2 * u x * t p x q - u x * t p q x)) + ∑ x ∈ range n, 2 * u x ^ 2) := by
  let B : LinearMap.BilinForm ℝ ((Bool → F) × (Bool → F)) := LinearMap.mk₂ ℝ (fun x y => ∑ σ, (⟪x.1 σ, y.1 σ⟫_ℝ + ⟪y.2 σ, x.2 σ⟫_ℝ))
    (by intros; simp [inner_add_left, inner_add_right]; ring) (by intros; simp [real_inner_smul_left, real_inner_smul_right]; /-> m✝ n✝ : (Bool → F) × (Bool → F)  ⊢ c✝ * ⟪m✝.1 true, n✝.1 true⟫_ℝ + c✝ * ⟪n✝.2 true, m✝.2 true⟫_ℝ + (c✝ * ⟪m✝.1 false, n✝.1 false⟫_ℝ + c✝ * ⟪n✝.2 false, m✝.2 false⟫_ℝ) = c✝ * (⟪m✝.1 true, n✝.1 true⟫_ℝ + ⟪n✝.2 true, m✝.2 true⟫_ℝ + (⟪m✝.1 false, n✝.1 false⟫_ℝ + ⟪n✝.2 false, m✝.2 false⟫_ℝ)) -/ ring)
    (by intros; simp [inner_add_left, inner_add_right]; ring) (by intros; simp [real_inner_smul_left, real_inner_smul_right]; ring)
  let x := ∑ k ∈ range n, ∑ i ∈ range n, ∑ j ∈ range n, t k i j • (S.A3 k i j, S.B3 k i j)
  let y := ∑ i ∈ range n, u i • (fun σ => S.a i σ S.v, fun σ => S.c i σ S.v)
  have b (x y) : B x y = ∑ σ, (⟪x.1 σ, y.1 σ⟫_ℝ + ⟪y.2 σ, x.2 σ⟫_ℝ) := rfl
  clear_value B
  have xl (z) : B x z = ∑ k ∈ range n, ∑ i ∈ range n, ∑ j ∈ range n, t k i j * B (S.A3 k i j, S.B3 k i j) z := by simp [x, -Prod.smul_mk]
  have xr (z) : B z x = ∑ k ∈ range n, ∑ i ∈ range n, ∑ j ∈ range n, t k i j * B z (S.A3 k i j, S.B3 k i j) := by simp [x, -Prod.smul_mk]
  have yl (z) : B y z = ∑ i ∈ range n, u i * B (fun σ => S.a i σ S.v, fun σ => S.c i σ S.v) z := by simp [y, -Prod.smul_mk]
  have yr (z) : B z y = ∑ i ∈ range n, u i * B z (fun σ => S.a i σ S.v, fun σ => S.c i σ S.v) := by simp [y, -Prod.smul_mk]
  have lt (i) (h : i ∈ range n) : i < N := (mem_range.1 h).trans_le hn
  have e1 := xl x; have e2 := yl x; have e3 := yl y
  --> e1 : (B x) x = ∑ k ∈ range n, ∑ i ∈ range n, ∑ j ∈ range n, t k i j * (B (S.A3 k i j, S.B3 k i j)) x
  --> e2 : (B y) x = ∑ i ∈ range n, u i * (B (fun σ => (S.a i σ) S.v, fun σ => (S.c i σ) S.v)) x
  --> e3 : (B y) y = ∑ i ∈ range n, u i * (B (fun σ => (S.a i σ) S.v, fun σ => (S.c i σ) S.v)) y
  conv_rhs at e1 => simp only [xr]; simp +contextual only [b, t33, lt, mul_sum]
  --> e1 : (B x) x = ∑ x ∈ range n, ∑ x_1 ∈ range n, ∑ x_2 ∈ range n, ∑ x_3 ∈ range n, ∑ x_4 ∈ range n, ∑ i ∈ range n, t x x_1 x_2 * (t x_3 x_4 i * (dl x_4 x_1 * dl i x_2 * 2 * S.g x_3 x - dl i x_1 * dl x_4 x_2 * S.g x_3 x + dl x x_3 * S.G x_1 x_2 x_4 i + dl x_4 x_1 * 2 * S.G x_3 x_2 i x - dl i x_2 * S.G x_3 x_1 x x_4 - dl i x_1 * S.G x_3 x_2 x_4 x - dl x_4 x_2 * S.G x_3 x_1 i x))
  conv_rhs at e2 => simp only [xr]; simp +contextual only [b, t13, lt, mul_sum]
  --> e2 : (B y) x = ∑ x ∈ range n, ∑ x_1 ∈ range n, ∑ x_2 ∈ range n, ∑ i ∈ range n, u x * (t x_1 x_2 i * (dl x_2 x * 2 * S.g x_1 i - dl i x * S.g x_1 x_2))
  conv_rhs at e3 => simp only [yr]; simp +contextual only [b, t11, lt, mul_sum]
  --> e3 : (B y) y = ∑ x ∈ range n, ∑ i ∈ range n, u x * (u i * (dl i x * 2))
  delta! at e1; delta! at e2
  --> e2 : (B y) x = ∑ x ∈ range n, ∑ x_1 ∈ range n, ∑ x_2 ∈ range n, u x * (t x_1 x x_2 * (2 * S.g x_1 x_2)) - ∑ x ∈ range n, ∑ x_1 ∈ range n, ∑ x_2 ∈ range n, u x * (t x_1 x_2 x * S.g x_1 x_2)
  simp +contextual only [dl, ite_mul, mul_ite, zero_mul, mul_zero, sum_ite_eq', if_true] at e3
  --> e3 : (B y) y = ∑ x ∈ range n, u x * (u x * (1 * 2))
  refine S.csq m h (x - y).1 (le_of_le_of_eq (b := B x x - 2 * B y x + B y y) ?_ ?_) ?_
  --> ⊢ ∑ σ, ⟪(x - y).1 σ, (x - y).1 σ⟫_ℝ ≤ (B x) x - 2 * (B y) x + (B y) y
  · have p (σ) := real_inner_self_nonneg (x := x.2 σ - y.2 σ)
    --> p : ∀ (σ : Bool), 0 ≤ ⟪x.2 σ - y.2 σ, x.2 σ - y.2 σ⟫_ℝ
    simp only [b, Prod.fst_sub, Pi.sub_apply, real_inner_sub_sub_self, Fintype.sum_bool, real_inner_comm (x.1 _) (y.1 _)] at p ⊢
    --> p : ∀ (σ : Bool), 0 ≤ ⟪x.2 σ, x.2 σ⟫_ℝ - 2 * ⟪x.2 σ, y.2 σ⟫_ℝ + ⟪y.2 σ, y.2 σ⟫_ℝ  ⊢ (long)
    linarith only [p true, p false]
  --> ⊢ (B x) x - 2 * (B y) x + (B y) y = … + ∑ x ∈ range n, 2 * u x ^ 2
  · refine congrArg₂ _ (congrArg₂ _ (e1.trans ?_) (congrArg _ (e2.trans ?_))) (e3.trans (by sum_perm)) <;> (try unfold Z1 Z2) <;> pieces
  --> ⊢ … = ∑ σ, ⟪(S.a m σ) S.v, (x - y).1 σ⟫_ℝ
  · simp only [x, y, Prod.fst_sub, Pi.sub_apply, Prod.fst_sum, Finset.sum_apply, Prod.smul_fst, Pi.smul_apply, inner_sub_right, inner_sum,
      real_inner_smul_right, sum_sub_distrib, G_A3, g]
    --> ⊢ ∑ x ∈ range n, ∑ x_1 ∈ range n, ∑ x_2 ∈ range n, t x x_1 x_2 * ∑ σ, ⟪(S.a m σ) S.v, S.A3 x x_1 x_2 σ⟫_ℝ - ∑ i ∈ range n, u i * ∑ σ, ⟪(S.a m σ) S.v, (S.a i σ) S.v⟫_ℝ = ∑ x, ∑ x_1 ∈ range n, ∑ x_2 ∈ range n, ∑ x_3 ∈ range n, t x_1 x_2 x_3 * ⟪(S.a m x) S.v, S.A3 x_1 x_2 x_3 x⟫_ℝ - ∑ x, ∑ x_1 ∈ range n, u x_1 * ⟪(S.a m x) S.v, (S.a x_1 x) S.v⟫_ℝ
    congr 1 <;> sring
lemma a_le {i} (h : i < N) (σ x) : ‖S.a i σ x‖ ≤ ‖x‖ := by
  have := real_inner_self_nonneg (x := S.c i σ x)
  --> this : 0 ≤ ⟪(S.c i σ) x, (S.c i σ) x⟫_ℝ
  rw [adj', S.ac _ _ _ _ _ h h, inner_sub_right, adj] at this
  --> this : 0 ≤ ⟪x, (dl i i * dl σ σ) • x⟫_ℝ - ⟪(S.a i σ) x, (S.a i σ) x⟫_ℝ
  simpa [dl, sq_le_sq] using this
lemma type3 {q} (hn : n + q = N) (m) {l : ℝ} (h : 0 < l) (t : ℕ → ℕ → ℕ → ℝ) (w : ℕ → ℕ → ℝ) (hw : ∀ i < n, ∀ j < n, 0 < w i j) :
    0 ≤ ∑ k ∈ range q, ∑ i ∈ range n, ∑ j ∈ range n, t k i j * S.G m (n + k) i j + l * S.g m m + (4 * l)⁻¹ *
    (S.P2 n (fun i j a b => ∑ k ∈ range q, t k i j * t k a b) + 4 * (∑ i ∈ range n, ∑ j ∈ range n, w i j) *
      ∑ i ∈ range n, ∑ j ∈ range n, (∑ k ∈ range q, ∑ c ∈ range q, t k i j * t c i j * S.g (n + k) (n + c)) / w i j) := by
  let A i j τ x := ∑ k ∈ range q, t k i j • S.a (n + k) τ x
  let C i j τ x := ∑ k ∈ range q, t k i j • S.c (n + k) τ x
  have cc (i j a b τ ρ x y) : ⟪C i j τ x, C a b ρ y⟫_ℝ = (∑ k ∈ range q, t k i j * t k a b) * dl τ ρ * ⟪x, y⟫_ℝ - ⟪A a b ρ x, A i j τ y⟫_ℝ := by
    have : ⟪C i j τ x, C a b ρ y⟫_ℝ = ∑ k ∈ range q, ∑ c ∈ range q, t k i j * t c a b * (dl k c * dl τ ρ * ⟪x, y⟫_ℝ - ⟪S.a (n + c) ρ x, S.a (n + k) τ y⟫_ℝ) := by
      refine (sum_inner ..).trans (rcongr fun k _ => (inner_sum ..).trans (rcongr fun c _ => ?_))
      --> k : ℕ;  x✝¹ : k < q;  c : ℕ;  x✝ : c < q
      --> ⊢ ⟪t k i j • (S.c (n + k) τ) x, t c a b • (S.c (n + c) ρ) y⟫_ℝ = …
      rw [real_inner_smul_left, real_inner_smul_right, adj', S.ac _ _ _ _ _ (by omega) (by omega), inner_sub_right, real_inner_smul_right, adj, show dl (n + k) (n + c) = dl k c by simp [dl]]; /-> ⊢ t k i j * (t c a b * …) = t k i j * t c a b * (dl k c * dl τ ρ * ⟪x, y⟫_ℝ - ⟪(S.a (n + c) ρ) x, (S.a (n + k) τ) y⟫_ℝ) -/ ring
    generalize dl τ ρ = d at this
    --> d : ℝ
    --> this : ⟪C i j τ x, C a b ρ y⟫_ℝ = ∑ k ∈ range q, ∑ c ∈ range q, t k i j * t c a b * (dl k c * d * ⟪x, y⟫_ℝ - …)
    --> ⊢ ⟪C i j τ x, C a b ρ y⟫_ℝ = (∑ k ∈ range q, t k i j * t k a b) * d * ⟪x, y⟫_ℝ - ⟪A a b ρ x, A i j τ y⟫_ℝ
    delta! at this; rw [this]; simp only [A, sum_inner, inner_sum, real_inner_smul_left, real_inner_smul_right]; congr 1 <;> sring
  have gg (i j) : ∑ k ∈ range q, ∑ c ∈ range q, t k i j * t c i j * S.g (n + k) (n + c) = ∑ τ, ‖A i j τ S.v‖ ^ 2 := by
    simp only [← real_inner_self_eq_norm_sq, g, A, sum_inner, inner_sum, real_inner_smul_left, real_inner_smul_right]; /-> ⊢ ∑ k ∈ range q, ∑ c ∈ range q, t k i j * t c i j * ∑ σ, ⟪(S.a (n + k) σ) S.v, (S.a (n + c) σ) S.v⟫_ℝ = ∑ x, ∑ x_1 ∈ range q, ∑ x_2 ∈ range q, t x_1 i j * (t x_2 i j * ⟪(S.a (n + x_2) x) S.v, (S.a (n + x_1) x) S.v⟫_ℝ) -/ sring
  have al {k} (h : k < n) (i j τ σ x) : ‖A i j τ (S.a k σ x)‖ ≤ ‖A i j τ x‖ := by
    simpa [A, S.aa k (n + _)] using S.a_le (i := k) (by omega) σ (A i j τ x)
  refine S.csq m h (fun σ => ∑ i ∈ range n, ∑ j ∈ range n, ∑ τ, C i j τ (S.a j τ (S.a i σ S.v))) ?_ ?_
  swap; /-> ⊢ … = ∑ σ, ⟪(S.a m σ) S.v, ∑ i ∈ range n, ∑ j ∈ range n, ∑ τ, C i j τ ((S.a j τ) ((S.a i σ) S.v))⟫_ℝ -/ · simp only [C, inner_sum, real_inner_smul_right, adj, G]; /-> ⊢ ∑ k ∈ range q, ∑ i ∈ range n, ∑ j ∈ range n, t k i j * ∑ σ, ∑ τ, ⟪(S.a (n + k) τ) ((S.a m σ) S.v), (S.a j τ) ((S.a i σ) S.v)⟫_ℝ = ∑ x, ∑ x_1 ∈ range n, ∑ x_2 ∈ range n, ∑ x_3, ∑ x_4 ∈ range q, t x_4 x_1 x_2 * ⟪(S.a (n + x_4) x_3) ((S.a m x) S.v), (S.a x_2 x_3) ((S.a x_1 x) S.v)⟫_ℝ -/ sring
  --> ⊢ ∑ σ, ⟪∑ i ∈ range n, ∑ j ∈ range n, ∑ τ, C i j τ ((S.a j τ) ((S.a i σ) S.v)), ∑ i ∈ range n, ∑ j ∈ range n, ∑ τ, C i j τ ((S.a j τ) ((S.a i σ) S.v))⟫_ℝ ≤ … + …
  simp only [gg]; clear_value A C
  --> ⊢ … ≤ … + … * ∑ x ∈ range n, ∑ x_1 ∈ range n, (∑ τ, ‖A x x_1 τ S.v‖ ^ 2) / w x x_1
  calc _ = ∑ i ∈ range n, ∑ j ∈ range n, ∑ a ∈ range n, ∑ b ∈ range n, ∑ σ, ⟪∑ τ, C i j τ (S.a j τ (S.a i σ S.v)), ∑ τ, C a b τ (S.a b τ (S.a a σ S.v))⟫_ℝ := by
        simp only [sum_inner (range n)]; simp only [inner_sum (range n)]; /-> ⊢ ∑ x, ∑ x_1 ∈ range n, ∑ x_2 ∈ range n, ∑ x_3 ∈ range n, ∑ i ∈ range n, ⟪∑ τ, C x_1 x_2 τ ((S.a x_2 τ) ((S.a x_1 x) S.v)), ∑ τ, C x_3 i τ ((S.a i τ) ((S.a x_3 x) S.v))⟫_ℝ = … -/ exact sc4 fun _ _ => rfl
    _ ≤ ∑ i ∈ range n, ∑ j ∈ range n, ∑ a ∈ range n, ∑ b ∈ range n, ((∑ k ∈ range q, t k i j * t k a b) * S.G i j a b
        + 2 * (w a b * ((∑ τ, ‖A i j τ S.v‖ ^ 2) / w i j)) + 2 * (w i j * ((∑ τ, ‖A a b τ S.v‖ ^ 2) / w a b))) := by
      refine rle fun i hi => rle fun j hj => rle fun a ha => rle fun b hb => ?_
      --> i : ℕ;  hi : i < n;  j : ℕ;  hj : j < n;  a : ℕ;  ha : a < n;  b : ℕ;  hb : b < n
      --> ⊢ ∑ σ, ⟪∑ τ, C i j τ ((S.a j τ) ((S.a i σ) S.v)), ∑ τ, C a b τ ((S.a b τ) ((S.a a σ) S.v))⟫_ℝ ≤ (∑ k ∈ range q, t k i j * t k a b) * S.G i j a b + 2 * (w a b * ((∑ τ, ‖A i j τ S.v‖ ^ 2) / w i j)) + 2 * (w i j * ((∑ τ, ‖A a b τ S.v‖ ^ 2) / w a b))
      have k (σ τ ρ) : -⟪A a b ρ (S.a j τ (S.a i σ S.v)), A i j τ (S.a b ρ (S.a a σ S.v))⟫_ℝ ≤
          (w a b * (‖A i j τ S.v‖ ^ 2 / w i j) + w i j * (‖A a b ρ S.v‖ ^ 2 / w a b)) / 2 := by
        refine ((neg_le_abs _).trans (abs_real_inner_le_norm _ _)).trans ((mul_le_mul ((al hj ..).trans (al hi ..)) ((al hb ..).trans (al ha ..)) (by simp) (by simp)).trans ?_)
        --> ⊢ ‖A a b ρ S.v‖ * ‖A i j τ S.v‖ ≤ …
        have := hw i hi j hj; have := hw a ha b hb
        --> this✝ : 0 < w i j;  this : 0 < w a b
        field_simp; /-> ⊢ ‖A a b ρ S.v‖ * ‖A i j τ S.v‖ * w a b * w i j * 2 ≤ ‖A i j τ S.v‖ ^ 2 * w a b ^ 2 + ‖A a b ρ S.v‖ ^ 2 * w i j ^ 2 -/ linarith [sq_nonneg (w a b * ‖A i j τ S.v‖ - w i j * ‖A a b ρ S.v‖)]
      have := sum_le_sum (s := univ) fun σ _ => sum_le_sum (s := univ) fun τ _ => sum_le_sum (s := univ) fun ρ _ => k σ τ ρ
      --> this : ∑ i_1, ∑ i_2, ∑ i_3, -⟪A a b i_3 ((S.a j i_2) ((S.a i i_1) S.v)), A i j i_2 ((S.a b i_3) ((S.a a i_1) S.v))⟫_ℝ ≤ ∑ i_1, ∑ i_2, ∑ i_3, (w a b * (‖A i j i_2 S.v‖ ^ 2 / w i j) + w i j * (‖A a b i_3 S.v‖ ^ 2 / w a b)) / 2
      simp only [Fintype.sum_bool, inner_add_left, inner_add_right, cc, dlb, G] at this ⊢
      linear_combination this
    _ = _ := by simp only [sum_add_distrib, P2, ← mul_sum, ← sum_mul]; ring

lemma s1 (q) (C : ℕ → ℕ → ℕ → ℝ) (f : ℕ → ℝ) : ∑ m ∈ range q, f m * S.P1 n (C m) = S.P1 n fun i j => ∑ m ∈ range q, f m * C m i j := by
  simp only [P1]; /-> ⊢ ∑ m ∈ range q, f m * ∑ i ∈ range n, ∑ j ∈ range n, C m i j * S.g i j = ∑ x ∈ range n, ∑ x_1 ∈ range n, (∑ m ∈ range q, f m * C m x x_1) * S.g x x_1 -/ sring
lemma s2 (q) (C : ℕ → ℕ → ℕ → ℕ → ℕ → ℝ) (f : ℕ → ℝ) : ∑ m ∈ range q, f m * S.P2 n (C m) = S.P2 n fun i j k l => ∑ m ∈ range q, f m * C m i j k l := by
  simp only [P2, mul_sum, sum_mul, mul_assoc]; /-> ⊢ ∑ m ∈ range q, ∑ x ∈ range n, ∑ x_1 ∈ range n, ∑ x_2 ∈ range n, ∑ i ∈ range n, f m * (C m x x_1 x_2 i * S.G x x_1 x_2 i) = ∑ x ∈ range n, ∑ x_1 ∈ range n, ∑ x_2 ∈ range n, ∑ x_3 ∈ range n, ∑ x_4 ∈ range q, f x_4 * (C x_4 x x_1 x_2 x_3 * S.G x x_1 x_2 x_3) -/ exact sc4 fun _ _ => rfl
lemma c1 {C} (D) (h : ∀ i < n, ∀ j < n, C i j = D i j) : S.P1 n C = S.P1 n D := rcongr fun i a => rcongr fun j b => by rw [h i a j b]
lemma c2 {C} (D) (h : ∀ i < n, ∀ j < n, ∀ k < n, ∀ l < n, C i j k l = D i j k l) : S.P2 n C = S.P2 n D :=
  rcongr fun i a => rcongr fun j b => rcongr fun k c => rcongr fun l d => by rw [h i a j b k c l d]
/-- A finite two-body operator is bounded below by a one-body operator. -/
theorem finite {q} (S : CAR F (n + q)) (X W E3 ZQ ZT ZS t2 t3 : ℕ → ℕ → ℕ → ℕ → ℝ) (Z : ℕ → ℕ → ℕ → ℕ → ℕ → ℕ → ℝ) (w : ℕ → ℕ → ℕ → ℝ) (u o LP M : ℕ → ℕ → ℝ) (l2 l3 : ℕ → ℝ)
    (hl : ∀ m < q, 0 < l2 m ∧ 0 < l3 m ∧ ∀ i < n, ∀ j < n, 0 < w m i j)
    (h2 : ∀ k i j m, t2 k i j m = X i j (n + m) k + X j i k (n + m))
    (h3 : ∀ i j m k, t3 i j m k = (X i j (n + m) (n + k) + X j i (n + k) (n + m)) * (l3 m / (l3 m + l3 k)))
    (hZ : ∀ k i j c a b, k < n → i < n → j < n → c < n → a < n → b < n → Z k i j c a b = ∑ m ∈ range q, t2 k i j m * t2 c a b m * (1 / (4 * l2 m)))
    (hE : ∀ i < n, ∀ j < n, ∀ a < n, ∀ b < n, E3 i j a b = ∑ m ∈ range q, (∑ k ∈ range q, t3 i j m k * t3 a b m k) / (4 * l3 m))
    (hL : ∀ k < q, ∀ c < q, LP k c = ∑ m ∈ range q, ∑ i ∈ range n, ∑ j ∈ range n, t3 i j m k * t3 i j m c * ((∑ i ∈ range n, ∑ j ∈ range n, w m i j) / (l3 m * w m i j)))
    (pQ : Psd2 n ZQ) (pT : Psd2 n ZT) (pS : Psd2 n ZS)
    (pP : Psd2 n fun p q r s => X r s p q - W p q r s / 2 - E3 p q r s - Z2 n Z p q r s - ZQ r s p q - (-2 * ZT s p q r - ZT r p q s) - ZS r p q s)
    (pM : Psd (n + q) fun a b => (if a < n then if b < n then
        2 * ∑ m ∈ range q, (∑ x ∈ range n, (2 * u m x * t2 a x b m - u m x * t2 a b x m)) / (4 * l2 m) - Z1 n Z a b
        - ∑ x ∈ range n, (ZQ b x x a + ZQ x b a x - 2 * ZQ x b x a - 2 * ZQ b x a x) - ∑ x ∈ range n, 3 * ZT x a x b
        - (∑ x ∈ range n, ZS x a x b - ∑ x ∈ range n, ∑ y ∈ range n, ZS x y a b * o x y - ∑ x ∈ range n, ∑ y ∈ range n, ZS b a x y * o x y) else 0
      else if b < n then u (a - n) b else -LP (a - n) (b - n) - if a = b then l2 (a - n) + l3 (a - n) else 0) - M a b) :
    S.P1 (n + q) M - (∑ m ∈ range q, (∑ x ∈ range n, 2 * u m x ^ 2) / (4 * l2 m) + ∑ i ∈ range n, ∑ j ∈ range n, (4 * ZQ i j i j - 2 * ZQ i j j i) +
      ∑ i ∈ range n, ∑ j ∈ range n, ∑ k ∈ range n, ∑ l ∈ range n, ZS i j k l * o i j * o k l) ≤
    ∑ a ∈ range (n + q), ∑ b ∈ range (n + q), ∑ i ∈ range n, ∑ j ∈ range n, X i j a b * S.G a b i j - S.P2 n W / 2 := by
  have hn : n ≤ n + q := by omega
  have A := rpos fun m hm => S.type2 hn (n + m) (hl m hm).1 (fun k i j => t2 k i j m) (u m)
  have B := rpos fun m hm => S.type3 rfl (n + m) (hl m hm).2.1 (fun k i j => t3 i j m k) (w m) (hl m hm).2.2
  --> B : 0 ≤ ∑ i ∈ range q, (∑ k ∈ range q, ∑ i_1 ∈ range n, ∑ j ∈ range n, t3 i_1 j i k * S.G (n + i) (n + k) i_1 j + l3 i * S.g (n + i) (n + i) + (4 * l3 i)⁻¹ * ((S.P2 n fun i_1 j a b => ∑ k ∈ range q, t3 i_1 j i k * t3 a b i k) + (4 * ∑ i_1 ∈ range n, ∑ j ∈ range n, w i i_1 j) * ∑ i_1 ∈ range n, ∑ j ∈ range n, (∑ k ∈ range q, ∑ c ∈ range q, t3 i_1 j i k * t3 i_1 j i c * S.g (n + k) (n + c)) / w i i_1 j))
  simp only [mul_add, mul_sub, sum_add_distrib (s := range q), sum_sub_distrib (s := range q), mul_left_comm _ (2 : ℝ), ← mul_sum (range q) _ (2 : ℝ), s1, s2] at A B
  rw [S.c1 (Z1 n Z), S.c2 (Z2 n Z)] at A
  rotate_left
  --> ⊢ ∀ i < n, ∀ j < n, ∀ k < n, ∀ l < n, ∑ m ∈ range q, (4 * l2 m)⁻¹ * Z2 n (fun k i j c a b => t2 k i j m * t2 c a b m) i j k l = Z2 n Z i j k l
  · intro i _ j _ k _ l _; simp only [Z2, mul_sum]; refine sum_comm.trans (rcongr fun x _ => ?_)
    --> i : ℕ;  a✝³ : i < n;  j : ℕ;  a✝² : j < n;  k : ℕ;  a✝¹ : k < n;  l : ℕ;  a✝ : l < n;  x : ℕ
    --> x✝ : x < n
    --> ⊢ ∑ x_1 ∈ range q, (4 * l2 x_1)⁻¹ * (t2 x i j x_1 * t2 x k l x_1 + 2 * (t2 l x j x_1 * t2 i x k x_1) - t2 k j x x_1 * t2 i l x x_1 - t2 l x j x_1 * t2 i k x x_1 - t2 l j x x_1 * t2 i x k x_1) = Z x i j x k l + 2 * Z l x j i x k - Z k j x i l x - Z l x j i k x - Z l j x i x k
    simp (disch := assumption) only [hZ, mul_sum, ← sum_add_distrib, ← sum_sub_distrib]; /-> ⊢ … = ∑ x_1 ∈ range q, (t2 x i j x_1 * t2 x k l x_1 * (1 / (4 * l2 x_1)) + 2 * (t2 l x j x_1 * t2 i x k x_1 * (1 / (4 * l2 x_1))) - t2 k j x x_1 * t2 i l x x_1 * (1 / (4 * l2 x_1)) - t2 l x j x_1 * t2 i k x x_1 * (1 / (4 * l2 x_1)) - t2 l j x x_1 * t2 i x k x_1 * (1 / (4 * l2 x_1))) -/ sum_perm
  --> ⊢ ∀ i < n, ∀ j < n, ∑ m ∈ range q, (4 * l2 m)⁻¹ * Z1 n (fun k i j c a b => t2 k i j m * t2 c a b m) i j = Z1 n Z i j
  · intro i _ j _; simp only [Z1, mul_sum]; refine (sc2 fun _ _ => rfl).trans (rcongr fun x _ => rcongr fun y _ => ?_)
    --> i : ℕ;  a✝¹ : i < n;  j : ℕ;  a✝ : j < n;  x : ℕ;  x✝¹ : x < n;  y : ℕ;  x✝ : y < n
    --> ⊢ ∑ c ∈ range q, (4 * l2 c)⁻¹ * (2 * (t2 j x y c * t2 i x y c) - t2 j x y c * t2 i y x c) = 2 * Z j x y i x y - Z j x y i y x
    simp (disch := assumption) only [hZ, mul_sum, ← sum_add_distrib, ← sum_sub_distrib]; /-> ⊢ … = ∑ x_1 ∈ range q, (2 * (t2 j x y x_1 * t2 i x y x_1 * (1 / (4 * l2 x_1))) - t2 j x y x_1 * t2 i y x x_1 * (1 / (4 * l2 x_1))) -/ sum_perm
  --> A : 0 ≤ ∑ x ∈ range q, ∑ k ∈ range n, ∑ i ∈ range n, ∑ j ∈ range n, t2 k i j x * S.G (n + x) k i j - ∑ x ∈ range q, ∑ i ∈ range n, u x i * S.g (n + x) i + ∑ x ∈ range q, l2 x * S.g (n + x) (n + x) + ((S.P1 n (Z1 n Z) + S.P2 n (Z2 n Z) - 2 * S.P1 n fun i j => ∑ m ∈ range q, (4 * l2 m)⁻¹ * ∑ x ∈ range n, (2 * u m x * t2 i x j m - u m x * t2 i j x m)) + ∑ x ∈ range q, (4 * l2 x)⁻¹ * ∑ x_1 ∈ range n, 2 * u x x_1 ^ 2)
  rw [S.c2 E3 fun i a j b k c l d => by simp only [hE i a j b k c l d, inv_mul_eq_div]] at B
  --> B : 0 ≤ ∑ x ∈ range q, ∑ k ∈ range q, ∑ i ∈ range n, ∑ j ∈ range n, t3 i j x k * S.G (n + x) (n + k) i j + ∑ x ∈ range q, l3 x * S.g (n + x) (n + x) + (S.P2 n E3 + ∑ x ∈ range q, (4 * l3 x)⁻¹ * ((4 * ∑ i ∈ range n, ∑ j ∈ range n, w x i j) * ∑ i ∈ range n, ∑ j ∈ range n, (∑ k ∈ range q, ∑ c ∈ range q, t3 i j x k * t3 i j x c * S.g (n + k) (n + c)) / w x i j))
  have L : ∑ k ∈ range q, ∑ c ∈ range q, LP k c * S.g (n + k) (n + c) = ∑ m ∈ range q, (4 * l3 m)⁻¹ * (4 * (∑ i ∈ range n, ∑ j ∈ range n, w m i j) *
      ∑ i ∈ range n, ∑ j ∈ range n, (∑ k ∈ range q, ∑ c ∈ range q, t3 i j m k * t3 i j m c * S.g (n + k) (n + c)) / w m i j) := by
    rw [rcongr fun k a => rcongr fun c b => by rw [hL k a c b]]
    --> ⊢ ∑ i ∈ range q, ∑ i_1 ∈ range q, (∑ m ∈ range q, ∑ i_2 ∈ range n, ∑ j ∈ range n, t3 i_2 j m i * t3 i_2 j m i_1 * ((∑ i ∈ range n, ∑ j ∈ range n, w m i j) / (l3 m * w m i_2 j))) * S.g (n + i) (n + i_1) = …
    obtain ⟨s, hs⟩ : ∃ s : ℕ → ℝ, ∀ m, ∑ i ∈ range n, ∑ j ∈ range n, w m i j = s m := ⟨_, fun _ => rfl⟩
    simp only [hs]; /-> ⊢ ∑ x ∈ range q, ∑ x_1 ∈ range q, (∑ x_2 ∈ range q, ∑ x_3 ∈ range n, ∑ x_4 ∈ range n, t3 x_3 x_4 x_2 x * t3 x_3 x_4 x_2 x_1 * (s x_2 / (l3 x_2 * w x_2 x_3 x_4))) * S.g (n + x) (n + x_1) = ∑ x ∈ range q, (4 * l3 x)⁻¹ * (4 * s x * ∑ i ∈ range n, ∑ j ∈ range n, (∑ k ∈ range q, ∑ c ∈ range q, t3 i j x k * t3 i j x c * S.g (n + k) (n + c)) / w x i j) -/ sring
  have P := S.condP pP
  --> P : 0 ≤ S.P2 n fun p q r s => X r s p q - W p q r s / 2 - E3 p q r s - Z2 n Z p q r s - ZQ r s p q - (-2 * ZT s p q r - ZT r p q s) - ZS r p q s
  have M' := S.cond1 pM
  have sb (C D : ℕ → ℕ → ℕ → ℕ → ℝ) : S.P2 n (fun p q r s => C p q r s - D p q r s) = S.P2 n C - S.P2 n D := by simp only [P2, sub_mul, sum_sub_distrib]
  have sb' (n) (C D : ℕ → ℕ → ℝ) : S.P1 n (fun p q => C p q - D p q) = S.P1 n C - S.P1 n D := by simp only [P1, sub_mul, sum_sub_distrib]
  have bl (C : ℕ → ℕ → ℝ) : S.P1 (n + q) (fun a b => if a < n then if b < n then C a b else 0 else if b < n then u (a - n) b else
      -LP (a - n) (b - n) - if a = b then l2 (a - n) + l3 (a - n) else 0) = S.P1 n C + ∑ m ∈ range q, ∑ i ∈ range n, u m i * S.g (n + m) i
      - ∑ k ∈ range q, ∑ c ∈ range q, LP k c * S.g (n + k) (n + c) - ∑ m ∈ range q, l2 m * S.g (n + m) (n + m) - ∑ m ∈ range q, l3 m * S.g (n + m) (n + m) := by
    simp only [P1, sum_range_add]; simp [sum_range, sub_mul, add_mul, sum_add_distrib, Fin.val_inj]; /-> ⊢ ∑ x, ∑ x_1, C ↑x ↑x_1 * S.g ↑x ↑x_1 + (∑ i, ∑ x, u ↑i ↑x * S.g (n + ↑i) ↑x + (-∑ i, ∑ i_1, LP ↑i ↑i_1 * S.g (n + ↑i) (n + ↑i_1) - (∑ x, l2 ↑x * S.g (n + ↑x) (n + ↑x) + ∑ x, l3 ↑x * S.g (n + ↑x) (n + ↑x)))) = ∑ x, ∑ x_1, C ↑x ↑x_1 * S.g ↑x ↑x_1 + ∑ i, ∑ x, u ↑i ↑x * S.g (n + ↑i) ↑x - ∑ i, ∑ i_1, LP ↑i ↑i_1 * S.g (n + ↑i) (n + ↑i_1) - ∑ i, l2 ↑i * S.g (n + ↑i) (n + ↑i) - ∑ i, l3 ↑i * S.g (n + ↑i) (n + ↑i) -/ ring
  rw [sb, sb, sb, sb, sb, sb, show S.P2 n (fun p q r s => W p q r s / 2) = S.P2 n W / 2 by simp only [P2]; sring] at P
  --> P : 0 ≤ (((S.P2 n fun p q r s => X r s p q) - S.P2 n W / 2 - S.P2 n E3 - S.P2 n (Z2 n Z) - S.P2 n fun p q r s => ZQ r s p q) - S.P2 n fun p q r s => -2 * ZT s p q r - ZT r p q s) - S.P2 n fun p q r => ZS r p q
  have tw (C : ℕ → ℕ → ℝ) : S.P1 n (fun p q => 2 * C p q) = 2 * S.P1 n C := by simp only [P1]; /-> ⊢ ∑ x ∈ range n, ∑ x_1 ∈ range n, 2 * C x x_1 * S.g x x_1 = 2 * ∑ i ∈ range n, ∑ j ∈ range n, C i j * S.g i j -/ sring
  rw [sb', bl, sb', sb', sb', sb', tw] at M'
  let f a b := ∑ i ∈ range n, ∑ j ∈ range n, X i j a b * S.G a b i j
  have sy (a b) : ∑ i ∈ range n, ∑ j ∈ range n, (X i j a b + X j i b a) * S.G a b i j = f a b + f b a := by
    simp only [f, add_mul, sum_add_distrib, S.G_sw b a]; congr 1; /-> ⊢ ∑ x ∈ range n, ∑ x_1 ∈ range n, X x_1 x b a * S.G a b x x_1 = ∑ x ∈ range n, ∑ x_1 ∈ range n, X x x_1 b a * S.G a b x_1 x -/ exact sum_comm
  have e3 : ∑ m ∈ range q, ∑ k ∈ range q, ∑ i ∈ range n, ∑ j ∈ range n, t3 i j m k * S.G (n + m) (n + k) i j = ∑ m ∈ range q, ∑ k ∈ range q, f (n + m) (n + k) := by
    simp only [h3, mul_right_comm _ (_ / _ : ℝ), ← sum_mul, sy]; simp only [add_mul, sum_add_distrib]
    --> ⊢ ∑ x ∈ range q, ∑ x_1 ∈ range q, f (n + x) (n + x_1) * (l3 x / (l3 x + l3 x_1)) + ∑ x ∈ range q, ∑ x_1 ∈ range q, f (n + x_1) (n + x) * (l3 x / (l3 x + l3 x_1)) = …
    rw [sum_comm]; simp only [← sum_add_distrib]
    --> ⊢ ∑ x ∈ range q, ∑ x_1 ∈ range q, (f (n + x_1) (n + x) * (l3 x_1 / (l3 x_1 + l3 x)) + …) = …
    refine sum_comm.trans (rcongr fun m a => rcongr fun k b => ?_)
    --> m : ℕ;  a : m < q;  k : ℕ;  b : k < q
    --> ⊢ f (n + m) (n + k) * (l3 m / (l3 m + l3 k)) + f (n + m) (n + k) * (l3 k / (l3 k + l3 m)) = f (n + m) (n + k)
    have := (hl m a).2.1; have := (hl k b).2.1; field_simp; /-> this✝ : 0 < l3 m;  this : 0 < l3 k  ⊢ f (n + m) (n + k) * (l3 m * (l3 k + l3 m) + l3 k * (l3 m + l3 k)) = f (n + m) (n + k) * (l3 m + l3 k) * (l3 k + l3 m) -/ ring
  change _ ≤ ∑ a ∈ range (n + q), ∑ b ∈ range (n + q), f a b - _
  --> ⊢ … ≤ ∑ a ∈ range (n + q), ∑ b ∈ range (n + q), f a b - S.P2 n W / 2
  have e2 : ∑ m ∈ range q, ∑ k ∈ range n, ∑ i ∈ range n, ∑ j ∈ range n, t2 k i j m * S.G (n + m) k i j =
      ∑ m ∈ range q, ∑ k ∈ range n, f (n + m) k + ∑ k ∈ range n, ∑ m ∈ range q, f k (n + m) := by
    simp only [h2, sy, sum_add_distrib]; congr 1; /-> ⊢ ∑ x ∈ range q, ∑ x_1 ∈ range n, f x_1 (n + x) = ∑ k ∈ range n, ∑ m ∈ range q, f k (n + m) -/ exact sum_comm
  have e1 : S.P2 n (fun p q r s => X r s p q) = ∑ a ∈ range n, ∑ b ∈ range n, f a b := rfl
  rw [e3, ← L] at B; simp only [e2, inv_mul_eq_div] at A
  --> B : 0 ≤ ∑ m ∈ range q, ∑ k ∈ range q, f (n + m) (n + k) + … + (S.P2 n E3 + ∑ k ∈ range q, ∑ c ∈ range q, LP k c * S.g (n + k) (n + c))
  --> A : 0 ≤ ∑ m ∈ range q, ∑ k ∈ range n, f (n + m) k + ∑ k ∈ range n, ∑ m ∈ range q, f k (n + m) - … + … + ((S.P1 n (Z1 n Z) + S.P2 n (Z2 n Z) - 2 * S.P1 n fun i j => ∑ x ∈ range q, (∑ x_1 ∈ range n, (2 * u x x_1 * t2 i x_1 j x - u x x_1 * t2 i j x_1 x)) / (4 * l2 x)) + ∑ x ∈ range q, (∑ x_1 ∈ range n, 2 * u x x_1 ^ 2) / (4 * l2 x))
  conv_rhs => simp only [sum_range_add, sum_add_distrib]
  --> ⊢ … ≤ ∑ x ∈ range n, ∑ b ∈ range n, f x b + ∑ x ∈ range q, ∑ b ∈ range n, f (n + x) b + (∑ x ∈ range n, ∑ x_1 ∈ range q, f x (n + x_1) + ∑ x ∈ range q, ∑ x_1 ∈ range q, f (n + x) (n + x_1)) - S.P2 n W / 2
  linarith only [A, B, P, M', e1, S.condQ hn pQ, S.condT hn pT, S.condS hn pS o]
end CAR
end
end

end PartCar

section PartCar2
open Finset
open scoped InnerProductSpace
noncomputable section
variable {F : Type} [SeminormedAddCommGroup F] [InnerProductSpace ℝ F]
lemma rowcol {n} (α w : ℕ → ℕ → ℝ) (hw : ∀ i < n, ∀ j < n, 0 < w i j) :
    ∑ x ∈ range n, ∑ j ∈ range n, (2 * α x j ^ 2 + α x j * α j x + ∑ b ∈ range n, (4 * (α x j * α x b) + 2 * (α x j * α b x) + 2 * (α j x * α x b) + 2 * (α j x * α b x))) ≤
    ∑ i ∈ range n, ∑ j ∈ range n, (3 + 5.25 * ((∑ x ∈ range n, w i x) / w i j + (∑ x ∈ range n, w j x) / w j i)) * α i j ^ 2 := by
  have cs {x} (h : x < n) (f : ℕ → ℝ) : (∑ j ∈ range n, f j) ^ 2 ≤ (∑ j ∈ range n, w x j) * ∑ j ∈ range n, f j ^ 2 / w x j :=
    (div_le_iff₀' (sum_pos (fun j a => hw x h j (mem_range.1 a)) ⟨x, mem_range.2 h⟩)).1 (sq_sum_div_le_sum_sq_div _ f fun j a => hw x h j (mem_range.1 a))
  calc _ ≤ ∑ x ∈ range n, ∑ j ∈ range n, ((2.5 * α x j ^ 2 + 5.25 * ((∑ j ∈ range n, w x j) * (α x j ^ 2 / w x j))) + (0.5 * α j x ^ 2 + 5.25 * ((∑ j ∈ range n, w x j) * (α j x ^ 2 / w x j)))) := by
        refine rle fun x h => ?_
        --> x : ℕ;  h : x < n
        --> ⊢ ∑ j ∈ range n, (2 * α x j ^ 2 + α x j * α j x + ∑ b ∈ range n, (4 * (α x j * α x b) + 2 * (α x j * α b x) + 2 * (α j x * α x b) + 2 * (α j x * α b x))) ≤ ∑ j ∈ range n, (2.5 * α x j ^ 2 + 5.25 * ((∑ j ∈ range n, w x j) * (α x j ^ 2 / w x j)) + (0.5 * α j x ^ 2 + 5.25 * ((∑ j ∈ range n, w x j) * (α j x ^ 2 / w x j))))
        have := rle (n := n) fun j _ => show 2 * (α x j * α j x) ≤ α x j ^ 2 + α j x ^ 2 by linarith [sq_nonneg (α x j - α j x)]
        --> this : ∑ i ∈ range n, 2 * (α x i * α i x) ≤ ∑ i ∈ range n, (α x i ^ 2 + α i x ^ 2)
        simp only [sum_add_distrib, ← mul_sum, ← sum_mul] at this ⊢
        --> this : 2 * ∑ i ∈ range n, α x i * α i x ≤ ∑ x_1 ∈ range n, α x x_1 ^ 2 + ∑ x_1 ∈ range n, α x_1 x ^ 2
        --> ⊢ (long)
        linarith only [this, cs h (α x), cs h (α · x), sq_nonneg (5 * ∑ j ∈ range n, α x j - 8 * ∑ j ∈ range n, α j x), sq_nonneg (∑ j ∈ range n, α j x)]
    _ = _ := by
        rw [rcongr fun _ _ => sum_add_distrib, sum_add_distrib]; conv_lhs => rhs; rw [sum_comm]
        --> ⊢ ∑ x ∈ range n, ∑ x_1 ∈ range n, (2.5 * α x x_1 ^ 2 + 5.25 * ((∑ j ∈ range n, w x j) * (α x x_1 ^ 2 / w x x_1))) + ∑ y ∈ range n, ∑ x ∈ range n, (0.5 * α y x ^ 2 + 5.25 * ((∑ j ∈ range n, w x j) * (α y x ^ 2 / w x y))) = …
        simp only [← sum_add_distrib]; sgo; /-> x✝² : x✝³ ∈ range n;  x✝ : x✝¹ ∈ range n  ⊢ 2.5 * α x✝³ x✝¹ ^ 2 + 5.25 * ((∑ j ∈ range n, w x✝³ j) * (α x✝³ x✝¹ ^ 2 / w x✝³ x✝¹)) + (0.5 * α x✝³ x✝¹ ^ 2 + 5.25 * ((∑ j ∈ range n, w x✝¹ j) * (α x✝³ x✝¹ ^ 2 / w x✝¹ x✝³))) = (3 + 5.25 * ((∑ x ∈ range n, w x✝³ x) / w x✝³ x✝¹ + (∑ x ∈ range n, w x✝¹ x) / w x✝¹ x✝³)) * α x✝³ x✝¹ ^ 2 -/ ring
namespace CAR
variable {N n : ℕ} (S : CAR F N)
def Kz (n c k : ℕ) (z : ℕ → ℕ → ℕ → ℕ → ℝ) := ∑ x ∈ range n, ∑ j ∈ range n, (2 * (z x j x j * S.g c k) - z x j j x * S.g c k +
  ∑ b ∈ range n, (2 * (z x j x b * S.G c j b k) - z j x b x * S.G c j k b - z x j b x * S.G c j b k - z j x x b * S.G c j b k))
def Z3 (n : ℕ) (Z : ℕ → ℕ → ℕ → ℕ → ℕ → ℕ → ℝ) (p q r s : ℕ) := ∑ x ∈ range n, (2 * Z s x q p x r - Z r q x p s x - Z s x q p r x - Z s q x p x r)
lemma Kz_sum (c k q) {z : ℕ → ℕ → ℕ → ℕ → ℕ → ℝ} {Z : ℕ → ℕ → ℕ → ℕ → ℝ} (h : ∀ i j a b, i < n → j < n → a < n → b < n → Z i j a b = ∑ m ∈ range q, z m i j a b) :
    ∑ m ∈ range q, S.Kz n c k (z m) = S.Kz n c k Z := by
  refine (sc2 fun _ _ => rfl).trans (rcongr fun x _ => rcongr fun j _ => ?_)
  --> x : ℕ;  x✝¹ : x < n;  j : ℕ;  x✝ : j < n
  --> ⊢ ∑ c_1 ∈ range q, (2 * (z c_1 x j x j * S.g c k) - z c_1 x j j x * S.g c k + ∑ b ∈ range n, (2 * (z c_1 x j x b * S.G c j b k) - z c_1 j x b x * S.G c j k b - z c_1 x j b x * S.G c j b k - z c_1 j x x b * S.G c j b k)) = 2 * (Z x j x j * S.g c k) - Z x j j x * S.g c k + ∑ b ∈ range n, (2 * (Z x j x b * S.G c j b k) - Z j x b x * S.G c j k b - Z x j b x * S.G c j b k - Z j x x b * S.G c j b k)
  rw [sum_add_distrib, sum_comm]; /-> ⊢ ∑ x_1 ∈ range q, (2 * (z x_1 x j x j * S.g c k) - z x_1 x j j x * S.g c k) + ∑ y ∈ range n, ∑ x_1 ∈ range q, (2 * (z x_1 x j x y * S.G c j y k) - z x_1 j x y x * S.G c j k y - z x_1 x j y x * S.G c j y k - z x_1 j x x y * S.G c j y k) = … -/ refine congrArg₂ _ ?_ (rcongr fun b _ => ?_) <;> simp (disch := assumption) only [h, sum_mul, mul_sum, sum_sub_distrib]
lemma Kz_P (c) (Z : ℕ → ℕ → ℕ → ℕ → ℕ → ℕ → ℝ) : ∑ k ∈ range n, S.Kz n c k (fun i j a b => Z k i j c a b) =
    ∑ k ∈ range n, Z1 n Z c k * S.g c k + ∑ k ∈ range n, ∑ i ∈ range n, ∑ j ∈ range n, Z3 n Z c k i j * S.G c k i j := by
  unfold Kz Z1 Z3; pieces
lemma G_le {p q r s} (a : p < N) (b : q < N) (c : r < N) (d : s < N) : |S.G p q r s| ≤ 4 := by
  have v : ‖S.v‖ ≤ 1 := by have := S.nv; rw [real_inner_self_eq_norm_sq] at this; /-> this : ‖S.v‖ ^ 2 = 1 -/ nlinarith
  have k (σ τ) := abs_le.1 ((abs_real_inner_le_norm (S.a q τ (S.a p σ S.v)) (S.a s τ (S.a r σ S.v))).trans
    (mul_le_one₀ ((S.a_le b ..).trans ((S.a_le a ..).trans v)) (norm_nonneg _) ((S.a_le d ..).trans ((S.a_le c ..).trans v))))
  --> k : ∀ (σ τ : Bool), -1 ≤ ⟪(S.a q τ) ((S.a p σ) S.v), (S.a s τ) ((S.a r σ) S.v)⟫_ℝ ∧ ⟪(S.a q τ) ((S.a p σ) S.v), (S.a s τ) ((S.a r σ) S.v)⟫_ℝ ≤ 1
  simp only [G, Fintype.sum_bool, abs_le]; constructor <;> linarith only [k true true, k true false, k false true, k false false]
lemma Kz_Q {q} (hn : n ≤ N) (t : ℕ → ℕ → ℕ → ℝ) (w : ℕ → ℕ → ℝ) (hw : ∀ i < n, ∀ j < n, 0 < w i j) :
    ∑ k ∈ range q, ∑ c ∈ range q, S.Kz n (n + c) (n + k) (fun i j a b => t k i j * t c a b) ≤ ∑ i ∈ range n, ∑ j ∈ range n,
      (3 + 5.25 * ((∑ x ∈ range n, w i x) / w i j + (∑ x ∈ range n, w j x) / w j i)) * ∑ k ∈ range q, ∑ c ∈ range q, t k i j * t c i j * S.g (n + c) (n + k) := by
  let A i j τ := ∑ k ∈ range q, t k i j • S.a (n + k) τ S.v
  have g (i j a b) : ∑ k ∈ range q, ∑ c ∈ range q, t k i j * t c a b * S.g (n + c) (n + k) = ∑ τ, ⟪A a b τ, A i j τ⟫_ℝ := by
    simp only [g, A, sum_inner, inner_sum, real_inner_smul_left, real_inner_smul_right]; /-> ⊢ ∑ k ∈ range q, ∑ c ∈ range q, t k i j * t c a b * ∑ σ, ⟪(S.a (n + c) σ) S.v, (S.a (n + k) σ) S.v⟫_ℝ = ∑ x, ∑ x_1 ∈ range q, ∑ x_2 ∈ range q, t x_1 i j * (t x_2 a b * ⟪(S.a (n + x_2) x) S.v, (S.a (n + x_1) x) S.v⟫_ℝ) -/ sring
  have g1 (i j a b p r) : ∑ k ∈ range q, ∑ c ∈ range q, t k i j * t c a b * S.G (n + c) p (n + k) r = ∑ σ, ∑ τ, ⟪S.a p τ (A a b σ), S.a r τ (A i j σ)⟫_ℝ := by
    simp only [G, A, map_sum, map_smul, sum_inner, inner_sum, real_inner_smul_left, real_inner_smul_right]; /-> ⊢ ∑ k ∈ range q, ∑ c ∈ range q, t k i j * t c a b * ∑ σ, ∑ τ, ⟪(S.a p τ) ((S.a (n + c) σ) S.v), (S.a r τ) ((S.a (n + k) σ) S.v)⟫_ℝ = ∑ x, ∑ x_1, ∑ x_2 ∈ range q, ∑ x_3 ∈ range q, t x_2 i j * (t x_3 a b * ⟪(S.a p x_1) ((S.a (n + x_3) x) S.v), (S.a r x_1) ((S.a (n + x_2) x) S.v)⟫_ℝ) -/ sring
  have g2 (i j a b p r) : ∑ k ∈ range q, ∑ c ∈ range q, t k i j * t c a b * S.G (n + c) p r (n + k) = -∑ σ, ∑ τ, ⟪S.a p τ (A a b σ), S.a r σ (A i j τ)⟫_ℝ := by
    simp only [G, S.aa (n + _) r, inner_neg_right, sum_neg_distrib, mul_neg, neg_inj]
    --> ⊢ ∑ x ∈ range q, ∑ x_1 ∈ range q, t x i j * t x_1 a b * ∑ x_2, ∑ x_3, ⟪(S.a p x_3) ((S.a (n + x_1) x_2) S.v), (S.a r x_2) ((S.a (n + x) x_3) S.v)⟫_ℝ = …
    simp only [A, map_sum, map_smul, sum_inner, inner_sum, real_inner_smul_left, real_inner_smul_right]; /-> ⊢ … = ∑ x, ∑ x_1, ∑ x_2 ∈ range q, ∑ x_3 ∈ range q, t x_2 i j * (t x_3 a b * ⟪(S.a p x_1) ((S.a (n + x_3) x) S.v), (S.a r x) ((S.a (n + x_2) x_1) S.v)⟫_ℝ) -/ sring
  clear_value A
  obtain ⟨α, p, e⟩ : ∃ α : ℕ → ℕ → ℝ, (∀ i j, 0 ≤ α i j) ∧ ∀ i j, α i j ^ 2 = ‖A i j true‖ ^ 2 + ‖A i j false‖ ^ 2 := ⟨_, fun _ _ => Real.sqrt_nonneg _, fun _ _ => Real.sq_sqrt (by positivity)⟩
  have e' (i j) : ∑ τ, ⟪A i j τ, A i j τ⟫_ℝ = α i j ^ 2 := by simp only [e, Fintype.sum_bool, real_inner_self_eq_norm_sq]
  have cs {a b x y u v : ℝ} (p : 0 ≤ a) (q : 0 ≤ b) (e : a ^ 2 = x ^ 2 + y ^ 2) (f : b ^ 2 = u ^ 2 + v ^ 2) : x * u + y * v ≤ a * b ∧ x * v + y * u ≤ a * b := by
    constructor <;> refine le_of_sq_le_sq ?_ (mul_nonneg p q) <;> rw [mul_pow, e, f] <;> linarith only [sq_nonneg (x * v - y * u), sq_nonneg (x * u - y * v)]
  have b0 (i j a b) : -(α i j * α a b) ≤ ∑ τ, ⟪A a b τ, A i j τ⟫_ℝ := by
    have k (τ) := (abs_le.1 (abs_real_inner_le_norm (A a b τ) (A i j τ))).1
    --> k : ∀ (τ : Bool), -(‖A a b τ‖ * ‖A i j τ‖) ≤ ⟪A a b τ, A i j τ⟫_ℝ
    rw [Fintype.sum_bool]; /-> ⊢ -(α i j * α a b) ≤ ⟪A a b true, A i j true⟫_ℝ + ⟪A a b false, A i j false⟫_ℝ -/ linarith only [k true, k false, cs (p a b) (p i j) (e a b) (e i j)]
  have b1 (i j a b) {x y} (u : x < n) (v : y < n) : |∑ σ, ∑ τ, ⟪S.a x τ (A a b σ), S.a y τ (A i j σ)⟫_ℝ| ≤ 2 * (α i j * α a b) ∧ |∑ σ, ∑ τ, ⟪S.a x τ (A a b σ), S.a y σ (A i j τ)⟫_ℝ| ≤ 2 * (α i j * α a b) := by
    have k (σ τ ρ π) := (abs_real_inner_le_norm _ _).trans (mul_le_mul (S.a_le (u.trans_le hn) τ (A a b σ)) (S.a_le (v.trans_le hn) ρ (A i j π)) (norm_nonneg _) (norm_nonneg _))
    --> k : ∀ (σ τ ρ π : Bool), |⟪(S.a x τ) (A a b σ), (S.a y ρ) (A i j π)⟫_ℝ| ≤ ‖A a b σ‖ * ‖A i j π‖
    constructor <;> refine (abs_sum_le_sum_abs ..).trans ((sum_le_sum fun σ _ => (abs_sum_le_sum_abs ..).trans (sum_le_sum fun τ _ => k ..)).trans ?_) <;>
      simp only [Fintype.sum_bool] <;> linarith only [cs (p a b) (p i j) (e a b) (e i j)]
  simp only [g, e']; refine le_trans ?_ (rowcol α w hw)
  --> ⊢ … ≤ ∑ x ∈ range n, ∑ j ∈ range n, (2 * α x j ^ 2 + α x j * α j x + ∑ b ∈ range n, (4 * (α x j * α x b) + 2 * (α x j * α b x) + 2 * (α j x * α x b) + 2 * (α j x * α b x)))
  refine (sc2 fun _ _ => sc2 fun _ _ => rfl).trans_le (rle fun x _ => rle fun j u => ?_)
  --> x : ℕ;  x✝ : x < n;  j : ℕ;  u : j < n  ⊢ (long)
  rw [rcongr fun _ _ => sum_add_distrib, sum_add_distrib]; refine add_le_add ?_ ((sc1 fun _ _ => sum_comm).trans_le (rle fun b v => ?_))
  --> ⊢ ∑ x_1 ∈ range q, ∑ x_2 ∈ range q, (2 * ((fun i j a b => t x_1 i j * t x_2 a b) x j x j * S.g (n + x_2) (n + x_1)) - (fun i j a b => t x_1 i j * t x_2 a b) x j j x * S.g (n + x_2) (n + x_1)) ≤ 2 * α x j ^ 2 + α x j * α j x
  · simp only [sum_sub_distrib, ← mul_sum _ _ (2 : ℝ), g, e']; /-> ⊢ 2 * α x j ^ 2 - ∑ τ, ⟪A j x τ, A x j τ⟫_ℝ ≤ 2 * α x j ^ 2 + α x j * α j x -/ linarith only [b0 x j j x]
  --> b : ℕ;  v : b < n
  --> ⊢ ∑ b_1 ∈ range q, ∑ x_1 ∈ range q, (2 * ((fun i j a b => t b_1 i j * t x_1 a b) x j x b * S.G (n + x_1) j b (n + b_1)) - (fun i j a b => t b_1 i j * t x_1 a b) j x b x * S.G (n + x_1) j (n + b_1) b - (fun i j a b => t b_1 i j * t x_1 a b) x j b x * S.G (n + x_1) j b (n + b_1) - (fun i j a b => t b_1 i j * t x_1 a b) j x x b * S.G (n + x_1) j b (n + b_1)) ≤ … + 2 * (α j x * α b x)
  · simp only [sum_sub_distrib, ← mul_sum _ _ (2 : ℝ), g1, g2]
    --> ⊢ 2 * -∑ σ, ∑ τ, ⟪(S.a j τ) (A x b σ), (S.a b σ) (A x j τ)⟫_ℝ - ∑ σ, ∑ τ, ⟪(S.a j τ) (A b x σ), (S.a b τ) (A j x σ)⟫_ℝ - -∑ σ, ∑ τ, ⟪(S.a j τ) (A b x σ), (S.a b σ) (A x j τ)⟫_ℝ - -∑ σ, ∑ τ, ⟪(S.a j τ) (A x b σ), (S.a b σ) (A j x τ)⟫_ℝ ≤ …
    linarith only [abs_le.1 (b1 x j x b u v).2, abs_le.1 (b1 j x b x u v).1, abs_le.1 (b1 x j b x u v).2, abs_le.1 (b1 j x x b u v).2]
lemma square {q} (S : CAR F (n + q)) (m) (s : ℝ) (t : ℕ → ℕ → ℕ → ℝ) (u : ℕ → ℝ) :
    0 ≤ ∑ k ∈ range (n + q), ∑ i ∈ range n, ∑ j ∈ range n, 2 * s * t k i j * S.G m k i j - 2 * ∑ i ∈ range n, s * u i * S.g m i + s ^ 2 * S.g m m +
    (S.P2 n (fun i j a b => ∑ k ∈ range (n + q), t k i j * t k a b) + (∑ c ∈ range n, ∑ k ∈ range n, S.Kz n c k (fun i j a b => t k i j * t c a b)
      + 2 * ∑ c ∈ range q, ∑ k ∈ range n, S.Kz n (n + c) k (fun i j a b => t k i j * t (n + c) a b)
      + ∑ k ∈ range q, ∑ c ∈ range q, S.Kz n (n + c) (n + k) (fun i j a b => t (n + k) i j * t (n + c) a b)))
      - 2 * ∑ p ∈ range (n + q), ∑ b ∈ range n, (∑ x ∈ range n, (2 * (u x * t p x b) - u x * t p b x)) * S.g p b + ∑ x ∈ range n, 2 * u x ^ 2 := by
  let B : LinearMap.BilinForm ℝ ((Bool → F) × (Bool → F)) := LinearMap.mk₂ ℝ (fun x y => ∑ σ, (⟪x.1 σ, y.1 σ⟫_ℝ + ⟪y.2 σ, x.2 σ⟫_ℝ))
    (by intros; simp [inner_add_left, inner_add_right]; ring) (by intros; simp [real_inner_smul_left, real_inner_smul_right]; ring)
    (by intros; simp [inner_add_left, inner_add_right]; ring) (by intros; simp [real_inner_smul_left, real_inner_smul_right]; ring)
  let x k := ∑ i ∈ range n, ∑ j ∈ range n, t k i j • (S.A3 k i j, S.B3 k i j)
  let y := ∑ i ∈ range n, u i • (fun σ => S.a i σ S.v, fun σ => S.c i σ S.v)
  have b (x y) : B x y = ∑ σ, (⟪x.1 σ, y.1 σ⟫_ℝ + ⟪y.2 σ, x.2 σ⟫_ℝ) := rfl
  clear_value B
  have xl (k z) : B (x k) z = ∑ i ∈ range n, ∑ j ∈ range n, t k i j * B (S.A3 k i j, S.B3 k i j) z := by simp [x, -Prod.smul_mk]
  have xr (k z) : B z (x k) = ∑ i ∈ range n, ∑ j ∈ range n, t k i j * B z (S.A3 k i j, S.B3 k i j) := by simp [x, -Prod.smul_mk]
  have yl (z) : B y z = ∑ i ∈ range n, u i * B (fun σ => S.a i σ S.v, fun σ => S.c i σ S.v) z := by simp [y, -Prod.smul_mk]
  have yr (z) : B z y = ∑ i ∈ range n, u i * B z (fun σ => S.a i σ S.v, fun σ => S.c i σ S.v) := by simp [y, -Prod.smul_mk]
  have lt (i) (h : i ∈ range n) : i < n + q := (mem_range.1 h).trans_le (by omega)
  have e1 {k c} (hk : k < n + q) (hc : c < n + q) : B (x k) (x c) = S.Kz n c k (fun i j a b => t k i j * t c a b) + dl k c * S.P2 n fun i j a b => t k i j * t c a b := by
    have e := xl k (x c)
    --> e : (B (x k)) (x c) = ∑ i ∈ range n, ∑ j ∈ range n, t k i j * (B (S.A3 k i j, S.B3 k i j)) (x c)
    conv_rhs at e => simp only [xr]; simp +contextual only [b, t33, lt, hk, hc, mul_sum]
    --> e : (B (x k)) (x c) = ∑ x ∈ range n, ∑ x_1 ∈ range n, ∑ x_2 ∈ range n, ∑ i ∈ range n, t k x x_1 * (t c x_2 i * (dl x_2 x * dl i x_1 * 2 * S.g c k - dl i x * dl x_2 x_1 * S.g c k + dl k c * S.G x x_1 x_2 i + dl x_2 x * 2 * S.G c x_1 i k - dl i x_1 * S.G c x k x_2 - dl i x * S.G c x_1 x_2 k - dl x_2 x_1 * S.G c x i k))
    generalize dl k c = d at e ⊢
    --> d : ℝ
    --> e : (B (x k)) (x c) = ∑ x ∈ range n, ∑ x_1 ∈ range n, ∑ x_2 ∈ range n, ∑ i ∈ range n, t k x x_1 * (t c x_2 i * (… + d * S.G x x_1 x_2 i + dl x_2 x * 2 * S.G c x_1 i k - dl i x_1 * S.G c x k x_2 - dl i x * S.G c x_1 x_2 k - dl x_2 x_1 * S.G c x i k))
    --> ⊢ (B (x k)) (x c) = (S.Kz n c k fun i j a b => t k i j * t c a b) + d * S.P2 n fun i j a b => t k i j * t c a b
    delta! at e; rw [e, show ∀ a b c d e f : ℝ, a + b + c - d - e - f = a + c - d - e - f + b by intros; ring]; unfold Kz P2; simp only [mul_sum]; pieces
  have e2 {c} (hc : c < n + q) : B y (x c) = ∑ b ∈ range n, (∑ x ∈ range n, (2 * (u x * t c x b) - u x * t c b x)) * S.g c b := by
    have e := yl (x c)
    --> e : (B y) (x c) = ∑ i ∈ range n, u i * (B (fun σ => (S.a i σ) S.v, fun σ => (S.c i σ) S.v)) (x c)
    conv_rhs at e => simp only [xr]; simp +contextual only [b, t13, lt, hc, mul_sum]
    --> e : (B y) (x c) = ∑ x ∈ range n, ∑ x_1 ∈ range n, ∑ i ∈ range n, u x * (t c x_1 i * (dl x_1 x * 2 * S.g c i - dl i x * S.g c x_1))
    delta! at e; refine e.trans ?_; /-> e : (B y) (x c) = ∑ x ∈ range n, ∑ x_1 ∈ range n, u x * (t c x x_1 * (2 * S.g c x_1)) - ∑ x ∈ range n, ∑ x_1 ∈ range n, u x * (t c x_1 x * S.g c x_1)  ⊢ ∑ x ∈ range n, ∑ x_1 ∈ range n, u x * (t c x x_1 * (2 * S.g c x_1)) - ∑ x ∈ range n, ∑ x_1 ∈ range n, u x * (t c x_1 x * S.g c x_1) = … -/ pieces
  have e3 := yl y
  --> e3 : (B y) y = ∑ i ∈ range n, u i * (B (fun σ => (S.a i σ) S.v, fun σ => (S.c i σ) S.v)) y
  conv_rhs at e3 => simp only [yr]; simp +contextual only [b, t11, lt, mul_sum]
  --> e3 : (B y) y = ∑ x ∈ range n, ∑ i ∈ range n, u x * (u i * (dl i x * 2))
  simp +contextual only [dl, ite_mul, mul_ite, zero_mul, mul_zero, sum_ite_eq', if_true] at e3
  --> e3 : (B y) y = ∑ x ∈ range n, u x * (u x * (1 * 2))
  have K (X Y : (Bool → F) × (Bool → F)) : 0 ≤ 2 * s * ∑ σ, ⟪S.a m σ S.v, X.1 σ⟫_ℝ - 2 * (s * ∑ σ, ⟪S.a m σ S.v, Y.1 σ⟫_ℝ) + s ^ 2 * S.g m m + B X X - 2 * B Y X + B Y Y := by
    have p (σ) := add_nonneg (real_inner_self_nonneg (x := X.2 σ - Y.2 σ)) (real_inner_self_nonneg (x := s • S.a m σ S.v + (X.1 σ - Y.1 σ)))
    --> p : ∀ (σ : Bool), 0 ≤ ⟪X.2 σ - Y.2 σ, X.2 σ - Y.2 σ⟫_ℝ + ⟪s • (S.a m σ) S.v + (X.1 σ - Y.1 σ), s • (S.a m σ) S.v + (X.1 σ - Y.1 σ)⟫_ℝ
    simp only [real_inner_add_add_self, real_inner_sub_sub_self] at p
    --> p : ∀ (σ : Bool), 0 ≤ ⟪X.2 σ, X.2 σ⟫_ℝ - 2 * ⟪X.2 σ, Y.2 σ⟫_ℝ + ⟪Y.2 σ, Y.2 σ⟫_ℝ + (⟪s • (S.a m σ) S.v, s • (S.a m σ) S.v⟫_ℝ + 2 * ⟪s • (S.a m σ) S.v, X.1 σ - Y.1 σ⟫_ℝ + (⟪X.1 σ, X.1 σ⟫_ℝ - 2 * ⟪X.1 σ, Y.1 σ⟫_ℝ + ⟪Y.1 σ, Y.1 σ⟫_ℝ))
    simp only [b, g, inner_sub_right, real_inner_smul_left, real_inner_smul_right, Fintype.sum_bool, real_inner_comm (X.1 _) (Y.1 _)] at p ⊢
    --> p : ∀ (σ : Bool), 0 ≤ … + (s * (s * ⟪(S.a m σ) S.v, (S.a m σ) S.v⟫_ℝ) + 2 * (s * ⟪(S.a m σ) S.v, X.1 σ⟫_ℝ - s * ⟪(S.a m σ) S.v, Y.1 σ⟫_ℝ) + …)
    --> ⊢ (long)
    linarith only [p true, p false]
  refine (K (∑ k ∈ range (n + q), x k) y).trans_eq (congrArg₂ _ (congrArg₂ _ (congrArg₂ _ (congrArg₂ _ (congrArg₂ _ ?_ (congrArg _ ?_)) rfl) ?_) (congrArg _ ((map_sum ..).trans (rcongr fun _ => e2)))) (e3.trans (by sum_perm)))
  --> ⊢ 2 * s * ∑ σ, ⟪(S.a m σ) S.v, (∑ k ∈ range (n + q), x k).1 σ⟫_ℝ = …
  · simp only [x, Prod.fst_sum, Finset.sum_apply, Prod.smul_fst, Pi.smul_apply, inner_sum, real_inner_smul_right, G_A3]; /-> ⊢ 2 * s * ∑ x, ∑ x_1 ∈ range (n + q), ∑ x_2 ∈ range n, ∑ x_3 ∈ range n, t x_1 x_2 x_3 * ⟪(S.a m x) S.v, S.A3 x_1 x_2 x_3 x⟫_ℝ = ∑ x ∈ range (n + q), ∑ x_1 ∈ range n, ∑ x_2 ∈ range n, 2 * s * t x x_1 x_2 * ∑ σ, ⟪(S.a m σ) S.v, S.A3 x x_1 x_2 σ⟫_ℝ -/ sring
  --> ⊢ s * ∑ σ, ⟪(S.a m σ) S.v, y.1 σ⟫_ℝ = ∑ i ∈ range n, s * u i * S.g m i
  · simp only [y, Prod.fst_sum, Finset.sum_apply, Prod.smul_fst, Pi.smul_apply, inner_sum, real_inner_smul_right, g]; /-> ⊢ s * ∑ x, ∑ x_1 ∈ range n, u x_1 * ⟪(S.a m x) S.v, (S.a x_1 x) S.v⟫_ℝ = ∑ i ∈ range n, s * u i * ∑ σ, ⟪(S.a m σ) S.v, (S.a i σ) S.v⟫_ℝ -/ sring
  --> ⊢ (B (∑ k ∈ range (n + q), x k)) (∑ k ∈ range (n + q), x k) = … + …
  clear_value x
  rw [B.sum_left, rcongr fun k p => (map_sum ..).trans (rcongr fun c => e1 p)]; simp only [sum_add_distrib]; refine (add_comm ..).trans (congrArg₂ _ ?_ ?_)
  --> ⊢ (∑ x ∈ range (n + q), ∑ x_1 ∈ range (n + q), dl x x_1 * S.P2 n fun i j a b => t x i j * t x_1 a b) = S.P2 n …
  · simp +contextual only [dl, ite_mul, one_mul, zero_mul, sum_ite_eq, if_true, P2, sum_mul]; /-> ⊢ ∑ x ∈ range (n + q), ∑ x_1 ∈ range n, ∑ x_2 ∈ range n, ∑ x_3 ∈ range n, ∑ x_4 ∈ range n, t x x_1 x_2 * t x x_3 x_4 * S.G x_1 x_2 x_3 x_4 = ∑ x ∈ range n, ∑ x_1 ∈ range n, ∑ x_2 ∈ range n, ∑ x_3 ∈ range n, ∑ i ∈ range (n + q), t i x x_1 * t i x_2 x_3 * S.G x x_1 x_2 x_3 -/ exact sc4 fun _ _ => rfl
  --> ⊢ (∑ x ∈ range (n + q), ∑ x_1 ∈ range (n + q), S.Kz n x_1 x fun i j a b => t x i j * t x_1 a b) = … + …
  have : ∑ c ∈ range q, ∑ k ∈ range n, S.Kz n k (n + c) (fun i j a b => t (n + c) i j * t k a b) = ∑ c ∈ range q, ∑ k ∈ range n, S.Kz n (n + c) k (fun i j a b => t k i j * t (n + c) a b) :=
    rcongr fun c _ => rcongr fun k _ => by
      --> c : ℕ;  x✝¹ : c < q;  k : ℕ;  x✝ : k < n
      --> ⊢ (S.Kz n k (n + c) fun i j a b => t (n + c) i j * t k a b) = …
      have : B (x (n + c)) (x k) = B (x k) (x (n + c)) := by simp only [b, real_inner_comm]
      rwa [e1 (by omega) (by omega), e1 (by omega) (by omega), dl, dl, if_neg (by omega), if_neg (by omega), zero_mul, zero_mul, add_zero, add_zero] at this
  simp only [sum_range_add, sum_add_distrib, this]; rw [sum_comm, sum_comm (s := range n) (t := range q)]; ring
/-- A finite two-body operator is bounded below by a one-body operator. -/
theorem merged {q} (S : CAR F (n + q)) (X W Y ZQ ZT ZS t ut C : ℕ → ℕ → ℕ → ℕ → ℝ) (Z : ℕ → ℕ → ℕ → ℕ → ℕ → ℕ → ℝ) (w u o M : ℕ → ℕ → ℝ) (s : ℕ → ℝ)
    (hl : (∀ m < q, 0 < s m) ∧ ∀ i < n, ∀ j < n, 0 < w i j)
    (h3 : ∀ m < q, ∀ k < q, ∀ i < n, ∀ j < n, t (n + k) i j m = (X i j (n + m) (n + k) + X j i (n + k) (n + m)) * (s m / (2 * (s m ^ 2 + s k ^ 2))))
    (hZ : ∀ k < n + q, ∀ c < n + q, ∀ i j a b, i < n → j < n → a < n → b < n → Z k i j c a b = ∑ m ∈ range q, t k i j m * t c a b m)
    (hU : ∀ k i j x, k < n + q → i < n → j < n → ut k i j x = ∑ m ∈ range q, u m x * t k i j m)
    (hY : ∀ p < n + q, ∀ k < n, ∀ i < n, ∀ j < n, Y p k i j = Z3 n Z p k i j)
    (hC : C = fun p k r s => X r s p k - W p k r s / 2 - ∑ c ∈ range (n + q), Z c p k c r s - Y p k r s - ZQ r s p k - (-2 * ZT s p k r - ZT r p k s) - ZS r p k s)
    (pQ : Psd2 n ZQ) (pT : Psd2 n ZT) (pS : Psd2 n ZS) (pP : Psd2 n fun p q r s => C p q r s + C q p s r)
    (pM : Psd (n + q) fun a b => (if a < n then if b < n then 2 * ∑ x ∈ range n, (2 * ut a x b x - ut a b x x) - Z1 n Z a b
        - ∑ x ∈ range n, (ZQ b x x a + ZQ x b a x - 2 * ZQ x b x a - 2 * ZQ b x a x) - ∑ x ∈ range n, 3 * ZT x a x b
        - (∑ x ∈ range n, ZS x a x b - ∑ x ∈ range n, ∑ y ∈ range n, ZS x y a b * o x y - ∑ x ∈ range n, ∑ y ∈ range n, ZS b a x y * o x y) else 0
      else if b < n then 2 * (s (a - n) * u (a - n) b + ∑ x ∈ range n, (2 * ut a x b x - ut a b x x) - Z1 n Z a b) else
        -(∑ i ∈ range n, ∑ j ∈ range n, (3 + 5.25 * ((∑ x ∈ range n, w i x) / w i j + (∑ x ∈ range n, w j x) / w j i)) * Z a i j b i j) - if a = b then s (a - n) ^ 2 else 0) - M a b) :
    S.P1 (n + q) M - (∑ m ∈ range q, ∑ x ∈ range n, 2 * u m x ^ 2 +
      4 * ∑ m ∈ range q, ∑ k ∈ range n, ∑ i ∈ range n, ∑ j ∈ range n, |X i j (n + m) k + X j i k (n + m) - 2 * s m * t k i j m - 2 * Y (n + m) k i j| +
      ∑ i ∈ range n, ∑ j ∈ range n, (4 * ZQ i j i j - 2 * ZQ i j j i) + ∑ i ∈ range n, ∑ j ∈ range n, ∑ k ∈ range n, ∑ l ∈ range n, ZS i j k l * o i j * o k l) ≤
    ∑ a ∈ range (n + q), ∑ b ∈ range (n + q), ∑ i ∈ range n, ∑ j ∈ range n, X i j a b * S.G a b i j - S.P2 n W / 2 := by
  have hn : n ≤ n + q := by omega
  have A := rpos (n := q) fun m _ => S.square (n + m) (s m) (fun k i j => t k i j m) (u m)
  have B := rle (n := q) fun m _ => S.Kz_Q (q := q) hn (fun k i j => t (n + k) i j m) w hl.2
  --> B : (∑ i ∈ range q, ∑ k ∈ range q, ∑ c ∈ range q, S.Kz n (n + c) (n + k) fun i_1 j a b => t (n + k) i_1 j i * t (n + c) a b i) ≤ ∑ i ∈ range q, ∑ i_1 ∈ range n, ∑ j ∈ range n, (3 + 5.25 * ((∑ x ∈ range n, w i_1 x) / w i_1 j + (∑ x ∈ range n, w j x) / w j i_1)) * ∑ k ∈ range q, ∑ c ∈ range q, t (n + k) i_1 j i * t (n + c) i_1 j i * S.g (n + c) (n + k)
  obtain ⟨iw, hw⟩ : ∃ iw : ℕ → ℕ → ℝ, ∀ i j, 3 + 5.25 * ((∑ x ∈ range n, w i x) / w i j + (∑ x ∈ range n, w j x) / w j i) = iw i j := ⟨_, fun _ _ => rfl⟩
  obtain ⟨U, hu⟩ : ∃ U : ℕ → ℕ → ℝ, ∀ a b, ∑ x ∈ range n, (2 * ut a x b x - ut a b x x) = U a b := ⟨_, fun _ _ => rfl⟩
  simp only [hw, hu] at B pM
  --> B : … ≤ ∑ x ∈ range q, ∑ x_1 ∈ range n, ∑ x_2 ∈ range n, iw x_1 x_2 * ∑ k ∈ range q, ∑ c ∈ range q, t (n + k) x_1 x_2 x * t (n + c) x_1 x_2 x * S.g (n + c) (n + k)
  --> pM : Psd (n + q) fun a b => (if a < n then if b < n then 2 * U a b - Z1 n Z a b - … - ∑ x ∈ range n, 3 * ZT x a x b - … else 0 else if b < n then 2 * (s (a - n) * u (a - n) b + U a b - Z1 n Z a b) else -∑ x ∈ range n, ∑ x_1 ∈ range n, iw x x_1 * Z a x x_1 b x x_1 - if a = b then s (a - n) ^ 2 else 0) - M a b
  simp only [sum_add_distrib (s := range q), sum_sub_distrib (s := range q), ← mul_sum (range q) _ (2 : ℝ)] at A
  have a1 : ∑ m ∈ range q, S.P2 n (fun i j a b => ∑ k ∈ range (n + q), t k i j m * t k a b m) = S.P2 n fun p k r s => ∑ c ∈ range (n + q), Z c p k c r s :=
    (sc4 fun _ _ => rfl).trans (rcongr fun i a => rcongr fun j b => rcongr fun k c => rcongr fun l d => by
      --> i : ℕ;  a : i < n;  j : ℕ;  b : j < n;  k : ℕ;  c : k < n;  l : ℕ;  d : l < n
      --> ⊢ ∑ e ∈ range q, (fun i j a b => ∑ k ∈ range (n + q), t k i j e * t k a b e) i j k l * S.G i j k l = (fun p k r s => ∑ c ∈ range (n + q), Z c p k c r s) i j k l * S.G i j k l
      rw [← sum_mul, sum_comm]; /-> ⊢ (∑ y ∈ range (n + q), ∑ x ∈ range q, t y i j x * t y k l x) * S.G i j k l = … -/ exact congrArg₂ _ (rcongr fun k h => (hZ k h k h _ _ _ _ a b c d).symm) rfl)
  have a2 {c} (h : c < n + q) : ∑ m ∈ range q, ∑ k ∈ range n, S.Kz n c k (fun i j a b => t k i j m * t c a b m) =
      ∑ k ∈ range n, Z1 n Z c k * S.g c k + ∑ k ∈ range n, ∑ i ∈ range n, ∑ j ∈ range n, Y c k i j * S.G c k i j := by
    rw [sum_comm, rcongr fun k a => S.Kz_sum c k q (hZ k (by omega) c h), Kz_P]
    --> ⊢ ∑ k ∈ range n, Z1 n Z c k * S.g c k + ∑ k ∈ range n, ∑ i ∈ range n, ∑ j ∈ range n, Z3 n Z c k i j * S.G c k i j = …
    exact congrArg _ (rcongr fun k a => rcongr fun i b => rcongr fun j d => by rw [hY c h k a i b j d])
  have a3 := sum_comm.trans (rcongr (n := n) fun c h => a2 (c := c) (by omega))
  --> a3 : (∑ x ∈ range q, ∑ y ∈ range n, ∑ k ∈ range n, S.Kz n y k fun i j a b => t k i j x * t y a b x) = ∑ i ∈ range n, (∑ k ∈ range n, Z1 n Z i k * S.g i k + ∑ k ∈ range n, ∑ i_1 ∈ range n, ∑ j ∈ range n, Y i k i_1 j * S.G i k i_1 j)
  have a4 := sum_comm.trans (rcongr (n := q) fun c h => a2 (c := n + c) (by omega))
  --> a4 : (∑ x ∈ range q, ∑ y ∈ range q, ∑ k ∈ range n, S.Kz n (n + y) k fun i j a b => t k i j x * t (n + y) a b x) = ∑ i ∈ range q, (∑ k ∈ range n, Z1 n Z (n + i) k * S.g (n + i) k + ∑ k ∈ range n, ∑ i_1 ∈ range n, ∑ j ∈ range n, Y (n + i) k i_1 j * S.G (n + i) k i_1 j)
  have a5 : ∑ m ∈ range q, ∑ p ∈ range (n + q), ∑ b ∈ range n, (∑ x ∈ range n, (2 * (u m x * t p x b m) - u m x * t p b x m)) * S.g p b = ∑ p ∈ range (n + q), ∑ b ∈ range n, U p b * S.g p b := by
    refine (sc2 fun _ _ => rfl).trans (rcongr fun p _ => rcongr fun b _ => ?_)
    --> p : ℕ;  x✝¹ : p < n + q;  b : ℕ;  x✝ : b < n
    --> ⊢ ∑ c ∈ range q, (∑ x ∈ range n, (2 * (u c x * t p x b c) - u c x * t p b x c)) * S.g p b = U p b * S.g p b
    rw [← sum_mul, sum_comm, ← hu]; /-> ⊢ (∑ y ∈ range n, ∑ x ∈ range q, (2 * (u x y * t p y b x) - u x y * t p b y x)) * S.g p b = (∑ x ∈ range n, (2 * ut p x b x - ut p b x x)) * S.g p b -/ exact congrArg₂ _ (rcongr fun x _ => by simp (disch := assumption) only [hU, mul_sum, sum_sub_distrib]) rfl
  have a6 : ∑ m ∈ range q, ∑ i ∈ range n, ∑ j ∈ range n, iw i j * ∑ k ∈ range q, ∑ c ∈ range q, t (n + k) i j m * t (n + c) i j m * S.g (n + c) (n + k) =
      ∑ c ∈ range q, ∑ k ∈ range q, (∑ i ∈ range n, ∑ j ∈ range n, iw i j * Z (n + c) i j (n + k) i j) * S.g (n + c) (n + k) := by
    symm; rw [rcongr fun c _ => rcongr fun k _ => by rw [rcongr fun i a => rcongr fun j b => by rw [hZ _ (by omega) _ (by omega) _ _ _ _ a b a b]]]
    --> ⊢ ∑ i ∈ range q, ∑ i_1 ∈ range q, (∑ i_2 ∈ range n, ∑ i_3 ∈ range n, iw i_2 i_3 * ∑ m ∈ range q, t (n + i) i_2 i_3 m * t (n + i_1) i_2 i_3 m) * S.g (n + i) (n + i_1) = …
    simp only [mul_sum, sum_mul]; refine Eq.trans ?_ (sc2 fun _ _ => rfl).symm; refine (sc2 fun _ _ => sc2 fun _ _ => rfl).trans ?_; /-> ⊢ ∑ a ∈ range n, ∑ b ∈ range n, ∑ c ∈ range q, ∑ c_1 ∈ range q, ∑ i ∈ range q, iw a b * (t (n + c) a b i * t (n + c_1) a b i) * S.g (n + c) (n + c_1) = ∑ a ∈ range n, ∑ b ∈ range n, ∑ c ∈ range q, ∑ x ∈ range q, ∑ i ∈ range q, iw a b * (t (n + x) a b c * t (n + i) a b c * S.g (n + i) (n + x)) -/ sum_perm
  have P := S.condP pP
  --> P : 0 ≤ S.P2 n fun p q r s => C p q r s + C q p s r
  rw [show S.P2 n (fun p q r s => C p q r s + C q p s r) = S.P2 n C + S.P2 n C by
    simp only [P2, add_mul, sum_add_distrib]; congr 1; exact sum_comm.trans (rcongr fun _ _ => rcongr fun _ _ => sum_comm.trans (by sgo; rw [G_sw])), hC] at P
  --> P : 0 ≤ (S.P2 n fun p k r s => X r s p k - W p k r s / 2 - ∑ c ∈ range (n + q), Z c p k c r s - Y p k r s - ZQ r s p k - (-2 * ZT s p k r - ZT r p k s) - ZS r p k s) + S.P2 n fun p k r s => X r s p k - W p k r s / 2 - ∑ c ∈ range (n + q), Z c p k c r s - Y p k r s - ZQ r s p k - (-2 * ZT s p k r - ZT r p k s) - ZS r p k s
  have M' := S.cond1 pM
  have sb (C D : ℕ → ℕ → ℕ → ℕ → ℝ) : S.P2 n (fun p q r s => C p q r s - D p q r s) = S.P2 n C - S.P2 n D := by simp only [P2, sub_mul, sum_sub_distrib]
  have sb' (n) (C D : ℕ → ℕ → ℝ) : S.P1 n (fun p q => C p q - D p q) = S.P1 n C - S.P1 n D := by simp only [P1, sub_mul, sum_sub_distrib]
  have bl (C D L : ℕ → ℕ → ℝ) : S.P1 (n + q) (fun a b => if a < n then if b < n then C a b else 0 else if b < n then 2 * D a b else
      -L a b - if a = b then s (a - n) ^ 2 else 0) = S.P1 n C + 2 * ∑ m ∈ range q, ∑ i ∈ range n, D (n + m) i * S.g (n + m) i
      - ∑ k ∈ range q, ∑ c ∈ range q, L (n + k) (n + c) * S.g (n + k) (n + c) - ∑ m ∈ range q, s m ^ 2 * S.g (n + m) (n + m) := by
    simp only [P1, sum_range_add]; simp [sum_range, sub_mul, add_mul, sum_add_distrib, Fin.val_inj, mul_sum, mul_assoc]; /-> ⊢ ∑ x, ∑ x_1, C ↑x ↑x_1 * S.g ↑x ↑x_1 + (∑ i, ∑ x, 2 * (D (n + ↑i) ↑x * S.g (n + ↑i) ↑x) + (-∑ i, ∑ i_1, L (n + ↑i) (n + ↑i_1) * S.g (n + ↑i) (n + ↑i_1) - ∑ x, s ↑x ^ 2 * S.g (n + ↑x) (n + ↑x))) = ∑ x, ∑ x_1, C ↑x ↑x_1 * S.g ↑x ↑x_1 + ∑ x, ∑ i, 2 * (D (n + ↑x) ↑i * S.g (n + ↑x) ↑i) - ∑ i, ∑ i_1, L (n + ↑i) (n + ↑i_1) * S.g (n + ↑i) (n + ↑i_1) - ∑ i, s ↑i ^ 2 * S.g (n + ↑i) (n + ↑i) -/ ring
  rw [sb, sb, sb, sb, sb, sb, show S.P2 n (fun p q r s => W p q r s / 2) = S.P2 n W / 2 by simp only [P2]; sring] at P
  have tw : S.P1 n (fun p q => 2 * U p q) = 2 * ∑ p ∈ range n, ∑ b ∈ range n, U p b * S.g p b := by simp only [P1]; /-> ⊢ ∑ x ∈ range n, ∑ x_1 ∈ range n, 2 * U x x_1 * S.g x x_1 = 2 * ∑ p ∈ range n, ∑ b ∈ range n, U p b * S.g p b -/ sring
  rw [sb', bl, sb', sb', sb', sb', tw, show S.P1 n (Z1 n Z) = ∑ c ∈ range n, ∑ k ∈ range n, Z1 n Z c k * S.g c k from rfl] at M'
  have a7 : ∑ m ∈ range q, ∑ i ∈ range n, (s (n + m - n) * u (n + m - n) i + U (n + m) i - Z1 n Z (n + m) i) * S.g (n + m) i = ∑ m ∈ range q, ∑ i ∈ range n, s m * u m i * S.g (n + m) i +
      ∑ m ∈ range q, ∑ i ∈ range n, U (n + m) i * S.g (n + m) i - ∑ m ∈ range q, ∑ i ∈ range n, Z1 n Z (n + m) i * S.g (n + m) i := by
    simp only [Nat.add_sub_cancel_left, sub_mul, add_mul, sum_add_distrib, sum_sub_distrib]
  let f a b := ∑ i ∈ range n, ∑ j ∈ range n, X i j a b * S.G a b i j
  have sy (a b) : ∑ i ∈ range n, ∑ j ∈ range n, (X i j a b + X j i b a) * S.G a b i j = f a b + f b a := by
    simp only [f, add_mul, sum_add_distrib, S.G_sw b a]; congr 1; exact sum_comm
  have e3 : ∑ m ∈ range q, ∑ k ∈ range q, ∑ i ∈ range n, ∑ j ∈ range n, 2 * s m * t (n + k) i j m * S.G (n + m) (n + k) i j = ∑ m ∈ range q, ∑ k ∈ range q, f (n + m) (n + k) := by
    trans ∑ m ∈ range q, ∑ k ∈ range q, (f (n + m) (n + k) + f (n + k) (n + m)) * (2 * s m * (s m / (2 * (s m ^ 2 + s k ^ 2))))
    --> ⊢ … = ∑ m ∈ range q, ∑ k ∈ range q, (f (n + m) (n + k) + f (n + k) (n + m)) * (2 * s m * (s m / (2 * (s m ^ 2 + s k ^ 2))))
    · refine rcongr fun m a => rcongr fun k b => ?_; simp only [← sy, sum_mul]; /-> m : ℕ;  a : m < q;  k : ℕ;  b : k < q  ⊢ … = ∑ x ∈ range n, ∑ i ∈ range n, (X x i (n + m) (n + k) + X i x (n + k) (n + m)) * S.G (n + m) (n + k) x i * … -/ exact rcongr fun i c => rcongr fun j d => by rw [h3 m a k b i c j d]; /-> i : ℕ;  c : i < n;  j : ℕ;  d : j < n  ⊢ 2 * s m * ((X i j (n + m) (n + k) + X j i (n + k) (n + m)) * (s m / (2 * (s m ^ 2 + s k ^ 2)))) * S.G (n + m) (n + k) i j = (X i j (n + m) (n + k) + X j i (n + k) (n + m)) * S.G (n + m) (n + k) i j * … -/ ring
    --> ⊢ ∑ m ∈ range q, ∑ k ∈ range q, (f (n + m) (n + k) + f (n + k) (n + m)) * (2 * s m * (s m / (2 * (s m ^ 2 + s k ^ 2)))) = …
    simp only [add_mul, sum_add_distrib]
    --> ⊢ ∑ x ∈ range q, ∑ x_1 ∈ range q, f (n + x) (n + x_1) * (2 * s x * (s x / (2 * (s x ^ 2 + s x_1 ^ 2)))) + ∑ x ∈ range q, ∑ x_1 ∈ range q, f (n + x_1) (n + x) * (2 * s x * (s x / (2 * (s x ^ 2 + s x_1 ^ 2)))) = …
    rw [sum_comm]; simp only [← sum_add_distrib]
    --> ⊢ ∑ x ∈ range q, ∑ x_1 ∈ range q, (f (n + x_1) (n + x) * (2 * s x_1 * (s x_1 / (2 * (s x_1 ^ 2 + s x ^ 2)))) + …) = …
    refine sum_comm.trans (rcongr fun m a => rcongr fun k b => ?_)
    --> m : ℕ;  a : m < q;  k : ℕ;  b : k < q
    --> ⊢ f (n + m) (n + k) * (2 * s m * (s m / (2 * (s m ^ 2 + s k ^ 2)))) + f (n + m) (n + k) * (2 * s k * (s k / (2 * (s k ^ 2 + s m ^ 2)))) = f (n + m) (n + k)
    have := hl.1 m a; have := hl.1 k b; field_simp; /-> this✝ : 0 < s m;  this : 0 < s k  ⊢ f (n + m) (n + k) * (s m ^ 2 * (s k ^ 2 + s m ^ 2) + s k ^ 2 * (s m ^ 2 + s k ^ 2)) = f (n + m) (n + k) * (s m ^ 2 + s k ^ 2) * (s k ^ 2 + s m ^ 2) -/ ring
  change _ ≤ ∑ a ∈ range (n + q), ∑ b ∈ range (n + q), f a b - _
  --> ⊢ … ≤ ∑ a ∈ range (n + q), ∑ b ∈ range (n + q), f a b - S.P2 n W / 2
  have e2 := rle (n := q) fun m _ => rle (n := n) fun k _ => rle (n := n) fun i _ => rle (n := n) fun j _ =>
    show 2 * s m * t k i j m * S.G (n + m) k i j + 2 * (Y (n + m) k i j * S.G (n + m) k i j) ≤ (X i j (n + m) k + X j i k (n + m)) * S.G (n + m) k i j +
      4 * |X i j (n + m) k + X j i k (n + m) - 2 * s m * t k i j m - 2 * Y (n + m) k i j| by
      have k' (r : ℝ) := neg_le_of_abs_le ((abs_mul r _).trans_le (mul_le_mul_of_nonneg_left (S.G_le (p := n + m) (q := k) (r := i) (s := j) (by omega) (by omega) (by omega) (by omega)) (abs_nonneg r)))
      --> k' : ∀ (r : ℝ), -(|r| * 4) ≤ r * S.G (n + m) k i j
      linarith only [k' (X i j (n + m) k + X j i k (n + m) - 2 * s m * t k i j m - 2 * Y (n + m) k i j)]
  simp only [sum_add_distrib, ← mul_sum, sy] at e2
  have e1 : S.P2 n (fun p q r s => X r s p q) = ∑ a ∈ range n, ∑ b ∈ range n, f a b := rfl
  have e4 : S.P2 n Y = ∑ c ∈ range n, ∑ k ∈ range n, ∑ i ∈ range n, ∑ j ∈ range n, Y c k i j * S.G c k i j := rfl
  rw [a1, a3, a4, a5] at A; simp only [sum_range_add, sum_add_distrib] at A P ⊢
  --> ⊢ … ≤ ∑ x ∈ range n, ∑ b ∈ range n, f x b + ∑ x ∈ range q, ∑ b ∈ range n, f (n + x) b + (∑ x ∈ range n, ∑ x_1 ∈ range q, f x (n + x_1) + ∑ x ∈ range q, ∑ x_1 ∈ range q, f (n + x) (n + x_1)) - S.P2 n W / 2
  linarith only [A, B, P, M', e1, e2, e3, e4, a6, a7, S.condQ hn pQ, S.condT hn pT, S.condS hn pS o, sum_comm (s := range q) (t := range n) (f := fun m k => f k (n + m))]
end CAR
lemma cls_sum' {q} {lo cl : ℕ → ℕ} (h : (∀ c < 8, lo (c + 1) ≤ q ∧ ∀ m < lo (c + 1) - lo c, cl (lo c + m) = c) ∧ ∀ m < q, cl m < 8 ∧ lo (cl m) ≤ m ∧ m < lo (cl m + 1))
    {c} (l : c < 8) (F : ℕ → ℝ) : ∑ m ∈ range (lo (c + 1) - lo c), F (lo c + m) = ∑ m ∈ range q, if cl m = c then F m else 0 := by
  rw [← sum_Ico_eq_sum_range, ← sum_filter]; congr 1; ext m; simp only [mem_Ico, mem_filter, mem_range]; constructor
  --> m : ℕ  ⊢ lo c ≤ m ∧ m < lo (c + 1) → m < q ∧ cl m = c
  · intro a; have := (h.1 c l).1; have e := (h.1 c l).2 (m - lo c) (by omega); rw [Nat.add_sub_cancel' a.1] at e; /-> a : lo c ≤ m ∧ m < lo (c + 1);  this : lo (c + 1) ≤ q;  e : cl m = c -/ omega
  --> m : ℕ  ⊢ m < q ∧ cl m = c → lo c ≤ m ∧ m < lo (c + 1)
  · rintro ⟨a, rfl⟩; /-> a : m < q;  l : cl m < 8  ⊢ lo (cl m) ≤ m ∧ m < lo (cl m + 1) -/ exact (h.2 m a).2
lemma Z3_eq {n N} {cl : ℕ → ℕ → ℕ → ℕ} (h : ∀ k < N, ∀ i < n, ∀ j < n, cl k i j < 8 ∧ cl k j i = cl k i j) (L : ℕ → ℕ) (t : ℕ → ℕ → ℕ → ℕ → ℝ) :
    let Z (t : ℕ → ℕ → ℕ → ℕ → ℝ) k i j c a b := if cl k i j = cl c a b then ∑ m ∈ range (L (cl k i j)), t k i j m * t c a b m else 0
    ∀ p < N, ∀ q < n, ∀ r < n, ∀ s < n, n ≤ N → (∑ x ∈ range n, Z (fun k i j m => 2 * t k i j m - t k j i m) s x q p x r - ∑ x ∈ range n, Z t s q x p r x) / 2 - ∑ x ∈ range n, Z t r q x p s x = CAR.Z3 n (Z t) p q r s := by
  intro Z p a q b r c s d e; simp only [← sum_sub_distrib, sum_div]; refine rcongr fun x l => ?_
  --> Z : (ℕ → ℕ → ℕ → ℕ → ℝ) → ℕ → ℕ → ℕ → ℕ → ℕ → ℕ → ℝ;  p : ℕ;  a : p < N;  q : ℕ;  b : q < n;  r : ℕ
  --> c : r < n;  s : ℕ;  d : s < n;  e : n ≤ N;  x : ℕ;  l : x < n
  --> ⊢ (… - Z t s q x p r x) / 2 - Z t r q x p s x = 2 * Z t s x q p x r - Z t r q x p s x - Z t s x q p r x - Z t s q x p x r
  generalize Z t r q x p s x = y
  --> y : ℝ  ⊢ … - y = 2 * Z t s x q p x r - y - Z t s x q p r x - Z t s q x p x r
  simp only [Z, (h s (by omega) x l q b).2, (h p a x l r c).2]; split_ifs; swap; /-> h✝ : ¬cl s x q = cl p x r  ⊢ (0 - 0) / 2 - y = 2 * 0 - y - 0 - 0 -/ ring
  --> h✝ : cl s x q = cl p x r
  --> ⊢ (∑ x_1 ∈ range (L (cl s x q)), (2 * t s x q x_1 - t s q x x_1) * (2 * t p x r x_1 - t p r x x_1) - ∑ x_1 ∈ range (L (cl s x q)), t s q x x_1 * t p r x x_1) / 2 - y = 2 * ∑ m ∈ range (L (cl s x q)), t s x q m * t p x r m - y - ∑ m ∈ range (L (cl s x q)), t s x q m * t p r x m - ∑ x_1 ∈ range (L (cl s x q)), t s q x x_1 * t p x r x_1
  rw [sub_right_comm _ y, sub_right_comm _ y]; simp only [mul_sum, ← sum_sub_distrib, sum_div]; congr 1; /-> ⊢ ∑ i ∈ range (L (cl s x q)), ((2 * t s x q i - t s q x i) * (2 * t p x r i - t p r x i) - t s q x i * t p r x i) / 2 = ∑ x_1 ∈ range (L (cl s x q)), (2 * (t s x q x_1 * t p x r x_1) - t s x q x_1 * t p r x x_1 - t s q x x_1 * t p x r x_1) -/ sum_perm
end

end PartCar2

section PartMany
open MeasureTheory Finset
open scoped ComplexConjugate InnerProductSpace SchwartzMap ContDiff
open Complex (I)
open Function (update)
noncomputable section
abbrev Cf (n : ℕ) := Fin n → Space
section
variable {n : ℕ}
def ki (ψ : Cf n → ℂ) (i : Fin n) (x : Cf n) : ℝ := kd (fun y => ψ (update x i y)) (x i)
def Pi' (ψ : Cf n → ℂ) (i : Fin n) (k : Fin 3) (x : Cf n) : ℂ := fderiv ℝ ψ x (Pi.single i (ek k)) + I * Av k (x i) * ψ x
def pot (U : Space → ℝ) (v : Space × Space → ℝ) (x : Cf n) : ℝ := ∑ i, (U (x i) + ∑ j ∈ univ.erase i, v (x i, x j) / 2)
def Nm (ψ : Cf n → ℂ) : ℝ := ∫ x, ‖ψ x‖ ^ 2
def En (κ : ℝ) (U : Space → ℝ) (v : Space × Space → ℝ) (ψ : Cf n → ℂ) : ℝ := κ * (∑ i, ∫ x, ki ψ i x) + ∫ x, pot U v x * ‖ψ x‖ ^ 2
def Test (ψ : Cf n → ℂ) := ContDiff ℝ ∞ ψ ∧ HasCompactSupport ψ
def Bd {α : Type} [MeasurableSpace α] (f : α → ℝ) := Dom (fun _ => 1) fun x => (f x : ℂ)
lemma Bd.int {α : Type} [MeasureSpace α] {f g : α → ℝ} (h : Bd f) (i : Integrable g) : Integrable fun x => f x * g x := by
  obtain ⟨m, C, -, b⟩ := h
  --> m : Measurable fun x => ↑(f x);  C : ℝ;  b : ∀ (x : α), ‖(fun x => ↑(f x)) x‖ ≤ C * (fun x => 1) x
  exact i.bdd_mul (c := C) (Complex.measurable_re.comp m).aestronglyMeasurable (.of_forall fun x => by simpa using b x)
lemma Bd.pot {U v} (a : Bd U) (b : Bd v) : Bd (pot (n := n) U v) := by
  simp only [Bd, _root_.pot, div_eq_inv_mul]; push_cast
  --> ⊢ Dom (fun x => 1) fun x => ∑ x_1, (↑(U (x x_1)) + ∑ x_2 ∈ univ.erase x_1, 2⁻¹ * ↑(v (x x_1, x x_2)))
  exact Dom.sum _ fun i _ => (Dom.comp a (measurable_pi_apply i)).add (Dom.sum _ fun j _ => (Dom.comp b (f := fun x : Cf n => (x i, x j)) (by fun_prop)).cmul _)
lemma ki_eq {ψ : Cf n → ℂ} (h : ContDiff ℝ ∞ ψ) (i x) : ki ψ i x = ∑ k, ‖Pi' ψ i k x‖ ^ 2 / 2 := by
  have := ((h.differentiable (by simp) _).hasFDerivAt.comp (x i) (hasFDerivAt_update (𝕜 := ℝ) x (i := i) (x i))).fderiv
  --> this : fderiv ℝ (ψ ∘ update x i) (x i) = fderiv ℝ ψ (update x i (x i)) ∘SL ContinuousLinearMap.pi (Pi.single i (ContinuousLinearMap.id ℝ Space))
  simp only [Function.comp_def, Function.update_eq_self] at this
  --> this : fderiv ℝ (fun x_1 => ψ (update x i x_1)) (x i) = fderiv ℝ ψ x ∘SL …
  simp only [ki, kd, Pf, Pi', this, Function.update_eq_self, ContinuousLinearMap.comp_apply]
  --> ⊢ ∑ x_1, ‖(fderiv ℝ ψ x) ((ContinuousLinearMap.pi (Pi.single i (ContinuousLinearMap.id ℝ Space))) (ek x_1)) + I * ↑(Av x_1 (x i)) * ψ x‖ ^ 2 / 2 = ∑ k, ‖(fderiv ℝ ψ x) (Pi.single i (ek k)) + I * ↑(Av k (x i)) * ψ x‖ ^ 2 / 2
  congr! 6; ext1 j; /-> x✝ : Fin 3;  a✝ : x✝ ∈ univ;  j : Fin n  ⊢ (ContinuousLinearMap.pi (Pi.single i (ContinuousLinearMap.id ℝ Space))) (ek x✝) j = Pi.single i (ek x✝) j -/ by_cases e : j = i <;> simp [e]
lemma Pi'_c {ψ : Cf n → ℂ} (h : ContDiff ℝ ∞ ψ) (i k) : Continuous (Pi' ψ i k) := by
  have := h.continuous; have := h.continuous_fderiv (by simp); unfold Pi' Av; /-> this✝ : Continuous ψ;  this : Continuous (fderiv ℝ ψ)  ⊢ Continuous fun x => (fderiv ℝ ψ x) (Pi.single i (ek k)) + I * ↑(![0, 0.65, 0] k * (x i).ofLp 0 + ![-0.65, 0, 0] k * (x i).ofLp 1) * ψ x -/ fun_prop
lemma cs_int {ψ : Cf n → ℂ} (a : Continuous ψ) (b : HasCompactSupport ψ) : Integrable fun x => ‖ψ x‖ ^ 2 :=
  Continuous.integrable_of_hasCompactSupport (by fun_prop) (b.mono fun x => by simp)
lemma Test.nm {ψ : Cf n → ℂ} (h : Test ψ) : Integrable fun x => ‖ψ x‖ ^ 2 := cs_int h.1.continuous h.2
lemma Test.ki {ψ : Cf n → ℂ} (h : Test ψ) (i) : Integrable (ki ψ i) := by
  rw [funext (ki_eq h.1 i)]
  --> ⊢ Integrable (fun x => ∑ k, ‖Pi' ψ i k x‖ ^ 2 / 2) volume
  exact integrable_finset_sum _ fun k _ => (cs_int (Pi'_c h.1 i k) ((h.2.fderiv_apply ℝ _).add h.2.mul_left)).div_const _
lemma Test.slice {ψ : Cf n → ℂ} (h : Test ψ) (x i) : ∃ u : Sw, ⇑u = fun y => ψ (update x i y) :=
  ⟨(h.2.comp_isClosedEmbedding (isClosedEmbedding_update x i)).toSchwartzMap (h.1.comp (contDiff_update _ x i)), rfl⟩
lemma hardyN {ψ : Cf (n + 1) → ℂ} (h : Test ψ) (i) (c : Cf (n + 1) → Space) (mc : Measurable c) (hc : ∀ x y, c (update x i y) = c x) :
    (∀ᵐ x, x i ≠ c x) ∧ Integrable (fun x => 1 / ‖x i - c x‖ * ‖ψ x‖ ^ 2) ∧
    ∃ t, HI (fun x => (‖x i - c x‖ ^ 2)⁻¹ * ‖ψ x‖ ^ 2) t ∧ t ≤ 8 * ∫ x, ki ψ i x := by
  have m := (volume_preserving_piFinSuccAbove (fun _ : Fin (n + 1) => Space) i).symm
  --> m : MeasurePreserving (⇑(MeasurableEquiv.piFinSuccAbove (fun x => Space) i).symm) volume volume
  have he (y r) : (MeasurableEquiv.piFinSuccAbove (fun _ : Fin (n + 1) => Space) i).symm (y, r) = update (i.insertNth 0 r) i y := by simp [Fin.insertNthEquiv]
  --> he : ∀ (y : Space) (r : Fin n → Space), (MeasurableEquiv.piFinSuccAbove (fun x => Space) i).symm (y, r) = update (i.insertNth 0 r) i y
  generalize (MeasurableEquiv.piFinSuccAbove (fun _ : Fin (n + 1) => Space) i).symm = e at m he
  --> e : Space × (Fin n → Space) ≃ᵐ (Fin (n + 1) → Space);  m : MeasurePreserving (⇑e) volume volume
  --> he : ∀ (y : Space) (r : Fin n → Space), e (y, r) = update (i.insertNth 0 r) i y
  have := h.1.continuous.measurable
  --> this : Measurable ψ
  let f x := (‖x i - c x‖ ^ 2)⁻¹ * ‖ψ x‖ ^ 2
  have mf : Measurable fun p => f (e p) := by fun_prop
  have k : Integrable (fun p => ki ψ i (e p)) (volume.prod volume) := (m.integrable_comp_emb e.measurableEmbedding).2 (h.ki i)
  have s (r) : Integrable (fun y => f (e (y, r))) ∧ ∫ y, f (e (y, r)) ≤ 8 * ∫ y, ki ψ i (e (y, r)) := by
    obtain ⟨u, hu⟩ := h.slice (i.insertNth 0 r) i
    --> u : Sw;  hu : ⇑u = fun y => ψ (update (i.insertNth 0 r) i y)
    simpa only [f, he, hc, ki, Function.update_self, Function.update_idem, hu, wN, wK, one, one_mul] using hardy (c (i.insertNth 0 r)) u
  have p (x) : 0 ≤ f x := by positivity
  have j : Integrable (fun p => f (e p)) (volume.prod volume) := by
    refine (integrable_prod_iff' mf.aestronglyMeasurable).2 ⟨.of_forall fun r => (s r).1, ?_⟩
    --> ⊢ Integrable (fun y => ∫ (x : Space), ‖f (e (x, y))‖ ∂volume) volume
    simp only [Real.norm_of_nonneg (p _)]
    --> ⊢ Integrable (fun y => ∫ (x : Space), f (e (x, y)) ∂volume) volume
    exact (k.integral_prod_right.const_mul 8).mono' mf.stronglyMeasurable.integral_prod_left'.aestronglyMeasurable
      (.of_forall fun r => (Real.norm_of_nonneg (integral_nonneg fun _ => p _)).trans_le (s r).2)
  have J : Integrable f := (m.integrable_comp_emb e.measurableEmbedding).1 j
  refine ⟨?_, (J.add h.nm).mono' (Measurable.aestronglyMeasurable (by fun_prop)) (.of_forall fun x => ?_), _, ⟨J, rfl⟩, ?_⟩
  --> ⊢ ∀ᵐ (x : Cf (n + 1)), x i ≠ c x
  · rw [← m.map_eq, e.measurableEmbedding.ae_map_iff]
    --> ⊢ ∀ᵐ (x : Space × (Fin n → Space)), e x i ≠ c (e x)
    have ms : MeasurableSet {p | e p i ≠ c (e p)} := (measurableSet_eq_fun (by fun_prop) (by fun_prop)).compl
    refine (Measure.ae_prod_iff_ae_ae ms).2 ((Measure.ae_ae_comm (p := fun y r => e (y, r) i ≠ c (e (y, r))) ms).2 (.of_forall fun r => ?_))
    --> r : Fin n → Space  ⊢ ∀ᵐ (x : Space), e (x, r) i ≠ c (e (x, r))
    simpa only [he, hc, Function.update_self] using Measure.ae_ne volume _
  --> x : Cf (n + 1)  ⊢ ‖1 / ‖x i - c x‖ * ‖ψ x‖ ^ 2‖ ≤ (f + fun x => ‖ψ x‖ ^ 2) x
  · rw [Real.norm_of_nonneg (by positivity)]; simp only [f, Pi.add_apply, one_div, ← inv_pow]
    --> ⊢ ‖x i - c x‖⁻¹ * ‖ψ x‖ ^ 2 ≤ ‖x i - c x‖⁻¹ ^ 2 * ‖ψ x‖ ^ 2 + ‖ψ x‖ ^ 2
    nlinarith [sq_nonneg ((‖x i - c x‖⁻¹ - 1 / 2) * ‖ψ x‖), sq_nonneg ‖ψ x‖]
  --> ⊢ ∫ (x : Cf (n + 1)), (fun x => (‖x i - c x‖ ^ 2)⁻¹ * ‖ψ x‖ ^ 2) x ≤ 8 * ∫ (x : Cf (n + 1)), ki ψ i x
  · rw [← m.integral_comp' f, ← m.integral_comp', Measure.volume_eq_prod, integral_prod_symm _ j, integral_prod_symm _ k, ← integral_const_mul]
    --> ⊢ ∫ (y : Fin n → Space) (x : Space), f (e (x, y)) ≤ ∫ (a : Fin n → Space), 8 * ∫ (x : Space), ki ψ i (e (x, a))
    exact integral_mono j.integral_prod_right (k.integral_prod_right.const_mul 8) fun r => (s r).2
lemma perm_int {X : Type} [MeasureSpace X] [SigmaFinite (volume : Measure X)] (π : Equiv.Perm (Fin n)) (f : (Fin n → X) → ℝ) :
    ∫ x, f (x ∘ π) = ∫ x, f x ∧ (Integrable f → Integrable fun x => f (x ∘ π)) := by
  have m := (volume_measurePreserving_piCongrLeft (fun _ : Fin n => X) π).symm
  --> m : MeasurePreserving (⇑(MeasurableEquiv.piCongrLeft (fun x => X) π).symm) volume volume
  exact ⟨m.integral_comp' f, (m.integrable_comp_emb (MeasurableEquiv.measurableEmbedding _)).2⟩
lemma kd_mul (c : ℂ) (u x) : kd (fun y => c * u y) x = ‖c‖ ^ 2 * kd u x := by
  have : fderiv ℝ (fun y => c * u y) = c • fderiv ℝ u := fderiv_const_smul_field c
  simp only [kd, Pf, this, mul_sum]; sgo
  --> x✝¹ : Fin 3;  x✝ : x✝¹ ∈ univ
  --> ⊢ ‖((c • fderiv ℝ u) x) (ek x✝¹) + I * ↑(Av x✝¹ x) * (c * u x)‖ ^ 2 / 2 = ‖c‖ ^ 2 * (‖(fderiv ℝ u x) (ek x✝¹) + I * ↑(Av x✝¹ x) * u x‖ ^ 2 / 2)
  rw [← mul_div_assoc, ← mul_pow, ← norm_mul]; congr 3; simp; /-> ⊢ c * (fderiv ℝ u x) (ek x✝¹) + I * ↑(Av x✝¹ x) * (c * u x) = c * ((fderiv ℝ u x) (ek x✝¹) + I * ↑(Av x✝¹ x) * u x) -/ ring
lemma En_cov (c : ℂ) (π : Equiv.Perm (Fin n)) (ψ : Cf n → ℂ) (κ U v) :
    En κ U v (fun x => c * ψ (x ∘ π)) = ‖c‖ ^ 2 * En κ U v ψ ∧ Nm (fun x => c * ψ (x ∘ π)) = ‖c‖ ^ 2 * Nm ψ := by
  have k (i x) : ki (fun x => c * ψ (x ∘ π)) (π i) x = ‖c‖ ^ 2 * ki ψ i (x ∘ π) := by simp [ki, kd_mul, Function.update_comp_equiv]
  have p (x : Cf n) : pot U v (x ∘ π) = pot U v x := by
    rw [pot, pot, eq_comm, ← Equiv.sum_comp π]; sgo; /-> x✝¹ : Fin n;  x✝ : x✝¹ ∈ univ  ⊢ U (x (π x✝¹)) + ∑ j ∈ univ.erase (π x✝¹), v (x (π x✝¹), x j) / 2 = U ((x ∘ ⇑π) x✝¹) + ∑ j ∈ univ.erase x✝¹, v ((x ∘ ⇑π) x✝¹, (x ∘ ⇑π) j) / 2 -/ simp [← Equiv.sum_comp π fun j => v (_, x j) / 2]
  simp only [En, Nm]
  --> ⊢ (κ * ∑ i, ∫ (x : Cf n), ki (fun x => c * ψ (x ∘ ⇑π)) i x) + ∫ (x : Cf n), pot U v x * ‖c * ψ (x ∘ ⇑π)‖ ^ 2 = ‖c‖ ^ 2 * ((κ * ∑ i, ∫ (x : Cf n), ki ψ i x) + ∫ (x : Cf n), pot U v x * ‖ψ x‖ ^ 2) ∧ ∫ (x : Cf n), ‖c * ψ (x ∘ ⇑π)‖ ^ 2 = ‖c‖ ^ 2 * ∫ (x : Cf n), ‖ψ x‖ ^ 2
  rw [← Equiv.sum_comp π, ← (perm_int π fun x => ‖ψ x‖ ^ 2).1, ← (perm_int π fun x => pot U v x * ‖ψ x‖ ^ 2).1]
  --> ⊢ (κ * ∑ i, ∫ (x : Cf n), ki (fun x => c * ψ (x ∘ ⇑π)) (π i) x) + … = ‖c‖ ^ 2 * ((κ * ∑ i, ∫ (x : Cf n), ki ψ i x) + ∫ (x : Fin n → Space), pot U v (x ∘ ⇑π) * ‖ψ (x ∘ ⇑π)‖ ^ 2) ∧ ∫ (x : Cf n), ‖c * ψ (x ∘ ⇑π)‖ ^ 2 = ‖c‖ ^ 2 * ∫ (x : Fin n → Space), ‖ψ (x ∘ ⇑π)‖ ^ 2
  simp only [k, p, norm_mul, mul_pow, mul_left_comm (pot ..), integral_const_mul, (perm_int π (ki ψ _)).1, ← mul_sum, and_true]; /-> ⊢ κ * (‖c‖ ^ 2 * ∑ i, ∫ (x : Fin n → Space), ki ψ i x) + ‖c‖ ^ 2 * ∫ (a : Cf n), pot U v a * ‖ψ (a ∘ ⇑π)‖ ^ 2 = ‖c‖ ^ 2 * ((κ * ∑ i, ∫ (x : Cf n), ki ψ i x) + ∫ (x : Fin n → Space), pot U v x * ‖ψ (x ∘ ⇑π)‖ ^ 2) -/ ring
lemma Test.cov {ψ : Cf n → ℂ} (h : Test ψ) (c : ℂ) (π : Equiv.Perm (Fin n)) : Test fun x => c * ψ (x ∘ π) :=
  ⟨contDiff_const.mul (h.1.comp (contDiff_pi.2 fun i => contDiff_apply ℝ _ (π i))),
    (h.2.comp_homeomorph (Homeomorph.piCongrLeft (Y := fun _ => Space) π).symm).mul_left⟩
lemma cutoff {ψ : Cf n → ℂ} (h : ContDiff ℝ ∞ ψ) (i0 : Integrable fun x => ‖ψ x‖ ^ 2) (i1 : ∀ i, Integrable (ki ψ i)) {U v} (bU : Bd U) (bv : Bd v) (κ C : ℝ) {up}
    (P : ∀ i j : Fin n, i ≠ j → (i.1 < up ↔ j.1 < up) → ∀ x, ψ (x ∘ Equiv.swap i j) = -ψ x)
    (H : ∀ φ : Cf n → ℂ, Test φ → (∀ i j : Fin n, i ≠ j → (i.1 < up ↔ j.1 < up) → ∀ x, φ (x ∘ Equiv.swap i j) = -φ x) → C * Nm φ ≤ En κ U v φ) :
    C * Nm ψ ≤ En κ U v ψ := by
  obtain ⟨B, ⟨s, c⟩, B0, Bs⟩ : ∃ B : Cf n → ℂ, Test B ∧ B 0 = 1 ∧ ∀ (π : Equiv.Perm (Fin n)) x, B (x ∘ π) = B x := by
    let b : ContDiffBump (0 : Space) := default
    refine ⟨fun x => ∏ i, (b (x i) : ℂ), ⟨contDiff_prod fun i _ => Complex.ofRealCLM.contDiff.comp (b.contDiff.comp (contDiff_apply ℝ _ i)),
      .intro (isCompact_univ_pi fun _ => b.hasCompactSupport) fun x hx => ?_⟩, by simp [b.one_of_mem_closedBall (Metric.mem_closedBall_self b.rIn_pos.le)],
      fun π x => Equiv.prod_comp π fun i => (b (x i) : ℂ)⟩
    --> x : Cf n;  hx : x ∉ Set.univ.pi fun x => tsupport ↑b  ⊢ ∏ i, ↑(↑b (x i)) = 0
    obtain ⟨i, hi⟩ : ∃ i, x i ∉ tsupport b := by simpa using hx
    exact prod_eq_zero (mem_univ i) (by simp [image_eq_zero_of_notMem_tsupport hi])
  have ct {w : Cf n → ℝ} (bw : Bd w) {f b : Cf n → ℂ} (cf : Continuous f) (i : Integrable fun x => ‖f x‖ ^ 2) (cb : Continuous b) (sb : HasCompactSupport b) :
      ContinuousAt (fun t : ℝ => ∫ x, w x * ‖B (t • x) * f x + t * b (t • x) * ψ x‖ ^ 2) 0 := by
    obtain ⟨K, k⟩ := c.exists_bound_of_continuous s.continuous
    --> K : ℝ;  k : ∀ (x : Cf n), ‖B x‖ ≤ K
    obtain ⟨L, l⟩ := sb.exists_bound_of_continuous cb
    --> L : ℝ;  l : ∀ (x : Cf n), ‖b x‖ ≤ L
    obtain ⟨m, W, _, hw⟩ := bw
    --> m : Measurable fun x => ↑(w x);  W : ℝ;  left✝ : 0 ≤ W
    --> hw : ∀ (x : Cf n), ‖(fun x => ↑(w x)) x‖ ≤ W * (fun x => 1) x
    have : Measurable w := Complex.measurable_re.comp m
    have := s.continuous; have := h.continuous
    --> this✝ : Continuous B;  this : Continuous ψ
    refine continuousAt_of_dominated (bound := fun x => W * (2 * K ^ 2 * ‖f x‖ ^ 2 + 2 * L ^ 2 * ‖ψ x‖ ^ 2))
      (.of_forall fun t => Measurable.aestronglyMeasurable (by fun_prop)) ?_ (((i.const_mul _).add (i0.const_mul _)).const_mul _) (.of_forall fun x => by fun_prop)
    --> ⊢ ∀ᶠ (x : ℝ) in nhds 0, ∀ᵐ (a : Cf n), ‖w a * ‖B (x • a) * f a + ↑x * b (x • a) * ψ a‖ ^ 2‖ ≤ W * (2 * K ^ 2 * ‖f a‖ ^ 2 + 2 * L ^ 2 * ‖ψ a‖ ^ 2)
    filter_upwards [Metric.closedBall_mem_nhds 0 one_pos] with t ht; refine .of_forall fun x => ?_
    --> t : ℝ;  ht : t ∈ Metric.closedBall 0 1;  x : Cf n
    --> ⊢ ‖w x * ‖B (t • x) * f x + ↑t * b (t • x) * ψ x‖ ^ 2‖ ≤ W * (2 * K ^ 2 * ‖f x‖ ^ 2 + 2 * L ^ 2 * ‖ψ x‖ ^ 2)
    rw [norm_mul, norm_pow, norm_norm]; gcongr; /-> ⊢ ‖w x‖ ≤ W -/ · simpa using hw x
    --> ⊢ ‖B (t • x) * f x + ↑t * b (t • x) * ψ x‖ ^ 2 ≤ 2 * K ^ 2 * ‖f x‖ ^ 2 + 2 * L ^ 2 * ‖ψ x‖ ^ 2
    calc _ ≤ (K * ‖f x‖ + 1 * L * ‖ψ x‖) ^ 2 := by
          gcongr; refine (norm_add_le ..).trans ?_; simp only [norm_mul]; gcongr; /-> ⊢ ‖B (t • x)‖ ≤ K -/ exacts [k _, by simpa using ht, l _]
      _ ≤ _ := by linarith [sq_nonneg (K * ‖f x‖ - L * ‖ψ x‖)]
  have sm (t : ℝ) : ContDiff ℝ ∞ fun x => B (t • x) * ψ x := by fun_prop
  have D (t : ℝ) (i k x) : Pi' (fun x => B (t • x) * ψ x) i k x = B (t • x) * Pi' ψ i k x + t * fderiv ℝ B (t • x) (Pi.single i (ek k)) * ψ x := by
    have := (((s.differentiable (by simp) _).hasFDerivAt.comp x ((hasFDerivAt_id (𝕜 := ℝ) x).fun_const_smul t)).fun_mul (h.differentiable (by simp) x).hasFDerivAt).fderiv
    --> this : fderiv ℝ (fun i => (B ∘ fun i => t • id i) i * ψ i) x = (B ∘ fun i => t • id i) x • fderiv ℝ ψ x + ψ x • fderiv ℝ B (t • id x) ∘SL (t • ContinuousLinearMap.id ℝ (Cf n))
    simp only [Function.comp_def, id] at this; simp [Pi', this]; /-> this : fderiv ℝ (fun i => B (t • i) * ψ i) x = B (t • x) • fderiv ℝ ψ x + ψ x • fderiv ℝ B (t • x) ∘SL …  ⊢ B (t • x) * (fderiv ℝ ψ x) (Pi.single i (ek k)) + ψ x * (↑t * …) + I * ↑(Av k (x i)) * (B (t • x) * ψ x) = B (t • x) * ((fderiv ℝ ψ x) (Pi.single i (ek k)) + I * ↑(Av k (x i)) * ψ x) + ↑t * (fderiv ℝ B (t • x)) (Pi.single i (ek k)) * ψ x -/ ring
  have c0 {w : Cf n → ℝ} (bw : Bd w) := ct bw h.continuous i0 (b := 0) continuous_const .zero
  --> c0 : ∀ {w : Cf n → ℝ}, Bd w → ContinuousAt (fun t => ∫ (x : Cf n), w x * ‖B (t • x) * ψ x + ↑t * 0 (t • x) * ψ x‖ ^ 2) 0
  simp only [Pi.zero_apply, mul_zero, zero_mul, add_zero] at c0
  --> c0 : ∀ {w : Cf n → ℝ}, Bd w → ContinuousAt (fun t => ∫ (x : Cf n), w x * ‖B (t • x) * ψ x‖ ^ 2) 0
  have E : ContinuousAt (fun t : ℝ => En κ U v (fun x => B (t • x) * ψ x) - C * Nm fun x => B (t • x) * ψ x) 0 := by
    refine (((tendsto_finset_sum _ fun i _ => ?_).const_mul κ).add (c0 (bU.pot bv))).sub (ContinuousAt.const_mul (by simpa [Nm] using c0 (w := fun _ => 1) (Dom.const _)) C)
    --> i : Fin n;  x✝ : i ∈ univ
    --> ⊢ Filter.Tendsto (fun t => ∫ (x : Cf n), ki (fun x => B (t • x) * ψ x) i x) (nhds 0) (nhds (∫ (x : Cf n), ki (fun x => B (0 • x) * ψ x) i x))
    have j (k) : Integrable fun x => ‖Pi' ψ i k x‖ ^ 2 := ((i1 i).const_mul 2).mono' ((Pi'_c h i k).norm.pow 2).aestronglyMeasurable (.of_forall fun x => by
      --> k : Fin 3;  x : Cf n  ⊢ ‖‖Pi' ψ i k x‖ ^ 2‖ ≤ 2 * ki ψ i x
      rw [ki_eq h, norm_pow, norm_norm]; /-> ⊢ ‖Pi' ψ i k x‖ ^ 2 ≤ 2 * ∑ k, ‖Pi' ψ i k x‖ ^ 2 / 2 -/ linarith [single_le_sum (f := fun k => ‖Pi' ψ i k x‖ ^ 2 / 2) (fun _ _ => by positivity) (mem_univ k)])
    have e (t : ℝ) : ∫ x, ki (fun x => B (t • x) * ψ x) i x = ∑ k, ∫ x, 2⁻¹ * ‖Pi' (fun x => B (t • x) * ψ x) i k x‖ ^ 2 := by
      simp only [ki_eq (sm t), div_eq_inv_mul]; refine integral_finset_sum _ fun k _ => .const_mul ?_ _
      --> k : Fin 3;  x✝ : k ∈ univ  ⊢ Integrable (fun x => ‖Pi' (fun x => B (t • x) * ψ x) i k x‖ ^ 2) volume
      by_cases z : t = 0
      --> z : t = 0
      · simpa [z, B0] using j k
      --> z : ¬t = 0
      · have c' : HasCompactSupport fun x => B (t • x) * ψ x := (c.comp_smul z).mul_right
        exact cs_int (Pi'_c (sm t) i k) ((c'.fderiv_apply ℝ _).add c'.mul_left)
    simp only [e, D]
    --> ⊢ Filter.Tendsto (fun t => ∑ x, ∫ (x_1 : Cf n), 2⁻¹ * ‖B (t • x_1) * Pi' ψ i x x_1 + ↑t * (fderiv ℝ B (t • x_1)) (Pi.single i (ek x)) * ψ x_1‖ ^ 2) (nhds 0) (nhds (∑ x, ∫ (x_1 : Cf n), 2⁻¹ * ‖B (0 • x_1) * Pi' ψ i x x_1 + ↑0 * (fderiv ℝ B (0 • x_1)) (Pi.single i (ek x)) * ψ x_1‖ ^ 2))
    refine tendsto_finset_sum _ fun k _ => ?_
    --> k : Fin 3;  x✝ : k ∈ univ
    --> ⊢ Filter.Tendsto (fun t => ∫ (x : Cf n), 2⁻¹ * ‖B (t • x) * Pi' ψ i k x + ↑t * (fderiv ℝ B (t • x)) (Pi.single i (ek k)) * ψ x‖ ^ 2) (nhds 0) (nhds (∫ (x : Cf n), 2⁻¹ * ‖B (0 • x) * Pi' ψ i k x + ↑0 * (fderiv ℝ B (0 • x)) (Pi.single i (ek k)) * ψ x‖ ^ 2))
    have := ct (w := fun _ => 2⁻¹) (b := fun x => fderiv ℝ B x (Pi.single i (ek k))) (Dom.const _) (Pi'_c h i k) (j k) ((s.continuous_fderiv (by simp)).clm_apply continuous_const) (c.fderiv_apply ℝ _)
    --> this : ContinuousAt (fun t => ∫ (x : Cf n), 2⁻¹ * ‖B (t • x) * Pi' ψ i k x + ↑t * (fderiv ℝ B (t • x)) (Pi.single i (ek k)) * ψ x‖ ^ 2) 0
    exact this
  have := ge_of_tendsto (b := 0) (E.tendsto.mono_left (nhdsWithin_le_nhds (s := {0}ᶜ))) (eventually_nhdsWithin_of_forall fun t z =>
    sub_nonneg.2 (H _ ⟨sm t, (c.comp_smul z).mul_right⟩ fun i j a b x => by rw [P i j a b, mul_neg, ← Bs (.swap i j) (t • x)]; /-> t : ℝ;  z : t ∈ {0}ᶜ;  i j : Fin n;  a : i ≠ j;  b : ↑i < up ↔ ↑j < up;  x : Fin n → Space  ⊢ -(B (t • x ∘ ⇑(Equiv.swap i j)) * ψ x) = -(B ((t • x) ∘ ⇑(Equiv.swap i j)) * ψ x) -/ rfl))
  --> this : 0 ≤ (En κ U v fun x => B (0 • x) * ψ x) - C * Nm fun x => B (0 • x) * ψ x
  simpa [B0] using this
end

def nX (A : ℕ) : ℝ := if A = 0 then 1.63 else if A = 1 then -1.4 else -4.769
def nZ (A : ℕ) : ℝ := if A = 0 then 16 else if A = 1 then 5 else 4
def ax (X : ℝ) : Space := !₂[X, 0, 0]
def Eng (ψ : Cf 24 → ℂ) : ℝ := ∫ x, ((∑ i, ∑ k, ‖fderiv ℝ ψ x (Pi.single i (EuclideanSpace.single k 1)) +
  I * ((!₂[-1.3 * x i 1 / 2, 1.3 * x i 0 / 2, 0] : Space) k : ℝ) * ψ x‖ ^ 2 / (2 * 1)) + (coulomb nuclei x + nuclearRepulsion nuclei) * ‖ψ x‖ ^ 2)
def ENN : ℝ := 20 / 3.369 + 64 / 6.399 + 80 / 3.03
def Vc (x : Cf 24) : ℝ := pot (fun y => -∑ A ∈ range 3, nZ A * (1 / ‖y - ax (nX A)‖)) (fun p => 1 / ‖p.1 - p.2‖) x
lemma coul_eq (x : Cf 24) : coulomb nuclei x + nuclearRepulsion nuclei = Vc x + ENN := by
  congr 1
  --> ⊢ coulomb nuclei x = Vc x
  · have s {n} (f : Fin n → Fin n → ℝ) (h : ∀ i j, f i j = f j i) : ∑ i, ∑ j ∈ Iio i, f i j = ∑ i, ∑ j ∈ univ.erase i, f i j / 2 := by
      have e (i : Fin n) : univ.erase i = Ioi i ∪ Iio i := by ext; /-> ⊢ a✝ ∈ univ.erase i ↔ a✝ ∈ Ioi i ∪ Iio i -/ simp [ne_comm]
      simp only [e, sum_union (disjoint_Ioi_Iio _), sum_add_distrib, ← sum_div]
      --> ⊢ ∑ i, ∑ j < i, f i j = (∑ i, ∑ i_1 > i, f i i_1) / 2 + (∑ i, ∑ i_1 < i, f i i_1) / 2
      rw [sum_comm' (t := Ioi) (s' := Iio) (t' := univ) (by simp), sum_congr (f := fun y => ∑ x ∈ Iio y, f x y) rfl fun i _ => sum_congr rfl fun j _ => h j i]; /-> ⊢ ∑ i, ∑ j < i, f i j = (∑ i, (Iio i).sum (f i)) / 2 + (∑ i, ∑ i_1 < i, f i i_1) / 2 -/ ring
    simp only [coulomb, Vc, pot, sum_sub_distrib, sum_add_distrib]
    --> ⊢ ∑ x_1, ∑ j < x_1, 1 / ‖x x_1 - x j‖ - ∑ x_1, (List.map (fun n => n.1 / ‖x x_1 - n.2‖) nuclei).sum = ∑ x_1, -∑ A ∈ range 3, nZ A * (1 / ‖x x_1 - ax (nX A)‖) + ∑ x_1, ∑ x_2 ∈ univ.erase x_1, 1 / ‖x x_1 - x x_2‖ / 2
    rw [s _ fun i j => by rw [norm_sub_rev], sum_neg_distrib, neg_add_eq_sub]; congr 1; refine sum_congr rfl fun i _ => ?_
    --> i : Fin 24;  x✝ : i ∈ univ
    --> ⊢ (List.map (fun n => n.1 / ‖x i - n.2‖) nuclei).sum = ∑ A ∈ range 3, nZ A * (1 / ‖x i - ax (nX A)‖)
    simp [nuclei, sum_range_succ, nZ, nX, ax]; /-> ⊢ 4 / ‖x i - !₂[-4.769, 0, 0]‖ + (5 / ‖x i - !₂[-1.4, 0, 0]‖ + 16 / ‖x i - !₂[1.63, 0, 0]‖) = 16 * ‖x i - !₂[1.63, 0, 0]‖⁻¹ + 5 * ‖x i - !₂[-1.4, 0, 0]‖⁻¹ + 4 * ‖x i - !₂[-4.769, 0, 0]‖⁻¹ -/ ring
  --> ⊢ nuclearRepulsion nuclei = ENN
  · have e (a b : ℝ) : ‖(!₂[a, 0, 0] : Space) - !₂[b, 0, 0]‖ = |a - b| := by simp [EuclideanSpace.norm_eq, Fin.sum_univ_three, Real.sqrt_sq_eq_abs]
    norm_num [nuclei, nuclearRepulsion, e, ENN]
lemma compare {ψ : Cf 24 → ℂ} (h : Test ψ) {U v} (bU : Bd U) (bv : Bd v) (s C : ℝ) {a b : ℝ} (ha : 0 ≤ a) (hb : 0 ≤ b)
    (H : ∀ x : Cf 24, (∀ i A, x i ≠ ax (nX A)) → (∀ i j, j ≠ i → x i ≠ x j) → s * (pot U v x + C - Vc x) ≤
      ∑ i, (∑ A ∈ range 3, nZ A * a * (‖x i - ax (nX A)‖ ^ 2)⁻¹ + ∑ j ∈ univ.erase i, b * (‖x i - x j‖ ^ 2)⁻¹)) :
    s * (En 1 U v ψ + (C + ENN) * Nm ψ - Eng ψ) ≤ (200 * a + 184 * b) * ∑ i, ∫ x, ki ψ i x := by
  choose n1 n2 t n3 n4 using fun i A => hardyN h i (fun _ => ax (nX A)) measurable_const fun _ _ => rfl
  --> n1 : ∀ (i : Fin (23 + 1)) (A : ℕ), ∀ᵐ (x : Cf (23 + 1)), x i ≠ ax (nX A)
  --> n2 : ∀ (i : Fin (23 + 1)) (A : ℕ), Integrable (fun x => 1 / ‖x i - ax (nX A)‖ * ‖ψ x‖ ^ 2) volume
  --> t : Fin (23 + 1) → ℕ → ℝ
  --> n3 : ∀ (i : Fin (23 + 1)) (A : ℕ), HI (fun x => (‖x i - ax (nX A)‖ ^ 2)⁻¹ * ‖ψ x‖ ^ 2) (t i A)
  --> n4 : ∀ (i : Fin (23 + 1)) (A : ℕ), t i A ≤ 8 * ∫ (x : Cf (23 + 1)), ki ψ i x
  have := fun i j (e : j ≠ i) => hardyN h i (fun x => x j) (measurable_pi_apply j) fun _ _ => Function.update_of_ne e ..
  --> this : ∀ (i j : Fin (23 + 1)), j ≠ i → (∀ᵐ (x : Cf (23 + 1)), x i ≠ x j) ∧ Integrable (fun x => 1 / ‖x i - x j‖ * ‖ψ x‖ ^ 2) volume ∧ ∃ t, HI (fun x => (‖x i - x j‖ ^ 2)⁻¹ * ‖ψ x‖ ^ 2) t ∧ t ≤ 8 * ∫ (x : Cf (23 + 1)), ki ψ i x
  choose! e1 e2 r e3 e4 using this
  --> e1 : ∀ (i j : Fin (23 + 1)), j ≠ i → ∀ᵐ (x : Cf (23 + 1)), x i ≠ x j
  --> e2 : ∀ (i j : Fin (23 + 1)), j ≠ i → Integrable (fun x => 1 / ‖x i - x j‖ * ‖ψ x‖ ^ 2) volume
  --> r : Fin (23 + 1) → Fin (23 + 1) → ℝ
  --> e3 : ∀ (i j : Fin (23 + 1)), j ≠ i → HI (fun x => (‖x i - x j‖ ^ 2)⁻¹ * ‖ψ x‖ ^ 2) (r i j)
  --> e4 : ∀ (i j : Fin (23 + 1)), j ≠ i → r i j ≤ 8 * ∫ (x : Cf (23 + 1)), ki ψ i x
  have iV : Integrable fun x => Vc x * ‖ψ x‖ ^ 2 := by
    simp only [Vc, pot, sum_mul, add_mul, neg_mul, mul_assoc, div_mul_eq_mul_div _ (2 : ℝ)]
    --> ⊢ Integrable (fun x => ∑ x_1, (-∑ x_2 ∈ range 3, nZ x_2 * (1 / ‖x x_1 - ax (nX x_2)‖ * ‖ψ x‖ ^ 2) + ∑ x_2 ∈ univ.erase x_1, 1 / ‖x x_1 - x x_2‖ * ‖ψ x‖ ^ 2 / 2)) volume
    exact integrable_finset_sum _ fun i _ => (integrable_finset_sum _ fun A _ => (n2 i A).const_mul _).neg.add
      (integrable_finset_sum _ fun j e => (e2 i j (ne_of_mem_erase e)).div_const _)
  have E : Eng ψ = (∑ i, ∫ x, ki ψ i x) + (∫ x, Vc x * ‖ψ x‖ ^ 2) + ENN * Nm ψ := by
    refine ((((HI.sum univ fun i _ => ⟨h.ki i, rfl⟩).add ⟨iV, rfl⟩).add (HI.mul ⟨h.nm, rfl⟩ ENN)).to (fun x => ?_) rfl).2
    --> x : Cf 24
    --> ⊢ ∑ i, ki ψ i x + Vc x * ‖ψ x‖ ^ 2 + ENN * ‖ψ x‖ ^ 2 = ∑ i, ∑ k, ‖(fderiv ℝ ψ x) (Pi.single i (EuclideanSpace.single k 1)) + I * ↑(!₂[-1.3 * (x i).ofLp 1 / 2, 1.3 * (x i).ofLp 0 / 2, 0].ofLp k) * ψ x‖ ^ 2 / (2 * 1) + (coulomb nuclei x + nuclearRepulsion nuclei) * ‖ψ x‖ ^ 2
    have e (y : Space) (k) : (!₂[-1.3 * y 1 / 2, 1.3 * y 0 / 2, 0] : Space) k = Av k y := by fin_cases k <;> simp [Av] <;> ring
    simp only [coul_eq, ki_eq h.1, Pi', ← e, mul_one, ek]; /-> ⊢ ∑ x_1, ∑ x_2, ‖(fderiv ℝ ψ x) (Pi.single x_1 (EuclideanSpace.single x_2 1)) + I * ↑(![-1.3 * (x x_1).ofLp 1 / 2, 1.3 * (x x_1).ofLp 0 / 2, 0] x_2) * ψ x‖ ^ 2 / 2 + Vc x * ‖ψ x‖ ^ 2 + ENN * ‖ψ x‖ ^ 2 = ∑ x_1, ∑ x_2, ‖(fderiv ℝ ψ x) (Pi.single x_1 (EuclideanSpace.single x_2 1)) + I * ↑(![-1.3 * (x x_1).ofLp 1 / 2, 1.3 * (x x_1).ofLp 0 / 2, 0] x_2) * ψ x‖ ^ 2 / 2 + (Vc x + ENN) * ‖ψ x‖ ^ 2 -/ ring
  have := ((HI.sub ⟨(bU.pot bv).int h.nm, rfl⟩ ⟨iV, rfl⟩).add (HI.mul ⟨h.nm, rfl⟩ C)).mul s
  --> this : HI (fun x => s * (pot U v x * ‖ψ x‖ ^ 2 - Vc x * ‖ψ x‖ ^ 2 + C * ‖ψ x‖ ^ 2)) (s * (((∫ (x : Cf 24), pot U v x * ‖ψ x‖ ^ 2) - ∫ (x : Cf 24), Vc x * ‖ψ x‖ ^ 2) + C * ∫ (x : Cf 24), ‖ψ x‖ ^ 2))
  have S := HI.sum univ fun i _ => (HI.sum (range 3) fun A _ => (n3 i A).mul (nZ A * a)).add (HI.sum (univ.erase i) fun j e => (e3 i j (ne_of_mem_erase e)).mul b)
  --> S : HI (fun x => ∑ i, (∑ i_1 ∈ range 3, nZ i_1 * a * ((‖x i - ax (nX i_1)‖ ^ 2)⁻¹ * ‖ψ x‖ ^ 2) + ∑ i_1 ∈ univ.erase i, b * ((‖x i - x i_1‖ ^ 2)⁻¹ * ‖ψ x‖ ^ 2))) (∑ i, (∑ i_1 ∈ range 3, nZ i_1 * a * t i i_1 + ∑ i_1 ∈ univ.erase i, b * r i i_1))
  have L := integral_mono_ae this.1 S.1 (by
    --> ⊢ (fun x => s * (pot U v x * ‖ψ x‖ ^ 2 - Vc x * ‖ψ x‖ ^ 2 + C * ‖ψ x‖ ^ 2)) ≤ᵐ[volume] fun x => ∑ i, (∑ i_1 ∈ range 3, nZ i_1 * a * ((‖x i - ax (nX i_1)‖ ^ 2)⁻¹ * ‖ψ x‖ ^ 2) + ∑ i_1 ∈ univ.erase i, b * ((‖x i - x i_1‖ ^ 2)⁻¹ * ‖ψ x‖ ^ 2))
    filter_upwards [ae_all_iff.2 fun i => ae_all_iff.2 (n1 i), ae_all_iff.2 fun i => ae_all_iff.2 fun j => Filter.eventually_imp_distrib_left.2 (e1 i j)] with x p q
    --> x : Cf 24;  p : ∀ (i : Fin (23 + 1)) (i_1 : ℕ), x i ≠ ax (nX i_1)
    --> q : ∀ (i i_1 : Fin (23 + 1)), i_1 ≠ i → x i ≠ x i_1
    --> ⊢ s * (pot U v x * ‖ψ x‖ ^ 2 - Vc x * ‖ψ x‖ ^ 2 + C * ‖ψ x‖ ^ 2) ≤ ∑ i, (∑ i_1 ∈ range 3, nZ i_1 * a * ((‖x i - ax (nX i_1)‖ ^ 2)⁻¹ * ‖ψ x‖ ^ 2) + ∑ i_1 ∈ univ.erase i, b * ((‖x i - x i_1‖ ^ 2)⁻¹ * ‖ψ x‖ ^ 2))
    simp only [← mul_assoc, ← sum_mul, ← add_mul]; /-> ⊢ … ≤ (∑ i, (∑ i_1 ∈ range 3, nZ i_1 * a * (‖x i - ax (nX i_1)‖ ^ 2)⁻¹ + ∑ i_1 ∈ univ.erase i, b * (‖x i - x i_1‖ ^ 2)⁻¹)) * ‖ψ x‖ ^ 2 -/ linear_combination mul_le_mul_of_nonneg_right (H x p q) (sq_nonneg ‖ψ x‖))
  --> L : ∫ (x : Cf 24), s * (pot U v x * ‖ψ x‖ ^ 2 - Vc x * ‖ψ x‖ ^ 2 + C * ‖ψ x‖ ^ 2) ≤ ∫ (x : Cf 24), ∑ i, (∑ i_1 ∈ range 3, nZ i_1 * a * ((‖x i - ax (nX i_1)‖ ^ 2)⁻¹ * ‖ψ x‖ ^ 2) + ∑ i_1 ∈ univ.erase i, b * ((‖x i - x i_1‖ ^ 2)⁻¹ * ‖ψ x‖ ^ 2))
  rw [this.2, S.2] at L
  --> L : s * (((∫ (x : Cf 24), pot U v x * ‖ψ x‖ ^ 2) - ∫ (x : Cf 24), Vc x * ‖ψ x‖ ^ 2) + C * ∫ (x : Cf 24), ‖ψ x‖ ^ 2) ≤ ∑ i, (∑ i_1 ∈ range 3, nZ i_1 * a * t i i_1 + ∑ i_1 ∈ univ.erase i, b * r i i_1)
  refine le_trans (by rw [E, En, Nm]; linarith) (L.trans ?_)
  --> ⊢ ∑ i, (∑ i_1 ∈ range 3, nZ i_1 * a * t i i_1 + ∑ i_1 ∈ univ.erase i, b * r i i_1) ≤ …
  rw [mul_sum]; refine sum_le_sum fun i _ => ?_
  --> i : Fin (23 + 1);  x✝ : i ∈ univ
  --> ⊢ … + ∑ i_1 ∈ univ.erase i, b * r i i_1 ≤ (200 * a + 184 * b) * ∫ (x : Cf 24), ki ψ i x
  have := sum_le_sum (s := univ.erase i) fun j e => mul_le_mul_of_nonneg_left (e4 i j (ne_of_mem_erase e)) hb
  --> this : ∑ i_1 ∈ univ.erase i, b * r i i_1 ≤ ∑ i_1 ∈ univ.erase i, b * (8 * ∫ (x : Cf (23 + 1)), ki ψ i x)
  rw [sum_const, card_erase_of_mem (mem_univ i)] at this
  --> this : ∑ i_1 ∈ univ.erase i, b * r i i_1 ≤ (#univ - 1) • (b * (8 * ∫ (x : Cf (23 + 1)), ki ψ i x))
  generalize ∑ j ∈ univ.erase i, b * r i j = z at this
  --> z : ℝ;  this : z ≤ (#univ - 1) • (b * (8 * ∫ (x : Cf (23 + 1)), ki ψ i x))
  --> ⊢ ∑ i_1 ∈ range 3, nZ i_1 * a * t i i_1 + z ≤ (200 * a + 184 * b) * ∫ (x : Cf 24), ki ψ i x
  norm_num [sum_range_succ, nZ] at this ⊢
  --> this : z ≤ 23 * (b * (8 * ∫ (x : Cf (23 + 1)), ki ψ i x))
  --> ⊢ 16 * a * t i 0 + 5 * a * t i 1 + 4 * a * t i 2 + z ≤ (200 * a + 184 * b) * ∫ (x : Cf 24), ki ψ i x
  nlinarith only [this, n4 i 0, n4 i 1, n4 i 2, ha]
end

end PartMany

section PartEmb
open MeasureTheory Finset Fk
open scoped ComplexConjugate InnerProductSpace SchwartzMap ContDiff
open Complex (I)
open Function (update)
noncomputable section
instance : MeasureSpace Bool := ⟨.count⟩
instance : IsFiniteMeasure (volume : Measure Bool) := inferInstanceAs (IsFiniteMeasure .count)
abbrev XS := Space × Bool
instance : SigmaFinite (volume : Measure XS) := inferInstance
instance (n) : SigmaFinite (volume : Measure (Fin n → XS)) := Measure.pi.sigmaFinite fun _ => volume
instance : Env Space := ⟨fun x => ((1 + ‖x‖) ^ 4)⁻¹, fun _ => by positivity, fun _ => inv_le_one_of_one_le₀ (one_le_pow₀ (by simp)), by
  --> ⊢ Integrable (fun x => ((1 + ‖x‖) ^ 4)⁻¹) volume
  simpa using integrable_one_add_norm (E := Space) (μ := volume) (r := 4) (by norm_num)⟩
instance : Env XS := ⟨fun x => env x.1, fun _ => Env.pos _, fun _ => Env.le _, Env.int.comp_fst _⟩
lemma sw_dom (u : Sw) : Dom env u := ⟨u.continuous.measurable, _, by positivity, fun x => (le_mul_inv_iff₀' (by positivity)).2 (by
  simpa only [norm_iteratedFDeriv_zero] using SchwartzMap.one_add_le_sup_seminorm_apply (𝕜 := ℝ) (m := (4, 0)) le_rfl le_rfl u x :
    (1 + ‖x‖) ^ 4 * ‖u x‖ ≤ 2 ^ 4 * (Iic (4, 0)).sup (fun m => SchwartzMap.seminorm ℝ m.1 m.2) u)⟩
def so (f : Sw) (σ : Bool) (x : XS) : ℂ := dl x.2 σ * f x.1
lemma so_dom (f σ) : Dom env (so f σ) := Dom.bmul ⟨(measurable_of_countable fun b => (dl b σ : ℂ)).comp measurable_snd, 1, by simp,
  fun x => by unfold dl; dsimp only; split_ifs <;> simp⟩ ((sw_dom f).comp measurable_fst)
lemma vol1 (b : Bool) : volume {b} = 1 := Measure.count_singleton b
lemma int_xs {V : Type} [NormedAddCommGroup V] [NormedSpace ℝ V] [CompleteSpace V] {G : XS → V} (h : Integrable G) : ∫ x, G x = ∑ σ, ∫ x, G (x, σ) := by
  rw [Measure.volume_eq_prod, integral_prod_symm _ h, integral_fintype .of_finite]; simp [Measure.real, vol1]
lemma int_dl (σ) {G : XS → ℂ} (h : Integrable fun x : XS => dl x.2 σ * G x) : ∫ x : XS, dl x.2 σ * G x = ∫ x, G (x, σ) := by
  rw [int_xs h]; /-> ⊢ ∑ σ_1, ∫ (x : Space), ↑(dl (x, σ_1).2 σ) * G (x, σ_1) = ∫ (x : Space), G (x, σ) -/ cases σ <;> simp [dl]
abbrev FS := Fock XS
instance : InnerProductSpace ℝ FS := InnerProductSpace.complexToReal
lemma rin (x y : FS) : ⟪x, y⟫_ℝ = (⟪x, y⟫_ℂ).re := rfl
def An (f : Sw) (σ : Bool) : FS →ₗ[ℂ] FS where
  toFun := ann (so_dom f σ)
  map_add' x y := by ext l; /-> l : List XS  ⊢ ev (ann ⋯ (x + y)) l = ev (ann ⋯ x + ann ⋯ y) l -/ simp [mul_add, integral_add (ann_int (so_dom f σ) x l) (ann_int (so_dom f σ) y l)]
  map_smul' c x := by ext l; /-> l : List XS  ⊢ ev (ann ⋯ (c • x)) l = ev ((RingHom.id ℂ) c • ann ⋯ x) l -/ simp [mul_left_comm _ c, integral_const_mul]
def Cr (f : Sw) (σ : Bool) : FS →ₗ[ℂ] FS where
  toFun := cre (so_dom f σ)
  map_add' x y := by ext l; have := cr_lin (so f σ) 1 1 l (ev x) (ev y); simp only [one_mul] at this; /-> l : List XS;  this : cr (so f σ) (fun m => ev x m + ev y m) l = cr (so f σ) (ev x) l + cr (so f σ) (ev y) l  ⊢ ev (cre ⋯ (x + y)) l = ev (cre ⋯ x + cre ⋯ y) l -/ exact this
  map_smul' c x := by ext l; have := cr_lin (so f σ) c 0 l (ev x) 0; simp only [zero_mul, add_zero] at this; /-> l : List XS;  this : cr (so f σ) (fun m => c * ev x m) l = c * cr (so f σ) (ev x) l  ⊢ ev (cre ⋯ (c • x)) l = ev ((RingHom.id ℂ) c • cre ⋯ x) l -/ exact this
def Sl (x : XS) : FS →ₗ[ℂ] FS := ⟨⟨sl x, fun _ _ => rfl⟩, fun _ _ => rfl⟩
lemma An_Cr (f g σ τ x) : An f σ (Cr g τ x) = (wip one f g * dl σ τ) • x - Cr g τ (An f σ x) := by
  refine (ann_cre (so_dom g τ) (so_dom f σ) x).trans ?_; congr 2
  --> ⊢ ∫ (x : XS), (starRingEnd ℂ) (so f σ x) * so g τ x = wip one f g * ↑(dl σ τ)
  have := ((so_dom f σ).cj.bdd.bmul (so_dom g τ)).int Env.int
  --> this : Integrable (fun x => (starRingEnd ℂ) (so f σ x) * so g τ x) volume
  simp only [so, map_mul, Complex.conj_ofReal, mul_assoc] at this ⊢
  --> this : Integrable (fun x => ↑(dl x.2 σ) * ((starRingEnd ℂ) (f x.1) * (↑(dl x.2 τ) * g x.1))) volume
  --> ⊢ ∫ (x : XS), ↑(dl x.2 σ) * ((starRingEnd ℂ) (f x.1) * (↑(dl x.2 τ) * g x.1)) = wip one f g * ↑(dl σ τ)
  rw [int_dl σ this, wip, ← integral_mul_const]; congr 1; ext x; simp [one]; /-> x : Space  ⊢ (starRingEnd ℂ) (f x) * (↑(dl σ τ) * g x) = (starRingEnd ℂ) (f x) * g x * ↑(dl σ τ) -/ ring
lemma Cr_adj (f σ x y) : ⟪x, Cr f σ y⟫_ℂ = ⟪An f σ x, y⟫_ℂ := inner_cre (so_dom f σ) ..
lemma ev_An (f σ Φ l) : ev (An f σ Φ) l = ∫ x, conj (f x) * ev Φ ((x, σ) :: l) := by
  have := ann_int (so_dom f σ) Φ l
  --> this : Integrable (fun x => (starRingEnd ℂ) (so f σ x) * ev Φ (x :: l)) volume
  change ∫ x, _ = _; simp only [so, map_mul, Complex.conj_ofReal, mul_assoc] at this ⊢; /-> this : Integrable (fun x => ↑(dl x.2 σ) * ((starRingEnd ℂ) (f x.1) * ev Φ (x :: l))) volume  ⊢ ∫ (x : XS), ↑(dl x.2 σ) * ((starRingEnd ℂ) (f x.1) * ev Φ (x :: l)) = … -/ exact int_dl σ this
def mkCAR {N} (e : ℕ → Sw) (h : ∀ i < N, ∀ j < N, wip one (e i) (e j) = dl i j) (Ψ : FS) (n : ‖Ψ‖ = 1) : CAR FS N where
  a i σ := ⟨(An (e i) σ).toAddHom, fun r x => (An (e i) σ).map_smul r x⟩
  c i σ := ⟨(Cr (e i) σ).toAddHom, fun r x => (Cr (e i) σ).map_smul r x⟩
  adj i σ x y := congrArg Complex.re (Cr_adj ..)
  aa i j σ τ x := ann_ann (so_dom _ σ) (so_dom _ τ) ..
  ac i j σ τ x a b := (An_Cr ..).trans (by rw [h i a j b, ← Complex.ofReal_mul]; /-> ⊢ ↑(dl i j * dl σ τ) • x - (Cr (e j) τ) ((An (e i) σ) x) = (dl i j * dl σ τ) • x - { toAddHom := (Cr (e j) τ).toAddHom, map_smul' := ⋯ } ({ toAddHom := (An (e i) σ).toAddHom, map_smul' := ⋯ } x) -/ rfl)
  v := Ψ
  nv := by simp [n]
lemma An_le (f σ) {Ψ : FS} (n : ‖Ψ‖ = 1) : ‖An f σ Ψ‖ ^ 2 ≤ (wip one f f).re := by
  have := real_inner_self_nonneg (x := Cr f σ Ψ)
  --> this : 0 ≤ ⟪(Cr f σ) Ψ, (Cr f σ) Ψ⟫_ℝ
  rw [rin, Cr_adj, ← rin, real_inner_comm, An_Cr, inner_sub_right, rin, rin, Cr_adj, ← rin (An f σ Ψ), inner_smul_right] at this
  --> this : 0 ≤ (wip one f f * ↑(dl σ σ) * ⟪Ψ, Ψ⟫_ℂ).re - ⟪(An f σ) Ψ, (An f σ) Ψ⟫_ℝ
  simpa [n, dl] using this
lemma int_xs2 {G : XS × XS → ℂ} (h : Dom (fun p => env p.1 * env p.2) G) :
    (∀ σ τ, Integrable fun p : Space × Space => G ((p.1, σ), p.2, τ)) ∧ ∫ x, ∫ y, G (x, y) = ∑ σ, ∑ τ, ∫ p : Space × Space, G ((p.1, σ), p.2, τ) := by
  have i (σ τ) := (h.comp (f := fun p : Space × Space => ((p.1, σ), p.2, τ)) (by fun_prop)).int (env2_int (X := Space))
  --> i : ∀ (σ τ : Bool), Integrable (fun x => G ((x.1, σ), x.2, τ)) (volume.prod volume)
  refine ⟨i, ?_⟩
  --> ⊢ ∫ (x : XS) (y : XS), G (x, y) = ∑ σ, ∑ τ, ∫ (p : Space × Space), G ((p.1, σ), p.2, τ)
  rw [int_xs (h.int env2_int).integral_prod_left]; refine sum_congr rfl fun σ _ => ?_
  --> σ : Bool;  x✝ : σ ∈ univ
  --> ⊢ ∫ (x : Space) (y : XS), G ((x, σ), y) = ∑ τ, ∫ (p : Space × Space), G ((p.1, σ), p.2, τ)
  simp only [fun x => int_xs ((h.comp (measurable_prodMk_left (x := x))).int (Env.int.const_mul (env x)))]
  --> ⊢ ∫ (x : Space), ∑ σ_1, ∫ (x_1 : Space), G ((x, σ), x_1, σ_1) = ∑ τ, ∫ (p : Space × Space), G ((p.1, σ), p.2, τ)
  rw [integral_finset_sum _ fun τ _ => (i σ τ).integral_prod_left]
  --> ⊢ ∑ i, ∫ (a : Space) (y : Space), G (((a, y).1, σ), (a, y).2, i) = …
  exact sum_congr rfl fun τ _ => (integral_prod _ (i σ τ)).symm
def S2 (Ψ : FS) (σ τ : Bool) (p : Space × Space) : FS := sl (p.2, τ) (sl (p.1, σ) Ψ)
lemma hS2 (Ψ Θ : FS) (f g : Sw) (σ τ) : HI (fun p : Space × Space => f p.1 * g p.2 * ⟪S2 Ψ σ τ p, Θ⟫_ℂ) ⟪An g τ (An f σ Ψ), Θ⟫_ℂ := by
  obtain ⟨i, e⟩ := int_xs2 (((so_dom f σ).bdd.comp measurable_fst).bmul (((so_dom g τ).bdd.comp measurable_snd).bmul (dom_inner2 Ψ Θ)))
  --> i : ∀ (σ_1 τ_1 : Bool), Integrable (fun p => so f σ ((p.1, σ_1), p.2, τ_1).1 * (so g τ ((p.1, σ_1), p.2, τ_1).2 * ⟪sl ((p.1, σ_1), p.2, τ_1).2 (sl ((p.1, σ_1), p.2, τ_1).1 Ψ), Θ⟫_ℂ)) volume
  --> e : ∫ (x : XS) (y : XS), so f σ (x, y).1 * (so g τ (x, y).2 * ⟪sl (x, y).2 (sl (x, y).1 Ψ), Θ⟫_ℂ) = ∑ σ_1, ∑ τ_1, ∫ (p : Space × Space), so f σ ((p.1, σ_1), p.2, τ_1).1 * (so g τ ((p.1, σ_1), p.2, τ_1).2 * ⟪sl ((p.1, σ_1), p.2, τ_1).2 (sl ((p.1, σ_1), p.2, τ_1).1 Ψ), Θ⟫_ℂ)
  refine ⟨by simpa [so, dl, S2, mul_assoc] using i σ τ, Eq.symm ((inner_ann2 (so_dom f σ) (so_dom g τ) ..).trans ?_)⟩
  --> ⊢ ∫ (x : XS), so f σ x * ∫ (y : XS), so g τ y * ⟪sl y (sl x Ψ), Θ⟫_ℂ = ∫ (x : Space × Space), … x
  simp only [integral_const_mul] at e; rw [e]; /-> e : ∫ (x : XS), so f σ x * ∫ (a : XS), so g τ a * ⟪sl a (sl x Ψ), Θ⟫_ℂ = ∑ x, ∑ x_1, ∫ (p : Space × Space), so f σ (p.1, x) * (so g τ (p.2, x_1) * ⟪sl (p.2, x_1) (sl (p.1, x) Ψ), Θ⟫_ℂ)  ⊢ ∑ x, ∑ x_1, ∫ (p : Space × Space), so f σ (p.1, x) * (so g τ (p.2, x_1) * ⟪sl (p.2, x_1) (sl (p.1, x) Ψ), Θ⟫_ℂ) = … -/ cases σ <;> cases τ <;> simp [so, dl, S2, mul_assoc]
def Two (v : Space × Space → ℝ) (Ψ : FS) : ℝ := (∑ σ, ∑ τ, ∫ p, v p * ‖S2 Ψ σ τ p‖ ^ 2) / 2
lemma ev_perm (n) : ∀ (Φ : FS) (r : Fin n → XS) (π : Equiv.Perm (Fin n)), ev Φ (.ofFn (r ∘ π)) = (π.sign : ℤ) * ev Φ (.ofFn r) := by
  have sw (Φ : FS) (x y l) : ev Φ (x :: y :: l) = -ev Φ (y :: x :: l) := (Fk.mem Φ).2.1 [] x y l
  have key (n) : ∀ (Φ : FS) (r : Fin n → XS) x i, ev Φ (r i :: .ofFn (update r i x)) = -ev Φ (x :: .ofFn r) := by
    induction n with
    --> ⊢ ∀ (Φ : FS) (r : Fin 0 → XS) (x : XS) (i : Fin 0), …
    | zero => intro _ _ _ i; /-> Φ✝ : FS;  r✝ : Fin 0 → XS;  x✝ : XS;  i : Fin 0  ⊢ ev Φ✝ (r✝ i :: List.ofFn (update r✝ i x✝)) = -ev Φ✝ (x✝ :: List.ofFn r✝) -/ exact i.elim0
    | succ n ih =>
      --> ih : ∀ (Φ : FS) (r : Fin n → XS) (x : XS) (i : Fin n), ev Φ (r i :: List.ofFn (update r i x)) = -ev Φ (x :: List.ofFn r)
      --> ⊢ ∀ (Φ : FS) (r : Fin (n + 1) → XS) (x : XS) (i : Fin (n + 1)), …
      intro Φ r x i; induction r using Fin.consCases with | _ y r
      --> Φ : FS;  x : XS;  i : Fin (n + 1);  y : XS;  r : Fin n → XS
      --> ⊢ ev Φ (Fin.cons y r i :: List.ofFn (update (Fin.cons y r) i x)) = -ev Φ (x :: List.ofFn (Fin.cons y r))
      cases i using Fin.cases with
      --> ⊢ ev Φ (Fin.cons y r 0 :: List.ofFn (update (Fin.cons y r) 0 x)) = -ev Φ (x :: List.ofFn (Fin.cons y r))
      | zero => simpa using sw ..
      --> i : Fin n  ⊢ ev Φ (Fin.cons y r i.succ :: List.ofFn (update (Fin.cons y r) i.succ x)) = …
      | succ i => rw [← Fin.cons_update]; /-> ⊢ ev Φ (Fin.cons y r i.succ :: List.ofFn (Fin.cons y (update r i x))) = -ev Φ (x :: List.ofFn (Fin.cons y r)) -/ simpa [-Fin.cons_update, sw Φ (r i) y, sw Φ x y] using congrArg Neg.neg (ih (sl y Φ) r x i)
  induction n with
  --> ⊢ ∀ (Φ : FS) (r : Fin 0 → XS) (π : Equiv.Perm (Fin 0)), …
  | zero => intro Φ r π; /-> Φ : FS;  r : Fin 0 → XS;  π : Equiv.Perm (Fin 0) -/ simp [Subsingleton.elim π 1]
  | succ n ih =>
    --> ih : ∀ (Φ : FS) (r : Fin n → XS) (π : Equiv.Perm (Fin n)), ev Φ (List.ofFn (r ∘ ⇑π)) = ↑↑(Equiv.Perm.sign π) * ev Φ (List.ofFn r)
    --> ⊢ ∀ (Φ : FS) (r : Fin (n + 1) → XS) (π : Equiv.Perm (Fin (n + 1))), …
    intro Φ r π; obtain ⟨⟨p, e⟩, rfl⟩ := Equiv.Perm.decomposeFin.symm.surjective π
    --> Φ : FS;  r : Fin (n + 1) → XS;  p : Fin n.succ;  e : Equiv.Perm (Fin n)
    --> ⊢ ev Φ (List.ofFn (r ∘ ⇑(Equiv.Perm.decomposeFin.symm (p, e)))) = ↑↑(Equiv.Perm.sign (Equiv.Perm.decomposeFin.symm (p, e))) * ev Φ (List.ofFn r)
    have := ih (sl (r p) Φ) (fun i => r (Equiv.swap 0 p i.succ)) e
    --> this : ev (sl (r p) Φ) (List.ofFn ((fun i => r ((Equiv.swap 0 p) i.succ)) ∘ ⇑e)) = ↑↑(Equiv.Perm.sign e) * ev (sl (r p) Φ) (List.ofFn fun i => r ((Equiv.swap 0 p) i.succ))
    simp only [ev_sl, Function.comp_def] at this
    --> this : ev Φ (r p :: List.ofFn fun x => r ((Equiv.swap 0 p) (e x).succ)) = ↑↑(Equiv.Perm.sign e) * ev Φ (r p :: List.ofFn …)
    simp only [List.ofFn_succ, Function.comp_def, Equiv.Perm.decomposeFin_symm_apply_zero, Equiv.Perm.decomposeFin_symm_apply_succ, this, Equiv.Perm.decomposeFin.symm_sign]
    --> ⊢ ↑↑(Equiv.Perm.sign e) * ev Φ (r p :: List.ofFn fun i => r ((Equiv.swap 0 p) i.succ)) = ↑↑((if p = 0 then 1 else -1) * Equiv.Perm.sign e) * ev Φ (r 0 :: List.ofFn fun i => r i.succ)
    cases p using Fin.cases with
    --> this : ev Φ (r 0 :: List.ofFn fun x => r ((Equiv.swap 0 0) (e x).succ)) = ↑↑(Equiv.Perm.sign e) * ev Φ (r 0 :: List.ofFn fun i => r ((Equiv.swap 0 0) i.succ))
    --> ⊢ ↑↑(Equiv.Perm.sign e) * ev Φ (r 0 :: List.ofFn fun i => r ((Equiv.swap 0 0) i.succ)) = ↑↑((if 0 = 0 then 1 else -1) * Equiv.Perm.sign e) * …
    | zero => simp
    | succ p =>
      --> p : Fin n
      --> this : ev Φ (r p.succ :: List.ofFn fun x => r ((Equiv.swap 0 p.succ) (e x).succ)) = ↑↑(Equiv.Perm.sign e) * ev Φ (r p.succ :: List.ofFn fun i => r ((Equiv.swap 0 p.succ) i.succ))
      --> ⊢ ↑↑(Equiv.Perm.sign e) * ev Φ (r p.succ :: List.ofFn fun i => r ((Equiv.swap 0 p.succ) i.succ)) = ↑↑((if p.succ = 0 then 1 else -1) * Equiv.Perm.sign e) * …
      rw [show (fun i : Fin n => r (Equiv.swap 0 p.succ i.succ)) = update (fun i => r i.succ) p (r 0) by
        ext1 i; by_cases h : i = p <;> simp [h, Equiv.swap_apply_def], key n Φ fun i => r i.succ]; /-> ⊢ ↑↑(Equiv.Perm.sign e) * -… = ↑↑((if p.succ = 0 then 1 else -1) * Equiv.Perm.sign e) * ev Φ (r 0 :: List.ofFn fun i => r i.succ) -/ simp
section
variable {n : ℕ}
def comp (n) (Ψ : FS) (s : Fin n → Bool) (x : Cf n) : ℂ := ev Ψ (.ofFn fun i => (x i, s i))
def zee (σ : Bool) : ℝ := if σ then 0.65 else -0.65
lemma int_spin (G : (Fin n → XS) → ℝ) : (Integrable G ↔ ∀ s : Fin n → Bool, Integrable fun x : Cf n => G fun i => (x i, s i)) ∧
    (Integrable G → ∫ r, G r = ∑ s : Fin n → Bool, ∫ x : Cf n, G fun i => (x i, s i)) := by
  let e := (MeasurableEquiv.arrowProdEquivProdArrow Space Bool (Fin n)).symm
  have m : MeasurePreserving e := (volume_measurePreserving_arrowProdEquivProdArrow Space Bool (Fin n)).symm
  have v : (volume : Measure (Cf n × (Fin n → Bool))) = ∑ s, volume.map fun x => (x, s) := by
    rw [Measure.volume_eq_prod, ← Measure.sum_smul_dirac (volume : Measure (Fin n → Bool)), Measure.prod_sum_right]
    --> ⊢ (Measure.sum fun p => volume.prod (volume {p} • Measure.dirac p)) = ∑ s, Measure.map (fun x => (x, s)) volume
    simp [volume_pi (α := fun _ => Bool), vol1, Measure.prod_dirac]
  have i : Integrable G ↔ ∀ s : Fin n → Bool, Integrable (G ∘ e) (volume.map fun x => (x, s)) := by
    rw [← m.integrable_comp_emb e.measurableEmbedding, v, integrable_finset_sum_measure]; /-> ⊢ (∀ i ∈ univ, Integrable (G ∘ ⇑e) (Measure.map (fun x => (x, i)) volume)) ↔ … -/ simp
  refine ⟨i.trans (forall_congr' fun s => (measurableEmbedding_prod_mk_right s).integrable_map_iff), fun h => ?_⟩
  --> h : Integrable G volume  ⊢ ∫ (r : Fin n → XS), G r = ∑ s, ∫ (x : Cf n), G fun i => (x i, s i)
  rw [← m.integral_comp', v, integral_finset_sum_measure (f := fun x => G (e x)) fun s _ => i.1 h s]
  --> ⊢ ∑ i, ∫ (a : (Fin n → Space) × (Fin n → Bool)), G (e a) ∂Measure.map (fun x => (x, i)) volume = …
  exact sum_congr rfl fun s _ => (measurableEmbedding_prod_mk_right s).integral_map _
lemma sq_int (n) (Ψ : FS) : Integrable fun r : Fin n → XS => ‖ev Ψ (.ofFn r)‖ ^ 2 := by simpa [sq] using (ip_int n Ψ Ψ).norm
lemma Nm_comp {Ψ : FS} (h : Level n Ψ) : ∑ s, Nm (comp n Ψ s) = n.factorial * ‖Ψ‖ ^ 2 := by
  rw [h.norm, (int_spin _).2 (sq_int n Ψ), mul_div_cancel₀ _ (by positivity)]; /-> ⊢ ∑ s, Nm (comp n Ψ s) = ∑ s, ∫ (x : Cf n), ‖ev Ψ (List.ofFn fun i => (x i, s i))‖ ^ 2 -/ rfl
def KK (Ψ : FS) (i : Fin n) (r : Fin n → XS) : ℝ := kd (fun y => ev Ψ (.ofFn (update r i (y, (r i).2)))) (r i).1
lemma KK_eq (Ψ : FS) (i : Fin n) (s x) : KK Ψ i (fun i => (x i, s i)) = ki (comp n Ψ s) i x := by
  refine congrArg (kd · (x i)) (funext fun y => congrArg (ev Ψ) (congrArg List.ofFn (funext fun j => ?_))); /-> y : Space;  j : Fin n  ⊢ update (fun i => (x i, s i)) i (y, ((fun i => (x i, s i)) i).2) j = (update x i y j, s j) -/ by_cases h : j = i <;> simp [h]
def Oned (κ : ℝ) (U : Space → ℝ) (Ψ : FS) (i : Fin n) (r : Fin n → XS) : ℝ := κ * KK Ψ i r + (U (r i).1 + zee (r i).2) * ‖ev Ψ (.ofFn r)‖ ^ 2
def OneE (n : ℕ) (κ : ℝ) (U : Space → ℝ) (Ψ : FS) : ℝ := (∫ r : Fin (n + 1) → XS, Oned κ U Ψ 0 r) / n.factorial
lemma Oned_int {U} (b : Bd U) (κ) {Ψ} {i : Fin n} (h : Integrable (KK Ψ i)) : Integrable (Oned κ U Ψ i) := by
  refine (h.const_mul κ).add (Bd.int ?_ (sq_int n Ψ))
  --> ⊢ Bd fun r => U (r i).1 + zee (r i).2
  simp only [Bd]; push_cast
  --> ⊢ Dom (fun x => 1) fun x => ↑(U (x i).1) + ↑(zee (x i).2)
  exact (Dom.comp b (by fun_prop)).add (Dom.comp (w := fun _ => 1) (F := fun σ => (zee σ : ℂ)) ⟨measurable_of_countable _, 1, by simp, by norm_num [zee]⟩ (by fun_prop))
lemma two_eq {Ψ : FS} (h : Level (n + 2) Ψ) {v} (b : Bd v) : (∀ σ τ, Integrable fun p => v p * ‖S2 Ψ σ τ p‖ ^ 2) ∧
    HI (fun r : Fin (n + 2) → XS => v ((r 0).1, (r 1).1) * ‖ev Ψ (.ofFn r)‖ ^ 2) (2 * n.factorial * Two v Ψ) := by
  have d := dom_ip (w := fun p : XS × XS => env p.1 * env p.2) (Φ := fun p => sl p.2 (sl p.1 Ψ)) (Θ := fun p => sl p.2 (sl p.1 Ψ)) (dom2 Ψ n)
    ((dom2 Ψ n).mono fun p => mul_le_one₀ (mul_le_one₀ (Env.le _) (Env.pos _) (Env.le _)) (envN_pos _) (envN_le _))
  --> d : Dom (fun p => env p.1 * env p.2) fun z => ip n (sl z.2 (sl z.1 Ψ)) (sl z.2 (sl z.1 Ψ))
  obtain ⟨i, e⟩ := int_xs2 ((Dom.comp b (f := fun p : XS × XS => (p.1.1, p.2.1)) (by fun_prop)).bmul d)
  --> i : ∀ (σ τ : Bool), Integrable (fun p => ↑(v (((p.1, σ), p.2, τ).1.1, ((p.1, σ), p.2, τ).2.1)) * ip n (sl ((p.1, σ), p.2, τ).2 (sl ((p.1, σ), p.2, τ).1 Ψ)) (sl ((p.1, σ), p.2, τ).2 (sl ((p.1, σ), p.2, τ).1 Ψ))) volume
  --> e : ∫ (x : XS) (y : XS), ↑(v ((x, y).1.1, (x, y).2.1)) * ip n (sl (x, y).2 (sl (x, y).1 Ψ)) (sl (x, y).2 (sl (x, y).1 Ψ)) = ∑ σ, ∑ τ, ∫ (p : Space × Space), ↑(v (((p.1, σ), p.2, τ).1.1, ((p.1, σ), p.2, τ).2.1)) * ip n (sl ((p.1, σ), p.2, τ).2 (sl ((p.1, σ), p.2, τ).1 Ψ)) (sl ((p.1, σ), p.2, τ).2 (sl ((p.1, σ), p.2, τ).1 Ψ))
  have q (x y) : ip n (sl y (sl x Ψ)) (sl y (sl x Ψ)) = (‖sl y (sl x Ψ)‖ ^ 2 : ℝ) := by rw [← ((h.sl x).sl y).inner]; /-> ⊢ ⟪sl y (sl x Ψ), sl y (sl x Ψ)⟫_ℂ = ↑(‖sl y (sl x Ψ)‖ ^ 2) -/ simp
  simp only [q, ← Complex.ofReal_mul, integral_complex_ofReal, ← Complex.ofReal_sum, Complex.ofReal_inj] at i e
  --> i : ∀ (σ τ : Bool), Integrable (fun p => ↑(v (p.1, p.2) * ‖sl (p.2, τ) (sl (p.1, σ) Ψ)‖ ^ 2)) volume
  --> e : ∫ (x : XS) (x_1 : XS), v (x.1, x_1.1) * ‖sl x_1 (sl x Ψ)‖ ^ 2 = ∑ i, ∑ i_1, ∫ (x : Space × Space), v (x.1, x.2) * ‖sl (x.2, i_1) (sl (x.1, i) Ψ)‖ ^ 2
  have j := Bd.int (Dom.comp b (f := fun r : Fin (n + 2) → XS => ((r 0).1, (r 1).1)) (by fun_prop)) (sq_int _ Ψ)
  --> j : Integrable (fun x => v ((x 0).1, (x 1).1) * ‖ev Ψ (List.ofFn x)‖ ^ 2) volume
  refine ⟨fun σ τ => (i σ τ).re, j, ?_⟩
  --> ⊢ ∫ (x : Fin (n + 2) → XS), … x = 2 * ↑n.factorial * Two v Ψ
  rw [Two, mul_assoc, mul_left_comm, mul_div_cancel₀ _ two_ne_zero]; simp only [S2]
  --> ⊢ ∫ (x : Fin (n + 2) → XS), v ((x 0).1, (x 1).1) * ‖ev Ψ (List.ofFn x)‖ ^ 2 = ↑n.factorial * ∑ σ, ∑ τ, ∫ (p : Space × Space), v p * ‖sl (p.2, τ) (sl (p.1, σ) Ψ)‖ ^ 2
  rw [← e, int_cons j, ← integral_const_mul]; congr 1; ext x
  --> x : XS
  --> ⊢ ∫ (r : Fin (n + 1) → XS), v ((Fin.cons x r 0).1, (Fin.cons x r 1).1) * ‖ev Ψ (List.ofFn (Fin.cons x r))‖ ^ 2 = ↑n.factorial * ∫ (x_1 : XS), v (x.1, x_1.1) * ‖sl x_1 (sl x Ψ)‖ ^ 2
  refine Eq.trans (by simp) ((int_cons (Bd.int (Dom.comp b (f := fun r : Fin (n + 1) → XS => (x.1, (r 0).1)) (by fun_prop)) (sq_int _ (sl x Ψ)))).trans ?_)
  --> ⊢ ∫ (x_1 : XS) (r : Fin n → XS), v (x.1, (Fin.cons x_1 r 0).1) * ‖ev (sl x Ψ) (List.ofFn (Fin.cons x_1 r))‖ ^ 2 = …
  rw [← integral_const_mul]; congr 1; ext y
  --> y : XS
  --> ⊢ ∫ (r : Fin n → XS), v (x.1, (Fin.cons y r 0).1) * ‖ev (sl x Ψ) (List.ofFn (Fin.cons y r))‖ ^ 2 = ↑n.factorial * (v (x.1, y.1) * ‖sl y (sl x Ψ)‖ ^ 2)
  simp [((h.sl x).sl y).norm, integral_const_mul]; /-> ⊢ v (x.1, y.1) * ∫ (a : Fin n → XS), ‖ev Ψ (x :: y :: List.ofFn fun i => a i)‖ ^ 2 = ↑n.factorial * (v (x.1, y.1) * ((∫ (r : Fin n → XS), ‖ev Ψ (x :: y :: List.ofFn r)‖ ^ 2) / ↑n.factorial)) -/ field_simp
theorem energy_id {Ψ : FS} (h : Level (n + 2) Ψ) (k : Integrable (KK Ψ (0 : Fin (n + 2)))) {U v} (bU : Bd U) (bv : Bd v) (κ) :
    (∀ s i, Integrable (ki (comp (n + 2) Ψ s) i)) ∧
    ∑ s, (En κ U v (comp (n + 2) Ψ s) + (∑ i, zee (s i)) * Nm (comp (n + 2) Ψ s)) = (n + 2).factorial * (OneE (n + 1) κ U Ψ + Two v Ψ) := by
  have sg (π : Equiv.Perm (Fin (n + 2))) : ‖((π.sign : ℤ) : ℂ)‖ = 1 := by rcases Int.units_eq_one_or π.sign with h | h <;> simp [h]
  have nr (π : Equiv.Perm (Fin (n + 2))) (r : Fin (n + 2) → XS) : ‖ev Ψ (.ofFn (r ∘ π))‖ = ‖ev Ψ (.ofFn r)‖ := by rw [ev_perm, norm_mul, sg, one_mul]
  have kk (π : Equiv.Perm (Fin (n + 2))) (r i) : KK Ψ i (r ∘ π) = KK Ψ (π i) r := by
    simp only [KK, ← Function.update_comp_eq_of_injective r π.injective, ev_perm, kd_mul, sg]; /-> ⊢ 1 ^ 2 * kd (fun y => ev Ψ (List.ofFn (update r (π i) (y, ((r ∘ ⇑π) i).2)))) ((r ∘ ⇑π) i).1 = kd (fun y => ev Ψ (List.ofFn (update r (π i) (y, (r (π i)).2)))) (r (π i)).1 -/ simp
  have K (i : Fin (n + 2)) : Integrable (KK Ψ i) := by simpa only [kk, Equiv.swap_apply_left] using (perm_int (.swap 0 i) _).2 k
  have K' (s i) : Integrable (ki (comp (n + 2) Ψ s) i) := by simpa only [KK_eq] using (int_spin _).1.1 (K i) s
  have o (i : Fin (n + 2)) : HI (Oned κ U Ψ i) (∫ r : Fin (n + 2) → XS, Oned κ U Ψ 0 r) := ⟨Oned_int bU κ (K i), by
    --> i : Fin (n + 2)
    --> ⊢ ∫ (x : Fin (n + 2) → XS), Oned κ U Ψ i x = ∫ (r : Fin (n + 2) → XS), Oned κ U Ψ 0 r
    rw [← (perm_int (.swap 0 i) (Oned κ U Ψ 0)).1]; /-> ⊢ ∫ (x : Fin (n + 2) → XS), Oned κ U Ψ i x = ∫ (x : Fin (n + 2) → XS), Oned κ U Ψ 0 (x ∘ ⇑(Equiv.swap 0 i)) -/ simp only [Oned, kk, nr, Function.comp_apply, Equiv.swap_apply_left]⟩
  have t (i j : Fin (n + 2)) (e : j ∈ univ.erase i) : HI (fun r : Fin (n + 2) → XS => v ((r i).1, (r j).1) * ‖ev Ψ (.ofFn r)‖ ^ 2) (2 * n.factorial * Two v Ψ) := by
    obtain ⟨π, rfl, rfl⟩ : ∃ π : Equiv.Perm (Fin (n + 2)), π 0 = i ∧ π 1 = j := by
      refine ⟨.swap 0 i * .swap 1 (Equiv.swap 0 i j), ?_, by simp⟩
      --> ⊢ (Equiv.swap 0 i * Equiv.swap 1 ((Equiv.swap 0 i) j)) 0 = i
      rw [Equiv.Perm.mul_apply, Equiv.swap_apply_of_ne_of_ne (x := 0) (by simp) (Ne.symm (by simpa [Equiv.swap_apply_eq_iff] using e))]; /-> ⊢ (Equiv.swap 0 i) 0 = i -/ simp
    --> ⊢ HI (fun r => v ((r (π 0)).1, (r (π 1)).1) * ‖ev Ψ (List.ofFn r)‖ ^ 2) (2 * ↑n.factorial * Two v Ψ)
    have T := (two_eq h bv).2
    --> T : HI (fun r => v ((r 0).1, (r 1).1) * ‖ev Ψ (List.ofFn r)‖ ^ 2) (2 * ↑n.factorial * Two v Ψ)
    exact HI.to ⟨(perm_int π _).2 T.1, (perm_int π fun r : Fin (n + 2) → XS => v ((r 0).1, (r 1).1) * ‖ev Ψ (.ofFn r)‖ ^ 2).1.trans T.2⟩ (fun r => by rw [nr]; rfl) rfl
  have A := HI.sum univ fun i _ => (o i).add (HI.sum _ fun j e => (t i j e).mul 2⁻¹)
  --> A : HI (fun x => ∑ i, (Oned κ U Ψ i x + ∑ i_1 ∈ univ.erase i, 2⁻¹ * (v ((x i).1, (x i_1).1) * ‖ev Ψ (List.ofFn x)‖ ^ 2))) (∑ i, ((∫ (r : Fin (n + 2) → XS), Oned κ U Ψ 0 r) + ∑ i ∈ univ.erase i, 2⁻¹ * (2 * ↑n.factorial * Two v Ψ)))
  refine ⟨K', Eq.trans (sum_congr rfl fun s _ => ?_) ((((int_spin _).2 A.1).symm.trans A.2).trans ?_)⟩
  --> s : Fin (n + 2) → Bool;  x✝ : s ∈ univ
  --> ⊢ En κ U v (comp (n + 2) Ψ s) + … = ∫ (x : Cf (n + 2)), ∑ i, ((Oned κ U Ψ i fun i => (x i, s i)) + ∑ i_1 ∈ univ.erase i, 2⁻¹ * (v (((fun i => (x i, s i)) i).1, ((fun i => (x i, s i)) i_1).1) * ‖ev Ψ (List.ofFn fun i => (x i, s i))‖ ^ 2))
  · have N : Integrable fun x => ‖comp _ Ψ s x‖ ^ 2 := (int_spin _).1.1 (sq_int _ Ψ) s
    --> N : Integrable (fun x => ‖comp (n + 2) Ψ s x‖ ^ 2) volume
    refine (((((HI.sum univ fun i _ => ⟨K' s i, rfl⟩).mul κ).add ⟨(bU.pot bv).int N, rfl⟩).add (HI.mul ⟨N, rfl⟩ (∑ i, zee (s i)))).to (fun x => ?_) rfl).2.symm
    --> x : Cf (n + 2)
    --> ⊢ κ * ∑ i, ki (comp (n + 2) Ψ s) i x + pot U v x * ‖comp (n + 2) Ψ s x‖ ^ 2 + (∑ i, zee (s i)) * ‖comp (n + 2) Ψ s x‖ ^ 2 = …
    simp only [Oned, KK_eq, pot, sum_add_distrib, ← mul_sum, ← sum_mul, ← sum_div]; unfold comp; ring
  --> ⊢ ∑ i, ((∫ (r : Fin (n + 2) → XS), Oned κ U Ψ 0 r) + ∑ i ∈ univ.erase i, 2⁻¹ * (2 * ↑n.factorial * Two v Ψ)) = …
  · simp only [sum_const, card_erase_of_mem (mem_univ _)]; simp [OneE, Nat.factorial_succ]; field_simp; /-> ⊢ (↑n + 2) * (… + (↑n + 1) * ↑n.factorial * Two v Ψ) = ((∫ (r : Fin (n + 2) → XS), Oned κ U Ψ 0 r) + (↑n + 1) * ↑n.factorial * Two v Ψ) * (↑n + 1 + 1) -/ ring
lemma Oned_cons (κ U Ψ x σ) (r : Fin n → XS) : Oned κ U Ψ 0 (Fin.cons (x, σ) r : Fin (n + 1) → XS) =
    κ * kd (fun y => ev Ψ ((y, σ) :: .ofFn r)) x + (U x + zee σ) * ‖ev Ψ ((x, σ) :: .ofFn r)‖ ^ 2 := by simp [Oned, KK]
def h1 (κ : ℝ) (U : Space → ℝ) (σ : Bool) (u : Space → ℂ) := ∫ x, κ * kd u x + (U x + zee σ) * ‖u x‖ ^ 2
lemma KK_int {Ψ : FS} (t : ∀ s, Test (comp n Ψ s)) (i : Fin n) : Integrable (KK Ψ i) := (int_spin _).1.2 fun s => by simpa only [KK_eq] using (t s).ki i
theorem lift {Ψ : FS} (h : Level (n + 1) Ψ) (t : ∀ s, Test (comp (n + 1) Ψ s)) {U} (b : Bd U) (κ K) (f : ℕ → Sw) (m : Bool → ℕ → ℝ)
    (H : ∀ σ (u : Sw), 0 ≤ h1 κ U σ u + ∑ k ∈ range K, m σ k * ‖wip one (f k) u‖ ^ 2) :
    0 ≤ OneE n κ U Ψ + ∑ σ, ∑ k ∈ range K, m σ k * ‖An (f k) σ Ψ‖ ^ 2 := by
  have i := Oned_int b κ (KK_int t 0)
  --> i : Integrable (Oned κ U Ψ 0) volume
  have A := HI.add ⟨(integrable_cons i).integral_prod_right, (int_cons' i).symm⟩
    (HI.sum univ fun σ _ => HI.sum (range K) fun k _ => HI.mul ⟨sq_int n (An (f k) σ Ψ), rfl⟩ (m σ k))
  --> A : HI (fun x => (∫ (x_1 : XS), Oned κ U Ψ 0 (Fin.cons (x_1, x).1 (x_1, x).2)) + ∑ i, ∑ i_1 ∈ range K, m i i_1 * ‖ev ((An (f i_1) i) Ψ) (List.ofFn x)‖ ^ 2) ((∫ (r : Fin (n + 1) → XS), Oned κ U Ψ 0 r) + ∑ i, ∑ i_1 ∈ range K, m i i_1 * ∫ (x : Fin n → XS), ‖ev ((An (f i_1) i) Ψ) (List.ofFn x)‖ ^ 2)
  have e (k σ) := Level.norm (Φ := An (f k) σ Ψ) (h.ann (so_dom (f k) σ))
  --> e : ∀ (k : ℕ) (σ : Bool), ‖(An (f k) σ) Ψ‖ ^ 2 = (∫ (r : Fin n → XS), ‖ev ((An (f k) σ) Ψ) (List.ofFn r)‖ ^ 2) / ↑n.factorial
  simp only [e, OneE, ← mul_div_assoc, ← sum_div, ← add_div]
  --> ⊢ 0 ≤ ((∫ (r : Fin (n + 1) → XS), Oned κ U Ψ 0 r) + ∑ i, ∑ i_1 ∈ range K, m i i_1 * ∫ (r : Fin n → XS), ‖ev ((An (f i_1) i) Ψ) (List.ofFn r)‖ ^ 2) / ↑n.factorial
  refine div_nonneg (A.2 ▸ integral_nonneg_of_ae ?_) (by simp)
  --> ⊢ 0 ≤ᵐ[volume] fun x => (∫ (x_1 : XS), Oned κ U Ψ 0 (Fin.cons (x_1, x).1 (x_1, x).2)) + ∑ i, ∑ i_1 ∈ range K, m i i_1 * ‖ev ((An (f i_1) i) Ψ) (List.ofFn x)‖ ^ 2
  filter_upwards [(integrable_cons i).prod_left_ae] with r hr
  --> r : Fin n → XS;  hr : Integrable (fun x => Oned κ U Ψ 0 (Fin.cons x r)) volume
  --> ⊢ 0 r ≤ (∫ (x : XS), Oned κ U Ψ 0 (Fin.cons x r)) + ∑ i, ∑ i_1 ∈ range K, m i i_1 * ‖ev ((An (f i_1) i) Ψ) (List.ofFn r)‖ ^ 2
  rw [int_xs hr, ← sum_add_distrib]; refine sum_nonneg fun σ _ => ?_
  --> σ : Bool;  x✝ : σ ∈ univ
  --> ⊢ 0 ≤ (∫ (x : Space), Oned κ U Ψ 0 (Fin.cons (x, σ) r)) + ∑ i ∈ range K, m σ i * ‖ev ((An (f i) σ) Ψ) (List.ofFn r)‖ ^ 2
  obtain ⟨u, hu⟩ := (t (Fin.cons σ fun i => (r i).2)).slice (Fin.cons 0 fun i => (r i).1) 0
  --> u : Sw
  --> hu : ⇑u = fun y => comp (n + 1) Ψ (Fin.cons σ fun i => (r i).2) (update (Fin.cons 0 fun i => (r i).1) 0 y)
  simpa [Oned_cons, ev_An, h1, wip, one, hu, comp] using H σ u
def s0 (n up : ℕ) (i : Fin n) : Bool := decide (i.1 < up)
theorem embed {ψ : Cf n → ℂ} (t : Test ψ) (nm : Nm ψ = 1) {up} (P : ∀ i j : Fin n, i ≠ j → (i.1 < up ↔ j.1 < up) → ∀ x, ψ (x ∘ Equiv.swap i j) = -ψ x) :
    ∃ Ψ : FS, Level n Ψ ∧ ‖Ψ‖ = 1 ∧ ∀ s, ∃ (c : ℂ) (π : Equiv.Perm (Fin n)), comp n Ψ s = (fun x => c * ψ (x ∘ π)) ∧ (c = 0 ∨ s ∘ π = s0 n up) := by
  have st (τ : Equiv.Perm (Fin n)) : s0 n up ∘ τ = s0 n up → ∀ x, ψ (x ∘ τ) = (τ.sign : ℤ) * ψ x := by
    induction hk : τ.support.card using Nat.strong_induction_on generalizing τ with | _ k ih
    --> k : ℕ
    --> ih : ∀ m < k, ∀ (τ : Equiv.Perm (Fin n)), #τ.support = m → s0 n up ∘ ⇑τ = s0 n up → ∀ (x : Fin n → Space), ψ (x ∘ ⇑τ) = ↑↑(Equiv.Perm.sign τ) * ψ x
    --> hk : #τ.support = k
    intro h x
    --> h : s0 n up ∘ ⇑τ = s0 n up;  x : Fin n → Space
    by_cases e : τ = 1; /-> e : τ = 1 -/ · simp [e]
    --> e : ¬τ = 1
    obtain ⟨i, hi⟩ : ∃ i, τ i ≠ i := by by_contra! h; /-> h : ∀ (i : Fin n), τ i = i  ⊢ False -/ exact e (Equiv.ext h)
    have q := congrFun h i
    --> q : (s0 n up ∘ ⇑τ) i = s0 n up i
    have := ih _ (hk ▸ Equiv.Perm.card_support_swap_mul hi) (Equiv.swap i (τ i) * τ) rfl (funext fun j => (Equiv.apply_swap_eq_self (v := s0 n up) q.symm (τ j)).trans (congrFun h j)) (x ∘ Equiv.swap i (τ i))
    --> this : ψ ((x ∘ ⇑(Equiv.swap i (τ i))) ∘ ⇑(Equiv.swap i (τ i) * τ)) = ↑↑(Equiv.Perm.sign (Equiv.swap i (τ i) * τ)) * ψ (x ∘ ⇑(Equiv.swap i (τ i)))
    rw [P i _ hi.symm (by simpa [s0] using q.symm)] at this
    --> this : ψ ((x ∘ ⇑(Equiv.swap i (τ i))) ∘ ⇑(Equiv.swap i (τ i) * τ)) = ↑↑(Equiv.Perm.sign (Equiv.swap i (τ i) * τ)) * -ψ x
    simpa [Function.comp_def, hi.symm] using this
  let F (r : Fin n → XS) : ℂ := ∑ π : Equiv.Perm (Fin n), (π.sign : ℤ) * (dl (fun i => (r (π i)).2) (s0 n up) * ψ fun i => (r (π i)).1)
  have an (r : Fin n → XS) (τ : Equiv.Perm (Fin n)) : F r = (τ.sign : ℤ) * F (r ∘ τ) := by
    simp only [F]; rw [← Equiv.sum_comp (Equiv.mulLeft τ), mul_sum]; /-> ⊢ ∑ i, ↑↑(Equiv.Perm.sign ((Equiv.mulLeft τ) i)) * (↑(dl (fun i_1 => (r (((Equiv.mulLeft τ) i) i_1)).2) (s0 n up)) * ψ fun i_1 => (r (((Equiv.mulLeft τ) i) i_1)).1) = ∑ i, ↑↑(Equiv.Perm.sign τ) * (↑↑(Equiv.Perm.sign i) * (↑(dl (fun i_1 => ((r ∘ ⇑τ) (i i_1)).2) (s0 n up)) * ψ fun i_1 => ((r ∘ ⇑τ) (i i_1)).1)) -/ simp [mul_assoc]
  have dψ : Dom envN ψ := by
    have := t.1.continuous
    --> this : Continuous ψ
    obtain ⟨C, c⟩ := (t.2.mul_left (f := fun x : Cf n => ((∏ i, (1 + ‖x i‖) ^ 4 : ℝ) : ℂ))).exists_bound_of_continuous (by fun_prop)
    --> C : ℝ;  c : ∀ (x : Cf n), ‖((fun x => ↑(∏ i, (1 + ‖x i‖) ^ 4)) * ψ) x‖ ≤ C
    refine ⟨this.measurable, C, (norm_nonneg _).trans (c 0), fun x => ?_⟩
    --> x : Fin n → Space  ⊢ ‖ψ x‖ ≤ C * envN x
    have := c x; rw [Pi.mul_apply, norm_mul, Complex.norm_of_nonneg (by positivity)] at this
    --> this : (∏ i, (1 + ‖x i‖) ^ 4) * ‖ψ x‖ ≤ C
    simp only [envN, env, prod_inv_distrib]; /-> ⊢ ‖ψ x‖ ≤ C * (∏ x_1, (1 + ‖x x_1‖) ^ 4)⁻¹ -/ rwa [le_mul_inv_iff₀' (by positivity)]
  have dF : Dom envN F := Dom.sum _ fun π _ => Dom.cmul (Dom.bmul ⟨(measurable_of_countable fun s => (dl s (s0 n up) : ℂ)).comp (by fun_prop), 1, by simp,
    fun x => by unfold dl; dsimp only [Function.comp]; split_ifs <;> simp⟩ ((dψ.comp (f := fun (r : Fin n → XS) i => (r (π i)).1) (by fun_prop)).mono
      fun r => (Equiv.prod_comp π fun i => env (r i)).le)) _
  obtain ⟨Φ, lv, e⟩ : ∃ Φ : FS, Level n Φ ∧ ∀ r, ev Φ (.ofFn r) = F r := by
    clear_value F
    refine ⟨Fk.mk (fun l => if l.length = n then F fun i => l[i.1]?.getD (0, true) else 0) ⟨fun m => ?_, fun l x y m => ?_, n + 1, fun l h => if_neg (by omega)⟩,
      fun l h => if_neg h, fun r => (if_pos List.length_ofFn).trans (by simp)⟩
    --> m : ℕ
    --> ⊢ Dom envN fun r => (fun l => if l.length = n then F fun i => l[↑i]?.getD (0, true) else 0) (List.ofFn r)
    · by_cases h : m = n
      --> h : m = n
      · subst h; simpa using dF
      --> h : ¬m = n
      · simpa [h] using Dom.zero
    --> l : List XS;  x y : XS;  m : List XS
    --> ⊢ (fun l => if l.length = n then F fun i => l[↑i]?.getD (0, true) else 0) (l ++ x :: y :: m) = -(fun l => if l.length = n then F fun i => l[↑i]?.getD (0, true) else 0) (l ++ y :: x :: m)
    · simp only [List.length_append, List.length_cons]; split_ifs with h; swap; /-> h : ¬l.length + (m.length + 1 + 1) = n  ⊢ 0 = -0 -/ simp
      --> h : l.length + (m.length + 1 + 1) = n
      --> ⊢ (F fun i => (l ++ x :: y :: m)[↑i]?.getD (0, true)) = -F fun i => (l ++ y :: x :: m)[↑i]?.getD (0, true)
      rw [an _ (.swap ⟨l.length, by omega⟩ ⟨l.length + 1, by omega⟩), Equiv.Perm.sign_swap (by simp)]
      --> ⊢ ↑↑(-1) * F ((fun i => …) ∘ ⇑(Equiv.swap ⟨l.length, ⋯⟩ ⟨l.length + 1, ⋯⟩)) = …
      simp only [Units.val_neg, Units.val_one, Int.cast_neg, Int.cast_one, neg_one_mul]; congr 2; ext1 i
      --> i : Fin n
      --> ⊢ ((fun i => (l ++ x :: y :: m)[↑i]?.getD (0, true)) ∘ ⇑(Equiv.swap ⟨l.length, ⋯⟩ ⟨l.length + 1, ⋯⟩)) i = (l ++ y :: x :: m)[↑i]?.getD (0, true)
      simp only [Function.comp, Equiv.swap_apply_def, Fin.ext_iff, apply_ite Fin.val]; congr 1; /-> ⊢ (l ++ x :: y :: m)[if ↑i = l.length then l.length + 1 else if ↑i = l.length + 1 then l.length else ↑i]? = (l ++ y :: x :: m)[↑i]? -/ grind
  let c : ℝ := ∑ π : Equiv.Perm (Fin n), dl (s0 n up ∘ π) (s0 n up)
  have c0 : 0 < c := sum_pos' (fun _ _ => by unfold dl; positivity) ⟨1, by simp [dl]⟩
  have F0 (x : Cf n) : F (fun i => (x i, s0 n up i)) = c * ψ x := by
    simp only [F, c]; push_cast; rw [sum_mul]; refine sum_congr rfl fun π _ => ?_
    --> π : Equiv.Perm (Fin n);  x✝ : π ∈ univ
    --> ⊢ ↑↑(Equiv.Perm.sign π) * (↑(dl (fun i => s0 n up (π i)) (s0 n up)) * ψ fun i => x (π i)) = ↑(dl (s0 n up ∘ ⇑π) (s0 n up)) * ψ x
    change _ * (dl (s0 n up ∘ π) _ * ψ (x ∘ π)) = _
    --> ⊢ ↑↑(Equiv.Perm.sign π) * (↑(dl (s0 n up ∘ ⇑π) (s0 n up)) * ψ (x ∘ ⇑π)) = ↑(dl (s0 n up ∘ ⇑π) (s0 n up)) * ψ x
    unfold dl; split_ifs with h; swap; /-> h : ¬s0 n up ∘ ⇑π = s0 n up  ⊢ ↑↑(Equiv.Perm.sign π) * (↑0 * ψ (x ∘ ⇑π)) = ↑0 * ψ x -/ simp
    --> h : s0 n up ∘ ⇑π = s0 n up  ⊢ ↑↑(Equiv.Perm.sign π) * (↑1 * ψ (x ∘ ⇑π)) = ↑1 * ψ x
    rw [st π h]; /-> ⊢ ↑↑(Equiv.Perm.sign π) * (↑1 * (↑↑(Equiv.Perm.sign π) * ψ x)) = ↑1 * ψ x -/ rcases Int.units_eq_one_or π.sign with h | h <;> simp [h]
  have ne : ‖Φ‖ ≠ 0 := fun z => by
    --> z : ‖Φ‖ = 0  ⊢ False
    have := single_le_sum (f := fun s => Nm (comp n Φ s)) (fun _ _ => by unfold Nm; positivity) (mem_univ (s0 n up))
    --> this : Nm (comp n Φ (s0 n up)) ≤ ∑ x, Nm (comp n Φ x)
    rw [Nm_comp lv, z] at this; simp only [Nm, comp, e, F0, norm_mul, mul_pow, integral_const_mul] at this nm
    --> nm : ∫ (x : Cf n), ‖ψ x‖ ^ 2 = 1;  this : ‖↑c‖ ^ 2 * ∫ (a : Cf n), ‖ψ a‖ ^ 2 ≤ ↑n.factorial * 0 ^ 2
    simp [nm, c0.ne'] at this
  refine ⟨(‖Φ‖⁻¹ : ℂ) • Φ, fun l h => by simp [lv l h], by simp [norm_smul, ne], fun s => ?_⟩
  --> s : Fin n → Bool
  --> ⊢ ∃ c π, (comp n ((↑‖Φ‖)⁻¹ • Φ) s = fun x => c * ψ (x ∘ ⇑π)) ∧ (c = 0 ∨ s ∘ ⇑π = s0 n up)
  by_cases h : ∃ π : Equiv.Perm (Fin n), s ∘ π = s0 n up
  --> h : ∃ π, s ∘ ⇑π = s0 n up
  · obtain ⟨π, h⟩ := h
    --> π : Equiv.Perm (Fin n);  h : s ∘ ⇑π = s0 n up
    refine ⟨(‖Φ‖⁻¹ : ℂ) * (π.sign : ℤ) * c, π, funext fun x => ?_, .inr h⟩
    --> x : Cf n  ⊢ comp n ((↑‖Φ‖)⁻¹ • Φ) s x = (↑‖Φ‖)⁻¹ * ↑↑(Equiv.Perm.sign π) * ↑c * ψ (x ∘ ⇑π)
    rw [comp, ev_smul, e, an (fun i => (x i, s i)) π, mul_assoc, mul_assoc, ← F0, ← h]; /-> ⊢ (↑‖Φ‖)⁻¹ * (↑↑(Equiv.Perm.sign π) * F ((fun i => (x i, s i)) ∘ ⇑π)) = (↑‖Φ‖)⁻¹ * (↑↑(Equiv.Perm.sign π) * F fun i => ((x ∘ ⇑π) i, (s ∘ ⇑π) i)) -/ rfl
  --> h : ¬∃ π, s ∘ ⇑π = s0 n up
  · refine ⟨0, 1, funext fun x => ?_, .inl rfl⟩
    --> x : Cf n  ⊢ comp n ((↑‖Φ‖)⁻¹ • Φ) s x = 0 * ψ (x ∘ ⇑1)
    simp only [not_exists, Function.comp_def] at h; /-> h : ∀ (x : Equiv.Perm (Fin n)), ¬(fun x_1 => s (x x_1)) = s0 n up -/ simp [comp, e, F, dl, h]
end
end

end PartEmb

section PartGau
open MeasureTheory Finset Numerics
open scoped ComplexConjugate InnerProductSpace SchwartzMap ContDiff
open Complex (I)
noncomputable section
def io (d : ℕ) : ℂ := if d = 1 then I else 1
lemma io_sq (d) : io d ^ 2 = sg d := by unfold io sg; split_ifs <;> simp
lemma io_cj (d) : conj (io d) = sg d * io d := by unfold io sg; split_ifs <;> simp
lemma sg_sq (d) : (sg d : ℂ) ^ 2 = 1 := by unfold sg; split_ifs <;> simp
def E1 (d : ℕ) (A : ℝ) (b : ℂ) (k : ℝ) (t : ℝ) : ℂ := Complex.exp (-A * t ^ 2 + b * (io d * t) + k)
lemma E1_mul (d A b k A' b' k' t) : E1 d A b k t * E1 d A' b' k' t = E1 d (A + A') (b + b') (k + k') t := by
  simp only [E1, ← Complex.exp_add]; congr 1; push_cast; /-> ⊢ -↑A * ↑t ^ 2 + b * (io d * ↑t) + ↑k + (-↑A' * ↑t ^ 2 + b' * (io d * ↑t) + ↑k') = -(↑A + ↑A') * ↑t ^ 2 + (b + b') * (io d * ↑t) + (↑k + ↑k') -/ ring
lemma E1_cj (d A b k t) : conj (E1 d A b k t) = E1 d A (sg d * conj b) k t := by
  simp only [E1, ← Complex.exp_conj]; congr 1; simp [io_cj]; /-> ⊢ (starRingEnd ℂ) b * (↑(sg d) * io d * ↑t) = ↑(sg d) * (starRingEnd ℂ) b * (io d * ↑t) -/ ring
lemma quad_bd (d) {A : ℝ} (h : 0 < A) (b : ℂ) (k : ℝ) : ∃ M, ∀ t : ℝ, (-A * t ^ 2 + b * (io d * t) + k).re + (1 + ‖t‖) ≤ M := by
  refine ⟨k + 1 + (|(b * io d).re| + 1) ^ 2 / (4 * A), fun t => ?_⟩
  --> t : ℝ
  --> ⊢ (-↑A * ↑t ^ 2 + b * (io d * ↑t) + ↑k).re + (1 + ‖t‖) ≤ k + 1 + (|(b * io d).re| + 1) ^ 2 / (4 * A)
  rw [← mul_assoc]; generalize b * io d = z; rw [sq (t : ℂ)]; reim
  --> z : ℂ
  --> ⊢ -A * (t * t - 0 * 0) - -0 * (t * 0 + 0 * t) + (z.re * t - z.im * 0) + k + (1 + ‖t‖) ≤ k + 1 + (|z.re| + 1) ^ 2 / (4 * A)
  have : (|z.re| + 1) * |t| - A * |t| ^ 2 ≤ (|z.re| + 1) ^ 2 / (4 * A) := by rw [le_div_iff₀ (by positivity)]; /-> ⊢ ((|z.re| + 1) * |t| - A * |t| ^ 2) * (4 * A) ≤ (|z.re| + 1) ^ 2 -/ linarith [sq_nonneg (|z.re| + 1 - 2 * A * |t|)]
  rw [sq_abs] at this; rw [Real.norm_eq_abs]; /-> this : (|z.re| + 1) * |t| - A * t ^ 2 ≤ (|z.re| + 1) ^ 2 / (4 * A)  ⊢ … + (1 + |t|) ≤ k + 1 + (|z.re| + 1) ^ 2 / (4 * A) -/ linarith [le_abs_self (z.re * t), abs_mul z.re t]
def moC (n : ℕ) (m v : ℂ) : ℂ := ∑ j ∈ range (n / 2 + 1), hw n j * m ^ (n - 2 * j) * v ^ j
lemma cm0 : cm 0 = 1 := by rw [cm]; simp
lemma cm1 : cm 1 = 0 := by rw [cm]; simp
lemma cm2 (n) : cm (n + 2) = (n + 1) * cm n := by rw [cm]; simp; left; ring
lemma mo_c (n m v) : (mo n m v : ℂ) = moC n m v := by unfold mo moC; /-> ⊢ ↑(if n = 0 then 1 else ∑ j ∈ range (n / 2 + 1), hw n j * m ^ (n - 2 * j) * v ^ j) = ∑ j ∈ range (n / 2 + 1), ↑(hw n j) * ↑m ^ (n - 2 * j) * ↑v ^ j -/ split_ifs with h <;> simp [h, hw, ch, cm0]
lemma gcen (d) {A : ℝ} (h : 0 < A) (b : ℂ) (k : ℝ) {v : ℝ} (hv : v = sg d / (2 * A)) (n) :
    HI (fun t : ℝ => (io d * t - v * b) ^ n * E1 d A b k t) (√(Real.pi / A) * Complex.exp (k + v * b * b / 2) * (cm n * v ^ (n / 2))) := by
  have A0 : (A : ℂ) ≠ 0 := mod_cast h.ne'
  have hv : (v : ℂ) = io d ^ 2 / (2 * A) := by simp [hv, io_sq]
  have i (n : ℕ) : Integrable fun t : ℝ => (io d * t - v * b) ^ n * E1 d A b k t := by
    obtain ⟨M, m⟩ := quad_bd d h b k
    --> M : ℝ;  m : ∀ (t : ℝ), (-↑A * ↑t ^ 2 + b * (io d * ↑t) + ↑k).re + (1 + ‖t‖) ≤ M
    exact (SchwartzMap.smulLeftCLM ℂ (fun t : ℝ => (io d * t - v * b) ^ n) (swExp (by fun_prop) M m)).integrable.congr
      (.of_forall (SchwartzMap.smulLeftCLM_apply_apply (by fun_prop) _))
  have r (n : ℕ) {c} (p : HI (fun t : ℝ => (io d * t - v * b) ^ (n - 1) * E1 d A b k t) c) : HI (fun t : ℝ => (io d * t - v * b) ^ (n + 1) * E1 d A b k t) (v * n * c) := by
    have q := (p.mul (v * n : ℂ)).sub ⟨i (n + 1), rfl⟩
    --> q : HI (fun x => ↑v * ↑n * ((io d * ↑x - ↑v * b) ^ (n - 1) * E1 d A b k x) - (io d * ↑x - ↑v * b) ^ (n + 1) * E1 d A b k x) (↑v * ↑n * c - ∫ (x : ℝ), (io d * ↑x - ↑v * b) ^ (n + 1) * E1 d A b k x)
    refine ⟨i _, (sub_eq_zero.1 (q.2.symm.trans (integral_eq_zero_of_hasDerivAt_of_integrable (fun t => ?_) q.1 ((i n).const_mul (io d / (2 * A)))))).symm⟩
    --> t : ℝ
    --> ⊢ HasDerivAt (fun x => io d / (2 * ↑A) * ((io d * ↑x - ↑v * b) ^ n * E1 d A b k x)) (↑v * ↑n * ((io d * ↑t - ↑v * b) ^ (n - 1) * E1 d A b k t) - …) t
    have x := (hasDerivAt_id' t).ofReal_comp
    --> x : HasDerivAt (fun y => ↑y) (↑1) t
    refine (((((x.const_mul _).sub_const _).fun_pow n).fun_mul ((((x.fun_pow 2).const_mul _).fun_add ((x.const_mul _).const_mul b)).add_const _).cexp).const_mul _).congr_deriv ?_
    --> ⊢ io d / (2 * ↑A) * (↑n * (io d * ↑t - ↑v * b) ^ (n - 1) * (io d * ↑1) * Complex.exp (-↑A * ↑t ^ 2 + b * (io d * ↑t) + ↑k) + (io d * ↑t - ↑v * b) ^ n * (Complex.exp (-↑A * ↑t ^ 2 + b * (io d * ↑t) + ↑k) * (-↑A * (↑2 * ↑t ^ (2 - 1) * ↑1) + b * (io d * ↑1)))) = … - …
    simp only [E1, pow_succ _ n]; generalize (io d * t - v * b) ^ n = y; generalize (io d * t - v * b) ^ (n - 1) = z; generalize Complex.exp _ = e
    --> y z e : ℂ
    --> ⊢ io d / (2 * ↑A) * (↑n * z * (io d * ↑1) * e + y * (e * …)) = ↑v * ↑n * (z * e) - y * (io d * ↑t - ↑v * b) * e
    rw [hv]; push_cast; field_simp; /-> ⊢ io d * e * (io d * ↑n * z + y * (-(2 * ↑A * ↑t) + io d * b)) = io d * e * (io d * ↑n * z - y * (2 * ↑A * ↑t - io d * b)) -/ ring
  have z : HI (fun t : ℝ => (io d * t - v * b) ^ 0 * E1 d A b k t) (√(Real.pi / A) * Complex.exp (k + v * b * b / 2)) := by
    refine ⟨i 0, ?_⟩; simp only [E1, pow_zero, one_mul, ← mul_assoc b]
    --> ⊢ ∫ (x : ℝ), Complex.exp (-↑A * ↑x ^ 2 + b * io d * ↑x + ↑k) = ↑√(Real.pi / A) * Complex.exp (↑k + ↑v * b * b / 2)
    rw [integral_cexp_quadratic (by simpa), Real.sqrt_eq_rpow, Complex.ofReal_cpow (by positivity), hv]; congr 2 <;> (try simp); field_simp; /-> ⊢ (↑k * 4 * ↑A - -(b ^ 2 * io d ^ 2)) * 2 ^ 2 = 4 * (↑k * ↑A * 2 ^ 2 + b ^ 2 * io d ^ 2) -/ ring
  induction n using Nat.twoStepInduction with
  --> ⊢ HI (fun t => (io d * ↑t - ↑v * b) ^ 0 * E1 d A b k t) (… * (↑(cm 0) * ↑v ^ (0 / 2)))
  | zero => simpa [cm0] using z
  --> ⊢ HI (fun t => (io d * ↑t - ↑v * b) ^ 1 * E1 d A b k t) (… * (↑(cm 1) * ↑v ^ (1 / 2)))
  | one => simpa [cm1] using r 0 z
  --> ih : HI (fun t => (io d * ↑t - ↑v * b) ^ n * E1 d A b k t) (↑√(Real.pi / A) * Complex.exp (↑k + ↑v * b * b / 2) * (↑(cm n) * ↑v ^ (n / 2)))
  --> a✝ : HI (fun t => (io d * ↑t - ↑v * b) ^ (n + 1) * E1 d A b k t) (↑√(Real.pi / A) * Complex.exp (↑k + ↑v * b * b / 2) * (↑(cm (n + 1)) * ↑v ^ ((n + 1) / 2)))
  --> ⊢ HI (fun t => (io d * ↑t - ↑v * b) ^ (n + 2) * E1 d A b k t) (… * (↑(cm (n + 2)) * ↑v ^ ((n + 2) / 2)))
  | more n ih _ => exact (r (n + 1) ih).to (fun _ => rfl) (by simp only [cm2, Nat.add_div_right _ two_pos]; push_cast; /-> ⊢ ↑v * (↑n + 1) * (… * (↑(cm n) * ↑v ^ (n / 2))) = ↑√(Real.pi / A) * Complex.exp (↑k + ↑v * b * b / 2) * ((↑n + 1) * ↑(cm n) * ↑v ^ (n / 2 + 1)) -/ ring)
lemma gint (d) {A : ℝ} (h : 0 < A) (b γ : ℂ) (k : ℝ) {v : ℝ} (hv : v = sg d / (2 * A)) (n) :
    HI (fun t : ℝ => (io d * t - γ) ^ n * E1 d A b k t) (√(Real.pi / A) * Complex.exp (k + v * b * b / 2) * moC n (v * b - γ) v) := by
  refine (HI.sum (range (n + 1)) fun j _ => (gcen d h b k hv j).mul ((v * b - γ) ^ (n - j) * n.choose j)).to (fun t => ?_) ?_
  --> t : ℝ
  --> ⊢ ∑ i ∈ range (n + 1), (↑v * b - γ) ^ (n - i) * ↑(n.choose i) * ((io d * ↑t - ↑v * b) ^ i * E1 d A b k t) = (io d * ↑t - γ) ^ n * E1 d A b k t
  · rw [← sub_add_sub_cancel (io d * t) (v * b) γ, add_pow]; /-> ⊢ … = (∑ m ∈ range (n + 1), (io d * ↑t - ↑v * b) ^ m * (↑v * b - γ) ^ (n - m) * ↑(n.choose m)) * E1 d A b k t -/ sring
  --> ⊢ ∑ i ∈ range (n + 1), (↑v * b - γ) ^ (n - i) * ↑(n.choose i) * (… * (↑(cm i) * ↑v ^ (i / 2))) = ↑√(Real.pi / A) * Complex.exp (↑k + ↑v * b * b / 2) * moC n (↑v * b - γ) ↑v
  · have o (j) : cm (2 * j + 1) = 0 := by induction j with | zero => exact cm1 | succ j ih => rw [show 2 * (j + 1) + 1 = 2 * j + 1 + 2 by ring, cm2, ih, mul_zero]
    rw [moC, mul_sum, eq_comm]
    --> ⊢ ∑ i ∈ range (n / 2 + 1), … * (↑(hw n i) * (↑v * b - γ) ^ (n - 2 * i) * ↑v ^ i) = ∑ i ∈ range (n + 1), (↑v * b - γ) ^ (n - i) * ↑(n.choose i) * (… * (↑(cm i) * ↑v ^ (i / 2)))
    refine sum_of_injOn (2 * ·) (fun _ _ _ _ => by simp) (fun j => by simp; omega) (fun j a b => ?_) fun j _ => by simp only [hw, ch, Nat.mul_div_right _ two_pos]; push_cast; /-> j : ℕ;  x✝ : j ∈ range (n / 2 + 1)  ⊢ … * (↑(n.choose (2 * j)) * ↑(cm (2 * j)) * (↑v * b - γ) ^ (n - 2 * j) * ↑v ^ j) = (↑v * b - γ) ^ (n - 2 * j) * ↑(n.choose (2 * j)) * (… * (↑(cm (2 * j)) * ↑v ^ j)) -/ ring
    --> j : ℕ;  a : j ∈ range (n + 1);  b : j ∉ (fun x => 2 * x) '' ↑(range (n / 2 + 1))
    --> ⊢ (↑v * b✝ - γ) ^ (n - j) * ↑(n.choose j) * (↑√(Real.pi / A) * Complex.exp (↑k + ↑v * b✝ * b✝ / 2) * (↑(cm j) * ↑v ^ (j / 2))) = 0
    obtain ⟨i, rfl | rfl⟩ := j.even_or_odd'; /-> i : ℕ;  a : 2 * i ∈ range (n + 1);  b : 2 * i ∉ (fun x => 2 * x) '' ↑(range (n / 2 + 1))  ⊢ (↑v * b✝ - γ) ^ (n - 2 * i) * ↑(n.choose (2 * i)) * (… * (↑(cm (2 * i)) * ↑v ^ (2 * i / 2))) = 0 -/ exacts [(b ⟨i, by simp at a ⊢; omega, rfl⟩).elim, by simp [o]]
lemma hgmom (d n c) {A : ℝ} (h : 0 < A) (b k : ℝ) : HI (fun t : ℝ => (io d * t - (c : ℝ)) ^ n * E1 d A b k t) (gmom d n c A b k) :=
  (gint d h b c k rfl n).to (fun _ => rfl) (by simp only [gmom]; push_cast [mo_c]; /-> ⊢ ↑√(Real.pi / A) * Complex.exp (↑k + ↑(sg d) / (2 * ↑A) * ↑b * ↑b / 2) * moC n (↑(sg d) / (2 * ↑A) * ↑b - ↑c) (↑(sg d) / (2 * ↑A)) = ↑√(Real.pi / A) * Complex.exp (↑k + ↑(sg d) / (2 * ↑A) * ↑b * ↑b / 2) * moC n (↑(sg d) / (2 * ↑A) * ↑b - ↑c) (↑(sg d) / (2 * ↑A)) -/ rfl)
def cpx (f : ℕ → ℝ) : ℂ := f 0 + f 1 * I
lemma cmom_eq (d n c A b q k) {v : ℝ} (hv : v = sg d / (2 * A)) : cpx (cmom d n c A b q k) = ∑ j ∈ range (n + 1), (I * v * q) ^ j * n.choose j *
    (√(Real.pi / A) * Complex.exp (k + v * (b + q * I) * (b + q * I) / 2) * mo (n - j) (v * b - c) v) := by
  rw [show k + v * (b + q * I) * (b + q * I) / 2 = (k + v * (b * b - q * q) / 2) + v * b * q * I by linear_combination v * q * q / 2 * Complex.I_sq,
    Complex.exp_add, Complex.exp_mul_I]
  --> ⊢ cpx (cmom d n c A b q k) = ∑ j ∈ range (n + 1), (I * ↑v * ↑q) ^ j * ↑(n.choose j) * (↑√(Real.pi / A) * (Complex.exp (↑k + ↑v * (↑b * ↑b - ↑q * ↑q) / 2) * (Complex.cos (↑v * ↑b * ↑q) + Complex.sin (↑v * ↑b * ↑q) * I)) * ↑(mo (n - j) (v * b - c) v))
  simp only [cpx, cmom, ← hv, Complex.ofReal_mul, Complex.ofReal_sum, mul_sum, sum_mul, ← sum_add_distrib]
  refine sum_congr rfl fun j _ => ?_
  --> j : ℕ;  x✝ : j ∈ range (n + 1)  ⊢ (long)
  simp only [mul_pow]; rw [Complex.I_pow_eq_pow_mod j, Nat.add_mod j, Nat.add_mod j (3 * 1)]
  generalize √(Real.pi / A) = s
  --> s : ℝ  ⊢ (long)
  have : j % 4 < 4 := by omega
  interval_cases j % 4 <;> simp [ch, Complex.I_pow_three] <;> ring_nf <;> simp only [Complex.I_sq] <;> ring
lemma hcmom (d n c) {A : ℝ} (h : 0 < A) (b q k : ℝ) : HI (fun t : ℝ => (io d * t - (c : ℝ)) ^ n * E1 d A (b + q * I) k t) (cpx (cmom d n c A b q k)) := by
  obtain ⟨v, hv⟩ : ∃ v, v = sg d / (2 * A) := ⟨_, rfl⟩
  refine (HI.sum (range (n + 1)) fun j _ => (gint d h (b + q * I) (c + I * v * q) k hv (n - j)).mul ((I * v * q) ^ j * n.choose j)).to (fun t => ?_) ?_
  --> t : ℝ
  --> ⊢ ∑ i ∈ range (n + 1), (I * ↑v * ↑q) ^ i * ↑(n.choose i) * ((io d * ↑t - (↑c + I * ↑v * ↑q)) ^ (n - i) * E1 d A (↑b + ↑q * I) k t) = …
  · rw [show io d * t - c = I * v * q + (io d * t - (c + I * v * q)) by ring, add_pow]; /-> ⊢ … = (∑ m ∈ range (n + 1), (I * ↑v * ↑q) ^ m * (io d * ↑t - (↑c + I * ↑v * ↑q)) ^ (n - m) * ↑(n.choose m)) * E1 d A (↑b + ↑q * I) k t -/ sring
  --> ⊢ ∑ i ∈ range (n + 1), (I * ↑v * ↑q) ^ i * ↑(n.choose i) * (↑√(Real.pi / A) * Complex.exp (↑k + ↑v * (↑b + ↑q * I) * (↑b + ↑q * I) / 2) * moC (n - i) (↑v * (↑b + ↑q * I) - (↑c + I * ↑v * ↑q)) ↑v) = cpx (cmom d n c A b q k)
  · rw [cmom_eq _ _ _ _ _ _ _ hv]; sgo; rw [mo_c]; congr 3; push_cast; /-> x✝ : x✝¹ ∈ range (n + 1)  ⊢ ↑v * (↑b + ↑q * I) - (↑c + I * ↑v * ↑q) = ↑v * ↑b - ↑c -/ ring
lemma cmom_neg (d n c A b q k) : cpx (cmom d n c A b (-q) k) = conj (cpx (cmom d n c A b q k)) := by
  obtain ⟨v, hv⟩ : ∃ v, v = sg d / (2 * A) := ⟨_, rfl⟩
  simp [cmom_eq _ _ _ _ _ _ _ hv, ← Complex.exp_conj, map_ofNat]

def Good (f : ℝ → ℂ) := TG fun t : ℝ => f t * Complex.exp ((0.001 * t ^ 2 : ℝ))
lemma good_E1 (d) {A : ℝ} (h : 0.001 < A) (b k) {p : ℝ → ℂ} (t : TG p) : Good fun t => p t * E1 d A b k t := by
  obtain ⟨M, m⟩ := quad_bd d (sub_pos.2 h) b k
  --> M : ℝ;  m : ∀ (t : ℝ), (-↑(A - 1e-3) * ↑t ^ 2 + b * (io d * ↑t) + ↑k).re + (1 + ‖t‖) ≤ M
  refine tg_to (t.mul (tg_exp (by fun_prop) M fun t => (le_add_of_nonneg_right (by positivity)).trans (m t))) fun t => ?_
  --> t : ℝ
  --> ⊢ (fun t => p t * E1 d A b k t) t * Complex.exp ↑(1e-3 * t ^ 2) = (p * fun x => Complex.exp (-↑(A - 1e-3) * ↑x ^ 2 + b * (io d * ↑x) + ↑k)) t
  simp only [E1, Pi.mul_apply, mul_assoc (p t), ← Complex.exp_add]; congr 2; push_cast; /-> ⊢ -↑A * ↑t ^ 2 + b * (io d * ↑t) + ↑k + 1e-3 * ↑t ^ 2 = -(↑A - 1e-3) * ↑t ^ 2 + b * (io d * ↑t) + ↑k -/ ring
def pr3 (f : Fin 3 → ℝ → ℂ) : Sw := mu (fun x => ∏ d, f d (x d) * Complex.exp ((0.001 * x d ^ 2 : ℝ)))
  (swExp (q := fun x : Space => (-0.001 * ‖x‖ ^ 2 : ℝ)) (by fun_prop) 251 fun x => by reim; /-> ⊢ -1e-3 * ‖x‖ ^ 2 + (1 + ‖x‖) ≤ 251 -/ linarith [sq_nonneg (‖x‖ - 500)])
lemma pr3_ap {f : Fin 3 → ℝ → ℂ} (h : ∀ d, Good (f d)) (x) : pr3 f x = ∏ d, f d (x d) := by
  have t (d) := Function.HasTemperateGrowth.comp (h d) (tg_coord d)
  --> t : ∀ (d : Fin 3), TG ((fun t => f d t * Complex.exp ↑(1e-3 * t ^ 2)) ∘ fun x => x.ofLp d)
  rw [pr3, mu_ap (by simp only [Fin.prod_univ_three]; exact ((t 0).mul (t 1)).mul (t 2)), prod_mul_distrib, ← Complex.exp_sum, mul_assoc]
  --> ⊢ (∏ x_1, f x_1 (x.ofLp x_1)) * (Complex.exp (∑ x_1, ↑(1e-3 * x.ofLp x_1 ^ 2)) * (swExp pr3._proof_1 251 pr3._proof_3) x) = ∏ d, f d (x.ofLp d)
  change _ * (_ * Complex.exp _) = _
  --> ⊢ (∏ x_1, f x_1 (x.ofLp x_1)) * (… * Complex.exp ((fun x => ↑(-1e-3 * ‖x‖ ^ 2)) x)) = ∏ d, f d (x.ofLp d)
  rw [← Complex.exp_add, ← Complex.ofReal_sum, ← Complex.ofReal_add, ← mul_sum, nrm3, Fin.sum_univ_three]; /-> ⊢ (∏ x_1, f x_1 (x.ofLp x_1)) * Complex.exp ↑(1e-3 * (x.ofLp 0 ^ 2 + x.ofLp 1 ^ 2 + x.ofLp 2 ^ 2) + -1e-3 * (x.ofLp 0 ^ 2 + x.ofLp 1 ^ 2 + x.ofLp 2 ^ 2)) = ∏ d, f d (x.ofLp d) -/ simp
lemma HI.p3 {f : Fin 3 → ℝ → ℂ} {c : Fin 3 → ℂ} (h : ∀ d, HI (f d) (c d)) : HI (fun x : Space => ∏ d, f d (x d)) (∏ d, c d) := by
  have m : MeasurePreserving (MeasurableEquiv.toLp 2 (Fin 3 → ℝ)) := PiLp.volume_preserving_toLp _
  refine ⟨(m.integrable_comp_emb (MeasurableEquiv.measurableEmbedding _)).1 (Integrable.fintype_prod fun d => (h d).1), ?_⟩
  --> ⊢ ∫ (x : Space), (fun x => ∏ d, f d (x.ofLp d)) x = ∏ d, c d
  rw [← m.integral_comp']; /-> ⊢ ∫ (x : Fin 3 → ℝ), ∏ d, f d (((MeasurableEquiv.toLp 2 (Fin 3 → ℝ)) x).ofLp d) ∂volume = ∏ d, c d -/ exact (integral_fintype_prod_volume_eq_prod f).trans (prod_congr rfl fun d _ => (h d).2)
lemma TT_pr3 {f f' f'' : Fin 3 → ℝ → ℂ} (h : ∀ d, Good (f d)) (a : ∀ d t, HasDerivAt (f d) (f' d t) t) (b : ∀ d t, HasDerivAt (f' d) (f'' d t) t) (k x) :
    PP k (PP k (pr3 f)) x = (f'' k (x k) + 2 * I * Av k x * f' k (x k) - Av k x ^ 2 * f k (x k)) * ∏ d, if d = k then 1 else f d (x d) := by
  have D {g g' : ℝ → ℂ} (c : ∀ t, HasDerivAt g (g' t) t) : HD k (fun x => g (x k) * ∏ d, if d = k then 1 else f d (x d)) fun x => g' (x k) * ∏ d, if d = k then 1 else f d (x d) := fun x => by
    --> g g' : ℝ → ℂ;  c : ∀ (t : ℝ), HasDerivAt g (g' t) t
    --> ⊢ HasDerivAt (fun t => (fun x => g (x.ofLp k) * …) (x + t • ek k)) ((fun x => g' (x.ofLp k) * ∏ d, if d = k then 1 else f d (x.ofLp d)) x) 0
    simpa +contextual [ek] using ((c (x k + 0)).comp_const_add).mul_const (∏ d, if d = k then 1 else f d (x d))
  have e (x) : pr3 f x = f k (x k) * ∏ d, if d = k then 1 else f d (x d) := by rw [pr3_ap h]; /-> ⊢ ∏ d, f d (x.ofLp d) = f k (x.ofLp k) * ∏ d, if d = k then 1 else f d (x.ofLp d) -/ fin_cases k <;> simp [Fin.prod_univ_three] <;> ring
  have e1 (x) := PP_ap k (pr3 f) x
  --> e1 : ∀ (x : Space), ((PP k) (pr3 f)) x = ((DD k) (pr3 f)) x + I * ↑(Av k x) * (pr3 f) x
  simp only [(D (a k)).eq e, e, mul_assoc I] at e1
  --> e1 : ∀ (x : Space), ((PP k) (pr3 f)) x = (f' k (x.ofLp k) * ∏ x_1, if x_1 = k then 1 else f x_1 (x.ofLp x_1)) + I * (↑(Av k x) * (f k (x.ofLp k) * ∏ x_1, if x_1 = k then 1 else f x_1 (x.ofLp x_1)))
  rw [PP_ap, HD.eq (fun x => (D (b k) x).fun_add (((HR.Av k k).c.mul (D (a k)) x).const_mul I)) e1, e1, show Av k (ek k) = 0 by fin_cases k <;> simp [Av, ek]]
  push_cast; linear_combination (Av k x ^ 2 * f k (x k) * ∏ d, if d = k then 1 else f d (x d)) * Complex.I_sq

def bf (d g n : ℕ) (t : ℝ) : ℂ := (io d * t - gc d g) ^ n * E1 d (ga d g) (gb d g) (gk d g) t
def opf (d f o : ℕ) (t : ℝ) : ℂ := ∑ k ∈ range 5, oc d f o k * bf d (fg f) (fm f + k - 2) t
lemma sg_gc (d g) : (sg d : ℂ) * gc d g = gc d g := by unfold gc sg; /-> ⊢ ↑(if d = 1 then -1 else 1) * ↑(if d = 0 then gx g else 0) = ↑(if d = 0 then gx g else 0) -/ split_ifs <;> simp_all
lemma bf_d (d g n t) : HasDerivAt (bf d g n) (io d * (n * bf d g (n - 1) t + gq d g * bf d g n t + -2 * sg d * ga d g * bf d g (n + 1) t)) t := by
  have x := (hasDerivAt_id' t).ofReal_comp
  --> x : HasDerivAt (fun y => ↑y) (↑1) t
  refine ((((x.const_mul _).sub_const _).fun_pow n).fun_mul ((((x.fun_pow 2).const_mul _).fun_add ((x.const_mul _).const_mul _)).add_const _).cexp).congr_deriv ?_
  --> ⊢ ↑n * (io d * ↑t - ↑(gc d g)) ^ (n - 1) * (io d * ↑1) * Complex.exp (-↑(ga d g) * ↑t ^ 2 + ↑(gb d g) * (io d * ↑t) + ↑(gk d g)) + (io d * ↑t - ↑(gc d g)) ^ n * (Complex.exp (-↑(ga d g) * ↑t ^ 2 + ↑(gb d g) * (io d * ↑t) + ↑(gk d g)) * (-↑(ga d g) * (↑2 * ↑t ^ (2 - 1) * ↑1) + ↑(gb d g) * (io d * ↑1))) = io d * …
  simp only [bf, E1, pow_succ _ n]; generalize (io d * t - gc d g) ^ n = y; generalize Complex.exp _ = e
  --> y e : ℂ
  --> ⊢ … * e + y * (e * …) = io d * (↑n * ((io d * ↑t - ↑(gc d g)) ^ (n - 1) * e) + ↑(gq d g) * (y * e) + -2 * ↑(sg d) * ↑(ga d g) * (y * (io d * ↑t - ↑(gc d g)) * e))
  simp only [gb]; push_cast
  --> ⊢ … * (io d * 1) * e + y * (e * (-↑(ga d g) * (2 * ↑t ^ 1 * 1) + (2 * ↑(ga d g) * ↑(gc d g) + ↑(gq d g)) * (io d * 1))) = …
  linear_combination 2 * ga d g * y * e * (t * (sg d * io_sq d + sg_sq d) - io d * sg_gc d g)
lemma opf0 (d f) : opf d f 0 = bf d (fg f) (fm f) := by ext t; /-> t : ℝ  ⊢ opf d f 0 t = bf d (fg f) (fm f) t -/ simp [opf, oc, opc, sum_range_succ]
lemma opf1 (d f t) : opf d f 1 t = fm f * bf d (fg f) (fm f - 1) t + gq d (fg f) * bf d (fg f) (fm f) t + -2 * sg d * ga d (fg f) * bf d (fg f) (fm f + 1) t := by
  simp [opf, oc, opc, sum_range_succ]
lemma opf2 (d f t) : opf d f 2 t = io d * t * bf d (fg f) (fm f) t := by simp [opf, oc, opc, sum_range_succ, bf]; /-> ⊢ ↑(gc d (fg f)) * ((io d * ↑t - ↑(gc d (fg f))) ^ fm f * E1 d (ga d (fg f)) (↑(gb d (fg f))) (gk d (fg f)) t) + (io d * ↑t - ↑(gc d (fg f))) ^ (fm f + 1) * E1 d (ga d (fg f)) (↑(gb d (fg f))) (gk d (fg f)) t = io d * ↑t * ((io d * ↑t - ↑(gc d (fg f))) ^ fm f * E1 d (ga d (fg f)) (↑(gb d (fg f))) (gk d (fg f)) t) -/ ring
lemma opf3 (d f t) : HasDerivAt (fun t => io d * opf d f 1 t) ((if d = 2 then 0 else 0.4225 : ℝ) * t ^ 2 * bf d (fg f) (fm f) t - 2 * opf d f 3 t) t := by
  simp only [opf1]
  --> ⊢ HasDerivAt (fun t => io d * (↑(fm f) * bf d (fg f) (fm f - 1) t + ↑(gq d (fg f)) * bf d (fg f) (fm f) t + -2 * ↑(sg d) * ↑(ga d (fg f)) * bf d (fg f) (fm f + 1) t)) … t
  refine (((((bf_d ..).const_mul _).fun_add ((bf_d ..).const_mul _)).fun_add ((bf_d ..).const_mul _)).const_mul _).congr_deriv ?_
  simp only [opf, oc]; generalize (if d = 2 then 0 else 0.4225 : ℝ) = w
  --> w : ℝ  ⊢ (long)
  have a := io_sq d; have b := sg_sq d
  --> a : io d ^ 2 = ↑(sg d);  b : ↑(sg d) ^ 2 = 1  ⊢ (long)
  rcases fm f with _ | _ | n <;> simp [opc, sum_range_succ, bf, pow_succ] <;> (try generalize (io d * t - gc d (fg f)) ^ n = y) <;> grind
def prim (q a : ℕ) : Sw := pr3 fun d => bf d (fg (pf q a d)) (fm (pf q a d))
def Op (O : ℕ) (u : Sw) : Sw := if O = 0 then u else TT u
lemma Op0 (u) : Op 0 u = u := if_pos rfl
lemma Op1 (u) : Op 1 u = TT u := if_neg one_ne_zero
lemma good_bf {d g} (h : 0.001 < ga d g) (n) : Good (bf d g n) := good_E1 d h _ _ (by fun_prop)
lemma Op_prim (H : Facts) {q a O} (hq : q < 3) (ha : a < nP q) (hO : O < 2) (x) :
    Op O (prim q a) x = ∑ s ∈ range (1 + 4 * O), tw s * ∏ d : Fin 3, opf d (pf q a d) (top O s d) (x d) := by
  have g (d : Fin 3) := good_bf (H.ga _ (H.pf q hq a ha d d.2) d d.2) (fm (pf q a d))
  --> g : ∀ (d : Fin 3), Good (bf (↑d) (fg (pf q a ↑d)) (fm (pf q a ↑d)))
  interval_cases O
  --> hO : 0 < 2
  --> ⊢ (Op 0 (prim q a)) x = ∑ s ∈ range (1 + 4 * 0), ↑(tw s) * ∏ d, opf (↑d) (pf q a ↑d) (top 0 s ↑d) (x.ofLp d)
  · simp [Op, prim, pr3_ap g, top, tw, opf0]
  --> hO : 1 < 2
  --> ⊢ (Op 1 (prim q a)) x = ∑ s ∈ range (1 + 4 * 1), ↑(tw s) * ∏ d, opf (↑d) (pf q a ↑d) (top 1 s ↑d) (x.ofLp d)
  · simp only [Op, one_ne_zero, if_false, TT_ap, prim, TT_pr3 g (fun d t => (bf_d ..).congr_deriv (congrArg _ (opf1 ..).symm)) fun d t => opf3 d (pf q a d) t]
    simp [Fin.prod_univ_three, sum_range_succ, top, tw, opf0, opf2, io, Av0, Av1, Av2]; ring_nf; simp only [Complex.I_sq]; ring
def wr (d r : ℕ) (t : ℝ) : ℝ := ∑ u ∈ range (wn d r), wc d r u * gs (wa d r u) (wx d r u) t
lemma gs_E1 (d a c t) : (gs a (if d = 0 then c else 0) t : ℂ) = E1 d a (2 * a * (if d = 0 then c else 0) : ℝ) (-(a * (if d = 0 then c else 0) ^ 2)) t := by
  simp only [gs, E1, Complex.ofReal_exp]; congr 1; split_ifs with h <;> simp [h, io]; /-> h : d = 0  ⊢ -(↑a * (↑t - ↑c) ^ 2) = -(↑a * ↑t ^ 2) + 2 * ↑a * ↑c * ↑t + -(↑a * ↑c ^ 2) -/ ring
lemma wr_E1 (d r t) : (wr d r t : ℂ) = ∑ u ∈ range (wn d r), wc d r u * E1 d (wa d r u) (2 * wa d r u * wx d r u : ℝ) (-(wa d r u * wx d r u ^ 2)) t := by
  rw [wr, Complex.ofReal_sum]; sgo; rw [Complex.ofReal_mul]; /-> x✝ : x✝¹ ∈ range (wn d r)  ⊢ ↑(wc d r x✝¹) * ↑(gs (wa d r x✝¹) (wx d r x✝¹) t) = ↑(wc d r x✝¹) * E1 d (wa d r x✝¹) (↑(2 * wa d r x✝¹ * wx d r x✝¹)) (-(wa d r x✝¹ * wx d r x✝¹ ^ 2)) t -/ exact congrArg _ (gs_E1 ..)
lemma skip0 (a b : ℝ) [Decidable (a = 0)] : (if a = 0 then 0 else a * b) = a * b := by split_ifs with h <;> simp [h]
lemma Mo_eq (g h m e) : Mo g h m e = Mo0 g h m e := by unfold Mo; split_ifs with c; rw [Mo1, if_pos c.2.2.2.2.2.2, c.2.2.2.1, c.2.2.2.2.1, c.2.2.2.2.2.1]; /-> c : ¬(g < nG ∧ e < nE 0 ∧ m < mlim g h ∧ mg (mi g h + m) = g ∧ mh (mi g h + m) = h ∧ mm (mi g h + m) = m ∧ 0 < moz (mi g h + m) (eK e))  ⊢ Mo0 g h m e = Mo0 g h m e -/ rfl
lemma bf_cj (d g n t) : conj (bf d g n t) = sg d ^ n * (io d * t - gc d g) ^ n * E1 d (ga d g) (sg d * gb d g) (gk d g) t := by
  simp [bf, E1_cj, io_cj, ← mul_pow, mul_sub, sg_gc, mul_assoc]
lemma binom (y : ℂ) (c c' : ℝ) {n N} (h : n < N) : (y - c') ^ n = ∑ j ∈ range N, (ch n j * (c - c') ^ (n - j) : ℝ) * (y - c) ^ j := by
  rw [← sub_add_sub_cancel y c c', add_pow, ← sum_subset (range_mono h) fun j _ b => by simp [ch, Nat.choose_eq_zero_of_lt (by simpa using b : n < j)]]
  --> ⊢ ∑ m ∈ range (n + 1), (y - ↑c) ^ m * (↑c - ↑c') ^ (n - m) * ↑(n.choose m) = ∑ x ∈ range n.succ, ↑(ch n x * (c - c') ^ (n - x)) * (y - ↑c) ^ x
  unfold ch; push_cast; /-> ⊢ … = ∑ x ∈ range n.succ, ↑(n.choose x) * (↑c - ↑c') ^ (n - x) * (y - ↑c) ^ x -/ sum_perm
lemma hJJ (H : Facts) {f h i r d} (hf : f < nFall) (hh' : h < nFall) (hi' : i < nAll) (hr : r < nR 2) (hd : d < 3) (o p) :
    HI (fun t => gs (ua i) (ux d i) t * wr d r t * (conj (opf d f o t) * opf d h p t)) (JJ f o h p (wi d r i)) := by
  obtain ⟨u0, e1, e2, e3⟩ := H.wi i hi' r hr d hd
  --> u0 : 0 ≤ ua i;  e1 : eD (wi d r i) = d;  e2 : eR (wi d r i) = r
  --> e3 : eI (wi d r i) = i ∨ 0 < d ∧ ua (eI (wi d r i)) = ua i
  have e4 : ua (eI (wi d r i)) = ua i ∧ ux d (eI (wi d r i)) = ux d i := by rcases e3 with e | e; simp [e]; /-> e : 0 < d ∧ ua (eI (wi d r i)) = ua i -/ simp [e, ux, e.1.ne']
  have M (m) : HI (fun t => gs (ua i) (ux d i) t * wr d r t * ((io d * t - gc d (fg f)) ^ m *
      (E1 d (ga d (fg f)) (sg d * gb d (fg f)) (gk d (fg f)) t * E1 d (ga d (fg h)) (gb d (fg h)) (gk d (fg h)) t))) (Mo (fg f) (fg h) m (wi d r i)) := by
    simp only [Mo_eq, Mo0, e1, e2, e4, Complex.ofReal_sum, Complex.ofReal_mul]
    --> ⊢ HI … (∑ x ∈ range (wn d r), ↑(wc d r x) * ↑(gmom d m (gc d (fg f)) (ga d (fg f) + ga d (fg h) + ua i + wa d r x) (sg d * gb d (fg f) + gb d (fg h) + 2 * ua i * ux d i + 2 * wa d r x * wx d r x) (gk d (fg f) + gk d (fg h) - ua i * ux d i ^ 2 - wa d r x * wx d r x ^ 2)))
    refine (HI.sum _ fun u hu => (hgmom _ _ _ (by linarith [H.ga f hf d hd, H.ga h hh' d hd, H.wa r hr d hd u (mem_range.1 hu)]) _ _).mul _).to (fun t => ?_) rfl
    --> t : ℝ
    --> ⊢ ∑ i_1 ∈ range (wn d r), ↑(wc d r i_1) * ((io d * ↑t - ↑(gc d (fg f))) ^ m * E1 d (ga d (fg f) + ga d (fg h) + ua i + wa d r i_1) (↑(… + 2 * wa d r i_1 * wx d r i_1)) (… - wa d r i_1 * wx d r i_1 ^ 2) t) = ↑(gs (ua i) (ux d i) t) * ↑(wr d r t) * ((io d * ↑t - ↑(gc d (fg f))) ^ m * (E1 d (ga d (fg f)) (↑(sg d) * ↑(gb d (fg f))) (gk d (fg f)) t * E1 d (ga d (fg h)) (↑(gb d (fg h))) (gk d (fg h)) t))
    rw [wr_E1, mul_sum, sum_mul, show (gs (ua i) (ux d i) t : ℂ) = E1 d (ua i) (2 * ua i * ux d i : ℝ) (-(ua i * ux d i ^ 2)) t from gs_E1 ..]; sgo
    --> x✝ : x✝¹ ∈ range (wn d r)
    --> ⊢ ↑(wc d r x✝¹) * ((io d * ↑t - ↑(gc d (fg f))) ^ m * E1 d (ga d (fg f) + ga d (fg h) + ua i + wa d r x✝¹) (↑(… + 2 * wa d r x✝¹ * wx d r x✝¹)) (… - wa d r x✝¹ * wx d r x✝¹ ^ 2) t) = E1 d (ua i) (↑(2 * ua i * ux d i)) (-(ua i * ux d i ^ 2)) t * (↑(wc d r x✝¹) * E1 d (wa d r x✝¹) (↑(2 * wa d r x✝¹ * wx d r x✝¹)) (-(wa d r x✝¹ * wx d r x✝¹ ^ 2)) t) * …
    push_cast; simp only [sub_eq_add_neg (G := ℝ), ← E1_mul]; ring
  simp only [JJ, skip0, e1]; push_cast
  --> ⊢ HI … (∑ x ∈ range 5, ↑(oc d f o x) * (↑(sg d) ^ (fm f + x - 2) * ∑ x_1 ∈ range (fm h + 3), ↑(sc d h p (fg f) x_1) * ↑(Mo (fg f) (fg h) (fm f + x - 2 + x_1) (wi d r i))))
  refine (HI.sum _ fun k _ => ((HI.sum _ fun j _ => (M _).mul _).mul _).mul _).to (fun t => ?_) rfl
  --> t : ℝ
  --> ⊢ ∑ i_1 ∈ range 5, ↑(oc d f o i_1) * (↑(sg d) ^ (fm f + i_1 - 2) * ∑ i_2 ∈ range (fm h + 3), ↑(sc d h p (fg f) i_2) * (… * ((io d * ↑t - ↑(gc d (fg f))) ^ (fm f + i_1 - 2 + i_2) * (E1 d (ga d (fg f)) (↑(sg d) * ↑(gb d (fg f))) (gk d (fg f)) t * E1 d (ga d (fg h)) (↑(gb d (fg h))) (gk d (fg h)) t)))) = ↑(gs (ua i) (ux d i) t) * ↑(wr d r t) * …
  have : opf d h p t = ∑ j ∈ range (fm h + 3), sc d h p (fg f) j * (io d * t - gc d (fg f)) ^ j * E1 d (ga d (fg h)) (gb d (fg h)) (gk d (fg h)) t := by
    rw [opf, rcongr fun k hk => by rw [bf, binom _ (gc d (fg f)) _ (show fm h + k - 2 < fm h + 3 by omega)]]
    --> ⊢ ∑ i ∈ range 5, ↑(oc d h p i) * ((∑ j ∈ range (fm h + 3), ↑(ch (fm h + i - 2) j * (gc d (fg f) - gc d (fg h)) ^ (fm h + i - 2 - j)) * (io d * ↑t - ↑(gc d (fg f))) ^ j) * …) = ∑ j ∈ range (fm h + 3), ↑(sc d h p (fg f) j) * (io d * ↑t - ↑(gc d (fg f))) ^ j * E1 d (ga d (fg h)) (↑(gb d (fg h))) (gk d (fg h)) t
    simp only [sc_eq, sc_f]; push_cast; /-> ⊢ ∑ x ∈ range 5, ↑(oc d h p x) * ((∑ x_1 ∈ range (fm h + 3), ↑(ch (fm h + x - 2) x_1) * (↑(gc d (fg f)) - ↑(gc d (fg h))) ^ (fm h + x - 2 - x_1) * (io d * ↑t - ↑(gc d (fg f))) ^ x_1) * …) = ∑ x ∈ range (fm h + 3), (∑ x_1 ∈ range 5, ↑(oc d h p x_1) * (↑(ch (fm h + x_1 - 2) x) * (↑(gc d (fg f)) - ↑(gc d (fg h))) ^ (fm h + x_1 - 2 - x))) * (io d * ↑t - ↑(gc d (fg f))) ^ x * … -/ sring
  rw [this]; simp only [opf, map_sum, map_mul, Complex.conj_ofReal, bf_cj, pow_add]; sring
def Gu (i : ℕ) : Space → ℝ := GA (fun _ => ua i) fun d => ux d i
def Wf (k : ℕ) (x : Space) : ℝ := ∑ r ∈ range (nR k), wt k r * ∏ d : Fin 3, wr d r (x d)
lemma GA_gs (a c x) : GA a c x = ∏ d, gs (a d) (c d) (x d) := by simp [GA, gs, ← Real.exp_sum]
lemma nR_le (H : Facts) {k} (h : k < 3) : nR k ≤ nR 2 := by have := H.sz; have := H.w0.1; /-> this✝ : 0 < nR 2 ∧ nR 1 ≤ nR 2 ∧ nS ≤ nU ∧ nU ≤ nV ∧ nV ≤ nAll ∧ i1 < nAll ∧ ua i1 = 0 ∧ nRs ≤ nU;  this : nR 0 = 1 -/ interval_cases k <;> omega
lemma tg_Gu (H : Facts) {i} (h : i < nAll) : TG (Gu i) := GA_tg (fun _ => (H.wi i h 0 H.sz.1 0 three_pos).1) _
lemma tg_Wf (H : Facts) {k} (h : k < 3) : TG (Wf k) := .sum fun r hr => .mul (.const _) <| by
  --> ⊢ TG fun x => ∏ d, wr (↑d) r (x.ofLp d)
  have t (d : Fin 3) : TG fun x : Space => wr d r (x d) := .sum fun u hu => .mul (.const _) (tg_rexp (by fun_prop) fun x =>
    neg_nonpos.2 (mul_nonneg (H.wa r ((mem_range.1 hr).trans_le (nR_le H h)) d d.2 u (mem_range.1 hu)) (sq_nonneg _)))
  simp only [Fin.prod_univ_three]; /-> ⊢ TG fun x => wr (↑0) r (x.ofLp 0) * wr (↑1) r (x.ofLp 1) * wr (↑2) r (x.ofLp 2) -/ exact ((t 0).mul (t 1)).mul (t 2)
lemma Wf0 (H : Facts) : Wf 0 = one := by ext x; /-> x : Space  ⊢ Wf 0 x = one x -/ simp [Wf, wr, Fin.prod_univ_three, wn, wc, wa, gs, H.w0, one]
lemma Gu1 (H : Facts) (x) : Gu i1 x = 1 := by simp [Gu, GA, H.sz]
lemma hPG (H : Facts) {k i O P q a b} (hk : k < 3) (hi' : i < nAll) (hO : O < 2) (hP : P < 2) (hq : q < 3) (ha : a < nP q) (hb : b < nP q) :
    wip (fun x => Gu i x * Wf k x) (Op O (prim q a)) (Op P (prim q b)) = PG k i O P q a b := by
  refine ((HI.sum (range (nR k)) fun r hr => (HI.sum (range (1 + 4 * O)) fun s _ => (HI.sum (range (1 + 4 * P)) fun t _ => (HI.p3 fun d =>
    hJJ H (H.pf q hq a ha d d.2) (H.pf q hq b hb d d.2) hi' ((mem_range.1 hr).trans_le (nR_le H hk)) d.2 (top O s d) (top P t d)).mul (tw t : ℂ)).mul (tw s : ℂ)).mul (wt k r : ℂ)).to
    (fun x => ?_) ?_).2
  --> x : Space
  --> ⊢ ∑ i_1 ∈ range (nR k), ↑(wt k i_1) * ∑ i_2 ∈ range (1 + 4 * O), ↑(tw i_2) * ∑ i_3 ∈ range (1 + 4 * P), ↑(tw i_3) * ∏ d, ↑(gs (ua i) (ux (↑d) i) (x.ofLp d)) * ↑(wr (↑d) i_1 (x.ofLp d)) * ((starRingEnd ℂ) (opf (↑d) (pf q a ↑d) (top O i_2 ↑d) (x.ofLp d)) * opf (↑d) (pf q b ↑d) (top P i_3 ↑d) (x.ofLp d)) = ↑((fun x => Gu i x * Wf k x) x) * ((starRingEnd ℂ) ((Op O (prim q a)) x) * (Op P (prim q b)) x)
  · simp only [Op_prim H hq ha hO, Op_prim H hq hb hP, Gu, GA_gs, Wf, map_sum, map_mul, map_prod, Complex.conj_ofReal, prod_mul_distrib]; push_cast; sring
  --> ⊢ ∑ i_1 ∈ range (nR k), ↑(wt k i_1) * ∑ i_2 ∈ range (1 + 4 * O), ↑(tw i_2) * ∑ i_3 ∈ range (1 + 4 * P), ↑(tw i_3) * ∏ d, ↑(JJ (pf q a ↑d) (top O i_2 ↑d) (pf q b ↑d) (top P i_3 ↑d) (wi (↑d) i_1 i)) = ↑(PG k i O P q a b)
  · simp only [PG, J2_eq, J2_f, Fin.prod_univ_three]; push_cast; rfl
lemma PG0_eq (k i q a b) : PG0 k i q a b = PG k i 0 0 q a b := by
  unfold PG0 PG; sgo; congr 1; split_ifs with c; swap; rfl
  --> x✝ : x✝¹ ∈ range (nR k)
  --> c : 0 < jz (pf q a 0) (pf q b 0) (eK (wi 0 x✝¹ i)) ∧ 0 < jz (pf q a 1) (pf q b 1) (eK (wi 1 x✝¹ i)) ∧ 0 < jz (pf q a 2) (pf q b 2) (eK (wi 2 x✝¹ i))
  --> ⊢ J0 (pf q a 0) (pf q b 0) (wi 0 x✝¹ i) * J0 (pf q a 1) (pf q b 1) (wi 1 x✝¹ i) * J0 (pf q a 2) (pf q b 2) (wi 2 x✝¹ i) = ∑ s ∈ range (1 + 4 * 0), tw s * ∑ t ∈ range (1 + 4 * 0), tw t * (J2 (pf q a 0) (top 0 s 0) (pf q b 0) (top 0 t 0) (wi 0 x✝¹ i) * J2 (pf q a 1) (top 0 s 1) (pf q b 1) (top 0 t 1) (wi 1 x✝¹ i) * J2 (pf q a 2) (top 0 s 2) (pf q b 2) (top 0 t 2) (wi 2 x✝¹ i))
  simp [J2_eq, J2_f, J0, top, tw, c.1, c.2.1, c.2.2]
lemma PG1_eq (k i q a b) : PG1 k i q a b = PG k i 0 1 q a b := by
  unfold PG1 PG; sgo; congr 1; split_ifs with c; swap; rfl
  --> x✝ : x✝¹ ∈ range (nR k)
  --> c : 0 < jz (pf q a 0) (pf q b 0) (eK (wi 0 x✝¹ i)) ∧ 0 < jz (pf q a 1) (pf q b 1) (eK (wi 1 x✝¹ i)) ∧ 0 < jz (pf q a 2) (pf q b 2) (eK (wi 2 x✝¹ i))
  --> ⊢ (long)
  simp [J2_eq, J2_f, J1, top, tw, sum_range_succ, c.1, c.2.1, c.2.2]; ring
def lc (n : ℕ) (c : ℕ → ℝ) (f : ℕ → Sw) : Sw := ∑ i ∈ range n, (c i : ℂ) • f i
lemma sw_sum {ι} (s : Finset ι) (f : ι → Sw) (x) : (∑ i ∈ s, f i) x = ∑ i ∈ s, f i x := by simp
lemma lc_ap (n c f x) : lc n c f x = ∑ i ∈ range n, c i * f i x := by simp [lc]
section
variable {w : Space → ℝ}
lemma wip_cj (f g) : conj (wip w f g) = wip w g f := by simp [wip, ← integral_conj, mul_comm]
lemma wip_sw {f g} {r : ℝ} (h : wip w f g = r) : wip w g f = r := by rw [← wip_cj, h, Complex.conj_ofReal]
lemma wip_sr (t : TG w) (n) (c : ℕ → ℂ) (f : ℕ → Sw) (g) : wip w g (∑ i ∈ range n, c i • f i) = ∑ i ∈ range n, c i * wip w g (f i) :=
  ((HI.sum _ fun i _ => (hip t g (f i)).mul (c i)).to (fun x => by simp only [sw_sum, smul_apply, smul_eq_mul]; sring) rfl).2
lemma wip_sl (t : TG w) (n) (c : ℕ → ℂ) (f : ℕ → Sw) (g) : wip w (∑ i ∈ range n, c i • f i) g = ∑ i ∈ range n, conj (c i) * wip w (f i) g := by
  rw [← wip_cj, wip_sr t]; /-> ⊢ (starRingEnd ℂ) (∑ i ∈ range n, c i * wip w g (f i)) = ∑ i ∈ range n, (starRingEnd ℂ) (c i) * wip w (f i) g -/ simp only [map_sum, map_mul, wip_cj]
lemma lc_r (t : TG w) {n c f g} {r : ℕ → ℝ} (h : ∀ i < n, wip w g (f i) = r i) : wip w g (lc n c f) = (∑ i ∈ range n, c i * r i : ℝ) := by
  rw [lc, wip_sr t]; push_cast; /-> ⊢ ∑ i ∈ range n, ↑(c i) * wip w g (f i) = ∑ x ∈ range n, ↑(c x) * ↑(r x) -/ exact rcongr fun i a => by rw [h i a]
lemma lc_l (t : TG w) {n c f g} {r : ℕ → ℝ} (h : ∀ i < n, wip w (f i) g = r i) : wip w (lc n c f) g = (∑ i ∈ range n, c i * r i : ℝ) :=
  wip_sw (lc_r t fun i a => wip_sw (h i a))
end
def Us (n : ℕ) (c : ℕ → ℝ) (x : Space) : ℝ := ∑ i ∈ range n, c i * Gu i x
lemma tg_Us (H : Facts) {n} (h : n ≤ nAll) (c) : TG (Us n c) := .sum fun i a => .mul (.const _) (tg_Gu H ((mem_range.1 a).trans_le h))
lemma hUs (H : Facts) {n k P q a b} (h : n ≤ nAll) (c) (hk : k < 3) (hP : P < 2) (hq : q < 3) (ha : a < nP q) (hb : b < nP q) :
    wip (fun x => Us n c x * Wf k x) (prim q a) (Op P (prim q b)) = (∑ i ∈ range n, c i * PG k i 0 P q a b : ℝ) := by
  refine ((HI.sum (range n) fun i l => (hip (w := fun x => Gu i x * Wf k x) ((tg_Gu H ((mem_range.1 l).trans_le h)).mul (tg_Wf H hk)) (prim q a) (Op P (prim q b))).mul (c i : ℂ)).to
    (fun x => by unfold Us; push_cast; sring) ?_).2
  --> ⊢ ∑ i ∈ range n, ↑(c i) * wip (fun x => Gu i x * Wf k x) (prim q a) (Op P (prim q b)) = …
  push_cast; refine rcongr fun i l => ?_; /-> i : ℕ;  l : i < n  ⊢ ↑(c i) * wip (fun x => Gu i x * Wf k x) (prim q a) (Op P (prim q b)) = ↑(c i) * ↑(PG k i 0 P q a b) -/ rw [← hPG H hk (l.trans_le h) two_pos hP hq ha hb, Op0]
lemma hPW (H : Facts) {k O P q a b} (hk : k < 3) (hO : O < 2) (hP : P < 2) (hq : q < 3) (ha : a < nP q) (hb : b < nP q) :
    wip (Wf k) (Op O (prim q a)) (Op P (prim q b)) = PG k i1 O P q a b := by simpa [Gu1 H] using hPG H hk H.sz.2.2.2.2.2.1 hO hP hq ha hb
def sph (a : ℕ) (g : ℕ → ℕ) : Sw := lc (hn a) (hc a) fun j => pr3 fun d => bf d (g d) (mp (hm a j) d)
def chi (q n : ℕ) : Sw := sph (ba q n) (bg q n)
lemma Op_lc (O n c f) : Op O (lc n c f) = lc n c fun i => Op O (f i) := by unfold Op; split_ifs; rfl; /-> h✝ : ¬O = 0  ⊢ TT (lc n c f) = lc n c fun i => TT (f i) -/ simp only [lc, map_sum, map_smul]
lemma chi_eq (H : Facts) {q n} (hq : q < 2) (h : n < nB q) (O) : Op O (chi q n) = lc (hn (ba q n)) (hc (ba q n)) fun j => Op O (prim q (cp q n j)) := by
  rw [← Op_lc]; refine congrArg (Op O) ?_; unfold chi sph lc; refine rcongr fun j l => ?_
  --> j : ℕ;  l : j < hn (ba q n)
  --> ⊢ ↑(hc (ba q n) j) • (fun j => pr3 fun d => bf (↑d) (bg q n ↑d) (mp (hm (ba q n) j) ↑d)) j = ↑(hc (ba q n) j) • (fun j => prim q (cp q n j)) j
  simp only [prim, fun d : Fin 3 => (H.cp q hq n h j l).2.2 d d.2]
lemma hCM (H : Facts) {w} (t : TG w) {q a b} (hq : q < 2) (ha : a < nB q) (hb : b < nB q) (c O P)
    (h : ∀ a < nP q, ∀ b < nP q, wip w (Op O (prim q a)) (Op P (prim q b)) = PM_f c q a b) : wip w (Op O (chi q a)) (Op P (chi q b)) = CM c q a b := by
  rw [chi_eq H hq ha, chi_eq H hq hb, CM_eq]; simp only [CM_f, PM_eq]
  --> ⊢ wip w (lc (hn (ba q a)) (hc (ba q a)) fun j => Op O (prim q (cp q a j))) (lc (hn (ba q b)) (hc (ba q b)) fun j => Op P (prim q (cp q b j))) = ↑(∑ x ∈ range (hn (ba q a)), hc (ba q a) x * ∑ x_1 ∈ range (hn (ba q b)), hc (ba q b) x_1 * PM_f c q (cp q a x) (cp q b x_1))
  exact lc_l t fun i l => lc_r t fun j m => h _ (H.cp q hq a ha i l).1 _ (H.cp q hq b hb j m).1
end

end PartGau

section PartGrid
open MeasureTheory Finset Numerics
noncomputable section
lemma cell_ex (g : ℕ → ℝ) (n : ℕ) {t} (h : g 0 ≤ t) : ∃ i ≤ n, g i ≤ t ∧ (i < n → t < g (i + 1)) := by
  induction n with
  | zero => exact ⟨0, le_rfl, h, by simp⟩
  | succ n ih =>
    obtain ⟨i, a, b, c⟩ := ih
    rcases le_or_gt (g (n + 1)) t with l | l
    · exact ⟨_, le_rfl, l, by simp⟩
    · exact ⟨i, by omega, b, fun _ => a.lt_or_eq.elim c (· ▸ l)⟩
lemma seg_ex {a b t : ℝ} (h : a ≤ t) (l : t ≤ b) : ∃ θ : ℝ, (0 ≤ θ ∧ θ ≤ 1) ∧ t = (1 - θ) * a + θ * b := by
  obtain ⟨u, v, p, q, r, e⟩ := Icc_subset_segment (𝕜 := ℝ) ⟨h, l⟩
  exact ⟨v, ⟨q, by linarith⟩, by rw [← e, ← r]; simp⟩
section
variable {θ : ℝ} (h : 0 ≤ θ ∧ θ ≤ 1)
include h
lemma cv_le {a b c d : ℝ} (p : a ≤ c) (q : b ≤ d) : (1 - θ) * a + θ * b ≤ (1 - θ) * c + θ * d :=
  add_le_add (mul_le_mul_of_nonneg_left p (by linarith)) (mul_le_mul_of_nonneg_left q h.1)
lemma cv_pos {a b : ℝ} (p : 0 < a) (q : 0 < b) : 0 < (1 - θ) * a + θ * b := by linarith [cv_le h (min_le_left a b) (min_le_right a b), lt_min p q]
end
lemma inv_tan {M L : ℝ} (m : 0 < M) (l : 0 < L) : 2 * (1 / M) - (1 / M) ^ 2 * L ≤ 1 / L := by field_simp; /-> ⊢ L * (2 * M - L) ≤ M ^ 2 -/ linarith [sq_nonneg (M - L)]
lemma inv_tan' {M L : ℝ} (m : 0 < M) (l : L ≤ M) : (1 / M) ^ 2 * L ≤ 1 / M := by field_simp; /-> ⊢ L ≤ M -/ exact l
lemma sqrt_tan {t u : ℝ} (a : 0 < t) (b : 0 < u) : (3 - t / u) / (2 * √u) ≤ 1 / √t := by
  nth_rw 1 [← Real.sq_sqrt a.le, ← Real.sq_sqrt b.le]
  have p := Real.sqrt_pos.2 a; have q := Real.sqrt_pos.2 b
  generalize √t = x at *; generalize √u = y at *
  field_simp; linarith [show 0 ≤ (x - y) ^ 2 * (x + 2 * y) by positivity]
lemma exp3 {x : ℝ} (h : 0 ≤ x) : |Real.exp (-x) - (1 - x + x ^ 2 / 2)| ≤ x ^ 3 / 2 := by
  rcases le_total x 1 with l | l
  --> l : x ≤ 1
  · have := Real.exp_bound (x := -x) (by rwa [abs_neg, abs_of_nonneg h]) (n := 3) (by simp)
    --> this : |Real.exp (-x) - ∑ m ∈ range 3, (-x) ^ m / ↑m.factorial| ≤ |(-x)| ^ 3 * (↑(Nat.succ 3) / (↑(Nat.factorial 3) * ↑3))
    norm_num [sum_range_succ, abs_of_nonneg h, Nat.factorial] at this
    --> this : |Real.exp (-x) - (1 + -x + x ^ 2 / 2)| ≤ x ^ 3 * (2 / 9)
    have a := abs_le.1 this; /-> a : -(x ^ 3 * (2 / 9)) ≤ Real.exp (-x) - (1 + -x + x ^ 2 / 2) ∧ Real.exp (-x) - (1 + -x + x ^ 2 / 2) ≤ x ^ 3 * (2 / 9) -/ refine abs_le.2 ⟨?_, ?_⟩ <;> linarith [pow_nonneg h 3]
  --> l : 1 ≤ x
  · have := Real.exp_pos (-x); have : Real.exp (-x) ≤ 1 := by simpa
    rw [abs_le]; /-> ⊢ -(x ^ 3 / 2) ≤ Real.exp (-x) - (1 - x + x ^ 2 / 2) ∧ Real.exp (-x) - (1 - x + x ^ 2 / 2) ≤ x ^ 3 / 2 -/ constructor <;> nlinarith [mul_nonneg (sq_nonneg x) (sub_nonneg.2 l), sq_nonneg (x - 1)]
def RF (z b : ℕ) (s : ℝ) : ℝ := ∑ j ∈ range (zn z b), zc z b j * Real.exp (-(za z b j * s))
lemma rad (H : Facts) {z} (hz' : z < 11 + nA) {s : ℝ} (h : 0 ≤ s) : ∃ i < rn z + 1, ∃ θ : ℝ, (0 ≤ θ ∧ θ ≤ 1) ∧ rs z i ≤ s ∧
    (i < rn z → s < rs z (i + 1) ∧ s = (1 - θ) * rs z i + θ * rs z (i + 1)) ∧
    ∀ b < 2, (1 - θ) * rL z b i 0 + θ * rL z b i 1 ≤ RF z b s ∧ RF z b s ≤ (1 - θ) * rH z b i 0 + θ * rH z b i 1 := by
  obtain ⟨i, a, l, u⟩ := cell_ex (rs z) (rn z) (t := s) (by simpa [rs])
  --> i : ℕ;  a : i ≤ rn z;  l : rs z i ≤ s;  u : i < rn z → s < rs z (i + 1)
  have F (b i) : rF z b i = RF z b (rs z i) := by simp only [rF_eq, rF_f, skip0, RF]
  refine ⟨i, by omega, ?_⟩
  --> ⊢ ∃ θ, (0 ≤ θ ∧ θ ≤ 1) ∧ rs z i ≤ s ∧ (i < rn z → s < rs z (i + 1) ∧ s = (1 - θ) * rs z i + θ * rs z (i + 1)) ∧ ∀ b < 2, (1 - θ) * rL z b i 0 + θ * rL z b i 1 ≤ RF z b s ∧ RF z b s ≤ (1 - θ) * rH z b i 0 + θ * rH z b i 1
  rcases a.lt_or_eq with a | rfl
  --> a : i < rn z
  · obtain ⟨θ, t, e⟩ := seg_ex l (u a).le
    --> θ : ℝ;  t : 0 ≤ θ ∧ θ ≤ 1;  e : s = (1 - θ) * rs z i + θ * rs z (i + 1)
    refine ⟨θ, t, l, fun _ => ⟨u a, e⟩, fun b hb => ?_⟩
    --> b : ℕ;  hb : b < 2
    obtain ⟨d, d0, hd⟩ : ∃ d, 0 ≤ d ∧ rs z (i + 1) = rs z i + d := ⟨_, sub_nonneg.2 (l.trans (u a).le), by ring⟩
    simp only [rL, rH, F, rE_eq, rE_f, if_pos a, skip0, add_zero, min_eq_left a.le, min_eq_left (show i + 1 ≤ _ from a), hd, add_sub_cancel_left]
    have k : |RF z b s - (1 - θ) * RF z b (rs z i) - θ * RF z b (rs z i + d) + θ * (1 - θ) * d ^ 2 / 2 * ∑ j ∈ range (zn z b), zc z b j * (za z b j ^ 2 * Real.exp (-(za z b j * rs z i)))| ≤
        d ^ 3 * ∑ j ∈ range (zn z b), |zc z b j| * (za z b j ^ 3 * Real.exp (-(za z b j * rs z i))) := by
      simp only [RF, mul_sum, ← sum_sub_distrib, ← sum_add_distrib]; refine (abs_sum_le_sum_abs ..).trans (rle fun j hj => ?_)
      --> j : ℕ;  hj : j < zn z b
      --> ⊢ |zc z b j * Real.exp (-(za z b j * s)) - (1 - θ) * (zc z b j * Real.exp (-(za z b j * rs z i))) - θ * (zc z b j * Real.exp (-(za z b j * (rs z i + d)))) + θ * (1 - θ) * d ^ 2 / 2 * (zc z b j * …)| ≤ d ^ 3 * (|zc z b j| * …)
      have p := H.za z hz' b hb j hj; generalize za z b j = a at p
      --> a : ℝ;  p : 0 ≤ a
      --> ⊢ |zc z b j * Real.exp (-(a * s)) - (1 - θ) * (zc z b j * Real.exp (-(a * rs z i))) - θ * (zc z b j * Real.exp (-(a * (rs z i + d)))) + θ * (1 - θ) * d ^ 2 / 2 * (zc z b j * (a ^ 2 * Real.exp (-(a * rs z i))))| ≤ d ^ 3 * (|zc z b j| * (a ^ 3 * Real.exp (-(a * rs z i))))
      have x := mul_nonneg p d0
      --> x : 0 ≤ a * d
      have A := abs_le.1 (exp3 x); have B := abs_le.1 (exp3 (mul_nonneg t.1 x))
      --> A : -((a * d) ^ 3 / 2) ≤ Real.exp (-(a * d)) - (1 - a * d + (a * d) ^ 2 / 2) ∧ Real.exp (-(a * d)) - (1 - a * d + (a * d) ^ 2 / 2) ≤ (a * d) ^ 3 / 2
      --> B : -((θ * (a * d)) ^ 3 / 2) ≤ Real.exp (-(θ * (a * d))) - (1 - θ * (a * d) + (θ * (a * d)) ^ 2 / 2) ∧ Real.exp (-(θ * (a * d))) - (1 - θ * (a * d) + (θ * (a * d)) ^ 2 / 2) ≤ (θ * (a * d)) ^ 3 / 2
      have C : (θ * (a * d)) ^ 3 ≤ (a * d) ^ 3 := pow_le_pow_left₀ (mul_nonneg t.1 x) (mul_le_of_le_one_left x t.2) 3
      have : |Real.exp (-(θ * (a * d))) - (1 - θ) - θ * Real.exp (-(a * d)) + θ * (1 - θ) * (a * d) ^ 2 / 2| ≤ (a * d) ^ 3 := by
        have := pow_nonneg x 3
        --> this : 0 ≤ (a * d) ^ 3
        rw [abs_le]; /-> ⊢ -(a * d) ^ 3 ≤ … ∧ Real.exp (-(θ * (a * d))) - (1 - θ) - θ * Real.exp (-(a * d)) + θ * (1 - θ) * (a * d) ^ 2 / 2 ≤ (a * d) ^ 3 -/ constructor <;> linarith [cv_le t (show -((a * d) ^ 3 / 2) ≤ 0 by linarith) A.1, cv_le t (show 0 ≤ (a * d) ^ 3 / 2 by linarith) A.2]
      have := mul_le_mul_of_nonneg_left this (abs_nonneg (zc z b j * Real.exp (-(a * rs z i))))
      --> this : |zc z b j * Real.exp (-(a * rs z i))| * … ≤ |zc z b j * Real.exp (-(a * rs z i))| * (a * d) ^ 3
      rw [← abs_mul, abs_mul (zc ..), Real.abs_exp] at this
      --> this : |zc z b j * Real.exp (-(a * rs z i)) * (… + θ * (1 - θ) * (a * d) ^ 2 / 2)| ≤ |zc z b j| * Real.exp (-(a * rs z i)) * (a * d) ^ 3
      rw [show -(a * s) = -(a * rs z i) + -(θ * (a * d)) by rw [e, hd]; ring, mul_add a, neg_add, Real.exp_add, Real.exp_add]
      --> ⊢ |zc z b j * (Real.exp (-(a * rs z i)) * Real.exp (-(θ * (a * d)))) - … - θ * (zc z b j * (Real.exp (-(a * rs z i)) * Real.exp (-(a * d)))) + …| ≤ …
      exact (le_of_eq (congrArg _ (by ring))).trans (this.trans_eq (by ring))
    generalize ∑ j ∈ range (zn z b), zc z b j * (za z b j ^ 2 * Real.exp (-(za z b j * rs z i))) = Y at k
    --> Y : ℝ;  k : |… + θ * (1 - θ) * d ^ 2 / 2 * Y| ≤ …  ⊢ (long)
    have y : |θ * (1 - θ) * d ^ 2 / 2 * Y| ≤ d ^ 2 / 8 * |Y| := by
      have := t.1; have := sub_nonneg.2 t.2
      --> this✝ : 0 ≤ θ;  this : 0 ≤ 1 - θ
      rw [abs_mul, abs_of_nonneg (by positivity)]; /-> ⊢ θ * (1 - θ) * d ^ 2 / 2 * |Y| ≤ d ^ 2 / 8 * |Y| -/ exact mul_le_mul_of_nonneg_right (by linarith [sq_nonneg (d * (θ - 1 / 2))]) (abs_nonneg _)
    rw [abs_le] at k y; /-> k : -(d ^ 3 * …) ≤ RF z b s - (1 - θ) * RF z b (rs z i) - θ * RF z b (rs z i + d) + θ * (1 - θ) * d ^ 2 / 2 * Y ∧ RF z b s - (1 - θ) * RF z b (rs z i) - θ * RF z b (rs z i + d) + θ * (1 - θ) * d ^ 2 / 2 * Y ≤ d ^ 3 * ∑ j ∈ range (zn z b), |zc z b j| * (za z b j ^ 3 * Real.exp (-(za z b j * rs z i)));  y : -(d ^ 2 / 8 * |Y|) ≤ θ * (1 - θ) * d ^ 2 / 2 * Y ∧ θ * (1 - θ) * d ^ 2 / 2 * Y ≤ d ^ 2 / 8 * |Y|  ⊢ (long) -/ constructor <;> linarith only [k, y]
  --> a : rn z ≤ rn z;  l : rs z (rn z) ≤ s;  u : rn z < rn z → s < rs z (rn z + 1)
  --> ⊢ ∃ θ, (0 ≤ θ ∧ θ ≤ 1) ∧ rs z (rn z) ≤ s ∧ (rn z < rn z → s < rs z (rn z + 1) ∧ s = (1 - θ) * rs z (rn z) + θ * rs z (rn z + 1)) ∧ ∀ b < 2, (1 - θ) * rL z b (rn z) 0 + θ * rL z b (rn z) 1 ≤ RF z b s ∧ RF z b s ≤ (1 - θ) * rH z b (rn z) 0 + θ * rH z b (rn z) 1
  · refine ⟨0, by simp, l, by simp, fun b hb => ?_⟩
    --> b : ℕ;  hb : b < 2
    --> ⊢ (1 - 0) * rL z b (rn z) 0 + 0 * rL z b (rn z) 1 ≤ RF z b s ∧ RF z b s ≤ (1 - 0) * rH z b (rn z) 0 + 0 * rH z b (rn z) 1
    have k : |RF z b s - RF z b (rs z (rn z))| ≤ rE z b (rn z) := by
      simp only [RF, ← sum_sub_distrib, rE_eq, rE_f, lt_irrefl, if_false, ← mul_sub]; refine (abs_sum_le_sum_abs ..).trans (rle fun j hj => ?_)
      --> j : ℕ;  hj : j < zn z b
      --> ⊢ |zc z b j * (Real.exp (-(za z b j * s)) - Real.exp (-(za z b j * rs z (rn z))))| ≤ |zc z b j| * if za z b j = 0 then 0 else Real.exp (-(za z b j * rs z (rn z)))
      have p := H.za z hz' b hb j hj
      --> p : 0 ≤ za z b j
      rw [abs_mul]; gcongr; split_ifs with e; /-> e : za z b j = 0  ⊢ |Real.exp (-(za z b j * s)) - Real.exp (-(za z b j * rs z (rn z)))| ≤ 0 -/ simp [e]
      --> e : ¬za z b j = 0
      --> ⊢ |Real.exp (-(za z b j * s)) - Real.exp (-(za z b j * rs z (rn z)))| ≤ Real.exp (-(za z b j * rs z (rn z)))
      rw [abs_of_nonpos (sub_nonpos.2 (by gcongr))]; /-> ⊢ -(Real.exp (-(za z b j * s)) - Real.exp (-(za z b j * rs z (rn z)))) ≤ Real.exp (-(za z b j * rs z (rn z))) -/ linarith [Real.exp_pos (-(za z b j * s))]
    simp only [rL, rH, F, min_eq_right (Nat.le_add_right ..)]; rw [abs_le] at k; /-> k : -rE z b (rn z) ≤ RF z b s - RF z b (rs z (rn z)) ∧ RF z b s - RF z b (rs z (rn z)) ≤ rE z b (rn z)  ⊢ (1 - 0) * (RF z b (rs z (rn z)) - rE z b (rn z)) + 0 * (RF z b (rs z (rn z)) - rE z b (rn z)) ≤ RF z b s ∧ RF z b s ≤ (1 - 0) * (RF z b (rs z (rn z)) + rE z b (rn z)) + 0 * (RF z b (rs z (rn z)) + rE z b (rn z)) -/ constructor <;> linarith only [k]
lemma rmaj (H : Facts) {z} (h : z < 4) {r : ℝ} (p : 0 < r) : 1 / r ≤ RF z 0 (r ^ 2) + rep z * (r ^ 2)⁻¹ := by
  obtain ⟨i, a, θ, t, l, u, b⟩ := rad H (z := z) (by omega) (sq_nonneg r)
  --> i : ℕ;  a : i < rn z + 1;  θ : ℝ;  t : 0 ≤ θ ∧ θ ≤ 1;  l : rs z i ≤ r ^ 2
  --> u : i < rn z → r ^ 2 < rs z (i + 1) ∧ r ^ 2 = (1 - θ) * rs z i + θ * rs z (i + 1)
  --> b : ∀ b < 2, (1 - θ) * rL z b i 0 + θ * rL z b i 1 ≤ RF z b (r ^ 2) ∧ RF z b (r ^ 2) ≤ (1 - θ) * rH z b i 0 + θ * rH z b i 1
  have b := (b 0 two_pos).1
  --> b : (1 - θ) * rL z 0 i 0 + θ * rL z 0 i 1 ≤ RF z 0 (r ^ 2)
  obtain ⟨e, ⟨a, x, y, w⟩ | ⟨x, y⟩⟩ := H.maj z h i a
  --> e : 0 < rep z;  a : i < rn z;  x : 0 ≤ rL z 0 i 0;  y : 0 ≤ rL z 0 i 1;  w : rs z (i + 1) ≤ rep z ^ 2
  · have : r ≤ rep z := (sq_le_sq₀ p.le e.le).1 ((u a).1.le.trans w)
    linarith [cv_le t x y, show 1 / r ≤ rep z * (r ^ 2)⁻¹ by field_simp; /-> ⊢ r ≤ rep z -/ exact this]
  --> e : 0 < rep z;  x : 0 < rs z i
  --> y : ∀ c < 2, 1 / √(rs z (min (i + c) (rn z))) ≤ rL z 0 i c + if i < rn z then rep z / rs z (i + 1) else 0
  have y := cv_le t (y 0 two_pos) (y 1 one_lt_two)
  --> y : (1 - θ) * (1 / √(rs z (min (i + 0) (rn z)))) + θ * (1 / √(rs z (min (i + 1) (rn z)))) ≤ (1 - θ) * (rL z 0 i 0 + …) + θ * (rL z 0 i 1 + if i < rn z then rep z / rs z (i + 1) else 0)
  by_cases a : i < rn z
  --> a : i < rn z
  · simp only [if_pos a, add_zero, min_eq_left a.le, min_eq_left (show i + 1 ≤ _ from a)] at y
    --> y : (1 - θ) * (1 / √(rs z i)) + θ * (1 / √(rs z (i + 1))) ≤ (1 - θ) * (rL z 0 i 0 + rep z / rs z (i + 1)) + θ * (rL z 0 i 1 + rep z / rs z (i + 1))
    obtain ⟨u, q⟩ := u a
    --> u : r ^ 2 < rs z (i + 1);  q : r ^ 2 = (1 - θ) * rs z i + θ * rs z (i + 1)
    have := cv_le t (sqrt_tan x (pow_pos p 2)) (sqrt_tan ((pow_pos p 2).trans u) (pow_pos p 2))
    --> this : (1 - θ) * ((3 - rs z i / r ^ 2) / (2 * √(r ^ 2))) + θ * ((3 - rs z (i + 1) / r ^ 2) / (2 * √(r ^ 2))) ≤ (1 - θ) * (1 / √(rs z i)) + θ * (1 / √(rs z (i + 1)))
    rw [Real.sqrt_sq p.le] at this
    --> this : (1 - θ) * ((3 - rs z i / r ^ 2) / (2 * r)) + θ * ((3 - rs z (i + 1) / r ^ 2) / (2 * r)) ≤ …
    have k : 1 / r = (3 - ((1 - θ) * rs z i + θ * rs z (i + 1)) / r ^ 2) / (2 * r) := by rw [← q]; field_simp; /-> ⊢ 2 = 3 - 1 -/ norm_num
    have m : rep z / rs z (i + 1) ≤ rep z / r ^ 2 := by gcongr
    linear_combination k + this + y + b + m
  --> a : ¬i < rn z
  · simp only [if_neg a, show ∀ c, min (i + c) (rn z) = i by omega] at y
    --> y : (1 - θ) * (1 / √(rs z i)) + θ * (1 / √(rs z i)) ≤ (1 - θ) * (rL z 0 i 0 + 0) + θ * (rL z 0 i 1 + 0)
    have : 1 / r ≤ 1 / √(rs z i) := by gcongr; /-> ⊢ √(rs z i) ≤ r -/ exact Real.sqrt_le_iff.2 ⟨p.le, l⟩
    linarith [show 0 ≤ rep z * (r ^ 2)⁻¹ by positivity]
lemma rmin0 (H : Facts) {z} (h : z < 4) : ∃ C, ∀ s, 0 ≤ s → 0 < RF (4 + z) 1 s ∧ 1 / RF (4 + z) 1 s ≤ C := by
  refine ⟨∑ i ∈ range (rn (4 + z) + 1), |1 / min (rL (4 + z) 1 i 0) (rL (4 + z) 1 i 1)|, fun s p => ?_⟩
  --> s : ℝ;  p : 0 ≤ s
  --> ⊢ 0 < RF (4 + z) 1 s ∧ 1 / RF (4 + z) 1 s ≤ ∑ i ∈ range (rn (4 + z) + 1), |1 / min (rL (4 + z) 1 i 0) (rL (4 + z) 1 i 1)|
  obtain ⟨i, a, θ, t, l, u, b⟩ := rad H (z := 4 + z) (by omega) p
  --> i : ℕ;  a : i < rn (4 + z) + 1;  θ : ℝ;  t : 0 ≤ θ ∧ θ ≤ 1;  l : rs (4 + z) i ≤ s
  --> u : i < rn (4 + z) → s < rs (4 + z) (i + 1) ∧ s = (1 - θ) * rs (4 + z) i + θ * rs (4 + z) (i + 1)
  --> b : ∀ b < 2, (1 - θ) * rL (4 + z) b i 0 + θ * rL (4 + z) b i 1 ≤ RF (4 + z) b s ∧ RF (4 + z) b s ≤ (1 - θ) * rH (4 + z) b i 0 + θ * rH (4 + z) b i 1
  have m := lt_min (H.mino z h i a 0 two_pos).1 (H.mino z h i a 1 one_lt_two).1
  --> m : 0 < min (rL (4 + z) 1 i 0) (rL (4 + z) 1 i 1)
  have : min (rL (4 + z) 1 i 0) (rL (4 + z) 1 i 1) ≤ RF (4 + z) 1 s := (le_of_eq (by ring)).trans ((cv_le t (min_le_left _ (rL (4 + z) 1 i 1)) (min_le_right (rL (4 + z) 1 i 0) _)).trans (b 1 one_lt_two).1)
  exact ⟨m.trans_le this, ((one_div_le_one_div_of_le m this).trans (le_abs_self _)).trans
    (single_le_sum (f := fun i => |1 / min (rL (4 + z) 1 i 0) (rL (4 + z) 1 i 1)|) (fun _ _ => abs_nonneg _) (mem_range.2 a))⟩
lemma rmin (H : Facts) {z} (h : z < 4) {r : ℝ} (p : 0 < r) : RF (4 + z) 0 (r ^ 2) + 1 / RF (4 + z) 1 (r ^ 2) ≤ rdl z + 1 / r := by
  obtain ⟨i, a, θ, t, l, u, b⟩ := rad H (z := 4 + z) (by omega) (sq_nonneg r)
  --> i : ℕ;  a : i < rn (4 + z) + 1;  θ : ℝ;  t : 0 ≤ θ ∧ θ ≤ 1;  l : rs (4 + z) i ≤ r ^ 2
  --> u : i < rn (4 + z) → r ^ 2 < rs (4 + z) (i + 1) ∧ r ^ 2 = (1 - θ) * rs (4 + z) i + θ * rs (4 + z) (i + 1)
  --> b : ∀ b < 2, (1 - θ) * rL (4 + z) b i 0 + θ * rL (4 + z) b i 1 ≤ RF (4 + z) b (r ^ 2) ∧ RF (4 + z) b (r ^ 2) ≤ (1 - θ) * rH (4 + z) b i 0 + θ * rH (4 + z) b i 1
  have m := ((rmin0 H h).choose_spec _ (sq_nonneg r)).1
  --> m : 0 < RF (4 + z) 1 (r ^ 2)
  have x := H.mino z h i a 0 two_pos; have y := H.mino z h i a 1 one_lt_two
  --> x : 0 < rL (4 + z) 1 i 0 ∧ rH (4 + z) 0 i 0 + 1 / rL (4 + z) 1 i 0 ≤ rdl z + if i < rn (4 + z) then (3 - rs (4 + z) (i + 0) / rs (4 + z) (i + 1)) / (2 * √(rs (4 + z) (i + 1))) else 0
  --> y : 0 < rL (4 + z) 1 i 1 ∧ rH (4 + z) 0 i 1 + 1 / rL (4 + z) 1 i 1 ≤ rdl z + if i < rn (4 + z) then (3 - rs (4 + z) (i + 1) / rs (4 + z) (i + 1)) / (2 * √(rs (4 + z) (i + 1))) else 0
  refine le_trans (by linarith only [(b 0 two_pos).2, cv_le t (inv_tan m x.1) (inv_tan m y.1), inv_tan' m (b 1 one_lt_two).1]) ((cv_le t x.2 y.2).trans ?_)
  --> ⊢ (1 - θ) * (rdl z + if i < rn (4 + z) then (3 - rs (4 + z) (i + 0) / rs (4 + z) (i + 1)) / (2 * √(rs (4 + z) (i + 1))) else 0) + θ * (rdl z + if i < rn (4 + z) then (3 - rs (4 + z) (i + 1) / rs (4 + z) (i + 1)) / (2 * √(rs (4 + z) (i + 1))) else 0) ≤ rdl z + 1 / r
  split_ifs with a
  --> a : i < rn (4 + z)  ⊢ (1 - θ) * (rdl z + …) + θ * (rdl z + …) ≤ rdl z + 1 / r
  · have := sqrt_tan (pow_pos p 2) ((pow_pos p 2).trans (u a).1)
    --> this : (3 - r ^ 2 / rs (4 + z) (i + 1)) / (2 * √(rs (4 + z) (i + 1))) ≤ 1 / √(r ^ 2)
    rw [Real.sqrt_sq p.le, (u a).2] at this; rw [add_zero]; /-> this : (3 - ((1 - θ) * rs (4 + z) i + θ * rs (4 + z) (i + 1)) / rs (4 + z) (i + 1)) / (2 * √(rs (4 + z) (i + 1))) ≤ 1 / r  ⊢ (1 - θ) * (rdl z + (3 - rs (4 + z) i / rs (4 + z) (i + 1)) / (2 * √(rs (4 + z) (i + 1)))) + … ≤ rdl z + 1 / r -/ linear_combination this
  --> a : ¬i < rn (4 + z)  ⊢ (1 - θ) * (rdl z + 0) + θ * (rdl z + 0) ≤ rdl z + 1 / r
  · linarith [one_div_pos.2 p]
lemma rsq (H : Facts) {A} (h : A < nA) {s : ℝ} (p : 0 ≤ s) : RF (11 + A) 0 s ^ 2 ≤ RF (11 + A) 1 s := by
  obtain ⟨i, a, θ, t, -, -, b⟩ := rad H (z := 11 + A) (by omega) p
  --> i : ℕ;  a : i < rn (11 + A) + 1;  θ : ℝ;  t : 0 ≤ θ ∧ θ ≤ 1
  --> b : ∀ b < 2, (1 - θ) * rL (11 + A) b i 0 + θ * rL (11 + A) b i 1 ≤ RF (11 + A) b s ∧ RF (11 + A) b s ≤ (1 - θ) * rH (11 + A) b i 0 + θ * rH (11 + A) b i 1
  obtain ⟨l, u⟩ := b 0 two_pos
  --> l : (1 - θ) * rL (11 + A) 0 i 0 + θ * rL (11 + A) 0 i 1 ≤ RF (11 + A) 0 s
  --> u : RF (11 + A) 0 s ≤ (1 - θ) * rH (11 + A) 0 i 0 + θ * rH (11 + A) 0 i 1
  refine le_trans ?_ ((cv_le t (H.sq A h i a 0 two_pos) (H.sq A h i a 1 one_lt_two)).trans (b 1 one_lt_two).1)
  --> ⊢ RF (11 + A) 0 s ^ 2 ≤ (1 - θ) * max (rH (11 + A) 0 i 0) (-rL (11 + A) 0 i 0) ^ 2 + θ * max (rH (11 + A) 0 i 1) (-rL (11 + A) 0 i 1) ^ 2
  generalize hx : max (rH (11 + A) 0 i 0) _ = x; generalize hy : max (rH (11 + A) 0 i 1) _ = y
  --> x : ℝ;  hx : max (rH (11 + A) 0 i 0) (-rL (11 + A) 0 i 0) = x;  y : ℝ
  --> hy : max (rH (11 + A) 0 i 1) (-rL (11 + A) 0 i 1) = y
  --> ⊢ RF (11 + A) 0 s ^ 2 ≤ (1 - θ) * x ^ 2 + θ * y ^ 2
  have hx := max_le_iff.1 hx.le; have hy := max_le_iff.1 hy.le
  --> hx : rH (11 + A) 0 i 0 ≤ x ∧ -rL (11 + A) 0 i 0 ≤ x
  --> hy : rH (11 + A) 0 i 1 ≤ y ∧ -rL (11 + A) 0 i 1 ≤ y
  refine (sq_le_sq' (b := (1 - θ) * x + θ * y) (by linarith [cv_le t hx.2 hy.2]) (u.trans (cv_le t hx.1 hy.1))).trans ?_
  --> ⊢ ((1 - θ) * x + θ * y) ^ 2 ≤ (1 - θ) * x ^ 2 + θ * y ^ 2
  linarith [mul_nonneg (mul_nonneg t.1 (sub_nonneg.2 t.2)) (sq_nonneg (x - y))]
lemma rpart (H : Facts) (x : ℝ) : ∃ p : ℕ → ℝ, ∑ A ∈ range 3, p A ≤ 1 ∧ ∀ A < 3, 0 < p A ∧ ∀ s, (x - gx (modg A)) ^ 2 ≤ s → 1 ≤ p A * RF (8 + A) 0 s := by
  obtain ⟨j, hj, l, u⟩ := cell_ex (fun j => if 0 < j then slab j else x) nSl (t := x) (by simp)
  --> j : ℕ;  hj : j ≤ nSl;  l : (if 0 < j then slab j else x) ≤ x
  --> u : j < nSl → x < if 0 < j + 1 then slab (j + 1) else x
  obtain ⟨p, q⟩ := H.part j (by omega)
  --> p : ∑ A ∈ range 3, spi A j ≤ 1
  --> q : ∀ A < 3, 0 < spi A j ∧ ∀ i < rn (8 + A) + 1, i < rn (8 + A) ∧ rs (8 + A) (i + 1) < sdist A j ∨ 1 ≤ spi A j * plo A i
  refine ⟨_, p, fun A h => ⟨(q A h).1, fun s hs => ?_⟩⟩
  --> A : ℕ;  h : A < 3;  s : ℝ;  hs : (x - gx (modg A)) ^ 2 ≤ s  ⊢ 1 ≤ spi A j * RF (8 + A) 0 s
  obtain ⟨i, a, θ, t, -, v, b⟩ := rad H (z := 8 + A) (by omega) ((sq_nonneg _).trans hs)
  --> i : ℕ;  a : i < rn (8 + A) + 1;  θ : ℝ;  t : 0 ≤ θ ∧ θ ≤ 1
  --> v : i < rn (8 + A) → s < rs (8 + A) (i + 1) ∧ s = (1 - θ) * rs (8 + A) i + θ * rs (8 + A) (i + 1)
  --> b : ∀ b < 2, (1 - θ) * rL (8 + A) b i 0 + θ * rL (8 + A) b i 1 ≤ RF (8 + A) b s ∧ RF (8 + A) b s ≤ (1 - θ) * rH (8 + A) b i 0 + θ * rH (8 + A) b i 1
  have : sdist A j ≤ |x - gx (modg A)| ^ 2 := by
    refine pow_le_pow_left₀ (le_max_left ..) (max_le (abs_nonneg _) (max_le ?_ ?_)) 2 <;> split_ifs with c <;> (try exact abs_nonneg _) <;> simp [c] at l u <;>
      linarith [le_abs_self (x - gx (modg A)), neg_le_abs (x - gx (modg A))]
  rw [sq_abs] at this
  --> this : sdist A j ≤ (x - gx (modg A)) ^ 2
  rcases (q A h).2 i a with c | c; /-> c : i < rn (8 + A) ∧ rs (8 + A) (i + 1) < sdist A j -/ · linarith [v c.1]
  --> c : 1 ≤ spi A j * plo A i
  refine c.trans (mul_le_mul_of_nonneg_left ?_ (q A h).1.le)
  --> ⊢ plo A i ≤ RF (8 + A) 0 s
  linarith [b 0 two_pos, cv_le t (a := plo A i) (b := plo A i) (min_le_left ..) (min_le_right ..)]

def li (θ : ℝ) (i : ℕ) (F : ℕ → ℝ) := (1 - θ) * F i + θ * F (i + 1)
def Cell (p d : ℕ) (t : ℝ) (i : ℕ) (θ : ℝ) := (0 ≤ θ ∧ θ ≤ 1) ∧ ∀ a c, 0 ≤ a → li θ i (enc p d 0 · a c) ≤ gs a c t ∧ gs a c t ≤ li θ i (enc p d 1 · a c)
lemma kant_le (x y θ : ℝ) : (1 - θ) * kant x y + θ * kant y x ≤ Real.exp ((1 - θ) * x + θ * y) := by
  simp only [kant, add_comm y x, min_comm y x]; generalize min ((x + y) / 2) _ = m
  --> m : ℝ
  --> ⊢ (1 - θ) * (Real.exp m * (x - m + 1)) + θ * (Real.exp m * (y - m + 1)) ≤ Real.exp ((1 - θ) * x + θ * y)
  have := mul_le_mul_of_nonneg_left (Real.add_one_le_exp ((1 - θ) * x + θ * y - m)) m.exp_pos.le
  --> this : Real.exp m * ((1 - θ) * x + θ * y - m + 1) ≤ Real.exp m * Real.exp ((1 - θ) * x + θ * y - m)
  rw [← Real.exp_add, add_sub_cancel] at this; /-> this : Real.exp m * ((1 - θ) * x + θ * y - m + 1) ≤ Real.exp ((1 - θ) * x + θ * y) -/ linarith
lemma gs_pos (a c t) : 0 < gs a c t := Real.exp_pos _
lemma gs_le {a} (h : 0 ≤ a) (c t) : gs a c t ≤ 1 := by simp [gs]; positivity
lemma enc_pos (p d b i a c) : 0 ≤ enc p d b i a c := by
  have k (x y) : 0 ≤ kant x y := mul_nonneg (Real.exp_pos _).le (by linarith [min_le_right ((x + y) / 2) (min x y + 0.99), min_le_left x y])
  simp only [enc]; split_ifs <;> simp [k]
lemma cell_node (p d i) : Cell p d (gt p d i) i 0 := ⟨by simp, fun a c h => by
  --> ⊢ (li 0 i fun x => enc p d 0 x a c) ≤ gs a c (gt p d i) ∧ gs a c (gt p d i) ≤ li 0 i fun x => enc p d 1 x a c
  simp only [li, sub_zero, one_mul, zero_mul, add_zero, enc]
  by_cases z : a = 0; /-> z : a = 0  ⊢ (long) -/ · simp [z, gs]
  --> z : ¬a = 0  ⊢ (long)
  simp only [z, if_false, if_true, one_ne_zero]
  refine ⟨?_, le_max_of_le_left (le_mul_of_one_le_right (gs_pos ..).le (Real.one_le_exp (by positivity)))⟩
  --> ⊢ (if i = gn p d ∨ d = 0 ∧ i = 0 then 0 else min (kant (-(a * (gt p d i - c) ^ 2)) (-(a * (gt p d (i - 1) - c) ^ 2))) (kant (-(a * (gt p d i - c) ^ 2)) (-(a * (gt p d (i + 1) - c) ^ 2)))) ≤ gs a c (gt p d i)
  split_ifs; /-> h✝ : i = gn p d ∨ d = 0 ∧ i = 0  ⊢ 0 ≤ gs a c (gt p d i) -/ exacts [(gs_pos ..).le, min_le_of_left_le (by simpa [gs] using kant_le (-(a * (gt p d i - c) ^ 2)) _ 0)]⟩
lemma cell_all (H : Facts) {p d} (hp : p < 2) (hd : d < 3) {t : ℝ} (h : d = 0 ∨ 0 ≤ t) : ∃ i < gn p d, ∃ θ, Cell p d t i θ := by
  obtain ⟨n0, g0⟩ := H.gt p hp d hd
  --> n0 : 0 < gn p d;  g0 : d = 0 ∨ gt p d 0 = 0
  have out (i) (o : i = gn p d ∧ gt p d i ≤ t ∨ d = 0 ∧ i = 0 ∧ t ≤ gt p d i) (a c) (h : 0 ≤ a) : enc p d 0 i a c ≤ gs a c t ∧ gs a c t ≤ enc p d 1 i a c := by
    by_cases z : a = 0; /-> z : a = 0 -/ · simp [z, gs, enc]
    --> z : ¬a = 0
    simp only [enc, z, if_false, if_true, one_ne_zero]; rw [if_pos (o.imp (·.1) fun h => ⟨h.1, h.2.1⟩)]
    --> ⊢ 0 ≤ gs a c t ∧ gs a c t ≤ max (gs a c (gt p d i) * Real.exp (a * max ((gt p d i - gt p d (i - 1)) ^ 2) ((gt p d (i + 1) - gt p d i) ^ 2) / 4)) ↑(if i = gn p d ∧ gt p d i < c ∨ d = 0 ∧ i = 0 ∧ c < gt p d i then 1 else 0)
    refine ⟨(gs_pos ..).le, ?_⟩; split_ifs with q; /-> q : i = gn p d ∧ gt p d i < c ∨ d = 0 ∧ i = 0 ∧ c < gt p d i  ⊢ gs a c t ≤ max … ↑1 -/ · exact le_max_of_le_right (by simpa using gs_le h ..)
    --> q : ¬(i = gn p d ∧ gt p d i < c ∨ d = 0 ∧ i = 0 ∧ c < gt p d i)  ⊢ gs a c t ≤ max … ↑0
    refine le_max_of_le_left (le_trans ?_ (le_mul_of_one_le_right (gs_pos ..).le (Real.one_le_exp (by positivity))))
    --> ⊢ gs a c t ≤ gs a c (gt p d i)
    push Not at q; refine Real.exp_le_exp.2 (neg_le_neg (mul_le_mul_of_nonneg_left ?_ h))
    --> q : (i = gn p d → c ≤ gt p d i) ∧ (d = 0 → i = 0 → gt p d i ≤ c)  ⊢ (gt p d i - c) ^ 2 ≤ (t - c) ^ 2
    rcases o with o | o; nlinarith only [o.2, q.1 o.1]; /-> o : d = 0 ∧ i = 0 ∧ t ≤ gt p d i -/ nlinarith only [o.2.2, q.2 o.1 o.2.1]
  rcases lt_or_ge t (gt p d 0) with l | l
  --> l : t < gt p d 0
  · exact ⟨0, n0, 0, by simp, by simpa [li] using out 0 (.inr ⟨by grind, rfl, l.le⟩)⟩
  --> l : gt p d 0 ≤ t
  obtain ⟨i, a, l, u⟩ := cell_ex (gt p d) (gn p d) l
  --> i : ℕ;  a : i ≤ gn p d;  l : gt p d i ≤ t;  u : i < gn p d → t < gt p d (i + 1)
  rcases a.eq_or_lt with e | hi'
  --> e : i = gn p d
  · exact ⟨i - 1, by omega, 1, by simp, by simpa [li, show i - 1 + 1 = i by omega] using out i (.inl ⟨e, l⟩)⟩
  --> hi' : i < gn p d
  obtain ⟨θ, T, rfl⟩ := seg_ex l (u hi').le
  --> θ : ℝ;  T : 0 ≤ θ ∧ θ ≤ 1;  h : d = 0 ∨ 0 ≤ (1 - θ) * gt p d i + θ * gt p d (i + 1)
  --> out : ∀ (i_1 : ℕ), i_1 = gn p d ∧ gt p d i_1 ≤ (1 - θ) * gt p d i + θ * gt p d (i + 1) ∨ d = 0 ∧ i_1 = 0 ∧ (1 - θ) * gt p d i + θ * gt p d (i + 1) ≤ gt p d i_1 → ∀ (a c : ℝ), 0 ≤ a → enc p d 0 i_1 a c ≤ gs a c ((1 - θ) * gt p d i + θ * gt p d (i + 1)) ∧ gs a c ((1 - θ) * gt p d i + θ * gt p d (i + 1)) ≤ enc p d 1 i_1 a c
  --> l✝ : gt p d 0 ≤ (1 - θ) * gt p d i + θ * gt p d (i + 1)
  --> l : gt p d i ≤ (1 - θ) * gt p d i + θ * gt p d (i + 1)
  --> u : i < gn p d → (1 - θ) * gt p d i + θ * gt p d (i + 1) < gt p d (i + 1)
  --> ⊢ ∃ i_1 < gn p d, ∃ θ_1, Cell p d ((1 - θ) * gt p d i + θ * gt p d (i + 1)) i_1 θ_1
  refine ⟨i, hi', θ, T, fun a c h => ?_⟩
  --> a c : ℝ;  h : 0 ≤ a
  --> ⊢ (li θ i fun x => enc p d 0 x a c) ≤ gs a c … ∧ gs a c ((1 - θ) * gt p d i + θ * gt p d (i + 1)) ≤ li θ i fun x => enc p d 1 x a c
  by_cases z : a = 0; · simp [z, gs, enc, li]
  --> z : ¬a = 0
  have k (x y) : 0 ≤ kant x y := mul_nonneg (Real.exp_pos _).le (by linarith [min_le_right ((x + y) / 2) (min x y + 0.99), min_le_left x y])
  simp only [li, enc, z, if_false, if_true, one_ne_zero, Nat.add_sub_cancel]
  generalize gt p d i = x; generalize gt p d (i + 1) = y
  --> x y : ℝ  ⊢ (long)
  constructor
  --> ⊢ (((1 - θ) * if i = gn p d ∨ d = 0 ∧ i = 0 then 0 else min (kant (-(a * (x - c) ^ 2)) (-(a * (gt p d (i - 1) - c) ^ 2))) (kant (-(a * (x - c) ^ 2)) (-(a * (y - c) ^ 2)))) + θ * if i + 1 = gn p d ∨ d = 0 ∧ i + 1 = 0 then 0 else min (kant (-(a * (y - c) ^ 2)) (-(a * (x - c) ^ 2))) (kant (-(a * (y - c) ^ 2)) (-(a * (gt p d (i + 1 + 1) - c) ^ 2)))) ≤ gs a c ((1 - θ) * x + θ * y)
  · refine (cv_le T ?_ ?_).trans ((kant_le (-(a * (x - c) ^ 2)) (-(a * (y - c) ^ 2)) θ).trans (Real.exp_le_exp.2 ?_))
    --> ⊢ (if i = gn p d ∨ d = 0 ∧ i = 0 then 0 else …) ≤ kant (-(a * (x - c) ^ 2)) (-(a * (y - c) ^ 2))
    · split_ifs; exact k _ _; /-> h✝ : ¬(i = gn p d ∨ d = 0 ∧ i = 0)  ⊢ min (kant (-(a * (x - c) ^ 2)) (-(a * (gt p d (i - 1) - c) ^ 2))) (kant (-(a * (x - c) ^ 2)) (-(a * (y - c) ^ 2))) ≤ kant (-(a * (x - c) ^ 2)) (-(a * (y - c) ^ 2)) -/ exact min_le_right _ _
    --> ⊢ (if i + 1 = gn p d ∨ d = 0 ∧ i + 1 = 0 then 0 else …) ≤ kant (-(a * (y - c) ^ 2)) (-(a * (x - c) ^ 2))
    · split_ifs <;> first | exact k _ _ | exact min_le_left _ _
    --> ⊢ (1 - θ) * -(a * (x - c) ^ 2) + θ * -(a * (y - c) ^ 2) ≤ -(a * ((1 - θ) * x + θ * y - c) ^ 2)
    · linarith only [mul_nonneg h (mul_nonneg (mul_nonneg T.1 (sub_nonneg.2 T.2)) (sq_nonneg (x - y)))]
  --> ⊢ gs a c ((1 - θ) * x + θ * y) ≤ (1 - θ) * max (gs a c x * Real.exp (a * max ((x - gt p d (i - 1)) ^ 2) ((y - x) ^ 2) / 4)) ↑(if i = gn p d ∧ x < c ∨ d = 0 ∧ i = 0 ∧ c < x then 1 else 0) + θ * max (gs a c y * Real.exp (a * max ((y - x) ^ 2) ((gt p d (i + 1 + 1) - y) ^ 2) / 4)) ↑(if i + 1 = gn p d ∧ y < c ∨ d = 0 ∧ i + 1 = 0 ∧ c < y then 1 else 0)
  · refine le_trans ?_ (cv_le T (a := gs a c x * Real.exp (a * (y - x) ^ 2 / 4)) (b := gs a c y * Real.exp (a * (y - x) ^ 2 / 4)) (le_max_of_le_left ?_) (le_max_of_le_left ?_))
    --> ⊢ gs a c ((1 - θ) * x + θ * y) ≤ (1 - θ) * (gs a c x * Real.exp (a * (y - x) ^ 2 / 4)) + θ * (gs a c y * Real.exp (a * (y - x) ^ 2 / 4))
    · simp only [gs, ← Real.exp_add]
      --> ⊢ Real.exp (-(a * ((1 - θ) * x + θ * y - c) ^ 2)) ≤ (1 - θ) * Real.exp (-(a * (x - c) ^ 2) + a * (y - x) ^ 2 / 4) + θ * Real.exp (-(a * (y - c) ^ 2) + a * (y - x) ^ 2 / 4)
      refine le_trans (Real.exp_le_exp.2 ?_) (convexOn_exp.2 trivial trivial (sub_nonneg.2 T.2) T.1 (by ring))
      --> ⊢ -(a * ((1 - θ) * x + θ * y - c) ^ 2) ≤ (1 - θ) • … + θ • …
      simp only [smul_eq_mul]; /-> ⊢ … ≤ (1 - θ) * … + θ * … -/ linarith only [mul_nonneg h (sq_nonneg ((θ - 1 / 2) * (x - y)))]
    --> ⊢ gs a c x * Real.exp (a * (y - x) ^ 2 / 4) ≤ gs a c x * …
    all_goals unfold gs; gcongr; simp
def sy (a c t : ℝ) := (gs a c t + gs a (-c) t) / 2
lemma sy_abs (a c t) : sy a c |t| = sy a c t := by rcases abs_choice t with h | h <;> rw [h]; simp only [sy, gs]; /-> h : |t| = -t  ⊢ (Real.exp (-(a * (-t - c) ^ 2)) + Real.exp (-(a * (-t - -c) ^ 2))) / 2 = (Real.exp (-(a * (t - c) ^ 2)) + Real.exp (-(a * (t - -c) ^ 2))) / 2 -/ ring_nf
lemma sy0 (a t) : sy a 0 t = gs a 0 t := by simp [sy]
def Fv (f : ℕ) (x y z : ℝ) := ∑ r ∈ range (fr f), (∑ u ∈ range (fn f r), fc f r u * gs (fa 0 f r u) (fx 0 f r u) x) * (sy (fa 1 f r 0) (fx 1 f r 0) y * sy (fa 2 f r 0) (fx 2 f r 0) z)
lemma li_sum (θ i n) (F : ℕ → ℕ → ℝ) : li θ i (fun i => ∑ r ∈ range n, F i r) = ∑ r ∈ range n, li θ i (F · r) := by simp only [li, mul_sum, sum_add_distrib]
lemma li_l (θ i c) (F : ℕ → ℝ) : li θ i (fun i => c * F i) = c * li θ i F := by simp only [li]; /-> ⊢ (1 - θ) * (c * F i) + θ * (c * F (i + 1)) = c * ((1 - θ) * F i + θ * F (i + 1)) -/ ring
lemma li_r (θ i c) (F : ℕ → ℝ) : li θ i (fun i => F i * c) = li θ i F * c := by simp only [li]; /-> ⊢ (1 - θ) * (F i * c) + θ * (F (i + 1) * c) = ((1 - θ) * F i + θ * F (i + 1)) * c -/ ring
lemma li_sub (θ i) (F G : ℕ → ℝ) : li θ i (fun i => F i - G i) = li θ i F - li θ i G := by simp only [li]; /-> ⊢ (1 - θ) * (F i - G i) + θ * (F (i + 1) - G (i + 1)) = (1 - θ) * F i + θ * F (i + 1) - ((1 - θ) * G i + θ * G (i + 1)) -/ ring
lemma li_add (θ i) (F G : ℕ → ℝ) : li θ i (fun i => F i + G i) = li θ i F + li θ i G := by simp only [li]; /-> ⊢ (1 - θ) * (F i + G i) + θ * (F (i + 1) + G (i + 1)) = (1 - θ) * F i + θ * F (i + 1) + ((1 - θ) * G i + θ * G (i + 1)) -/ ring
lemma li_c (θ i c) : li θ i (fun _ => c) = c := by simp only [li]; /-> ⊢ (1 - θ) * c + θ * c = c -/ ring
lemma enc3 (H : Facts) {p f x y z i j k α β γ} (X : Cell p 0 x i α) (Y : Cell p 1 y j β) (Z : Cell p 2 z k γ) (hf : f < 8 + nT) (hp : fp f = p) :
    (li α i fun i => li β j fun j => li γ k (lo f i j)) ≤ Fv f x y z ∧ Fv f x y z ≤ li α i fun i => li β j fun j => li γ k (hi f i j) := by
  have e (s b i j k) : half s b f i j k = ∑ r ∈ range (fr f), XSum s b i (fo f + r) * YZ b j k (fo f + r) := by
    simp only [half, XZ, ite_eq_left_iff, one_ne_zero, imp_false, not_not, ite_eq_right_iff]; intro h
    --> h : ∑ r ∈ range (fr f), XSum s b i (fo f + r) ≤ 0
    --> ⊢ 0 = ∑ r ∈ range (fr f), XSum s b i (fo f + r) * YZ b j k (fo f + r)
    have p (R) : 0 ≤ XSum s b i R := by simp only [XSum_eq, XSum_f, skip0]; /-> ⊢ 0 ≤ ∑ x ∈ range (fn (ff R) (fR R)), max 0 (if s = 0 then fc (ff R) (fR R) x else -fc (ff R) (fR R) x) * enc (fp (ff R)) 0 b i (fa 0 (ff R) (fR R) x) (fx 0 (ff R) (fR R) x) -/ exact rpos fun _ _ => mul_nonneg (le_max_left ..) (enc_pos ..)
    exact (sum_eq_zero fun r hr => by rw [le_antisymm ((single_le_sum (fun r _ => p (fo f + r)) hr).trans h) (p _), zero_mul]).symm
  have S {d t j β} (Y : Cell p (d + 1) t j β) (r) (hr : r < fr f) (h : 0 ≤ fa (d + 1) f r 0) : 0 ≤ li β j (YS d 0 · (fo f + r)) ∧
      li β j (YS d 0 · (fo f + r)) ≤ sy (fa (d + 1) f r 0) (fx (d + 1) f r 0) t ∧ sy (fa (d + 1) f r 0) (fx (d + 1) f r 0) t ≤ li β j (YS d 1 · (fo f + r)) := by
    have q (j) : 0 ≤ YS d 0 j (fo f + r) := div_nonneg (add_nonneg (enc_pos ..) (enc_pos ..)) two_pos.le
    refine ⟨le_trans (by simp) (cv_le Y.1 (q _) (q _)), ?_⟩
    --> ⊢ (li β j fun x => YS d 0 x (fo f + r)) ≤ sy (fa (d + 1) f r 0) (fx (d + 1) f r 0) t ∧ sy (fa (d + 1) f r 0) (fx (d + 1) f r 0) t ≤ li β j fun x => YS d 1 x (fo f + r)
    have a := Y.2 _ (fx (d + 1) f r 0) h; have b := Y.2 _ (-fx (d + 1) f r 0) h
    --> a : (li β j fun x => enc p (d + 1) 0 x (fa (d + 1) f r 0) (fx (d + 1) f r 0)) ≤ gs (fa (d + 1) f r 0) (fx (d + 1) f r 0) t ∧ gs (fa (d + 1) f r 0) (fx (d + 1) f r 0) t ≤ li β j fun x => enc p (d + 1) 1 x (fa (d + 1) f r 0) (fx (d + 1) f r 0)
    --> b : (li β j fun x => enc p (d + 1) 0 x (fa (d + 1) f r 0) (-fx (d + 1) f r 0)) ≤ gs (fa (d + 1) f r 0) (-fx (d + 1) f r 0) t ∧ gs (fa (d + 1) f r 0) (-fx (d + 1) f r 0) t ≤ li β j fun x => enc p (d + 1) 1 x (fa (d + 1) f r 0) (-fx (d + 1) f r 0)
    simp only [li, YS, sy, H.fa f hf r hr, hp] at a b ⊢; constructor <;> linarith only [a, b]
  have K (r) (hr : r < fr f) (u) (hu : u < fn f r) : let F b := li α i (enc p 0 b · (fa 0 f r u) (fx 0 f r u)) * (li β j (YS 0 b · (fo f + r)) * li γ k (YS 1 b · (fo f + r)))
      gs (fa 0 f r u) (fx 0 f r u) x * (sy (fa 1 f r 0) (fx 1 f r 0) y * sy (fa 2 f r 0) (fx 2 f r 0) z) ∈ Set.Icc (F 0) (F 1) := by
    obtain ⟨a, b, -, -, c⟩ := H.fa f hf r hr
    --> a : 0 ≤ fa 1 f r 0;  b : 0 ≤ fa 2 f r 0;  c : ∀ u < fn f r, 0 ≤ fa 0 f r u
    obtain ⟨y0, y1, y2⟩ := S Y r hr a; obtain ⟨z0, z1, z2⟩ := S Z r hr b; obtain ⟨x1, x2⟩ := X.2 _ (fx 0 f r u) (c u hu)
    --> y0 : 0 ≤ li β j fun x => YS 0 0 x (fo f + r)
    --> y1 : (li β j fun x => YS 0 0 x (fo f + r)) ≤ sy (fa (0 + 1) f r 0) (fx (0 + 1) f r 0) y
    --> y2 : sy (fa (0 + 1) f r 0) (fx (0 + 1) f r 0) y ≤ li β j fun x => YS 0 1 x (fo f + r)
    --> z0 : 0 ≤ li γ k fun x => YS 1 0 x (fo f + r)
    --> z1 : (li γ k fun x => YS 1 0 x (fo f + r)) ≤ sy (fa (1 + 1) f r 0) (fx (1 + 1) f r 0) z
    --> z2 : sy (fa (1 + 1) f r 0) (fx (1 + 1) f r 0) z ≤ li γ k fun x => YS 1 1 x (fo f + r)
    --> x1 : (li α i fun x => enc p 0 0 x (fa 0 f r u) (fx 0 f r u)) ≤ gs (fa 0 f r u) (fx 0 f r u) x
    --> x2 : gs (fa 0 f r u) (fx 0 f r u) x ≤ li α i fun x => enc p 0 1 x (fa 0 f r u) (fx 0 f r u)
    exact ⟨mul_le_mul x1 (mul_le_mul y1 z1 z0 (y0.trans y1)) (mul_nonneg y0 z0) (gs_pos ..).le,
      mul_le_mul x2 (mul_le_mul y2 z2 (z0.trans z1) ((y0.trans y1).trans y2)) (mul_nonneg (y0.trans y1) (z0.trans z1)) ((gs_pos ..).le.trans x2)⟩
  have M {l v u : ℝ} (h : v ∈ Set.Icc l u) (c : ℝ) : max 0 c * l - max 0 (-c) * u ≤ c * v ∧ c * v ≤ max 0 c * u - max 0 (-c) * l := by
    rcases le_total 0 c with p | p <;> simp [p] <;> constructor <;> nlinarith only [p, h.1, h.2]
  unfold lo hi Fv; simp only [e, YZ_eq, YZ_f, XSum_eq, XSum_f, skip0, li_sub, li_sum, li_l, li_r]
  simp only [sum_mul, ← sum_sub_distrib, mul_assoc]
  constructor <;> refine rle fun r hr => ?_ <;> simp only [H.fa f hf r hr, hp, if_true, one_ne_zero, if_false] <;> refine rle fun u hu => ?_
  --> r : ℕ;  hr : r < fr f;  u : ℕ;  hu : u < fn f r  ⊢ (long)
  exacts [(M (K r hr u hu) _).1, (M (K r hr u hu) _).2]
lemma li_le {θ i} (h : 0 ≤ θ ∧ θ ≤ 1) {F G : ℕ → ℝ} (p : ∀ a < 2, F (i + a) ≤ G (i + a)) : li θ i F ≤ li θ i G := cv_le h (p 0 two_pos) (p 1 one_lt_two)
def FV (f : ℕ) (x : Space) := Fv f (x 0) (x 1) (x 2)
lemma gridP (H : Facts) (x : Space) : FV 0 x + 0.9 * (1 - 2 * FV 4 x + FV 5 x) + eta ≤ kap ∧ 0 < FV 3 x ∧ FV 3 x ≤ epsW * FV 2 x ∧
    1 / FV 3 x ≤ FV 1 x + 0.9 * (0.65 * (1 - 2 * FV 4 x + FV 5 x) - (la 0 + la 1) / 2 * (1 - FV 4 x)) + FV 6 x := by
  obtain ⟨i, hi', α, X⟩ := cell_all H two_pos three_pos (t := x 0) (.inl rfl)
  --> i : ℕ;  hi' : i < gn 0 0;  α : ℝ;  X : Cell 0 0 (x.ofLp 0) i α
  obtain ⟨j, hj, β, Y⟩ := cell_all H two_pos (d := 1) (by simp) (.inr (abs_nonneg (x 1)))
  --> j : ℕ;  hj : j < gn 0 1;  β : ℝ;  Y : Cell 0 1 |x.ofLp 1| j β
  obtain ⟨k, hk, γ, Z⟩ := cell_all H two_pos (d := 2) (by simp) (.inr (abs_nonneg (x 2)))
  --> k : ℕ;  hk : k < gn 0 2;  γ : ℝ;  Z : Cell 0 2 |x.ofLp 2| k γ
  have E (f) (h : f < 7) := enc3 H (f := f) X Y Z (by omega) (if_pos h)
  --> E : ∀ f < 7, (li α i fun i => li β j fun j => li γ k (lo f i j)) ≤ Fv f (x.ofLp 0) |x.ofLp 1| |x.ofLp 2| ∧ Fv f (x.ofLp 0) |x.ofLp 1| |x.ofLp 2| ≤ li α i fun i => li β j fun j => li γ k (hi f i j)
  simp only [show ∀ f, Fv f (x 0) |x 1| |x 2| = FV f x by simp [FV, Fv, sy_abs]] at E
  --> E : ∀ f < 7, … ≤ FV f x ∧ FV f x ≤ …
  have L {F G : ℕ → ℕ → ℕ → ℝ} (h : ∀ i < gn 0 0 + 1, ∀ j < gn 0 1 + 1, ∀ k < gn 0 2 + 1, F i j k ≤ G i j k) :
      (li α i fun i => li β j fun j => li γ k (F i j)) ≤ li α i fun i => li β j fun j => li γ k (G i j) :=
    li_le X.1 fun _ _ => li_le Y.1 fun _ _ => li_le Z.1 fun _ _ => h _ (by omega) _ (by omega) _ (by omega)
  have m : 0 < FV 3 x := by
    refine lt_of_lt_of_le ?_ (E 3 (by simp)).1
    --> ⊢ 0 < li α i fun i => li β j fun j => li γ k (lo 3 i j)
    apply cv_pos X.1 <;> apply cv_pos Y.1 <;> apply cv_pos Z.1 <;> exact (H.grid _ (by omega) _ (by omega) _ (by omega)).2.1
  have A := L fun i a j b k c => (H.grid i a j b k c).1
  --> A : (li α i fun i => li β j fun j => li γ k fun k => hi 0 i j k + 0.9 * (1 - 2 * lo 4 i j k + hi 5 i j k) + eta) ≤ li α i fun i => li β j fun j => li γ k fun k => kap
  have B := L fun i a j b k c => (H.grid i a j b k c).2.2.1
  --> B : (li α i fun i => li β j fun j => li γ k (hi 3 i j)) ≤ li α i fun i => li β j fun j => li γ k fun k => epsW * lo 2 i j k
  have C := L fun i a j b k c => (inv_tan m (H.grid i a j b k c).2.1).trans (H.grid i a j b k c).2.2.2
  --> C : (li α i fun i => li β j fun j => li γ k fun k => 2 * (1 / FV 3 x) - (1 / FV 3 x) ^ 2 * lo 3 i j k) ≤ li α i fun i => li β j fun j => li γ k fun k => lo 1 i j k + 0.9 * (0.65 * (1 - 2 * hi 4 i j k + lo 5 i j k) - (la 0 + la 1) / 2 * (1 - lo 4 i j k)) + lo 6 i j k
  simp only [li_c, li_add, li_sub, li_l] at A B C
  --> A : (li α i fun i => li β j fun i_1 => li γ k (hi 0 i i_1)) + 0.9 * ((1 - 2 * li α i fun i => li β j fun i_1 => li γ k (lo 4 i i_1)) + li α i fun i => li β j fun i_1 => li γ k (hi 5 i i_1)) + eta ≤ kap
  --> B : … ≤ epsW * li α i fun i => li β j fun i_1 => li γ k (lo 2 i i_1)
  have l : 0 ≤ (la 0 + la 1) / 2 := by have := H.fa 4 (by omega) 0 (by simp [fr]); simp [fa, fn] at this; /-> this : 0 ≤ la 1 ∧ 0 ≤ la 2 ∧ ff (fo 4) = 4 ∧ fR (fo 4) = 0 ∧ 0 ≤ la 0 -/ linarith
  refine ⟨by linarith only [A, E 0 (by simp), E 4 (by simp), E 5 (by simp)], m,
    ((E 3 (by simp)).2.trans B).trans (mul_le_mul_of_nonneg_left (E 2 (by simp)).1 H.th.2.2.1.le), ?_⟩
  --> ⊢ 1 / FV 3 x ≤ FV 1 x + 0.9 * (0.65 * (1 - 2 * FV 4 x + FV 5 x) - (la 0 + la 1) / 2 * (1 - FV 4 x)) + FV 6 x
  linarith only [C, E 1 (by simp), E 4 (by simp), E 5 (by simp), E 6 (by simp), inv_tan' m (E 3 (by simp)).1, mul_le_mul_of_nonneg_left (E 4 (by simp)).1 l]
lemma Gu_eq (i) (x : Space) : Gu i x = gs (ua i) (ux 0 i) (x 0) * (gs (ua i) 0 (x 1) * gs (ua i) 0 (x 2)) := by simp [Gu, GA_gs, Fin.prod_univ_three, ux, mul_assoc]
lemma huber (H : Facts) (x : Space) : ∃ θ : ℕ → ℝ, (∀ t, 0 ≤ θ t ∧ θ t ≤ 1) ∧ Us nU hcf x + 0.65 + fermi ≤ ∑ t ∈ range nT, tc t * (θ t * Us (nH t) (tn t) x - θ t ^ 2 / 2) := by
  obtain ⟨i, hi', α, X⟩ := cell_all H one_lt_two three_pos (t := x 0) (.inl rfl)
  --> i : ℕ;  hi' : i < gn 1 0;  α : ℝ;  X : Cell 1 0 (x.ofLp 0) i α
  obtain ⟨j, hj, β, Y⟩ := cell_all H one_lt_two (d := 1) (by simp) (.inr (Real.sqrt_nonneg (x 1 ^ 2 + x 2 ^ 2)))
  --> j : ℕ;  hj : j < gn 1 1;  β : ℝ;  Y : Cell 1 1 (√(x.ofLp 1 ^ 2 + x.ofLp 2 ^ 2)) j β
  have E (t) (h : t < nT + 1) : Fv (7 + t) (x 0) √(x 1 ^ 2 + x 2 ^ 2) 0 ≤ li α i fun i => li β j (HT i · t) := by
    have := (enc3 H (f := 7 + t) X Y (cell_node 1 2 0) (by omega) (if_neg (by omega))).2
    --> this : Fv (7 + t) (x.ofLp 0) (√(x.ofLp 1 ^ 2 + x.ofLp 2 ^ 2)) (gt 1 2 0) ≤ li α i fun i => li β j fun j => li 0 0 (hi (7 + t) i j)
    rw [(H.gt 1 one_lt_two 2 (by simp)).2.resolve_left (by simp)] at this; /-> this : Fv (7 + t) (x.ofLp 0) (√(x.ofLp 1 ^ 2 + x.ofLp 2 ^ 2)) 0 ≤ … -/ simpa [li, HT] using this
  have g (a) : gs a 0 √(x 1 ^ 2 + x 2 ^ 2) * gs a 0 0 = gs a 0 (x 1) * gs a 0 (x 2) := by
    simp only [gs, ← Real.exp_add, sub_zero]; rw [Real.sq_sqrt (by positivity)]; /-> ⊢ Real.exp (-(a * (x.ofLp 1 ^ 2 + x.ofLp 2 ^ 2)) + -(a * 0 ^ 2)) = Real.exp (-(a * x.ofLp 1 ^ 2) + -(a * x.ofLp 2 ^ 2)) -/ ring_nf
  have e (t) : Fv (7 + (t + 1)) (x 0) √(x 1 ^ 2 + x 2 ^ 2) 0 = Us (nH t) (tn t) x := by
    rw [show 7 + (t + 1) = t + 8 by omega]; /-> ⊢ Fv (t + 8) (x.ofLp 0) (√(x.ofLp 1 ^ 2 + x.ofLp 2 ^ 2)) 0 = Us (nH t) (tn t) x -/ simp +arith [Fv, fr, fn, fc, fa, fx, sy0, g, Us, Gu_eq, mul_assoc]
  have e0 : Us nU hcf x = Fv (7 + 0) (x 0) √(x 1 ^ 2 + x 2 ^ 2) 0 + ∑ t ∈ range nT, tc t * Us (nH t) (tn t) x := by
    rw [rcongr (f := fun t => tc t * Us (nH t) (tn t) x) (g := fun t => tc t * Us nU (tn t) x) fun t h => congrArg _ (sum_subset (range_mono (H.ta t h).2.2.1) fun i _ b => by rw [tn, if_neg (by simpa using b), zero_mul]), ← sub_eq_iff_eq_add]
    --> ⊢ Us nU hcf x - ∑ i ∈ range nT, tc i * Us nU (tn i) x = Fv (7 + 0) (x.ofLp 0) (√(x.ofLp 1 ^ 2 + x.ofLp 2 ^ 2)) 0
    simp [Fv, fr, fn, fc, fa, fx, sy0, g, Us, Gu_eq, mul_assoc, sub_mul]; /-> ⊢ ∑ x_1 ∈ range nT, tc x_1 * ∑ x_2 ∈ range nU, tn x_1 x_2 * (gs (ua x_2) (ux 0 x_2) (x.ofLp 0) * (gs (ua x_2) 0 (x.ofLp 1) * gs (ua x_2) 0 (x.ofLp 2))) = ∑ x_1 ∈ range nU, (∑ t ∈ range nT, tc t * tn t x_1) * (gs (ua x_1) (ux 0 x_1) (x.ofLp 0) * (gs (ua x_1) 0 (x.ofLp 1) * gs (ua x_1) 0 (x.ofLp 2))) -/ sring
  have c (t) : 0 ≤ hcut i j t ∧ hcut i j t ≤ 1 := by simp [hcut]
  refine ⟨hcut i j, c, ?_⟩
  --> ⊢ Us nU hcf x + 0.65 + fermi ≤ ∑ t ∈ range nT, tc t * (hcut i j t * Us (nH t) (tn t) x - hcut i j t ^ 2 / 2)
  have A : (li α i fun a => li β j fun b => 0.65 + fermi + HT a b 0 + ∑ t ∈ range nT, tc t * (hcut i j t ^ 2 / 2 + (1 - hcut i j t) * HT a b (t + 1))) ≤ li α i fun _ => li β j fun _ => 0 :=
    li_le X.1 fun a p => li_le Y.1 fun b q => H.hub i hi' j hj a p b q
  --> A : (li α i fun a => li β j fun b => 0.65 + fermi + HT a b 0 + ∑ t ∈ range nT, tc t * (hcut i j t ^ 2 / 2 + (1 - hcut i j t) * HT a b (t + 1))) ≤ li α i fun x => li β j fun x => 0
  simp only [li_c, li_add, li_sum, li_l] at A
  --> A : (0.65 + fermi + li α i fun i => li β j fun i_1 => HT i i_1 0) + ∑ x ∈ range nT, tc x * (hcut i j x ^ 2 / 2 + (1 - hcut i j x) * li α i fun i => li β j fun i_1 => HT i i_1 (x + 1)) ≤ 0
  have B : ∑ t ∈ range nT, tc t * Us (nH t) (tn t) x ≤ ∑ t ∈ range nT, (tc t * (hcut i j t * Us (nH t) (tn t) x - hcut i j t ^ 2 / 2) +
      tc t * (hcut i j t ^ 2 / 2 + (1 - hcut i j t) * li α i fun a => li β j fun b => HT a b (t + 1))) := rle fun t h => by
    --> t : ℕ;  h : t < nT
    --> ⊢ tc t * Us (nH t) (tn t) x ≤ … + tc t * (hcut i j t ^ 2 / 2 + (1 - hcut i j t) * li α i fun a => li β j fun b => HT a b (t + 1))
    linarith only [mul_le_mul_of_nonneg_left (e t ▸ E (t + 1) (by omega)) (mul_nonneg (H.ta t h).2.1 (sub_nonneg.2 (c t).2))]
  rw [sum_add_distrib] at B; /-> B : … ≤ ∑ x_1 ∈ range nT, tc x_1 * (hcut i j x_1 * Us (nH x_1) (tn x_1) x - hcut i j x_1 ^ 2 / 2) + ∑ x ∈ range nT, tc x * (hcut i j x ^ 2 / 2 + (1 - hcut i j x) * li α i fun a => li β j fun b => HT a b (x + 1)) -/ linarith only [A, B, e0, E 0 (by simp)]
lemma gover {a b : ℝ} (h : 0 < a + b) (c e : Fin 3 → ℝ) :
    HI (fun y => GA (fun _ => a) c y * GA (fun _ => b) e y) (√(Real.pi / (a + b)) ^ 3 * ∏ d, gs (a * b / (a + b)) (e d) (c d)) := by
  have k (c e : ℝ) : HI (fun t => ((gs a c t * gs b e t : ℝ) : ℂ)) (√(Real.pi / (a + b)) * gs (a * b / (a + b)) e c : ℝ) := by
    refine (hgmom 0 0 0 h (2 * a * c + 2 * b * e) (-(a * c ^ 2) - b * e ^ 2)).to (fun t => ?_) (congrArg _ ?_)
    --> t : ℝ
    --> ⊢ (io 0 * ↑t - ↑0) ^ 0 * E1 0 (a + b) (↑(2 * a * c + 2 * b * e)) (-(a * c ^ 2) - b * e ^ 2) t = ↑(gs a c t * gs b e t)
    · simp [E1, gs, io, ← Complex.exp_add]; /-> ⊢ Complex.exp ((-↑b + -↑a) * ↑t ^ 2 + (2 * ↑a * ↑c + 2 * ↑b * ↑e) * ↑t + (-(↑a * ↑c ^ 2) - ↑b * ↑e ^ 2)) = Complex.exp (-(↑a * (↑t - ↑c) ^ 2) + -(↑b * (↑t - ↑e) ^ 2)) -/ ring_nf
    --> ⊢ gmom 0 0 0 (a + b) (2 * a * c + 2 * b * e) (-(a * c ^ 2) - b * e ^ 2) = √(Real.pi / (a + b)) * gs (a * b / (a + b)) e c
    · simp only [gmom, mo, if_true, mul_one, gs, sg, zero_ne_one, if_false]; congr 2; field_simp; /-> ⊢ (-(a * c ^ 2) - b * e ^ 2) * (a + b) + (a * c + b * e) ^ 2 = -(a * b * (c - e) ^ 2) -/ ring
  refine (HI.p3 fun d => k (c d) (e d)).re.to (fun x => ?_) ?_ <;> rw [← Complex.ofReal_prod, Complex.ofReal_re, prod_mul_distrib] <;> simp only [GA_gs, prod_const, card_univ, Fintype.card_fin]
lemma onsager (H : Facts) (x : Fin 24 → Space) : ∑ i, (Us nU hcf (x i) + 0.65 + fermi) - cW ≤ ∑ i, ∑ j ∈ univ.erase i, RF 4 0 (‖x i - x j‖ ^ 2) / 2 := by
  choose θ c h using fun i => huber H (x i)
  --> θ : Fin 24 → ℕ → ℝ;  c : ∀ (i : Fin 24) (t : ℕ), 0 ≤ θ i t ∧ θ i t ≤ 1
  --> h : ∀ (i : Fin 24), Us nU hcf (x i) + 0.65 + fermi ≤ ∑ t ∈ range nT, tc t * (θ i t * Us (nH t) (tn t) (x i) - θ i t ^ 2 / 2)
  refine (sub_le_sub_right (sum_le_sum fun i _ => h i) _).trans ?_
  --> ⊢ ∑ i, ∑ t ∈ range nT, tc t * (θ i t * Us (nH t) (tn t) (x i) - θ i t ^ 2 / 2) - cW ≤ …
  rw [show ∑ i, ∑ j ∈ univ.erase i, RF 4 0 (‖x i - x j‖ ^ 2) / 2 = ∑ t ∈ range nT, tc t * ∑ i, ∑ j ∈ univ.erase i, Real.exp (-(ta t * ‖x i - x j‖ ^ 2)) / 2 by
    simp [-sum_erase_eq_sub, RF, zn, zc, za, sum_div, mul_sum, mul_div_assoc]; exact sc1 fun _ _ => sum_comm, sum_comm, cW, ← sum_sub_distrib]
  refine rle fun t ht => ?_
  --> t : ℕ;  ht : t < nT
  --> ⊢ ∑ x_1, tc t * (θ x_1 t * Us (nH t) (tn t) (x x_1) - θ x_1 t ^ 2 / 2) - tc t * (√(Real.pi / (2 * ta t + 2 * ta t)) ^ 3 / 2 * ∑ i ∈ range (nH t), ty t i * ∑ j ∈ range (nH t), ty t j * (√(Real.pi / (tb t i + tb t j)) ^ 3 * gs (tb t i * tb t j / (tb t i + tb t j)) (ux 0 j) (ux 0 i))) ≤ tc t * ∑ i, ∑ j ∈ univ.erase i, Real.exp (-(ta t * ‖x i - x j‖ ^ 2)) / 2
  obtain ⟨a, p, -, u⟩ := H.ta t ht
  --> a : 0 < ta t;  p : 0 ≤ tc t;  u : ∀ i < nH t, 0 < ua i ∧ ua i < 2 * ta t
  rw [← mul_sum, ← mul_sub]; refine mul_le_mul_of_nonneg_left ?_ p
  --> ⊢ ∑ i, (θ i t * Us (nH t) (tn t) (x i) - θ i t ^ 2 / 2) - … * … ≤ …
  have b (k) (h : k ∈ range (nH t)) : 0 < tb t k := by obtain ⟨p, q⟩ := u k (mem_range.1 h); /-> p : 0 < ua k;  q : ua k < 2 * ta t -/ exact div_pos (by positivity) (sub_pos.2 q)
  have a2 : 0 < 2 * ta t := by positivity
  have A := HI.sum univ fun i _ => HI.sum univ fun j _ => (gover (add_pos a2 a2) (x i) (x j)).mul (θ i t * θ j t)
  --> A : HI (fun x_1 => ∑ i, ∑ i_1, θ i t * θ i_1 t * (GA (fun x => 2 * ta t) (x i).ofLp x_1 * GA (fun x => 2 * ta t) (x i_1).ofLp x_1)) (∑ i, ∑ i_1, θ i t * θ i_1 t * (√(Real.pi / (2 * ta t + 2 * ta t)) ^ 3 * ∏ d, gs (2 * ta t * (2 * ta t) / (2 * ta t + 2 * ta t)) ((x i_1).ofLp d) ((x i).ofLp d)))
  have B := HI.sum univ fun i _ => HI.sum _ fun k h => (gover (add_pos a2 (b k h)) (x i) fun d => ux d k).mul (θ i t * ty t k)
  --> B : HI (fun x_1 => ∑ i, ∑ i_1 ∈ range (nH t), θ i t * ty t i_1 * (GA (fun x => 2 * ta t) (x i).ofLp x_1 * GA (fun x => tb t i_1) (fun d => ux (↑d) i_1) x_1)) (∑ i, ∑ i_1 ∈ range (nH t), θ i t * ty t i_1 * (√(Real.pi / (2 * ta t + tb t i_1)) ^ 3 * ∏ d, gs (2 * ta t * tb t i_1 / (2 * ta t + tb t i_1)) (ux (↑d) i_1) ((x i).ofLp d)))
  have C := HI.sum _ fun i hi => (HI.sum _ fun k h => (gover (add_pos (b i hi) (b k h)) (fun d => ux d i) fun d => ux d k).mul (ty t k)).mul (ty t i)
  --> C : HI (fun x => ∑ i ∈ range (nH t), ty t i * ∑ i_1 ∈ range (nH t), ty t i_1 * (GA (fun x => tb t i) (fun d => ux (↑d) i) x * GA (fun x => tb t i_1) (fun d => ux (↑d) i_1) x)) (∑ i ∈ range (nH t), ty t i * ∑ i_1 ∈ range (nH t), ty t i_1 * (√(Real.pi / (tb t i + tb t i_1)) ^ 3 * ∏ d, gs (tb t i * tb t i_1 / (tb t i + tb t i_1)) (ux (↑d) i_1) (ux (↑d) i)))
  have N0 : 0 < √(Real.pi / (2 * ta t + 2 * ta t)) ^ 3 := by positivity
  generalize √(Real.pi / (2 * ta t + 2 * ta t)) ^ 3 = N at *
  --> N : ℝ;  A : HI … (∑ i, ∑ i_1, θ i t * θ i_1 t * (N * …));  N0 : 0 < N  ⊢ … - N / 2 * … ≤ …
  let F y := ∑ i, θ i t * GA (fun _ => 2 * ta t) (x i) y
  let G y := ∑ k ∈ range (nH t), ty t k * GA (fun _ => tb t k) (fun d => ux d k) y
  have A : HI (fun y => F y * F y) (N * ∑ i, ∑ j, θ i t * θ j t * Real.exp (-(ta t * ‖x i - x j‖ ^ 2))) := A.to (fun y => by simp only [F]; sring) (by
    --> ⊢ ∑ i, ∑ i_1, θ i t * θ i_1 t * (N * ∏ d, gs (2 * ta t * (2 * ta t) / (2 * ta t + 2 * ta t)) ((x i_1).ofLp d) ((x i).ofLp d)) = N * ∑ i, ∑ j, θ i t * θ j t * …
    simp only [mul_sum]; sgo; rw [mul_left_comm]; congr 2; simp only [gs, Fin.prod_univ_three, ← Real.exp_add, nrm3, PiLp.sub_apply]; congr 1; field_simp; /-> x✝³ : Fin 24;  x✝² : x✝³ ∈ univ;  x✝¹ : Fin 24;  x✝ : x✝¹ ∈ univ  ⊢ 2 * (-((x x✝³).ofLp 0 - (x x✝¹).ofLp 0) ^ 2 + -((x x✝³).ofLp 1 - (x x✝¹).ofLp 1) ^ 2 + -((x x✝³).ofLp 2 - (x x✝¹).ofLp 2) ^ 2) = -((1 + 1) * (((x x✝³).ofLp 0 - (x x✝¹).ofLp 0) ^ 2 + ((x x✝³).ofLp 1 - (x x✝¹).ofLp 1) ^ 2 + ((x x✝³).ofLp 2 - (x x✝¹).ofLp 2) ^ 2)) -/ ring)
  have B : HI (fun y => F y * G y) (∑ i, θ i t * Us (nH t) (tn t) (x i)) := B.to (fun y => by simp only [F, G]; sring) (by
    --> ⊢ ∑ i, ∑ i_1 ∈ range (nH t), θ i t * ty t i_1 * (√(Real.pi / (2 * ta t + tb t i_1)) ^ 3 * ∏ d, gs (2 * ta t * tb t i_1 / (2 * ta t + tb t i_1)) (ux (↑d) i_1) ((x i).ofLp d)) = ∑ i, θ i t * Us (nH t) (tn t) (x i)
    simp only [Us, mul_sum]; refine sum_congr rfl fun i _ => rcongr fun k h => ?_
    --> i : Fin 24;  x✝ : i ∈ univ;  k : ℕ;  h : k < nH t
    --> ⊢ θ i t * ty t k * (√(Real.pi / (2 * ta t + tb t k)) ^ 3 * ∏ x_1, gs (2 * ta t * tb t k / (2 * ta t + tb t k)) (ux (↑x_1) k) ((x i).ofLp x_1)) = θ i t * (tn t k * Gu k (x i))
    have := (u k h).1; have := sub_pos.2 (u k h).2
    --> this✝ : 0 < ua k;  this : 0 < 2 * ta t - ua k
    rw [show 2 * ta t * tb t k / (2 * ta t + tb t k) = ua k by rw [div_eq_iff (add_pos a2 (b k (mem_range.2 h))).ne', tb]; field_simp; ring, tn, if_pos h, Gu, GA_gs]; /-> ⊢ θ i t * ty t k * (… * ∏ x_1, gs (ua k) (ux (↑x_1) k) ((x i).ofLp x_1)) = θ i t * (ty t k * √(Real.pi / (2 * ta t + tb t k)) ^ 3 * ∏ d, gs (ua k) (ux (↑d) k) ((x i).ofLp d)) -/ ring)
  have C := C.to (G := fun y => G y * G y) (fun y => by simp only [G]; sring) rfl
  --> C : HI (fun y => G y * G y) …
  simp only [show ∀ a i k, ∏ d : Fin 3, gs a (ux d k) (ux d i) = gs a (ux 0 k) (ux 0 i) by simp [Fin.prod_univ_three, ux, gs]] at C
  --> C : HI (fun y => G y * G y) (∑ x ∈ range (nH t), ty t x * ∑ x_1 ∈ range (nH t), ty t x_1 * (√(Real.pi / (tb t x + tb t x_1)) ^ 3 * gs (tb t x * tb t x_1 / (tb t x + tb t x_1)) (ux 0 x_1) (ux 0 x)))
  have D := ((B.mul 2).sub (C.mul N)).mul N |>.le A fun y => by linarith only [sq_nonneg (F y - N * G y)]
  --> D : N * (2 * ∑ i, θ i t * Us (nH t) (tn t) (x i) - N * ∑ x ∈ range (nH t), ty t x * ∑ x_1 ∈ range (nH t), ty t x_1 * (√(Real.pi / (tb t x + tb t x_1)) ^ 3 * gs (tb t x * tb t x_1 / (tb t x + tb t x_1)) (ux 0 x_1) (ux 0 x))) ≤ N * ∑ i, ∑ j, θ i t * θ j t * Real.exp (-(ta t * ‖x i - x j‖ ^ 2))
  have D := le_of_mul_le_mul_left D N0
  --> D : 2 * ∑ i, θ i t * Us (nH t) (tn t) (x i) - N * ∑ x ∈ range (nH t), ty t x * ∑ x_1 ∈ range (nH t), ty t x_1 * (√(Real.pi / (tb t x + tb t x_1)) ^ 3 * gs (tb t x * tb t x_1 / (tb t x + tb t x_1)) (ux 0 x_1) (ux 0 x)) ≤ ∑ i, ∑ j, θ i t * θ j t * Real.exp (-(ta t * ‖x i - x j‖ ^ 2))
  have E : ∑ i, ∑ j, θ i t * θ j t * Real.exp (-(ta t * ‖x i - x j‖ ^ 2)) ≤ ∑ i, (θ i t ^ 2 + ∑ j ∈ univ.erase i, Real.exp (-(ta t * ‖x i - x j‖ ^ 2))) := sum_le_sum fun i m => by
    --> i : Fin 24;  m : i ∈ univ
    --> ⊢ ∑ j, θ i t * θ j t * … ≤ θ i t ^ 2 + ∑ j ∈ univ.erase i, Real.exp (-(ta t * ‖x i - x j‖ ^ 2))
    rw [← add_sum_erase _ _ m]
    --> ⊢ θ i t * θ i t * Real.exp (-(ta t * ‖x i - x i‖ ^ 2)) + ∑ x_1 ∈ univ.erase i, θ i t * θ x_1 t * Real.exp (-(ta t * ‖x i - x x_1‖ ^ 2)) ≤ …
    exact add_le_add (by simp [sq]) (sum_le_sum fun j _ => mul_le_of_le_one_left (Real.exp_pos _).le (mul_le_one₀ (c i t).2 (c j t).1 (c j t).2))
  rw [sum_add_distrib] at E; simp only [sum_sub_distrib, ← sum_div]; /-> E : … ≤ ∑ x, θ x t ^ 2 + ∑ x_1, ∑ j ∈ univ.erase x_1, Real.exp (-(ta t * ‖x x_1 - x j‖ ^ 2))  ⊢ ∑ x_1, θ x_1 t * Us (nH t) (tn t) (x x_1) - (∑ i, θ i t ^ 2) / 2 - … ≤ (∑ i, ∑ i_1 ∈ univ.erase i, Real.exp (-(ta t * ‖x i - x i_1‖ ^ 2))) / 2 -/ linarith only [D, E]
end

end PartGrid

section PartLin
open MeasureTheory Finset Numerics
open scoped ComplexConjugate InnerProductSpace SchwartzMap ContDiff
open Complex (I)
noncomputable section
def rr (a b : ℂ) : ℝ := (conj a * b).re
def QF (n : ℕ) (m : ℕ → ℕ → ℝ) (c : ℕ → ℂ) := ∑ i ∈ range n, ∑ j ∈ range n, m i j * rr (c i) (c j)
def lcc (n : ℕ) (c : ℕ → ℂ) (f : ℕ → Sw) : Sw := ∑ i ∈ range n, c i • f i
def NN (w : Space → ℝ) (u : Sw) : ℝ := (wip w u u).re
lemma rr_self (a) : rr a a = ‖a‖ ^ 2 := by unfold rr; reim; ring
lemma rr_comm (a b) : rr a b = rr b a := by unfold rr; reim; ring
lemma rr_sum (a n) (k : ℕ → ℝ) (c : ℕ → ℂ) : rr a (∑ i ∈ range n, c i * k i) = ∑ i ∈ range n, k i * rr a (c i) := by
  simp only [rr, mul_sum, Complex.re_sum]; sgo; reim; /-> x✝ : x✝¹ ∈ range n  ⊢ a.re * ((c x✝¹).re * k x✝¹ - (c x✝¹).im * 0) - -a.im * ((c x✝¹).re * 0 + (c x✝¹).im * k x✝¹) = k x✝¹ * (a.re * (c x✝¹).re - -a.im * (c x✝¹).im) -/ ring
section
variable {n : ℕ} {m m' : ℕ → ℕ → ℝ} {c : ℕ → ℂ} {w : Space → ℝ}
lemma psd_QF (h : psd n m) (c) : 0 ≤ QF n m c :=
  (add_nonneg (h fun i => (c i).re) (h fun i => (c i).im)).trans_eq (by simp only [QF, ← sum_add_distrib, rr]; sgo; reim; ring)
lemma QF_sub : QF n (fun i j => m i j - m' i j) c = QF n m c - QF n m' c := by simp only [QF, sub_mul, sum_sub_distrib]
lemma QF_add : QF n (fun i j => m i j + m' i j) c = QF n m c + QF n m' c := by simp only [QF, add_mul, sum_add_distrib]
lemma QF_mul (t : ℝ) : QF n (fun i j => t * m i j) c = t * QF n m c := by unfold QF; sring
lemma QF_mulr (t : ℝ) : QF n (fun i j => m i j * t) c = QF n m c * t := by unfold QF; /-> ⊢ ∑ i ∈ range n, ∑ j ∈ range n, (fun i j => m i j * t) i j * rr (c i) (c j) = (∑ i ∈ range n, ∑ j ∈ range n, m i j * rr (c i) (c j)) * t -/ sring
lemma QF_div (t : ℝ) : QF n (fun i j => m i j / t) c = QF n m c / t := by unfold QF; /-> ⊢ ∑ i ∈ range n, ∑ j ∈ range n, (fun i j => m i j / t) i j * rr (c i) (c j) = (∑ i ∈ range n, ∑ j ∈ range n, m i j * rr (c i) (c j)) / t -/ sring
lemma QF_sum (K) (m : ℕ → ℕ → ℕ → ℝ) : QF n (fun i j => ∑ k ∈ range K, m k i j) c = ∑ k ∈ range K, QF n (m k) c := by unfold QF; sring
lemma QF_sq (k : ℕ → ℝ) : QF n (fun i j => k i * k j) c = ‖∑ i ∈ range n, c i * k i‖ ^ 2 := by
  rw [← rr_self, rr_sum, QF]; sgo; rw [rr_comm, rr_sum]; /-> x✝ : x✝¹ ∈ range n  ⊢ ∑ j ∈ range n, k x✝¹ * k j * rr (c x✝¹) (c j) = k x✝¹ * ∑ i ∈ range n, k i * rr (c x✝¹) (c i) -/ sring
lemma QF_diag (d : ℕ → ℝ) : QF n (fun i j => if i = j then d i else 0) c = ∑ i ∈ range n, d i * ‖c i‖ ^ 2 := rcongr fun i h => by simp [h, rr_self]
lemma QF_tri (h : ∀ i < n, ∀ j < n, m i j = m j i) : QF n (fun i j => if i < j then 0 else (if i = j then 1 else 2) * m i j) c = QF n m c := by
  have s (m) : 2 * QF n m c = QF n (fun i j => m i j + m j i) c := by
    rw [QF_add, two_mul]; congr 1; /-> ⊢ QF n m c = QF n (fun i j => m j i) c -/ exact sum_comm.trans (rcongr fun i _ => rcongr fun j _ => by rw [rr_comm])
  refine mul_left_cancel₀ two_ne_zero ?_; rw [s, s]; refine rcongr fun i a => rcongr fun j b => congrArg (· * _) ?_
  --> i : ℕ;  a : i < n;  j : ℕ;  b : j < n
  --> ⊢ (fun i j => (if i < j then 0 else (if i = j then 1 else 2) * m i j) + if j < i then 0 else (if j = i then 1 else 2) * m j i) i j = (fun i j => m i j + m j i) i j
  dsimp only; rw [h i a j b]; /-> ⊢ ((if i < j then 0 else (if i = j then 1 else 2) * m j i) + …) = m j i + m j i -/ split_ifs <;> first | omega | ring
lemma wip_QF (t : TG w) {f g : ℕ → Sw} (h : ∀ i < n, ∀ j < n, wip w (f i) (g j) = m i j) (c) : (wip w (lcc n c f) (lcc n c g)).re = QF n m c := by
  unfold lcc; rw [wip_sl t]; simp only [wip_sr t, mul_sum, Complex.re_sum]
  --> ⊢ ∑ x ∈ range n, ∑ i ∈ range n, ((starRingEnd ℂ) (c x) * (c i * wip w (f x) (g i))).re = QF n m c
  exact rcongr fun i a => rcongr fun j b => by rw [h i a j b, rr]; reim; /-> i : ℕ;  a : i < n;  j : ℕ;  b : j < n  ⊢ (c i).re * ((c j).re * m i j - (c j).im * 0) - -(c i).im * ((c j).re * 0 + (c j).im * m i j) = m i j * ((c i).re * (c j).re - -(c i).im * (c j).im) -/ ring
lemma wip_ar (t : TG w) (f g h : Sw) : wip w f (g + h) = wip w f g + wip w f h := (hip t _ _).eq ((hip t f g).add (hip t f h)) fun x => by simp [mul_add]
lemma wip_al (t : TG w) (f g h : Sw) : wip w (g + h) f = wip w g f + wip w h f := by rw [← wip_cj, wip_ar t, map_add, wip_cj, wip_cj]
lemma wip_mr (z : ℂ) (f g : Sw) : wip w f (z • g) = z * wip w f g := by simp [wip, mul_left_comm _ z, integral_const_mul]
lemma wip_ml (z : ℂ) (f g : Sw) : wip w (z • g) f = conj z * wip w g f := by rw [← wip_cj, wip_mr, map_mul, wip_cj]
lemma hNN (t : TG w) (u : Sw) : HI (fun x => w x * ‖u x‖ ^ 2) (NN w u) := hN' t u
lemma bessel (t : TG w) {e : ℕ → Sw} (h : ∀ i < n, ∀ j < n, wip w (e i) (e j) = m i j) (p : psd n fun i j => ((if i = j then 1 else 0 : ℕ) : ℝ) - m i j) (r : Sw) :
    NN w (r - lcc n (fun j => wip w (e j) r) e) ≤ NN w r - ∑ j ∈ range n, ‖wip w (e j) r‖ ^ 2 := by
  have k (s : Sw) : NN w (r - s) = NN w r - 2 * (wip w s r).re + NN w s :=
    (hNN t _).eq (((hNN t r).sub ((hip t s r).re.mul 2)).add (hNN t s)) fun x => by rw [show (r - s) x = r x - s x from rfl]; reim; /-> s : Sw;  x : Space  ⊢ w x * (((r x).re - (s x).re) ^ 2 + ((r x).im - (s x).im) ^ 2) = w x * ((r x).re ^ 2 + (r x).im ^ 2) - 2 * (w x * ((s x).re * (r x).re - -(s x).im * (r x).im) - 0 * ((s x).re * (r x).im + -(s x).im * (r x).re)) + w x * ((s x).re ^ 2 + (s x).im ^ 2) -/ ring
  have p := psd_QF p fun j => wip w (e j) r
  --> p : 0 ≤ QF n (fun i j => ↑(if i = j then 1 else 0) - m i j) fun j => wip w (e j) r
  push_cast at p; rw [QF_sub, QF_diag, ← wip_QF t h] at p; simp only [one_mul] at p
  --> p : 0 ≤ ∑ x ∈ range n, ‖wip w (e x) r‖ ^ 2 - (wip w (lcc n (fun j => wip w (e j) r) e) (lcc n (fun j => wip w (e j) r) e)).re
  have : (wip w (lcc n (fun j => wip w (e j) r) e) r).re = ∑ j ∈ range n, ‖wip w (e j) r‖ ^ 2 := by rw [lcc, wip_sl t, Complex.re_sum]; /-> ⊢ ∑ i ∈ range n, ((starRingEnd ℂ) (wip w (e i) r) * wip w (e i) r).re = ∑ j ∈ range n, ‖wip w (e j) r‖ ^ 2 -/ exact rcongr fun _ _ => rr_self _
  rw [k, this]; unfold NN; /-> ⊢ (wip w r r).re - 2 * ∑ j ∈ range n, ‖wip w (e j) r‖ ^ 2 + (wip w (lcc n (fun j => wip w (e j) r) e) (lcc n (fun j => wip w (e j) r) e)).re ≤ (wip w r r).re - ∑ j ∈ range n, ‖wip w (e j) r‖ ^ 2 -/ linarith
def Dual (w : Space → ℝ) (v : Sw) (N : ℝ) := ∀ (r : Sw) (θ : ℝ), 0 < θ → |2 * (wip one r v).re| ≤ NN w r / θ + θ * N
lemma dual_of (t : TG w) {v : Sw} {S : Space → ℝ} {N} (i : HI (fun x => S x * ‖v x‖ ^ 2) N) (h : ∀ x, 0 < w x ∧ 1 / w x ≤ S x) : Dual w v N := fun r θ p => by
  --> ⊢ |2 * (wip one r v).re| ≤ NN w r / θ + θ * N
  have k (x) : |2 * (one x * (conj (r x) * v x)).re| ≤ θ⁻¹ * (w x * ‖r x‖ ^ 2) + θ * (S x * ‖v x‖ ^ 2) := by
    obtain ⟨a, b⟩ := h x
    --> a : 0 < w x;  b : 1 / w x ≤ S x
    rw [abs_mul, abs_two]; grw [Complex.abs_re_le_norm, ← b]; simp [one]; field_simp; /-> ⊢ 2 * ‖r x‖ * ‖v x‖ * θ * w x ≤ ‖r x‖ ^ 2 * w x ^ 2 + ‖v x‖ ^ 2 * θ ^ 2 -/ linarith [sq_nonneg (w x * ‖r x‖ - θ * ‖v x‖)]
  have A := (hip tg1 r v).re.mul 2; have B := ((hNN t r).mul θ⁻¹).add (i.mul θ)
  --> A : HI (fun x => 2 * (↑(one x) * ((starRingEnd ℂ) (r x) * v x)).re) (2 * (wip one r v).re)
  --> B : HI (fun x => θ⁻¹ * (w x * ‖r x‖ ^ 2) + θ * (S x * ‖v x‖ ^ 2)) (θ⁻¹ * NN w r + θ * N)
  rw [div_eq_inv_mul, ← A.2, ← B.2]; /-> ⊢ |∫ (x : Space), (fun x => 2 * (↑(one x) * ((starRingEnd ℂ) (r x) * v x)).re) x| ≤ ∫ (x : Space), (fun x => θ⁻¹ * (w x * ‖r x‖ ^ 2) + θ * (S x * ‖v x‖ ^ 2)) x -/ exact norm_integral_le_of_norm_le (G := ℝ) B.1 (.of_forall k)
end
lemma CM_W (H : Facts) {q a b} (hq : q < 2) (ha : a < nB q) (hb : b < nB q) : wip one (chi q a) (chi q b) = CM 0 q a b ∧ wip one (chi q a) (TT (chi q b)) = CM 1 q a b ∧
    wip (Wf 1) (chi q a) (chi q b) = CM 2 q a b ∧ wip (Wf 1) (chi q a) (TT (chi q b)) = CM 3 q a b ∧ ∀ k < 2, wip (Wf (k + 1)) (TT (chi q a)) (TT (chi q b)) = CM (k + 4) q a b := by
  have K (c k O P) (hk : k < 3 ∧ O < 2 ∧ P < 2) (e : ∀ a b, PM_f c q a b = PG k i1 O P q a b) :=
    hCM H (tg_Wf H hk.1) hq ha hb c O P fun a p b r => by rw [e]; /-> ha : a✝ < nB q;  hb : b✝ < nB q;  c k O P : ℕ;  hk : k < 3 ∧ O < 2 ∧ P < 2;  e : ∀ (a b : ℕ), PM_f c q a b = PG k i1 O P q a b;  p : a < nP q;  r : b < nP q  ⊢ wip (Wf k) (Op O (prim q a)) (Op P (prim q b)) = ↑(PG k i1 O P q a b) -/ exact hPW H hk.1 hk.2.1 hk.2.2 (by omega) p r
  --> K : ∀ (c k O P : ℕ), k < 3 ∧ O < 2 ∧ P < 2 → (∀ (a b : ℕ), PM_f c q a b = PG k i1 O P q a b) → wip (Wf k) (Op O (chi q a)) (Op P (chi q b)) = ↑(CM c q a b)
  have a := K 0 0 0 0 (by simp) (by simp [PM_f]); have b := K 1 0 0 1 (by simp) (by simp [PM_f])
  --> ha : a✝ < nB q;  hb : b✝ < nB q
  --> K : ∀ (c k O P : ℕ), k < 3 ∧ O < 2 ∧ P < 2 → … → wip (Wf k) (Op O (chi q a✝)) (Op P (chi q b✝)) = ↑(CM c q a✝ b✝)
  --> a : wip (Wf 0) (Op 0 (chi q a✝)) (Op 0 (chi q b✝)) = ↑(CM 0 q a✝ b✝)
  --> b : wip (Wf 0) (Op 0 (chi q a✝)) (Op 1 (chi q b✝)) = ↑(CM 1 q a✝ b✝)
  --> ⊢ wip one (chi q a✝) (chi q b✝) = ↑(CM 0 q a✝ b✝) ∧ wip one (chi q a✝) (TT (chi q b✝)) = ↑(CM 1 q a✝ b✝) ∧ wip (Wf 1) (chi q a✝) (chi q b✝) = ↑(CM 2 q a✝ b✝) ∧ wip (Wf 1) (chi q a✝) (TT (chi q b✝)) = ↑(CM 3 q a✝ b✝) ∧ ∀ k < 2, wip (Wf (k + 1)) (TT (chi q a✝)) (TT (chi q b✝)) = ↑(CM (k + 4) q a✝ b✝)
  have c := K 2 1 0 0 (by simp) (by simp [PM_f]); have d := K 3 1 0 1 (by simp) (by simp [PM_f])
  --> c : wip (Wf 1) (Op 0 (chi q a✝)) (Op 0 (chi q b✝)) = ↑(CM 2 q a✝ b✝)
  --> d : wip (Wf 1) (Op 0 (chi q a✝)) (Op 1 (chi q b✝)) = ↑(CM 3 q a✝ b✝)
  have e (k) (h : k < 2) := K (k + 4) (k + 1) 1 1 (by omega) (by interval_cases k <;> simp [PM_f])
  --> e : ∀ k < 2, wip (Wf (k + 1)) (Op 1 (chi q a✝)) (Op 1 (chi q b✝)) = ↑(CM (k + 4) q a✝ b✝)
  simp only [Op0, Op1, Wf0 H] at a b c d e; /-> a : wip one (chi q a✝) (chi q b✝) = ↑(CM 0 q a✝ b✝);  b : wip one (chi q a✝) (TT (chi q b✝)) = ↑(CM 1 q a✝ b✝);  c : wip (Wf 1) (chi q a✝) (chi q b✝) = ↑(CM 2 q a✝ b✝);  d : wip (Wf 1) (chi q a✝) (TT (chi q b✝)) = ↑(CM 3 q a✝ b✝);  e : ∀ k < 2, wip (Wf (k + 1)) (TT (chi q a✝)) (TT (chi q b✝)) = ↑(CM (k + 4) q a✝ b✝) -/ exact ⟨a, b, c, d, e⟩
lemma frameL (H : Facts) {k q v N} (hk : k < 2) (hq : q < 2) (D : Dual (Wf (k + 1)) v N) (o : ∀ n < nB q, wip one (TT (chi q n)) v = 0) {n} {f : ℕ → Sw} {K0 : ℕ → ℕ → ℝ} (K V : ℕ → ℕ → ℝ)
    (h : ∀ i < n, ∀ b < nB q, wip (Wf (k + 1)) (f i) (TT (chi q b)) = K0 i b) (hK : ∀ i j, K i j = ∑ b ∈ range (zl k q j), Zf k q j b * K0 i b)
    (c) (hV : NN (Wf (k + 1)) (lcc n c f) ≤ QF n V c) {θ} (p : 0 < θ) :
    |2 * (wip one (lcc n c f) v).re| ≤ QF n (fun i j => V i j - ∑ l ∈ range (nFrame k q), K i l * K j l) c / θ + θ * N := by
  have t := tg_Wf H (k := k + 1) (by omega)
  --> t : TG (Wf (k + 1))
  obtain ⟨z, P⟩ := H.frame k hk q hq
  --> z : ∀ j < nFrame k q, zl k q j ≤ nB q
  --> P : psd (nFrame k q) fun i j => ↑(if i = j then 1 else 0) - ∑ n ∈ range (zl k q i), Zf k q i n * HZ (k + 1) q n j
  let e j := lc (zl k q j) (Zf k q j) fun b => TT (chi q b)
  have B := bessel t (e := e) (fun i a j b => lc_l t fun n l => (lc_r t fun m u => (CM_W H hq (l.trans_le (z i a)) (u.trans_le (z j b))).2.2.2.2 k hk).trans
    (by interval_cases k <;> simp [HZ, CT])) P (lcc n c f)
  --> B : NN (Wf (k + 1)) (lcc n c f - lcc (nFrame k q) (fun j => wip (Wf (k + 1)) (e j) (lcc n c f)) e) ≤ NN (Wf (k + 1)) (lcc n c f) - ∑ j ∈ range (nFrame k q), ‖wip (Wf (k + 1)) (e j) (lcc n c f)‖ ^ 2
  have O (r : Sw) (y) : wip one (r - lcc (nFrame k q) y e) v = wip one r v := by
    conv_rhs => rw [← sub_add_cancel r (lcc (nFrame k q) y e), wip_al tg1]
    --> ⊢ wip one (r - lcc (nFrame k q) y e) v = wip one (r - lcc (nFrame k q) y e) v + wip one (lcc (nFrame k q) y e) v
    rw [left_eq_add, lcc, wip_sl tg1]; refine sum_eq_zero fun j a => ?_
    --> j : ℕ;  a : j ∈ range (nFrame k q)  ⊢ (starRingEnd ℂ) (y j) * wip one (e j) v = 0
    rw [lc_l tg1 (r := fun _ => 0) fun n l => o n (l.trans_le (z j (mem_range.1 a)))]; /-> ⊢ (starRingEnd ℂ) (y j) * ↑(∑ i ∈ range (zl k q j), Zf k q j i * 0) = 0 -/ simp
  rw [← O]; refine (D _ θ p).trans (add_le_add_left (div_le_div_of_nonneg_right (B.trans ?_) p.le) _)
  --> ⊢ NN (Wf (k + 1)) (lcc n c f) - ∑ j ∈ range (nFrame k q), ‖wip (Wf (k + 1)) (e j) (lcc n c f)‖ ^ 2 ≤ …
  rw [QF_sub, QF_sum]; refine sub_le_sub hV (rle fun j a => le_of_eq ?_)
  --> j : ℕ;  a : j < nFrame k q
  --> ⊢ QF n (fun i j_1 => K i j * K j_1 j) c = ‖wip (Wf (k + 1)) (e j) (lcc n c f)‖ ^ 2
  rw [QF_sq, lcc, wip_sr t]; congr 2; refine rcongr fun i l => ?_
  --> i : ℕ;  l : i < n  ⊢ c i * ↑(K i j) = c i * wip (Wf (k + 1)) (e j) (f i)
  rw [hK, wip_sw (lc_r t fun b u => h i l b (u.trans_le (z j a)))]
lemma TT_sym (f g : Sw) : wip one (TT f) g = wip one f (TT g) := by
  rw [← wip_cj, ← (hTT g f).2, ← (hTT f g).2, ← integral_conj]; /-> ⊢ ∫ (x : Space), (starRingEnd ℂ) (∑ k, (starRingEnd ℂ) (((PP k) g) x) * ((PP k) f) x / 2) = ∫ (x : Space), (fun x => ∑ k, (starRingEnd ℂ) (((PP k) f) x) * ((PP k) g) x / 2) x -/ simp [mul_comm, map_ofNat]
lemma proj_ex (f : ℕ → Sw) (n) : ∀ u : Sw, ∃ c v, u = lcc n c f + v ∧ ∀ i < n, wip one (TT (f i)) v = 0 := by
  induction n with
  --> ⊢ ∀ (u : Sw), ∃ c v, u = lcc 0 c f + v ∧ ∀ i < 0, wip one (TT (f i)) v = 0
  | zero => exact fun u => ⟨0, u, by simp [lcc], by simp⟩
  | succ n ih =>
    --> ih : ∀ (u : Sw), ∃ c v, u = lcc n c f + v ∧ ∀ i < n, wip one (TT (f i)) v = 0
    --> ⊢ ∀ (u : Sw), ∃ c v, u = lcc (n + 1) c f + v ∧ ∀ i < n + 1, wip one (TT (f i)) v = 0
    intro u; obtain ⟨c, v, rfl, a⟩ := ih u; obtain ⟨d, g, e, b⟩ := ih (f n)
    --> c : ℕ → ℂ;  v : Sw;  a : ∀ i < n, wip one (TT (f i)) v = 0;  d : ℕ → ℂ;  g : Sw
    --> e : f n = lcc n d f + g;  b : ∀ i < n, wip one (TT (f i)) g = 0
    --> ⊢ ∃ c_1 v_1, lcc n c f + v = lcc (n + 1) c_1 f + v_1 ∧ ∀ i < n + 1, wip one (TT (f i)) v_1 = 0
    obtain ⟨z, hz⟩ : ∃ z, wip one (TT g) v + z * wip one (TT g) g = 0 := by
      by_cases h : wip one (TT g) g = 0; swap; /-> h : ¬wip one (TT g) g = 0 -/ · exact ⟨-wip one (TT g) v / wip one (TT g) g, by simp [h]⟩
      --> h : wip one (TT g) g = 0
      rw [TT_sym] at h
      --> h : wip one g (TT g) = 0
      have k := hK tg1 g; rw [wK_TT, h] at k
      --> k : HI (fun x => one x * kd (⇑g) x) (Complex.re 0)
      refine ⟨0, ?_⟩; rw [zero_mul, add_zero, TT_sym, ← (hTT g v).2]; refine integral_eq_zero_of_ae ?_
      --> ⊢ (fun x => ∑ k, (starRingEnd ℂ) (((PP k) g) x) * ((PP k) v) x / 2) =ᵐ[volume] 0
      filter_upwards [(integral_eq_zero_iff_of_nonneg (fun x => by simp [one, kd_pos]) k.1).1 k.2] with x hx
      --> x : Space;  hx : one x * kd (⇑g) x = 0 x
      --> ⊢ ∑ k, (starRingEnd ℂ) (((PP k) g) x) * ((PP k) v) x / 2 = 0 x
      simp only [one, one_mul, kd, Pi.zero_apply] at hx; rw [sum_eq_zero_iff_of_nonneg fun _ _ => by positivity] at hx
      --> hx : ∀ i ∈ univ, ‖Pf i (⇑g) x‖ ^ 2 / 2 = 0
      simp [Pf_sw] at hx; /-> hx : ∀ (i : Fin 3), ((PP i) g) x = 0 -/ simp [hx]
    have o (i) (h : i < n) : wip one (TT (f i)) (v + z • g) = 0 := by rw [wip_ar tg1, wip_mr, a i h, b i h]; /-> ⊢ 0 + z * 0 = 0 -/ simp
    refine ⟨fun i => if i < n then c i + z * d i else -z, v + z • g, ?_, Nat.forall_lt_succ_right.2 ⟨o, ?_⟩⟩
    --> ⊢ lcc n c f + v = lcc (n + 1) (fun i => if i < n then c i + z * d i else -z) f + (v + z • g)
    · rw [lcc, lcc, sum_range_succ, e, eq_comm, rcongr fun i h => by rw [if_pos h]]
      --> ⊢ ∑ i ∈ range n, (c i + z * d i) • f i + (if n < n then c n + z * d n else -z) • (lcc n d f + g) + (v + z • g) = ∑ i ∈ range n, c i • f i + v
      simp only [lcc, lt_irrefl, if_false, add_smul, sum_add_distrib, mul_smul, ← smul_sum]; /-> ⊢ ∑ x ∈ range n, c x • f x + z • ∑ x ∈ range n, d x • f x + -z • (∑ i ∈ range n, d i • f i + g) + (v + z • g) = ∑ i ∈ range n, c i • f i + v -/ module
    --> ⊢ wip one (TT (f n)) (v + z • g) = 0
    · rw [e, map_add, wip_al tg1, wip_ar tg1 (TT g), wip_mr, hz]; simp only [lcc, map_sum, map_smul, wip_sl tg1, add_zero]
      --> ⊢ ∑ i ∈ range n, (starRingEnd ℂ) (d i) * wip one (TT (f i)) (v + z • g) = 0
      exact sum_eq_zero fun i h => by rw [o i (mem_range.1 h), mul_zero]
def Rx (x : Space) : Space := !₂[x 0, x 1, -x 2]
lemma Rx_Rx (x) : Rx (Rx x) = x := by ext i; fin_cases i <;> simp [Rx]
def Ri : Space ≃ₗᵢ[ℝ] Space := ⟨.ofInvolutive ⟨⟨Rx, fun x y => by ext i; fin_cases i <;> simp [Rx, add_comm]⟩, fun c x => by ext i; fin_cases i <;> simp [Rx]⟩ Rx_Rx,
  fun x => show ‖Rx x‖ = _ by simp [EuclideanSpace.norm_eq, Fin.sum_univ_three, Rx]⟩
def Par (s : ℂ) (f : Sw) := ∀ x, f (Rx x) = s * f x
lemma Par.orth {w : Space → ℝ} {q f g} (a : Par (sg (1 - q)) f) (b : Par (sg q) g) (h : q < 2) (e : ∀ x, w (Rx x) = w x) : wip w f g = 0 := by
  have := Ri.measurePreserving.integral_comp Ri.toHomeomorph.measurableEmbedding fun x => w x * (conj (f x) * g x)
  --> this : ∫ (x : Space), ↑(w (Ri x)) * ((starRingEnd ℂ) (f (Ri x)) * g (Ri x)) ∂volume = ∫ (y : Space), ↑(w y) * ((starRingEnd ℂ) (f y) * g y) ∂volume
  simp only [show ∀ x, Ri x = Rx x from fun _ => rfl, a _, b _, e] at this
  --> this : ∫ (x : Space), ↑(w x) * ((starRingEnd ℂ) (↑(sg (1 - q)) * f x) * (↑(sg q) * g x)) ∂volume = …
  interval_cases q <;> simpa [sg, integral_neg, wip, neg_eq_self] using this
lemma Par.sum {s n} {f : ℕ → Sw} (h : ∀ i < n, Par s (f i)) (c : ℕ → ℂ) : Par s (∑ i ∈ range n, c i • f i) := fun x => by
  --> ⊢ (∑ i ∈ range n, c i • f i) (Rx x) = s * (∑ i ∈ range n, c i • f i) x
  simp only [sw_sum, mul_sum]; /-> ⊢ ∑ i ∈ range n, (c i • f i) (Rx x) = ∑ i ∈ range n, s * (c i • f i) x -/ exact rcongr fun i a => by simp [h i a x, mul_left_comm]
lemma Par.pp {s f} (h : Par s f) (k) : Par ((if k = 2 then -1 else 1) * s) (PP k f) := fun x => by
  --> ⊢ ((PP k) f) (Rx x) = (if k = 2 then -1 else 1) * s * ((PP k) f) x
  have a := (f.differentiableAt.hasFDerivAt.comp x Ri.hasFDerivAt).fderiv
  --> a : fderiv ℝ (⇑f ∘ ⇑Ri) x = fderiv ℝ (⇑f) (Ri x) ∘SL ↑↑Ri
  rw [show ⇑f ∘ ⇑Ri = fun x => s * f x from funext h, fderiv_const_mul f.differentiableAt] at a
  --> a : s • fderiv ℝ (⇑f) x = fderiv ℝ (⇑f) (Ri x) ∘SL ↑↑Ri
  have a : s * DD k f x = fderiv ℝ f (Rx x) (Rx (ek k)) := congrArg (· (ek k)) a
  rw [show Rx (ek k) = if k = 2 then -ek k else ek k by ext i; fin_cases k <;> fin_cases i <;> simp [Rx, ek]] at a
  --> a : s * ((DD k) f) x = (fderiv ℝ (⇑f) (Rx x)) (if k = 2 then -ek k else ek k)
  rw [PP_ap, PP_ap, h, DD_ap, show Av k (Rx x) = Av k x from rfl]; split_ifs at a ⊢ with e
  --> e : k = 2;  a : s * ((DD k) f) x = (fderiv ℝ (⇑f) (Rx x)) (-ek k)
  --> ⊢ (fderiv ℝ (⇑f) (Rx x)) (ek k) + I * ↑(Av k x) * (s * f x) = -1 * s * (((DD k) f) x + I * ↑(Av k x) * f x)
  · subst e; rw [map_neg] at a; rw [Av2]; push_cast; /-> a : s * ((DD 2) f) x = -(fderiv ℝ (⇑f) (Rx x)) (ek 2)  ⊢ (fderiv ℝ (⇑f) (Rx x)) (ek 2) + I * 0 * (s * f x) = -1 * s * (((DD 2) f) x + I * 0 * f x) -/ linear_combination a
  --> e : ¬k = 2;  a : s * ((DD k) f) x = (fderiv ℝ (⇑f) (Rx x)) (ek k)
  --> ⊢ (fderiv ℝ (⇑f) (Rx x)) (ek k) + I * ↑(Av k x) * (s * f x) = 1 * s * (((DD k) f) x + I * ↑(Av k x) * f x)
  · linear_combination -a
lemma Par.tt {s f} (h : Par s f) : Par s (TT f) := fun x => by simp [TT_ap, (h.pp _).pp _ x]; /-> ⊢ -1 / 2 * (s * ((PP 0) ((PP 0) f)) x + s * ((PP 1) ((PP 1) f)) x + s * ((PP 2) ((PP 2) f)) x) = s * (-1 / 2 * (((PP 0) ((PP 0) f)) x + ((PP 1) ((PP 1) f)) x + ((PP 2) ((PP 2) f)) x)) -/ ring
lemma par_ex (u : Sw) : ∃ f g, u = f + g ∧ Par (sg 0) f ∧ Par (sg 1) g := by
  obtain ⟨v, h⟩ : ∃ v : Sw, ∀ x, v x = u (Rx x) := ⟨SchwartzMap.compCLMOfContinuousLinearEquiv ℂ Ri.toContinuousLinearEquiv u, fun _ => rfl⟩
  refine ⟨(2⁻¹ : ℂ) • (u + v), (2⁻¹ : ℂ) • (u - v), by module, fun x => ?_, fun x => ?_⟩ <;> simp [h, Rx_Rx, sg] <;> ring
lemma par_chi (H : Facts) {q} (hq : q < 2) (n) (h : n < nB q) : Par (sg q) (chi q n) := by
  have := chi_eq H hq h 0; simp only [Op0] at this; rw [this]; refine Par.sum (fun j l x => ?_) _
  --> this : chi q n = lc (hn (ba q n)) (hc (ba q n)) fun j => prim q (cp q n j);  j : ℕ
  --> l : j < hn (ba q n);  x : Space  ⊢ (prim q (cp q n j)) (Rx x) = ↑(sg q) * (prim q (cp q n j)) x
  obtain ⟨a, b, c⟩ := H.cp q hq n h j l
  --> a : cp q n j < nP q;  b : mp (hm (ba q n) j) 2 % 2 = q
  --> c : ∀ d < 3, fg (pf q (cp q n j) d) = bg q n d ∧ fm (pf q (cp q n j) d) = mp (hm (ba q n) j) d
  have g (d : Fin 3) := good_bf (H.ga _ (H.pf q (by omega) _ a d d.2) d d.2) (fm (pf q (cp q n j) d))
  --> g : ∀ (d : Fin 3), Good (bf (↑d) (fg (pf q (cp q n j) ↑d)) (fm (pf q (cp q n j) ↑d)))
  have e (g m t) (b : m % 2 = q) : bf 2 g m (-t) = sg q * bf 2 g m t := by
    simp [bf, io, gc, gb, gq, E1]; rw [neg_pow, neg_one_pow_eq_pow_mod_two, b]; /-> ⊢ (-1) ^ q * ↑t ^ m * Complex.exp (-(↑(ga 2 g) * ↑t ^ 2) + ↑(gk 2 g)) = ↑(sg q) * (↑t ^ m * Complex.exp (-(↑(ga 2 g) * ↑t ^ 2) + ↑(gk 2 g))) -/ interval_cases q <;> simp [sg]
  simp [prim, pr3_ap g, Fin.prod_univ_three, Rx, (c 2 (by simp)).2, e _ _ _ b]; ring
lemma gs_on (H : Facts) {z} (hz' : z < 26) {f : ℕ → Sw} (h : ∀ s < gM z, ∀ t < gM z, wip one (f s) (f t) = G0 z s t) :
    ∀ i < gN z, ∀ j < gN z, wip one (lc (gM z) (GC z i) f) (lc (gM z) (GC z j) f) = dl i j := by
  let e i := lc (gM z) (C0 z i) f
  have g (i j) : wip one (e i) (e j) = G1 z i j := lc_l tg1 fun s a => lc_r tg1 (h s a)
  let K i j := ∑ t ∈ range (gN z), GB z j t * G1 z i t
  let B i j := ∑ u ∈ range (gN z), GB z i u * K u j
  have b (i j) : wip one (lc (gN z) (GB z i) e) (lc (gN z) (GB z j) e) = B i j := lc_l tg1 fun s _ => lc_r tg1 fun t _ => g s t
  have S (i j) : B i j = B j i := Complex.ofReal_injective ((b i j).symm.trans (wip_sw (b j i)))
  have R (i s) : GB z i s = dl i s - ∑ j ∈ range (gN z), (if j < i then K i j / B j j else 0) * GB z j s := by
    rw [GB]; simp only [dl, ite_mul, zero_mul, K, B]; push_cast; /-> ⊢ ((if i = s then 1 else 0) - ∑ j ∈ range (gN z), if j < i then ((∑ t ∈ range (gN z), GB z j t * G1 z i t) / ∑ u ∈ range (gN z), GB z j u * ∑ t ∈ range (gN z), GB z j t * G1 z u t) * GB z j s else 0) = (if i = s then 1 else 0) - ∑ x ∈ range (gN z), if x < i then ((∑ t ∈ range (gN z), GB z x t * G1 z i t) / ∑ x_1 ∈ range (gN z), GB z x x_1 * ∑ t ∈ range (gN z), GB z x t * G1 z x_1 t) * GB z x s else 0 -/ rfl
  have O (i) : i < gN z → ∀ k < i, B i k = 0 := by
    induction i using Nat.strong_induction_on with | _ i ih
    --> ih : ∀ m < i, m < gN z → ∀ k < m, B m k = 0
    intro a k l
    --> a : i < gN z;  k : ℕ;  l : k < i
    have : B i k = ∑ u ∈ range (gN z), dl i u * K u k - ∑ j ∈ range (gN z), (if j < i then K i j / B j j else 0) * B j k := by
      obtain ⟨r, hr⟩ : ∃ r : ℕ → ℝ, ∀ j, (if j < i then K i j / B j j else 0) = r j := ⟨_, fun _ => rfl⟩
      have R := R i; simp only [hr] at R ⊢; simp only [B, R, sub_mul, sum_sub_distrib]; clear_value K; congr 1; /-> R : ∀ (s : ℕ), GB z i s = dl i s - ∑ x ∈ range (gN z), r x * GB z x s  ⊢ ∑ x ∈ range (gN z), (∑ x_1 ∈ range (gN z), r x_1 * GB z x_1 x) * K x k = ∑ x ∈ range (gN z), r x * ∑ u ∈ range (gN z), GB z x u * K u k -/ sring
    rw [this, sub_eq_zero, eq_comm, sum_eq_single_of_mem k (mem_range.2 (l.trans a))]
    --> ⊢ (if k < i then K i k / B k k else 0) * B k k = ∑ u ∈ range (gN z), dl i u * K u k
    · rw [if_pos l, div_mul_cancel₀ _ (show B k k ≠ 0 from (H.gs z hz' k (l.trans a)).ne')]; /-> ⊢ K i k = ∑ u ∈ range (gN z), dl i u * K u k -/ simp [dl, a]
    --> ⊢ ∀ b ∈ range (gN z), b ≠ k → (if b < i then K i b / B b b else 0) * B b k = 0
    · intro j _ n; split_ifs with u; swap; /-> j : ℕ;  a✝ : j ∈ range (gN z);  n : j ≠ k;  u : ¬j < i  ⊢ 0 * B j k = 0 -/ simp
      --> j : ℕ;  a✝ : j ∈ range (gN z);  n : j ≠ k;  u : j < i  ⊢ K i j / B j j * B j k = 0
      rcases n.lt_or_gt with n | n; rw [S j k, ih k l (by omega) j n, mul_zero]; /-> n : k < j -/ rw [ih j u (by omega) k n, mul_zero]
  have E (i) : lc (gM z) (GC z i) f = ((√(GD z i))⁻¹ : ℂ) • lc (gN z) (GB z i) e := by
    ext x; simp only [smul_apply, smul_eq_mul, e, lc_ap, GC]; push_cast; /-> x : Space  ⊢ ∑ x_1 ∈ range (gM z), (∑ x ∈ range (gN z), ↑(GB z i x) / ↑√(GD z i) * ↑(C0 z x x_1)) * (f x_1) x = (↑√(GD z i))⁻¹ * ∑ x_1 ∈ range (gN z), ↑(GB z i x_1) * ∑ i ∈ range (gM z), ↑(C0 z x_1 i) * (f i) x -/ sring
  intro i p j q; rw [E, E, wip_ml, wip_mr, b]
  --> i : ℕ;  p : i < gN z;  j : ℕ;  q : j < gN z
  --> ⊢ (starRingEnd ℂ) (↑√(GD z i))⁻¹ * ((↑√(GD z j))⁻¹ * ↑(B i j)) = ↑(dl i j)
  rcases lt_trichotomy i j with l | rfl | l
  --> l : i < j
  · simp [S i j, O j q i l, dl, l.ne]
  --> q : i < gN z  ⊢ (starRingEnd ℂ) (↑√(GD z i))⁻¹ * ((↑√(GD z i))⁻¹ * ↑(B i i)) = ↑(dl i i)
  · have := H.gs z hz' i p
    --> this : 0 < GD z i
    rw [show B i i = GD z i from rfl, ← Complex.ofReal_inv, Complex.conj_ofReal, dl, if_pos rfl]; norm_cast; field_simp; /-> ⊢ GD z i = √(GD z i) ^ 2 -/ rw [Real.sq_sqrt this.le]
  --> l : j < i
  · simp [O i p j l, dl, l.ne']
end

end PartLin

section PartAtom
open MeasureTheory Finset Numerics
open scoped ComplexConjugate InnerProductSpace SchwartzMap ContDiff
open Complex (I)
noncomputable section
def at1 (d m e : ℕ) : ℝ → ℂ := E1 d (ra m) (mb d m e + mq d m e * I) (mkk d m)
def atom (m e h : ℕ) : Sw := pr3 fun d => at1 d m (if d = 2 then h else e)
def pe (p e : ℕ) : ℂ := if p = 0 then 1 else sg e * I
def phi (q m p : ℕ) : Sw := ∑ e ∈ range 2, pe p e • ∑ h ∈ range 2, (sg q ^ h : ℂ) • atom m e h
lemma atom_ap (H : Facts) {m} (a : m < nM) (e h x) : atom m e h x = ∏ d : Fin 3, at1 d m (if d = 2 then h else e) (x d) :=
  pr3_ap (fun d => by simpa [at1] using good_E1 d (A := ra m) (by linarith [H.mesh m a]) _ _ (p := fun _ => 1) (.const _)) x
lemma hcw (H : Facts) {d m r A} (hd : d < 3) (a : m < nM) (hr : r < nR 2) (hA : 0 ≤ A) (e n) (x b q k : ℝ) :
    HI (fun t => wr d r t * (conj (at1 d m e t) * ((io d * t - x) ^ n * E1 d A (b + q * I) k t))) (cpx (cw d m e r n x A b q k)) := by
  have : cpx (cw d m e r n x A b q k) = ∑ u ∈ range (wn d r), wc d r u * cpx (cmom d n x (ra m + A + wa d r u) (sg d * mb d m e + b + 2 * wa d r u * wx d r u) (q - sg d * mq d m e) (mkk d m + k - wa d r u * wx d r u ^ 2)) := by
    simp only [cpx, cw]; push_cast; rw [sum_mul, ← sum_add_distrib]; sum_perm
  rw [this]
  --> ⊢ HI … (∑ u ∈ range (wn d r), ↑(wc d r u) * cpx (cmom d n x (ra m + A + wa d r u) (sg d * mb d m e + b + 2 * wa d r u * wx d r u) (q - sg d * mq d m e) (mkk d m + k - wa d r u * wx d r u ^ 2)))
  refine (HI.sum _ fun u hu => (hcmom _ _ _ (by linarith [H.mesh m a, H.wa r hr d hd u (mem_range.1 hu)]) _ _ _).mul _).to (fun t => ?_) rfl
  --> t : ℝ
  --> ⊢ ∑ i ∈ range (wn d r), ↑(wc d r i) * ((io d * ↑t - ↑x) ^ n * E1 d (ra m + A + wa d r i) (↑(sg d * mb d m e + b + 2 * wa d r i * wx d r i) + ↑(q - sg d * mq d m e) * I) (mkk d m + k - wa d r i * wx d r i ^ 2) t) = …
  rw [wr_E1, sum_mul]; refine rcongr fun u _ => ?_
  --> u : ℕ;  x✝ : u < wn d r
  --> ⊢ ↑(wc d r u) * ((io d * ↑t - ↑x) ^ n * E1 d (ra m + A + wa d r u) (↑(sg d * mb d m e + b + 2 * wa d r u * wx d r u) + ↑(q - sg d * mq d m e) * I) (mkk d m + k - wa d r u * wx d r u ^ 2) t) = ↑(wc d r u) * E1 d (wa d r u) (↑(2 * wa d r u * wx d r u)) (-(wa d r u * wx d r u ^ 2)) t * …
  rw [at1, E1_cj, mul_assoc (wc d r u : ℂ), mul_left_comm (E1 ..) (_ ^ n), mul_left_comm (E1 ..) (_ ^ n), E1_mul, E1_mul]; /-> ⊢ … = ↑(wc d r u) * ((io d * ↑t - ↑x) ^ n * E1 d (wa d r u + (ra m + A)) (↑(2 * wa d r u * wx d r u) + (↑(sg d) * (starRingEnd ℂ) (↑(mb d m e) + ↑(mq d m e) * I) + (↑b + ↑q * I))) (-(wa d r u * wx d r u ^ 2) + (mkk d m + k)) t) -/ congr 3 <;> (try simp) <;> ring
lemma cw_neg {d} (h : d < 2) (m r n x A b q k) : cpx (cw d m 1 r n x A b q k) = conj (cpx (cw d m 0 r n x A b (-q) k)) := by
  have e : mb d m 1 = mb d m 0 ∧ q - sg d * mq d m 1 = -(-q - sg d * mq d m 0) := by interval_cases d <;> simp [mb, mq, sg] <;> ring
  simp only [cpx, cw, e]; push_cast; simp only [sum_mul, ← sum_add_distrib, map_sum, mul_assoc (wc .. : ℂ), ← mul_add]; sgo
  --> x✝ : x✝¹ ∈ range (wn d r)  ⊢ (long)
  rw [map_mul, Complex.conj_ofReal]; exact congrArg _ (cmom_neg ..)
lemma cw_real (m e r n x A b k) : cpx (cw 2 m e r n x A b 0 k) = cw 2 m e r n x A b 0 k 0 := by
  have this (A b k) : cmom 2 n x A b 0 k 1 = 0 := by have := congrArg Complex.im (cmom_neg 2 n x A b 0 k); simp [cpx] at this; /-> this : cmom 2 n x A b 0 k 1 = -cmom 2 n x A b 0 k 1 -/ linarith
  simp [cpx, cw, mq, this]
lemma sum2 {M : Type} [AddCommMonoid M] (f : ℕ → M) : ∑ i ∈ range 2, f i = f 0 + f 1 := by simp [sum_range_succ]
lemma sg0 : sg 0 = 1 := by simp [sg]
lemma sg1 : sg 1 = -1 := by simp [sg]
lemma hMH (H : Facts) {q m p a} (hq : q < 2) (hm' : m < nM) (hp : p < 2) (ha : a < nP q) : wip (Wf 2) (phi q m p) (Op 1 (prim q a)) = MH q m p a := by
  let Z d e f o r : ℂ := ∑ k ∈ range 5, oc d f o k * cpx (cw d m e r (fm f + k - 2) (gc d (fg f)) (ga d (fg f)) (gb d (fg f)) 0 (gk d (fg f)))
  have A (e h) : wip (Wf 2) (atom m e h) (Op 1 (prim q a)) = ∑ r ∈ range (nR 2), wt 2 r * ∑ t ∈ range 5, tw t * ∏ d : Fin 3, Z d (if d = 2 then h else e) (pf q a d) (top 1 t d) r := by
    have z (d : Fin 3) (e o r) (hr : r < nR 2) : HI (fun t => wr d r t * (conj (at1 d m e t) * opf d (pf q a d) o t)) (Z d e (pf q a d) o r) :=
      (HI.sum _ fun k _ => (hcw H d.2 hm' hr (by linarith [H.ga _ (H.pf q (by omega) a ha d d.2) d d.2]) ..).mul _).to
        (fun t => by simp only [opf, bf, Complex.ofReal_zero, zero_mul, add_zero]; sring) rfl
    refine ((HI.sum _ fun r hr => (HI.sum _ fun t _ => (HI.p3 fun d => z d _ _ r (mem_range.1 hr)).mul _).mul _).to (fun x => ?_) rfl).2
    --> x : Space
    --> ⊢ ∑ i ∈ range (nR 2), ↑(wt 2 i) * ∑ i_1 ∈ range 5, ↑(tw i_1) * ∏ d, ↑(wr (↑d) i (x.ofLp d)) * ((starRingEnd ℂ) (at1 (↑d) m (if d = 2 then h else e) (x.ofLp d)) * opf (↑d) (pf q a ↑d) (top 1 i_1 ↑d) (x.ofLp d)) = ↑(Wf 2 x) * ((starRingEnd ℂ) ((atom m e h) x) * (Op 1 (prim q a)) x)
    simp only [Op_prim H (by omega : q < 3) ha one_lt_two, atom_ap H hm', Wf, map_prod, prod_mul_distrib]; push_cast; sring
  have z0 (d) (h : d < 2) (f o r) : Z d 0 f o r = MF d m f o r 0 + MF d m f o r 1 * I := by
    simp only [Z, cpx, MF_eq, MF_f, MP_eq, MP_f, skip0, if_neg h.ne]; push_cast; rw [sum_mul, ← sum_add_distrib]; sum_perm
  have z1 (d) (h : d < 2) (f o r) : Z d 1 f o r = conj (Z d 0 f o r) := by simp [Z, cw_neg h]
  have z2 (e f o r) : Z 2 e f o r = MF 2 m f o r e := by simp only [Z, cw_real, MF_eq, MF_f, MP_eq, MP_f, skip0]; /-> ⊢ ∑ x ∈ range 5, ↑(oc 2 f o x) * ↑(cw 2 m e r (fm f + x - 2) (gc 2 (fg f)) (ga 2 (fg f)) (gb 2 (fg f)) 0 (gk 2 (fg f)) 0) = ↑(∑ x ∈ range 5, oc 2 f o x * cw 2 m (if True then e else 0) r (fm f + x - 2) (gc 2 (fg f)) (ga 2 (fg f)) (gb 2 (fg f)) 0 (gk 2 (fg f)) (if True then 0 else e)) -/ simp
  clear_value Z
  simp only [phi, wip_sl (tg_Wf H (k := 2) (by simp)), A, MH_eq, MH_f, Complex.ofReal_sum, Complex.ofReal_mul, mul_sum]
  refine (sc2 fun _ _ => sc2 fun _ _ => rfl).trans (rcongr fun r _ => rcongr fun t _ => ?_)
  --> r : ℕ;  x✝¹ : r < nR 2;  t : ℕ;  x✝ : t < 5  ⊢ (long)
  interval_cases p <;> simp [sum2, Fin.prod_univ_three, z0, z1, z2, pe, cmul, sg0, sg1] <;> apply Complex.ext <;> simp <;> ring
lemma hMM (H : Facts) {q m p n s} (hq : q < 2) (hm' : m < nM) (hp : p < 2) (hn' : n < nM) (hs : s < 2) : wip (Wf 2) (phi q m p) (phi q n s) = MM q m p n s := by
  have A (e h f g) : wip (Wf 2) (atom m e h) (atom n f g) = ∑ r ∈ range (nR 2), wt 2 r * (cpx (cc 0 m e n f r) * cpx (cc 1 m e n f r) * cc 2 m h n g r 0) := by
    have z (d : Fin 3) (e f r) (hr : r < nR 2) : HI (fun t => wr d r t * (conj (at1 d m e t) * at1 d n f t)) (cpx (cc d m e n f r)) :=
      (hcw H d.2 hm' hr (A := ra n) (by linarith [H.mesh n hn']) e 0 0 (mb d n f) (mq d n f) (mkk d n)).to (fun t => by simp only [pow_zero, one_mul, at1]) rfl
    refine ((HI.sum _ fun r hr => (HI.p3 fun d => z d (if d = 2 then h else e) (if d = 2 then g else f) r (mem_range.1 hr)).mul (wt 2 r : ℂ)).to (fun x => ?_) ?_).2
    --> x : Space
    --> ⊢ ∑ i ∈ range (nR 2), ↑(wt 2 i) * ∏ d, ↑(wr (↑d) i (x.ofLp d)) * ((starRingEnd ℂ) (at1 (↑d) m (if d = 2 then h else e) (x.ofLp d)) * at1 (↑d) n (if d = 2 then g else f) (x.ofLp d)) = ↑(Wf 2 x) * ((starRingEnd ℂ) ((atom m e h) x) * (atom n f g) x)
    · simp only [atom_ap H hn', atom_ap H hm', Wf, map_prod, prod_mul_distrib]; push_cast; sring
    --> ⊢ ∑ i ∈ range (nR 2), ↑(wt 2 i) * ∏ d, cpx (cc (↑d) m (if d = 2 then h else e) n (if d = 2 then g else f) i) = …
    · have this (r) : cpx (cc 2 m h n g r) = cc 2 m h n g r 0 := cw_real ..
      simp [Fin.prod_univ_three, this]
  have z0 (f r) : cpx (cc 0 m 0 n f r) * cpx (cc 1 m 0 n f r) = XY m n f r 0 + XY m n f r 1 * I := by apply Complex.ext <;> simp [XY, cmul, CC_eq, CC_f, cpx]
  have z1 (f) (h : f < 2) (r) : cpx (cc 0 m 1 n f r) * cpx (cc 1 m 1 n f r) = conj (XY m n (1 - f) r 0 + XY m n (1 - f) r 1 * I) := by
    rw [← z0, map_mul]; unfold cc; rw [cw_neg two_pos, cw_neg one_lt_two]; /-> ⊢ (starRingEnd ℂ) (cpx (cw 0 m 0 r 0 0 (ra n) (mb 0 n f) (-mq 0 n f) (mkk 0 n))) * (starRingEnd ℂ) (cpx (cw 1 m 0 r 0 0 (ra n) (mb 1 n f) (-mq 1 n f) (mkk 1 n))) = (starRingEnd ℂ) (cpx fun ph => cw 0 m 0 r 0 0 (ra n) (mb 0 n (1 - f)) (mq 0 n (1 - f)) (mkk 0 n) ph) * (starRingEnd ℂ) (cpx fun ph => cw 1 m 0 r 0 0 (ra n) (mb 1 n (1 - f)) (mq 1 n (1 - f)) (mkk 1 n) ph) -/ interval_cases f <;> simp [mb, mq, sg]
  have t := tg_Wf H (k := 2) (by simp)
  --> t : TG (Wf 2)
  simp only [phi, wip_sl t]; simp only [wip_sr t, A, MM, ZZ_eq, ZZ_f, Complex.ofReal_sum, mul_sum]
  refine (sc1 fun _ _ => sc1 fun _ _ => sc1 fun _ _ => sum_comm).trans (rcongr fun r _ => ?_)
  --> r : ℕ;  x✝ : r < nR 2  ⊢ (long)
  simp only [sum2, z0, z1 0 two_pos, z1 1 one_lt_two]
  have a := sg_sq q; have b := Complex.I_sq; clear A z0 z1 t H
  --> a : ↑(sg q) ^ 2 = 1;  b : I ^ 2 = -1  ⊢ (long)
  interval_cases p <;> interval_cases s <;> simp [pe, sg0, sg1] <;> ring_nf <;> simp only [a, b, Complex.I_pow_three] <;> ring
def actr (m e h : ℕ) : Fin 3 → ℝ := ![mx m, sg e * ry 1 m, sg h * ry 2 m]
lemma atom_eq (H : Facts) {m} (a : m < nM) (e h x) :
    atom m e h x = GA (fun _ => ra m) (actr m e h) x * Complex.exp (-(I * (0.65 * (actr m e h 0 * x 1 - actr m e h 1 * x 0) : ℝ))) := by
  simp only [atom_ap H a, at1, E1, GA, Complex.ofReal_exp, ← Complex.exp_sum, ← Complex.exp_add, Fin.sum_univ_three, mb, mq, neg_mul]; congr 1
  generalize (0.65 : ℝ) = b; simp [mkk, io, actr]; ring_nf; simp only [sg_sq, Complex.I_sq]; /-> b : ℝ  ⊢ (long) -/ ring
lemma par_phi (H : Facts) {m q} (a : m < nM) (p) : Par (sg q) (phi q m p) := Par.sum (fun e _ x => by
  --> ⊢ (∑ h ∈ range 2, ↑(sg q) ^ h • atom m e h) (Rx x) = ↑(sg q) * (∑ h ∈ range 2, ↑(sg q) ^ h • atom m e h) x
  have k (h) (l : h < 2) : atom m e h (Rx x) = atom m e (1 - h) x := by
    rw [atom_eq H a, atom_eq H a]; congr 2; /-> ⊢ GA (fun x => ra m) (actr m e h) (Rx x) = GA (fun x => ra m) (actr m e (1 - h)) x -/ interval_cases h <;> simp [-mul_eq_mul_left_iff, GA, Fin.sum_univ_three, actr, Rx, sg0, sg1] <;> ring
  simp [sum2, k]; linear_combination -(atom m e 1 x) * sg_sq q) _
lemma atom_sum (H : Facts) {m q v} (a : m < nM) (hq : q < 2) (P : Par (sg q) v) :
    ∑ e ∈ range 2, ∑ h ∈ range 2, ‖wip one (atom m e h) v‖ ^ 2 = (∑ p ∈ range 2, ‖wip one (phi q m p) v‖ ^ 2) / 4 := by
  have : ∑ p ∈ range 2, ‖wip one (phi (1 - q) m p) v‖ ^ 2 = 0 := by simp [fun p => (par_phi H a p).orth (w := one) P hq fun _ => rfl]
  rw [← add_zero (∑ p ∈ range 2, ‖wip one (phi q m p) v‖ ^ 2), ← this]; simp only [phi, wip_sl tg1]
  --> ⊢ … = (∑ x ∈ range 2, ‖∑ x_1 ∈ range 2, (starRingEnd ℂ) (pe x x_1) * ∑ i ∈ range 2, (starRingEnd ℂ) (↑(sg q) ^ i) * wip one (atom m x_1 i) v‖ ^ 2 + ∑ x ∈ range 2, ‖∑ x_1 ∈ range 2, (starRingEnd ℂ) (pe x x_1) * ∑ i ∈ range 2, (starRingEnd ℂ) (↑(sg (1 - q)) ^ i) * wip one (atom m x_1 i) v‖ ^ 2) / 4
  interval_cases q <;> simp [sum2, pe, sg0, sg1, nsq] <;> ring
end

end PartAtom

section PartOne
open MeasureTheory Finset Numerics
open scoped ComplexConjugate InnerProductSpace SchwartzMap ContDiff
open Complex (I)
noncomputable section
lemma tight1 {i} (h : 0 < ua i) (v : Sw) : wN (Gu i) v ≤ 8 * wK one v / (2.7 * ua i) := by
  have d : 0 < 0.001 / ua i := by positivity
  rw [le_div_iff₀' (by positivity)]
  --> ⊢ 2.7 * ua i * wN (Gu i) ⇑v ≤ 8 * wK one ⇑v
  refine (((hN (GA_tg (fun _ => h.le) _) v).mul _).le (hN (tg_inv _ d) v) fun x => ?_).trans (hardy0 (.toLp 2 fun d => ux d i) d v)
  --> x : Space
  --> ⊢ 2.7 * ua i * (GA (fun x => ua i) (fun d => ux (↑d) i) x * ‖v x‖ ^ 2) ≤ (‖x - WithLp.toLp 2 fun d => ux (↑d) i‖ ^ 2 + 1e-3 / ua i)⁻¹ * ‖v x‖ ^ 2
  rw [← mul_assoc]; gcongr; rw [GA, ← mul_sum, EuclideanSpace.real_norm_sq_eq]; simp only [PiLp.sub_apply]
  --> ⊢ 2.7 * ua i * Real.exp (-(ua i * ∑ x_1, (x.ofLp x_1 - ux (↑x_1) i) ^ 2)) ≤ (∑ i_1, (x.ofLp i_1 - ux (↑i_1) i) ^ 2 + 1e-3 / ua i)⁻¹
  have p : 0 ≤ ∑ d : Fin 3, (x d - ux d i) ^ 2 := by positivity
  generalize ∑ d : Fin 3, (x d - ux d i) ^ 2 = s at p
  --> s : ℝ;  p : 0 ≤ s  ⊢ 2.7 * ua i * Real.exp (-(ua i * s)) ≤ (s + 1e-3 / ua i)⁻¹
  have : 2.718 * 0.999 * (ua i * s + 0.001) ≤ Real.exp 1 * Real.exp (-0.001) * Real.exp (ua i * s - 0.999) := by
    gcongr <;> linarith [Real.exp_one_gt_d9, Real.add_one_le_exp (-0.001), Real.add_one_le_exp (ua i * s - 0.999)]
  rw [← Real.exp_add, ← Real.exp_add, show 1 + -0.001 + (ua i * s - 0.999) = ua i * s by ring] at this
  --> this : 2.718 * 0.999 * (ua i * s + 1e-3) ≤ Real.exp (ua i * s)
  rw [Real.exp_neg]; field_simp; /-> ⊢ 2.7 * (ua i * s + 1e-3) ≤ Real.exp (ua i * s) -/ linarith [mul_nonneg h.le p]
lemma tailL (H : Facts) {q v} (hq : q < 2) (P : Par (sg q) v) (o : ∀ n < nB q, wip one (TT (chi q n)) v = 0) :
    ∃ N, 0 ≤ N ∧ Dual (Wf 1) v N ∧ N ≤ kap * wK one v + NN (Us nU uv) v := by
  let G m e h := GA (fun _ => ra m) (actr m e h)
  let L := GA (fun d => la d) ![lx, 0, 0]
  have tG (m) (a : m ∈ range nM) (e h) : TG (G m e h) := GA_tg (fun _ => by linarith [H.mesh m (mem_range.1 a)]) _
  have l0 (d : Fin 3) : 0 ≤ la d := by have := H.fa 4 (by omega) 0 (by simp [fr]); simp [fa, fn] at this; fin_cases d <;> simp [this]
  have tL : TG L := GA_tg l0 _
  have f0 (x) : FV 0 x = ∑ m ∈ range nM, ∑ e ∈ range 2, ∑ h ∈ range 2, mw m / 4 * G m e h x := rcongr (n := nM) fun m _ => by
    --> x : Space;  m : ℕ;  x✝ : m < nM
    --> ⊢ (∑ u ∈ range (fn 0 m), fc 0 m u * gs (fa 0 0 m u) (fx 0 0 m u) (x.ofLp 0)) * (sy (fa 1 0 m 0) (fx 1 0 m 0) (x.ofLp 1) * sy (fa 2 0 m 0) (fx 2 0 m 0) (x.ofLp 2)) = ∑ e ∈ range 2, ∑ h ∈ range 2, mw m / 4 * G m e h x
    simp [fn, fc, fa, fx, sy, sum2, G, GA_gs, Fin.prod_univ_three, actr, sg0, sg1]; ring
  have f1 (x) : FV 1 x = ∑ m ∈ range nM, ∑ e ∈ range 2, ∑ h ∈ range 2, mw m / 4 * (ra m - 0.65) * G m e h x := rcongr (n := nM) fun m _ => by
    --> x : Space;  m : ℕ;  x✝ : m < nM
    --> ⊢ (∑ u ∈ range (fn 1 m), fc 1 m u * gs (fa 0 1 m u) (fx 0 1 m u) (x.ofLp 0)) * (sy (fa 1 1 m 0) (fx 1 1 m 0) (x.ofLp 1) * sy (fa 2 1 m 0) (fx 2 1 m 0) (x.ofLp 2)) = ∑ e ∈ range 2, ∑ h ∈ range 2, mw m / 4 * (ra m - 0.65) * G m e h x
    simp [fn, fc, fa, fx, sy, sum2, G, GA_gs, Fin.prod_univ_three, actr, sg0, sg1]; ring
  have f2 (x) : FV 2 x = Wf 1 x ∧ FV 3 x = Wf 2 x := by
    simp [FV, Fv, fr, fn, fc, fa, fx, sy0, Wf, wr, Fin.prod_univ_three, wn, wc, wx]; constructor <;> sring
  have f4 (x) : FV 4 x = L x ∧ FV 5 x = L x ^ 2 := by
    have this (a c t) : gs (2 * a) c t = gs a c t ^ 2 := by rw [sq, gs, gs, ← Real.exp_add]; /-> ⊢ Real.exp (-(2 * a * (t - c) ^ 2)) = Real.exp (-(a * (t - c) ^ 2) + -(a * (t - c) ^ 2)) -/ ring_nf
    simp [FV, Fv, fr, fn, fc, fa, fx, sy0, L, GA_gs, Fin.prod_univ_three, mul_assoc, this, mul_pow]
  have f6 (x) : FV 6 x = Us nS uv x := by simp [FV, Fv, fr, fn, fc, fa, fx, sy0, Us, Gu_eq, mul_assoc]
  have g := gridP H; simp only [f2, f4, f6] at g
  --> g : ∀ (x : Space), FV 0 x + 0.9 * (1 - 2 * L x + L x ^ 2) + eta ≤ kap ∧ 0 < Wf 2 x ∧ Wf 2 x ≤ epsW * Wf 1 x ∧ 1 / Wf 2 x ≤ FV 1 x + 0.9 * (0.65 * (1 - 2 * L x + L x ^ 2) - (la 0 + la 1) / 2 * (1 - L x)) + Us nS uv x
  have sz := H.sz
  --> sz : 0 < nR 2 ∧ nR 1 ≤ nR 2 ∧ nS ≤ nU ∧ nU ≤ nV ∧ nV ≤ nAll ∧ i1 < nAll ∧ ua i1 = 0 ∧ nRs ≤ nU
  have hU (n) (h : n ≤ nAll) : HI (fun x => Us n uv x * ‖v x‖ ^ 2) (∑ i ∈ range n, uv i * wN (Gu i) v) :=
    (HI.sum _ fun i a => (hN (tg_Gu H ((mem_range.1 a).trans_le h)) v).mul (uv i)).to (fun x => by unfold Us; sring) rfl
  have A := (HI.sum _ fun m a => HI.sum (range 2) fun e _ => HI.sum (range 2) fun h _ => (hK (tG m a e h) v).mul (mw m / 4)).to (G := fun x => FV 0 x * kd v x) (fun x => by rw [f0]; sring) rfl
  --> A : HI (fun x => FV 0 x * kd (⇑v) x) (∑ i ∈ range nM, ∑ i_1 ∈ range 2, ∑ i_2 ∈ range 2, mw i / 4 * wK (G i i_1 i_2) ⇑v)
  have B := (HI.sum _ fun m a => HI.sum (range 2) fun e _ => HI.sum (range 2) fun h _ => (hN (tG m a e h) v).mul (mw m / 4 * (ra m - 0.65))).to (G := fun x => FV 1 x * ‖v x‖ ^ 2) (fun x => by rw [f1]; sring) rfl
  --> B : HI (fun x => FV 1 x * ‖v x‖ ^ 2) (∑ i ∈ range nM, ∑ i_1 ∈ range 2, ∑ i_2 ∈ range 2, mw i / 4 * (ra i - 0.65) * wN (G i i_1 i_2) ⇑v)
  have K := ((A.add ((hK (w := fun x => (1 - L x) ^ 2) (by clear_value L; fun_prop) v).mul 0.9)).add ((hK tg1 v).mul eta)).le ((hK tg1 v).mul kap) fun x => by
    --> x : Space
    --> ⊢ FV 0 x * kd (⇑v) x + 0.9 * ((1 - L x) ^ 2 * kd (⇑v) x) + eta * (one x * kd (⇑v) x) ≤ kap * (one x * kd (⇑v) x)
    simp only [one]; /-> ⊢ FV 0 x * kd (⇑v) x + 0.9 * ((1 - L x) ^ 2 * kd (⇑v) x) + eta * (1 * kd (⇑v) x) ≤ kap * (1 * kd (⇑v) x) -/ linarith only [mul_le_mul_of_nonneg_right (g x).1 (kd_pos v x)]
  --> K : ∑ i ∈ range nM, ∑ i_1 ∈ range 2, ∑ i_2 ∈ range 2, mw i / 4 * wK (G i i_1 i_2) ⇑v + 0.9 * wK (fun x => (1 - L x) ^ 2) ⇑v + eta * wK one ⇑v ≤ kap * wK one ⇑v
  obtain ⟨N, eN, S⟩ : ∃ N, N = _ ∧ HI _ N := ⟨_, rfl, ((B.add ((hN (w := fun x => 0.65 * (1 - L x) ^ 2 - (la 0 + la 1) / 2 * (1 - L x)) (by clear_value L; fun_prop) v).mul 0.9)).add (hU nS (by omega))).to
    (G := fun x => (FV 1 x + 0.9 * (0.65 * (1 - 2 * L x + L x ^ 2) - (la 0 + la 1) / 2 * (1 - L x)) + Us nS uv x) * ‖v x‖ ^ 2) (fun x => by ring) rfl⟩
  --> N : ℝ
  --> eN : N = ∑ i ∈ range nM, ∑ i_1 ∈ range 2, ∑ i_2 ∈ range 2, mw i / 4 * (ra i - 0.65) * wN (G i i_1 i_2) ⇑v + 0.9 * wN (fun x => 0.65 * (1 - L x) ^ 2 - (la 0 + la 1) / 2 * (1 - L x)) ⇑v + ∑ i ∈ range nS, uv i * wN (Gu i) ⇑v
  --> S : HI (fun x => (FV 1 x + 0.9 * (0.65 * (1 - 2 * L x + L x ^ 2) - (la 0 + la 1) / 2 * (1 - L x)) + Us nS uv x) * ‖v x‖ ^ 2) N
  have t2 := tg_Wf H (k := 2) (by simp)
  --> t2 : TG (Wf 2)
  have D := dual_of t2 S fun x => ⟨(g x).2.1, (g x).2.2.2⟩
  --> D : Dual (Wf 2) v N
  obtain ⟨-, -, e0, e1⟩ := H.th
  --> e0 : 0 < epsW;  e1 : epsW < 1
  refine ⟨epsW * N, mul_nonneg e0.le (HI.zero.le S fun x => mul_nonneg ((one_div_pos.2 (g x).2.1).le.trans (g x).2.2.2) (sq_nonneg _)),
    dual_of (tg_Wf H (by simp)) ((S.mul epsW).to (fun x => (mul_assoc ..).symm) rfl) fun x => ?_, ?_⟩
  --> x : Space
  --> ⊢ 0 < Wf 1 x ∧ 1 / Wf 1 x ≤ epsW * (FV 1 x + 0.9 * (0.65 * (1 - 2 * L x + L x ^ 2) - (la 0 + la 1) / 2 * (1 - L x)) + Us nS uv x)
  · obtain ⟨-, a, b, c⟩ := g x
    --> a : 0 < Wf 2 x;  b : Wf 2 x ≤ epsW * Wf 1 x
    --> c : 1 / Wf 2 x ≤ FV 1 x + 0.9 * (0.65 * (1 - 2 * L x + L x ^ 2) - (la 0 + la 1) / 2 * (1 - L x)) + Us nS uv x
    have := pos_of_mul_pos_right (a.trans_le b) e0.le
    --> this : 0 < Wf 1 x
    refine ⟨this, le_trans ?_ (mul_le_mul_of_nonneg_left c e0.le)⟩; field_simp; /-> ⊢ Wf 2 x ≤ Wf 1 x * epsW -/ linarith only [b]
  --> ⊢ epsW * N ≤ kap * wK one ⇑v + NN (Us nU uv) v
  let f i := phi q (i / 2) (i % 2)
  have M (i) (a : i < nM * 2) (j) (b : j < nM * 2) : wip (Wf 2) (f i) (f j) = MM q (i / 2) (i % 2) (j / 2) (j % 2) := hMM H hq (by omega) (by omega) (by omega) (by omega)
  have F := (le_abs_self _).trans (frameL H one_lt_two hq D o (n := nM * 2) (f := f) (K0 := MC q) (MK q) _ (fun i a b l => by
    --> i : ℕ;  a : i < nM * 2;  b : ℕ;  l : b < nB q  ⊢ wip (Wf (1 + 1)) (f i) (TT (chi q b)) = ↑(MC q i b)
    rw [← Op1, chi_eq H hq l]; exact lc_r t2 fun j u => hMH H hq (by omega) (by omega) (H.cp q hq b l j u).1) (fun _ _ => rfl)
    (fun i => md (i / 2) * wip one (f i) v) (wip_QF t2 M _).le (sub_pos.2 e1))
  --> F : 2 * (wip one (lcc (nM * 2) (fun i => ↑(md (i / 2)) * wip one (f i) v) f) v).re ≤ (QF (nM * 2) (fun i j => MM q (i / 2) (i % 2) (j / 2) (j % 2) - ∑ l ∈ range (nFrame 1 q), MK q i l * MK q j l) fun i => ↑(md (i / 2)) * wip one (f i) v) / (1 - epsW) + (1 - epsW) * N
  have Q := psd_QF (H.meshpsd q hq) fun i => md (i / 2) * wip one (f i) v
  --> Q : 0 ≤ QF (nM * 2) (fun i j => (if i = j then (1 - epsW) / md (i / 2) else 0) - if i < j then 0 else (if i = j then 1 else 2) * (MM q (i / 2) (i % 2) (j / 2) (j % 2) - ∑ k ∈ range (nFrame 1 q), MK q i k * MK q j k)) fun i => ↑(md (i / 2)) * wip one (f i) v
  rw [QF_sub, QF_diag, QF_tri fun i a j b => by rw [Complex.ofReal_injective ((M i a j b).symm.trans (wip_sw (M j b i a)))]; simp only [mul_comm], sub_nonneg,
    rcongr (g := fun i => (1 - epsW) * (md (i / 2) * ‖wip one (f i) v‖ ^ 2)) fun i _ => by
      --> Q : (QF (nM * 2) (fun i j => … - …) …) ≤ ∑ i ∈ range (nM * 2), (1 - epsW) / md (i / 2) * ‖↑(md (i / 2)) * wip one (f i) v‖ ^ 2
      --> i : ℕ;  x✝ : i < nM * 2
      --> ⊢ (1 - epsW) / md (i / 2) * ‖↑(md (i / 2)) * wip one (f i) v‖ ^ 2 = (1 - epsW) * (md (i / 2) * ‖wip one (f i) v‖ ^ 2)
      rw [norm_mul, mul_pow, Complex.norm_real, Real.norm_eq_abs, sq_abs]; field_simp, ← mul_sum, ← div_le_iff₀' (sub_pos.2 e1)] at Q
  --> Q : (QF (nM * 2) (fun i j => … - …) …) / (1 - epsW) ≤ ∑ i ∈ range (nM * 2), md (i / 2) * ‖wip one (f i) v‖ ^ 2
  rw [lcc, wip_sl tg1, Complex.re_sum, rcongr (g := fun i => md (i / 2) * ‖wip one (f i) v‖ ^ 2) fun i _ => by reim; ring] at F
  --> F : 2 * ∑ i ∈ range (nM * 2), md (i / 2) * ‖wip one (f i) v‖ ^ 2 ≤ …
  have PB : ∑ m ∈ range nM, ∑ e ∈ range 2, ∑ h ∈ range 2, mw m / 4 * (ra m - 0.65) * wN (G m e h) v - ∑ i ∈ range (nM * 2), md (i / 2) * ‖wip one (f i) v‖ ^ 2 ≤
      ∑ m ∈ range nM, ∑ e ∈ range 2, ∑ h ∈ range 2, mw m / 4 * wK (G m e h) v := by
    rw [← sum_dm nM 2 fun m p => md m * ‖wip one (phi q m p) v‖ ^ 2, ← sum_sub_distrib]; refine rle fun m a => ?_
    --> m : ℕ;  a : m < nM  ⊢ … - ∑ j ∈ range 2, md m * ‖wip one (phi q m j) v‖ ^ 2 ≤ …
    have := rle (n := 2) fun e _ => rle (n := 2) fun h _ => mul_le_mul_of_nonneg_left (poinB (H.mesh m a).2 _ _ v (atom_eq H a e h)) (H.mesh m a).1.le
    --> this : ∑ i ∈ range 2, ∑ i_1 ∈ range 2, mw m * ((ra m - 0.65) * (wN (GA (fun x => ra m) (actr m i i_1)) ⇑v - ‖wip one (atom m i i_1) v‖ ^ 2 / √(Real.pi / ra m) ^ 3)) ≤ ∑ i ∈ range 2, ∑ i_1 ∈ range 2, mw m * wK (GA (fun x => ra m) (actr m i i_1)) ⇑v
    have s := atom_sum H a hq P
    --> s : ∑ e ∈ range 2, ∑ h ∈ range 2, ‖wip one (atom m e h) v‖ ^ 2 = (∑ p ∈ range 2, ‖wip one (phi q m p) v‖ ^ 2) / 4
    simp only [sum2, md, G] at this s ⊢; /-> s : ‖wip one (atom m 0 0) v‖ ^ 2 + ‖wip one (atom m 0 1) v‖ ^ 2 + (‖wip one (atom m 1 0) v‖ ^ 2 + ‖wip one (atom m 1 1) v‖ ^ 2) = (‖wip one (phi q m 0) v‖ ^ 2 + ‖wip one (phi q m 1) v‖ ^ 2) / 4  ⊢ (long) -/ linear_combination this / 4 + mw m * (ra m - 0.65) / 4 / √(Real.pi / ra m) ^ 3 * s
  have k0 : 0 ≤ wK one v := integral_nonneg fun x => by simp [one, kd_pos]
  have T : -((∑ i ∈ range (nU - nS), |uv (nS + i)| / (2.7 * ua (nS + i))) * 8 * wK one v) ≤ ∑ i ∈ range (nU - nS), uv (nS + i) * wN (Gu (nS + i)) v := by
    rw [sum_mul, sum_mul, ← sum_neg_distrib]; refine rle fun i a => ?_
    --> i : ℕ;  a : i < nU - nS
    --> ⊢ -(|uv (nS + i)| / (2.7 * ua (nS + i)) * 8 * wK one ⇑v) ≤ uv (nS + i) * wN (Gu (nS + i)) ⇑v
    linear_combination mul_le_mul_of_nonneg_left (tight1 (H.tight.2.1 i a) v) (abs_nonneg (uv (nS + i))) +
      mul_le_mul_of_nonneg_right (neg_abs_le (uv (nS + i))) (show 0 ≤ wN (Gu (nS + i)) v from integral_nonneg fun x => mul_nonneg (GA_pos ..).le (sq_nonneg _))
  have E := (hNN (tg_Us H (by omega) uv) v).eq (hU nU (by omega)) fun _ => rfl
  --> E : NN (Us nU uv) v = ∑ i ∈ range nU, uv i * wN (Gu i) ⇑v
  conv_rhs at E => rw [← Nat.add_sub_cancel' sz.2.2.1, sum_range_add]
  --> E : NN (Us nU uv) v = ∑ x ∈ range nS, uv x * wN (Gu x) ⇑v + ∑ x ∈ range (nU - nS), uv (nS + x) * wN (Gu (nS + x)) ⇑v
  have La : wN (fun x => 0.65 * (1 - L x) ^ 2 - (la 0 + la 1) / 2 * (1 - L x)) v ≤ wK (fun x => (1 - L x) ^ 2) v := landau l0 _ v
  linarith only [K, eN, F, Q, PB, T, E, La, mul_le_mul_of_nonneg_right H.tight.2.2 k0]
def fk (q k : ℕ) : Sw := lc (nB q) (FC q k) (chi q)
lemma wK_add {f g : Sw} (h : wip one (TT f) g = 0) : wK one ⇑(f + g) = wK one f + wK one g := by
  simp only [wK_TT, map_add, wip_al tg1, wip_ar tg1]; rw [← TT_sym f g, ← wip_cj (TT f) g, h]; /-> ⊢ (wip one f (TT f) + 0 + ((starRingEnd ℂ) 0 + wip one g (TT g))).re = (wip one f (TT f)).re + (wip one g (TT g)).re -/ simp
lemma hFO (H : Facts) {q n} (hq : q < 2) (h : n < nB q) (k) : wip one (fk q k) (chi q n) = FO q k n := lc_l tg1 fun _ a => (CM_W H hq a h).1
def UA (A : ℕ) := Us nRs fun i => if ug i = A then uc i else 0
lemma Gu_r (i) (x : Space) : Gu i x = Real.exp (-(ua i * ‖x - !₂[cx (ug i), 0, 0]‖ ^ 2)) := by rw [nrm3]; simp [Gu, GA, Fin.sum_univ_three, ux]; /-> ⊢ -(ua i * x.ofLp 2 ^ 2) + (-(ua i * x.ofLp 1 ^ 2) + -(ua i * (x.ofLp 0 - cx (ug i)) ^ 2)) = -(ua i * ((x.ofLp 0 - cx (ug i)) ^ 2 + x.ofLp 1 ^ 2 + x.ofLp 2 ^ 2)) -/ ring
lemma residA (H : Facts) {q v N A} (hq : q < 2) (D : Dual (Wf 1) v N) (o : ∀ n < nB q, wip one (TT (chi q n)) v = 0) (hA : A < nA) (c) :
    -(QF (nB q) (fun i j => (CM (7 + nA + A) q i j - if i < j then 0 else (if i = j then 1 else 2) * ∑ k ∈ range (nFrame 0 q), HZ (4 + A) q i k * HZ (4 + A) q j k) / th A) c + th A * N) ≤
    2 * (wip (UA A) (lcc (nB q) c (chi q)) v).re := by
  have sz := H.sz
  --> sz : 0 < nR 2 ∧ nR 1 ≤ nR 2 ∧ nS ≤ nU ∧ nU ≤ nV ∧ nV ≤ nAll ∧ i1 < nAll ∧ ua i1 = 0 ∧ nRs ≤ nU
  have t : TG (UA A) := tg_Us H (by omega) _
  have w := tg_Wf H (k := 1) (by simp)
  --> w : TG (Wf 1)
  have tV := (tg_Us H (n := nV) (by omega) fun i => if ug i = A then vcf i else 0).fun_mul w
  --> tV : TG fun i => Us nV (fun i => if ug i = A then vcf i else 0) i * Wf 1 i
  have e (x) : lcc (nB q) c (fun i => mu (fun x => UA A x) (chi q i)) x = UA A x * lcc (nB q) c (chi q) x := by rw [← mu_ap (tg_ofReal t)]; /-> ⊢ … = ((mu fun x => ↑(UA A x)) (lcc (nB q) c (chi q))) x -/ simp only [lcc, map_sum, map_smul]
  have := frameL H two_pos hq D o (n := nB q) (f := fun i => mu (fun x => UA A x) (chi q i)) (K0 := CM (4 + A + 3) q) (HZ (4 + A) q) (CM (7 + nA + A) q) (fun i a b l => ?_)
    (fun i j => by simp only [HZ, CT, if_neg (show 4 + A ≠ 2 by omega)]) c ?_ (H.th.1 A (by omega))
  --> this : |2 * (wip one (lcc (nB q) c fun i => (mu fun x => ↑(UA A x)) (chi q i)) v).re| ≤ QF (nB q) (fun i j => CM (7 + nA + A) q i j - ∑ l ∈ range (nFrame 0 q), HZ (4 + A) q i l * HZ (4 + A) q j l) c / th A + th A * N
  · rw [QF_div, QF_sub, QF_tri (by simp [mul_comm]), ← QF_sub]; refine (abs_le.1 this).1.trans_eq ?_; /-> ⊢ 2 * (wip one (lcc (nB q) c fun i => (mu fun x => ↑(UA A x)) (chi q i)) v).re = … -/ simp only [wip, e, one, map_mul, Complex.conj_ofReal, Complex.ofReal_one, one_mul, mul_assoc]
  --> i : ℕ;  a : i < nB q;  b : ℕ;  l : b < nB q
  --> ⊢ wip (Wf (0 + 1)) ((mu fun x => ↑(UA A x)) (chi q i)) (TT (chi q b)) = ↑(CM (4 + A + 3) q i b)
  · rw [← hCM H (t.fun_mul w) hq a l _ 0 1, Op0, Op1]
    --> ⊢ … = wip (fun i => UA A i * Wf 1 i) (chi q i) (TT (chi q b))
    · simp only [wip, mu_ap (tg_ofReal t), map_mul, Complex.conj_ofReal, Complex.ofReal_mul, zero_add]; congr 1; ext x; /-> x : Space  ⊢ ↑(Wf 1 x) * (↑(UA A x) * (starRingEnd ℂ) ((chi q i) x) * (TT (chi q b)) x) = ↑(UA A x) * ↑(Wf 1 x) * ((starRingEnd ℂ) ((chi q i) x) * (TT (chi q b)) x) -/ ring
    --> ⊢ ∀ a < nP q, ∀ b < nP q, wip (fun i => UA A i * Wf 1 i) (Op 0 (prim q a)) (Op 1 (prim q b)) = ↑(PM_f (4 + A + 3) q a b)
    intro a p b r; rw [Op0, UA, hUs H (by omega) _ (by simp) one_lt_two (by omega) p r, PM_f, if_neg (by omega), if_neg (by omega), if_neg (by omega), if_pos (by omega), show 4 + A + 3 - 7 = A by omega]
    --> l : b✝ < nB q;  a : ℕ;  p : a < nP q;  r : b < nP q
    --> ⊢ ↑(∑ i ∈ range nRs, (if ug i = A then uc i else 0) * PG 1 i 0 1 q a b) = ↑(∑ i ∈ range nRs, if ug i = A then uc i * PG1 1 i q a b else 0)
    simp only [PG1_eq, ite_mul, zero_mul]
  --> ⊢ NN (Wf (0 + 1)) (lcc (nB q) c fun i => (mu fun x => ↑(UA A x)) (chi q i)) ≤ QF (nB q) (CM (7 + nA + A) q) c
  rw [← wip_QF tV (f := chi q) (g := chi q)]
  --> ⊢ … ≤ (wip (fun i => Us nV (fun i => if ug i = A then vcf i else 0) i * Wf 1 i) (lcc (nB q) c (chi q)) (lcc (nB q) c (chi q))).re
  · refine (hNN w _).le (hNN tV _) fun x => ?_
    --> x : Space  ⊢ Wf 1 x * ‖… x‖ ^ 2 ≤ Us nV … x * Wf 1 x * ‖(lcc (nB q) c (chi q)) x‖ ^ 2
    have r := rsq H hA (sq_nonneg ‖x - !₂[cx A, 0, 0]‖)
    --> r : RF (11 + A) 0 (‖x - !₂[cx A, 0, 0]‖ ^ 2) ^ 2 ≤ RF (11 + A) 1 (‖x - !₂[cx A, 0, 0]‖ ^ 2)
    have k (n) (c : ℕ → ℝ) : Us n (fun i => if ug i = A then c i else 0) x = ∑ i ∈ range n, (if ug i = A then c i else 0) * Real.exp (-(ua i * ‖x - !₂[cx A, 0, 0]‖ ^ 2)) :=
      rcongr fun i _ => by by_cases h : ug i = A <;> simp [h, Gu_r]
    have z : ¬11 + A < 3 ∧ ¬11 + A = 3 ∧ ¬11 + A = 4 ∧ ¬11 + A < 8 ∧ ¬11 + A < 11 := by omega
    simp only [RF, zn, zc, za, z, if_false, if_true, one_ne_zero, Nat.add_sub_cancel_left, ← k] at r
    --> r : Us nRs (fun i => if ug i = A then uc i else 0) x ^ 2 ≤ Us nV (fun i => if ug i = A then vcf i else 0) x
    have p : 0 < FV 2 x := pos_of_mul_pos_right ((gridP H x).2.1.trans_le (gridP H x).2.2.1) H.th.2.2.1.le
    rw [show FV 2 x = Wf 1 x by simp [FV, Fv, fr, fn, fc, fa, fx, sy0, Wf, wr, Fin.prod_univ_three, wn, wc, wx]; sring] at p
    --> p : 0 < Wf 1 x
    rw [e, norm_mul, mul_pow, Complex.norm_real, Real.norm_eq_abs, sq_abs, mul_left_comm, ← mul_assoc]; gcongr; /-> ⊢ UA A x ^ 2 ≤ Us nV (fun i => if ug i = A then vcf i else 0) x -/ exact r
  --> ⊢ ∀ i < nB q, ∀ j < nB q, wip (fun i => Us nV (fun i => if ug i = A then vcf i else 0) i * Wf 1 i) (chi q i) (chi q j) = ↑(CM (7 + nA + A) q i j)
  intro i a j l
  --> i : ℕ;  a : i < nB q;  j : ℕ;  l : j < nB q
  have := hCM H tV hq a l (7 + nA + A) 0 0 fun a p b r => by
    --> a : ℕ;  p : a < nP q;  b : ℕ;  r : b < nP q
    --> ⊢ wip … (Op 0 (prim q a)) (Op 0 (prim q b)) = ↑(PM_f (7 + nA + A) q a b)
    rw [Op0, hUs H (by omega) _ (by simp) two_pos (by omega) p r, PM_f, if_neg (by omega), if_neg (by omega), if_neg (by omega), if_neg (by omega), show 7 + nA + A - 7 - nA = A by omega]
    --> ⊢ ↑(∑ i ∈ range nV, (if ug i = A then vcf i else 0) * PG 1 i 0 0 q a b) = ↑(∑ i ∈ range nV, if ug i = A then if vcf i = 0 then 0 else vcf i * PG0 1 i q a b else 0)
    simp only [skip0]; /-> ⊢ … = ↑(∑ x ∈ range nV, if ug x = A then vcf x * PG0 1 x q a b else 0) -/ simp only [PG0_eq, ite_mul, zero_mul]
  --> this : wip (fun i => Us nV (fun i => if ug i = A then vcf i else 0) i * Wf 1 i) (Op 0 (chi q i)) (Op 0 (chi q j)) = ↑(CM (7 + nA + A) q i j)
  rwa [Op0, Op0] at this
lemma oneq (H : Facts) {q u} (hq : q < 2) (P : Par (sg q) u) : 0 ≤ kap * wK one u + NN (Us nU uc) u + ∑ k ∈ range nFun, fmu k * ‖wip one (fk q k) u‖ ^ 2 := by
  obtain ⟨c, v, rfl, o⟩ := proj_ex (chi q) (nB q) u
  --> c : ℕ → ℂ;  v : Sw;  o : ∀ i < nB q, wip one (TT (chi q i)) v = 0
  --> P : Par (↑(sg q)) (lcc (nB q) c (chi q) + v)
  --> ⊢ 0 ≤ kap * wK one ⇑(lcc (nB q) c (chi q) + v) + NN (Us nU uc) (lcc (nB q) c (chi q) + v) + ∑ k ∈ range nFun, fmu k * ‖wip one (fk q k) (lcc (nB q) c (chi q) + v)‖ ^ 2
  have sz := H.sz
  --> sz : 0 < nR 2 ∧ nR 1 ≤ nR 2 ∧ nS ≤ nU ∧ nU ≤ nV ∧ nV ≤ nAll ∧ i1 < nAll ∧ ua i1 = 0 ∧ nRs ≤ nU
  have tU := tg_Us H (n := nU) (by omega)
  --> tU : ∀ (c : ℕ → ℝ), TG (Us nU c)
  have w := tg_Wf H (k := 1) (by simp)
  --> w : TG (Wf 1)
  have Pw : Par (sg q) (lcc (nB q) c (chi q)) := Par.sum (par_chi H hq) c
  obtain ⟨N, N0, D, T⟩ := tailL H hq (v := v) (fun x => by have := P x; simp only [add_apply] at this; linear_combination this - Pw x) o
  --> N : ℝ;  N0 : 0 ≤ N;  D : Dual (Wf 1) v N;  T : N ≤ kap * wK one ⇑v + NN (Us nU uv) v
  rw [wK_add (by simp only [lcc, map_sum, map_smul, wip_sl tg1]; exact sum_eq_zero fun i h => by rw [o i (mem_range.1 h), mul_zero]), wK_TT (lcc ..), show TT (lcc (nB q) c (chi q)) = lcc (nB q) c fun j => TT (chi q j) by simp only [lcc, map_sum, map_smul], wip_QF tg1 fun i a j b => (CM_W H hq a b).2.1]
  --> ⊢ 0 ≤ kap * (QF (nB q) (CM 1 q) c + wK one ⇑v) + … + …
  have U : QF (nB q) (CM 6 q) c + NN (Us nU uv) v + ∑ A ∈ range nA, 2 * (wip (UA A) (lcc (nB q) c (chi q)) v).re ≤ NN (Us nU uc) (lcc (nB q) c (chi q) + v) := by
    rw [← wip_QF (tU ur) (f := chi q) (g := chi q)]; swap
    --> ⊢ ∀ i < nB q, ∀ j < nB q, wip (Us nU ur) (chi q i) (chi q j) = ↑(CM 6 q i j)
    · intro i a j l
      --> i : ℕ;  a : i < nB q;  j : ℕ;  l : j < nB q
      have := hCM H (tU ur) hq a l 6 0 0 fun a p b r => by simpa [Op0, Wf0 H, one, PM_f, PG0_eq] using hUs H (n := nU) (by omega) ur three_pos two_pos (by omega) p r
      --> this : wip (Us nU ur) (Op 0 (chi q i)) (Op 0 (chi q j)) = ↑(CM 6 q i j)
      rwa [Op0, Op0] at this
    --> ⊢ (wip (Us nU ur) (lcc (nB q) c (chi q)) (lcc (nB q) c (chi q))).re + NN (Us nU uv) v + … ≤ …
    generalize lcc (nB q) c (chi q) = f
    --> f : Sw
    --> ⊢ (wip (Us nU ur) f f).re + NN (Us nU uv) v + ∑ A ∈ range nA, 2 * (wip (UA A) f v).re ≤ NN (Us nU uc) (f + v)
    refine (((hNN (tU ur) f).add (hNN (tU uv) v)).add (HI.sum _ fun A _ => (hip (w := UA A) (tg_Us H (by omega) _) f v).re.mul 2)).le (hNN (tU uc) _) fun x => ?_
    --> x : Space
    --> ⊢ Us nU ur x * ‖f x‖ ^ 2 + Us nU uv x * ‖v x‖ ^ 2 + ∑ i ∈ range nA, 2 * (↑(UA i x) * ((starRingEnd ℂ) (f x) * v x)).re ≤ Us nU uc x * ‖(f + v) x‖ ^ 2
    have : ∑ A ∈ range nA, UA A x = Us nU (fun i => if i < nRs then uc i else 0) x := by
      simp only [UA, Us]; rw [sum_comm, ← sum_subset (range_mono (show nRs ≤ nU by omega)) (by simp +contextual [not_lt.2])]
      --> ⊢ ∑ y ∈ range nRs, ∑ x_1 ∈ range nA, (if ug y = x_1 then uc y else 0) * Gu y x = ∑ x_1 ∈ range nRs, (if x_1 < nRs then uc x_1 else 0) * Gu x_1 x
      exact rcongr fun i a => by simp [a, (H.tight.1 i (by omega)).1]
    simp only [Complex.re_ofReal_mul, ← mul_sum, ← sum_mul, this]; simp only [Us, sum_mul, mul_sum, ← sum_add_distrib]; refine rle fun i a => ?_
    --> i : ℕ;  a : i < nU
    --> ⊢ ur i * Gu i x * ‖f x‖ ^ 2 + uv i * Gu i x * ‖v x‖ ^ 2 + 2 * ((if i < nRs then uc i else 0) * Gu i x * ((starRingEnd ℂ) (f x) * v x).re) ≤ uc i * Gu i x * ‖(f + v) x‖ ^ 2
    rw [show ‖(f + v) x‖ ^ 2 = ‖f x‖ ^ 2 + ‖v x‖ ^ 2 + 2 * (conj (f x) * v x).re by rw [add_apply]; reim; /-> ⊢ ((f x).re + (v x).re) ^ 2 + ((f x).im + (v x).im) ^ 2 = (f x).re ^ 2 + (f x).im ^ 2 + ((v x).re ^ 2 + (v x).im ^ 2) + 2 * ((f x).re * (v x).re - -(f x).im * (v x).im) -/ ring]
    --> ⊢ … ≤ uc i * Gu i x * (‖f x‖ ^ 2 + ‖v x‖ ^ 2 + 2 * ((starRingEnd ℂ) (f x) * v x).re)
    unfold ur uv; split_ifs; /-> h✝ : i < nRs  ⊢ uc i * Gu i x * ‖f x‖ ^ 2 + uc i * Gu i x * ‖v x‖ ^ 2 + 2 * (uc i * Gu i x * ((starRingEnd ℂ) (f x) * v x).re) ≤ … -/ · linarith only
    --> h✝ : ¬i < nRs
    --> ⊢ (uc i - |uc i| * td i) * Gu i x * ‖f x‖ ^ 2 + (uc i - |uc i| / td i) * Gu i x * ‖v x‖ ^ 2 + 2 * (0 * Gu i x * ((starRingEnd ℂ) (f x) * v x).re) ≤ …
    have d := (H.tight.1 i a).2
    --> d : 0 < td i
    have : 2 * |(conj (f x) * v x).re| ≤ td i * ‖f x‖ ^ 2 + ‖v x‖ ^ 2 / td i := by grw [Complex.abs_re_le_norm]; simp; field_simp; /-> ⊢ 2 * ‖f x‖ * ‖v x‖ * td i ≤ ‖f x‖ ^ 2 * td i ^ 2 + ‖v x‖ ^ 2 -/ linarith only [sq_nonneg (td i * ‖f x‖ - ‖v x‖)]
    have k := neg_abs_le (uc i * (conj (f x) * v x).re); rw [abs_mul] at k
    --> k : -(|uc i| * |((starRingEnd ℂ) (f x) * v x).re|) ≤ uc i * ((starRingEnd ℂ) (f x) * v x).re
    have g : 0 ≤ Gu i x := (GA_pos ..).le
    linear_combination mul_le_mul_of_nonneg_left this (mul_nonneg g (abs_nonneg (uc i))) + 2 * mul_le_mul_of_nonneg_left k g
  have R := rle fun A h => residA H hq D o h c
  --> R : ∑ i ∈ range nA, -(QF (nB q) (fun i_1 j => (CM (7 + nA + i) q i_1 j - if i_1 < j then 0 else (if i_1 = j then 1 else 2) * ∑ k ∈ range (nFrame 0 q), HZ (4 + i) q i_1 k * HZ (4 + i) q j k) / th i) c + th i * N) ≤ ∑ i ∈ range nA, 2 * (wip (UA i) (lcc (nB q) c (chi q)) v).re
  rw [sum_neg_distrib, sum_add_distrib, ← sum_mul, ← QF_sum] at R
  --> R : -(QF (nB q) (fun i j => ∑ k ∈ range nA, (CM (7 + nA + k) q i j - if i < j then 0 else (if i = j then 1 else 2) * ∑ k_1 ∈ range (nFrame 0 q), HZ (4 + k) q i k_1 * HZ (4 + k) q j k_1) / th k) c + (∑ i ∈ range nA, th i) * N) ≤ …
  obtain ⟨s, hs⟩ : ∃ s : ℕ → ℂ, ∀ k, ∑ i ∈ range (nB q), c i * FO q k i = s k := ⟨_, fun _ => rfl⟩
  have e (k) : wip one (fk q k) (lcc (nB q) c (chi q) + v) = s k + wip one (fk q k) v := by rw [wip_ar tg1, lcc, wip_sr tg1, ← hs, rcongr fun i a => by rw [hFO H hq a]]
  obtain ⟨t, ht⟩ : ∃ t : ℕ → ℂ, ∀ k, t k = fmu k * s k - nu k * wip one (fk q k) v := ⟨_, fun _ => rfl⟩
  have F := (abs_le.1 (frameL H two_pos hq D o (n := nFun) (f := fk q) (fun i l => ∑ a ∈ range (nB q), FC q i a * HZ 0 q a l) _
    (fun i _ b l => lc_l w fun a p => (CM_W H hq p l).2.2.2.1) (fun i j => by simp [HZ, CT]; sring) t
    (wip_QF w (f := fk q) (g := fk q) (fun i _ j _ => lc_l w fun a p => lc_r w fun b l => (CM_W H hq p l).2.2.1) t).le (H.th.1 nA (by omega)))).1
  --> F : -(QF nFun (fun i j => ∑ i_1 ∈ range (nB q), FC q i i_1 * ∑ i ∈ range (nB q), FC q j i * CM 2 q i_1 i - ∑ l ∈ range (nFrame 0 q), (∑ a ∈ range (nB q), FC q i a * HZ 0 q a l) * ∑ a ∈ range (nB q), FC q j a * HZ 0 q a l) t / th nA + th nA * N) ≤ 2 * (wip one (lcc nFun t (fk q)) v).re
  have d (i j) : ∑ a ∈ range (nB q), FC q i a * ∑ b ∈ range (nB q), FC q j b * CM 2 q a b - ∑ l ∈ range (nFrame 0 q), (∑ a ∈ range (nB q), FC q i a * HZ 0 q a l) * ∑ a ∈ range (nB q), FC q j a * HZ 0 q a l =
      ∑ a ∈ range (nB q), FC q i a * FD q j a := by simp only [FD, DX, mul_sub, sum_sub_distrib]; congr 1; /-> ⊢ … = ∑ x ∈ range (nB q), FC q i x * ∑ x_1 ∈ range (nB q), FC q j x_1 * ∑ k ∈ range (nFrame 0 q), HZ 0 q x k * HZ 0 q x_1 k -/ sring
  simp only [d] at F; rw [lcc, wip_sl tg1, Complex.re_sum] at F
  --> F : -(QF nFun (fun i j => ∑ a ∈ range (nB q), FC q i a * FD q j a) t / th nA + th nA * N) ≤ 2 * ∑ i ∈ range nFun, ((starRingEnd ℂ) (t i) * wip one (fk q i) v).re
  have B (n K) (A B C : ℕ → ℕ → ℝ) : QF (n + K) (fun i j => if i < n then if j < n then A i j else 0 else if j < n then B (i - n) j else C (i - n) (j - n)) (fun i => if i < n then c i else t (i - n)) =
      QF n A c + ∑ k ∈ range K, ∑ j ∈ range n, B k j * rr (t k) (c j) + QF K C t := by simp only [QF, sum_range_add]; simp [sum_range, sum_add_distrib, add_assoc]
  have Q := (psd_QF (H.one q hq) _).trans_eq (B (nB q) nFun (Bcc q) (fun k j => -2 * fmu k / nu k * FO q k j) (Btt q))
  --> Q : 0 ≤ QF (nB q) (Bcc q) c + ∑ k ∈ range nFun, ∑ j ∈ range (nB q), -2 * fmu k / nu k * FO q k j * rr (t k) (c j) + QF nFun (Btt q) t
  unfold Bcc Btt at Q
  rw [QF_sub, QF_sub, QF_add, QF_add, QF_mul, QF_diag, QF_div, QF_tri fun i _ j _ => by sum_perm, QF_sum] at Q
  simp only [QF_mulr, QF_sq, mul_assoc (_ / nu _), ← mul_sum, ← rr_sum, hs] at Q
  have M : ∑ k ∈ range nFun, (‖s k‖ ^ 2 * fmw k + -2 * fmu k / nu k * rr (t k) (s k) + 1 / nu k * ‖t k‖ ^ 2 + 2 * (conj (t k) * wip one (fk q k) v).re) ≤
      ∑ k ∈ range nFun, fmu k * ‖s k + wip one (fk q k) v‖ ^ 2 := rle fun k a => by
    --> k : ℕ;  a : k < nFun
    --> ⊢ ‖s k‖ ^ 2 * fmw k + -2 * fmu k / nu k * rr (t k) (s k) + 1 / nu k * ‖t k‖ ^ 2 + 2 * ((starRingEnd ℂ) (t k) * wip one (fk q k) v).re ≤ fmu k * ‖s k + wip one (fk q k) v‖ ^ 2
    obtain ⟨a, b, -⟩ := H.fc k a
    --> a : 0 < nu k;  b : 0 ≤ fmu k + nu k
    refine le_of_eq_of_le ?_ (sub_le_self _ (mul_nonneg b (sq_nonneg ‖wip one (fk q k) v‖)))
    --> ⊢ … = … - (fmu k + nu k) * ‖wip one (fk q k) v‖ ^ 2
    simp only [ht, rr, fmw]; reim; field_simp; ring
  simp only [sum_add_distrib, ← mul_sum] at M; simp only [e]
  --> M : ∑ x ∈ range nFun, ‖s x‖ ^ 2 * fmw x + ∑ x ∈ range nFun, -2 * fmu x / nu x * rr (t x) (s x) + ∑ x ∈ range nFun, 1 / nu x * ‖t x‖ ^ 2 + 2 * ∑ i ∈ range nFun, ((starRingEnd ℂ) (t i) * wip one (fk q i) v).re ≤ …
  --> ⊢ 0 ≤ … + ∑ x ∈ range nFun, fmu x * ‖s x + wip one (fk q x) v‖ ^ 2
  have := mul_le_mul_of_nonneg_right H.th.2.1 N0; rw [sum_range_succ] at this
  --> this : (∑ x ∈ range nA, th x + th nA) * N ≤ 1 * N
  linarith only [T, U, R, F, Q, M, this]
def ffun (k : ℕ) : Sw := fk 0 k + fk 1 k
lemma fk_zero (H : Facts) {k} (h : k < nFun) : fq k = 0 ∧ fk 1 k = 0 ∨ fq k = 1 ∧ fk 0 k = 0 := by
  obtain ⟨-, -, a, b⟩ := H.fc k h
  --> a : fq k < 2;  b : ∀ n < nB (1 - fq k), FC (1 - fq k) k n = 0
  have : fk (1 - fq k) k = 0 := by unfold fk lc; /-> ⊢ ∑ i ∈ range (nB (1 - fq k)), ↑(FC (1 - fq k) k i) • chi (1 - fq k) i = 0 -/ exact sum_eq_zero fun n l => by simp [b n (mem_range.1 l)]
  interval_cases fq k <;> simpa
lemma hYG (H : Facts) {q} (hq : q < 2) (i j) : wip one (fk q (KM + i)) (fk q (KM + j)) = YG q i j := lc_r tg1 fun _ a => hFO H hq a _
lemma y_nrm (H : Facts) {k} (h : k < nY) : NN one (ffun (KM + k)) ≤ 1 := by
  have := (H.yg.2 k h).2
  --> this : YG (fq (KM + k)) k k ≤ 1
  rcases fk_zero H (Nat.add_lt_add_left h KM) with e | e <;> simpa [ffun, e, NN, hYG H] using this
lemma one_tot (H : Facts) (u : Sw) : 0 ≤ kap * wK one u + NN (Us nU uc) u + ∑ k ∈ range nFun, fmu k * ‖wip one (ffun k) u‖ ^ 2 ∧
    ∑ k ∈ range nY, ‖wip one (ffun (KM + k)) u‖ ^ 2 ≤ NN one u := by
  obtain ⟨f, g, rfl, a, b⟩ := par_ex u
  --> f g : Sw;  a : Par (↑(sg 0)) f;  b : Par (↑(sg 1)) g
  --> ⊢ 0 ≤ kap * wK one ⇑(f + g) + NN (Us nU uc) (f + g) + ∑ k ∈ range nFun, fmu k * ‖wip one (ffun k) (f + g)‖ ^ 2 ∧ ∑ k ∈ range nY, ‖wip one (ffun (KM + k)) (f + g)‖ ^ 2 ≤ NN one (f + g)
  have n {w} (t : TG w) (e : ∀ x, w (Rx x) = w x) : NN w (f + g) = NN w f + NN w g := by
    simp [NN, wip_al t, wip_ar t, Par.orth (q := 1) a b one_lt_two e, Par.orth (q := 0) b a two_pos e]
  have e (k) (h : k < nFun) : ‖wip one (ffun k) (f + g)‖ ^ 2 = ‖wip one (fk 0 k) f‖ ^ 2 + ‖wip one (fk 1 k) g‖ ^ 2 := by
    have z (u) : wip one 0 u = 0 := by simp [wip]
    have p (q) (h : q < 2) : Par (sg q) (fk q k) := Par.sum (par_chi H h) _
    rcases fk_zero H h with e | e <;> simp [ffun, e, z, wip_ar tg1, Par.orth (w := one) (q := 1) (p 0 two_pos) b one_lt_two fun _ => rfl, Par.orth (w := one) (q := 0) (p 1 one_lt_two) a two_pos fun _ => rfl]
  constructor
  --> ⊢ 0 ≤ kap * wK one ⇑(f + g) + NN (Us nU uc) (f + g) + ∑ k ∈ range nFun, fmu k * ‖wip one (ffun k) (f + g)‖ ^ 2
  · rw [wK_add (Par.orth (q := 1) a.tt b one_lt_two fun _ => rfl), n (tg_Us H (by have := H.sz; omega) _) (by simp [Us, Gu_eq, Rx, gs]), rcongr fun k h => by rw [e k h, mul_add], sum_add_distrib]
    --> ⊢ 0 ≤ kap * (wK one ⇑f + wK one ⇑g) + (NN (Us nU uc) f + NN (Us nU uc) g) + (∑ x ∈ range nFun, fmu x * ‖wip one (fk 0 x) f‖ ^ 2 + ∑ x ∈ range nFun, fmu x * ‖wip one (fk 1 x) g‖ ^ 2)
    linarith only [oneq H two_pos a, oneq H one_lt_two b]
  --> ⊢ ∑ k ∈ range nY, ‖wip one (ffun (KM + k)) (f + g)‖ ^ 2 ≤ NN one (f + g)
  · rw [n tg1 fun _ => rfl, rcongr fun k h => e _ (Nat.add_lt_add_left h KM), sum_add_distrib]
    --> ⊢ ∑ x ∈ range nY, ‖wip one (fk 0 (KM + x)) f‖ ^ 2 + ∑ x ∈ range nY, ‖wip one (fk 1 (KM + x)) g‖ ^ 2 ≤ NN one f + NN one g
    have B (q) (h : q < 2) (u) := sub_nonneg.1 ((HI.zero.le (hNN tg1 _) fun x => by simp [one]).trans (bessel tg1 (fun i _ j _ => hYG H h i j) (H.yg.1 q h) u))
    --> B : ∀ q < 2, ∀ (u : Sw), ∑ j ∈ range nY, ‖wip one (fk q (KM + j)) u‖ ^ 2 ≤ NN one u
    exact add_le_add (B 0 two_pos f) (B 1 one_lt_two g)
end

end PartOne

section PartPair
open MeasureTheory Finset Numerics
open scoped ComplexConjugate InnerProductSpace SchwartzMap ContDiff
open Complex (I)
noncomputable section
lemma HI.mp {α β : Type} [MeasureSpace α] [MeasureSpace β] (e : α ≃ᵐ β) (m : MeasurePreserving e) (F : β → ℂ) (c) : HI (fun x => F (e x)) c ↔ HI F c :=
  and_congr (m.integrable_comp_emb e.measurableEmbedding) (by rw [m.integral_comp'])
def TE (d m n : ℕ) (T : ℕ → ℝ) : ℝ := T 5 * ∑ j ∈ range (n / 2 + 1), hw n j * T 2 ^ j *
  ∑ i ∈ range (n - 2 * j + 1), ch (n - 2 * j) i * T 0 ^ i * T 1 ^ (n - 2 * j - i) * mo (m + i) (T 3) (T 4)
lemma D_pos {A C γ : ℝ} (hA : |γ| / 2 < A) (hC : |γ| / 2 < C) : 0 < A - γ * (γ / (2 * C)) / 2 := by
  have := abs_nonneg γ; have : 0 < C := by linarith
  rw [sub_pos]; field_simp; /-> ⊢ γ ^ 2 < 2 ^ 2 * C * A -/ nlinarith [sq_abs γ]
lemma hTE (d m n) {A C γ : ℝ} (hA : |γ| / 2 < A) (hC : |γ| / 2 < C) (b c : ℝ) :
    HI (fun p : ℝ × ℝ => Complex.exp (γ * p.1 * p.2) * ((io d * p.1) ^ m * E1 d A b 0 p.1 * ((io d * p.2) ^ n * E1 d C c 0 p.2))) (TE d m n fun k => two0 k (sg d) A b C c γ) := by
  have C0 : 0 < C := by linarith [abs_nonneg γ]
  have i : Integrable fun p : ℝ × ℝ => Complex.exp (γ * p.1 * p.2) * ((io d * p.1) ^ m * E1 d A b 0 p.1 * ((io d * p.2) ^ n * E1 d C c 0 p.2)) := by
    refine (((hgmom d m 0 (sub_pos.2 hA) b 0).1.mul_prod (hgmom d n 0 (sub_pos.2 hC) c 0).1).bdd_mul (c := 1)
      (f := fun p => Complex.exp (γ * p.1 * p.2 - |γ| / 2 * (p.1 ^ 2 + p.2 ^ 2) : ℝ)) (Continuous.aestronglyMeasurable (by fun_prop)) (.of_forall fun p => ?_)).congr (.of_forall fun p => ?_)
    --> p : ℝ × ℝ  ⊢ ‖Complex.exp ↑(γ * p.1 * p.2 - |γ| / 2 * (p.1 ^ 2 + p.2 ^ 2))‖ ≤ 1
    · rw [Complex.norm_exp_ofReal, Real.exp_le_one_iff]; /-> ⊢ γ * p.1 * p.2 - |γ| / 2 * (p.1 ^ 2 + p.2 ^ 2) ≤ 0 -/ nlinarith only [le_abs_self γ, neg_le_abs γ, sq_nonneg (p.1 + p.2), sq_nonneg (p.1 - p.2)]
    --> p : ℝ × ℝ
    --> ⊢ (fun x => Complex.exp ↑(γ * x.1 * x.2 - |γ| / 2 * (x.1 ^ 2 + x.2 ^ 2)) * ((io d * ↑x.1 - ↑0) ^ m * E1 d (A - |γ| / 2) (↑b) 0 x.1 * ((io d * ↑x.2 - ↑0) ^ n * E1 d (C - |γ| / 2) (↑c) 0 x.2))) p = … p
    · simp only [E1, mul_mul_mul_comm (_ ^ m), mul_left_comm (Complex.exp _), ← Complex.exp_add]; congr 1; simp; congr 1; push_cast; /-> ⊢ ↑γ * ↑p.1 * ↑p.2 - ↑|γ| / 2 * (↑p.1 ^ 2 + ↑p.2 ^ 2) + (-(↑A - ↑|γ| / 2) * ↑p.1 ^ 2 + ↑b * (io d * ↑p.1) + 0 + (-(↑C - ↑|γ| / 2) * ↑p.2 ^ 2 + ↑c * (io d * ↑p.2) + 0)) = ↑γ * ↑p.1 * ↑p.2 + (-↑A * ↑p.1 ^ 2 + ↑b * (io d * ↑p.1) + 0 + (-↑C * ↑p.2 ^ 2 + ↑c * (io d * ↑p.2) + 0)) -/ ring
  refine ⟨i, (integral_prod _ i).trans ?_⟩
  --> ⊢ ∫ (x : ℝ) (y : ℝ), Complex.exp (↑γ * ↑(x, y).1 * ↑(x, y).2) * ((io d * ↑(x, y).1) ^ m * E1 d A (↑b) 0 (x, y).1 * ((io d * ↑(x, y).2) ^ n * E1 d C (↑c) 0 (x, y).2)) = …
  have D0 := D_pos hA hC
  --> D0 : 0 < A - γ * (γ / (2 * C)) / 2
  simp only [TE, two0, OfNat.ofNat_ne_zero, one_ne_zero, if_false, if_true, Nat.reduceEqDiff]
  obtain ⟨w, hw'⟩ : ∃ w, w = sg d / (2 * C) := ⟨_, rfl⟩
  have hp : (γ / (2 * C) : ℝ) = (γ * sg d * w : ℂ) := by rw [hw']; push_cast; /-> ⊢ ↑γ / (2 * ↑C) = ↑γ * ↑(sg d) * (↑(sg d) / (2 * ↑C)) -/ linear_combination -γ / (2 * C) * sg_sq d
  rw [← hw']; generalize γ / (2 * C) = p at *
  --> p : ℝ;  D0 : 0 < A - γ * p / 2;  hp : ↑p = ↑γ * ↑(sg d) * ↑w  ⊢ (long)
  refine (((HI.sum (range (n / 2 + 1)) fun j _ => (HI.sum (range (n - 2 * j + 1)) fun i _ => (hgmom d (m + i) 0 D0 (b + p * c) (w * c * c / 2)).mul
    (ch (n - 2 * j) i * p ^ i * (w * c) ^ (n - 2 * j - i) : ℂ)).mul (hw n j * w ^ j : ℂ)).mul (√(Real.pi / C) : ℂ)).to (fun t => Eq.symm ?_) (by simp only [gmom, sub_zero]; push_cast; sring)).2
  --> t : ℝ
  --> ⊢ ∫ (y : ℝ), Complex.exp (↑γ * ↑t * ↑y) * ((io d * ↑t) ^ m * E1 d A (↑b) 0 t * ((io d * ↑y) ^ n * E1 d C (↑c) 0 y)) = ↑√(Real.pi / C) * ∑ i ∈ range (n / 2 + 1), ↑(hw n i) * ↑w ^ i * ∑ i_1 ∈ range (n - 2 * i + 1), ↑(ch (n - 2 * i) i_1) * ↑p ^ i_1 * (↑w * ↑c) ^ (n - 2 * i - i_1) * ((io d * ↑t - ↑0) ^ (m + i_1) * E1 d (A - γ * p / 2) (↑(b + p * c)) (w * c * c / 2) t)
  have a := io_sq d; have s := sg_sq d
  --> a : io d ^ 2 = ↑(sg d);  s : ↑(sg d) ^ 2 = 1
  refine (((gint d C0 (c + γ * sg d * (io d * t)) 0 0 hw' n).mul ((io d * t) ^ m * E1 d A b 0 t)).to (fun u => ?_) ?_).2
  --> u : ℝ
  --> ⊢ (io d * ↑t) ^ m * E1 d A (↑b) 0 t * ((io d * ↑u - 0) ^ n * E1 d C (↑c + ↑γ * ↑(sg d) * (io d * ↑t)) 0 u) = Complex.exp (↑γ * ↑t * ↑u) * ((io d * ↑t) ^ m * E1 d A (↑b) 0 t * ((io d * ↑u) ^ n * E1 d C (↑c) 0 u))
  · rw [show E1 d C (c + γ * sg d * (io d * t)) 0 u = Complex.exp (γ * t * u) * E1 d C c 0 u by
      simp only [E1, ← Complex.exp_add]; congr 1; linear_combination γ * t * u * (sg d * a + s), sub_zero]; /-> ⊢ (io d * ↑t) ^ m * E1 d A (↑b) 0 t * ((io d * ↑u) ^ n * (Complex.exp (↑γ * ↑t * ↑u) * E1 d C (↑c) 0 u)) = … -/ ring
  --> ⊢ (io d * ↑t) ^ m * E1 d A (↑b) 0 t * (↑√(Real.pi / C) * Complex.exp (↑0 + ↑w * (↑c + ↑γ * ↑(sg d) * (io d * ↑t)) * (↑c + ↑γ * ↑(sg d) * (io d * ↑t)) / 2) * moC n (↑w * (↑c + ↑γ * ↑(sg d) * (io d * ↑t)) - 0) ↑w) = …
  · rw [show E1 d (A - γ * p / 2) (b + p * c : ℝ) (w * c * c / 2) t = E1 d A b 0 t * Complex.exp ((0 : ℝ) + w * (c + γ * sg d * (io d * t)) * (c + γ * sg d * (io d * t)) / 2) by
      simp only [E1, ← Complex.exp_add]; congr 1; push_cast; rw [hp]; /-> ⊢ -(↑A - ↑γ * (↑γ * ↑(sg d) * ↑w) / 2) * ↑t ^ 2 + (↑b + ↑γ * ↑(sg d) * ↑w * ↑c) * (io d * ↑t) + ↑w * ↑c * ↑c / 2 = -↑A * ↑t ^ 2 + ↑b * (io d * ↑t) + 0 + (0 + …) -/ linear_combination -(w * γ ^ 2 * t ^ 2 * sg d / 2) * (sg d * a + s),
      show w * (c + γ * sg d * (io d * t)) - 0 = p * (io d * t) + w * c by rw [hp]; /-> ⊢ ↑w * (↑c + ↑γ * ↑(sg d) * (io d * ↑t)) - 0 = ↑γ * ↑(sg d) * ↑w * (io d * ↑t) + ↑w * ↑c -/ ring]
    --> ⊢ (io d * ↑t) ^ m * E1 d A (↑b) 0 t * (… * moC n (↑p * (io d * ↑t) + ↑w * ↑c) ↑w) = ↑√(Real.pi / C) * ∑ i ∈ range (n / 2 + 1), ↑(hw n i) * ↑w ^ i * ∑ i_1 ∈ range (n - 2 * i + 1), … * ((io d * ↑t - ↑0) ^ (m + i_1) * (E1 d A (↑b) 0 t * Complex.exp (↑0 + ↑w * (↑c + ↑γ * ↑(sg d) * (io d * ↑t)) * (↑c + ↑γ * ↑(sg d) * (io d * ↑t)) / 2)))
    generalize Complex.exp _ = e; simp only [moC, add_pow, ch, Complex.ofReal_zero, sub_zero, Complex.ofReal_natCast]; /-> e : ℂ  ⊢ (long) -/ sring
lemma HI.p33 {f : Fin 3 → ℝ × ℝ → ℂ} {c : Fin 3 → ℂ} (h : ∀ d, HI (f d) (c d)) : HI (fun x : Space × Space => ∏ d, f d (x.1 d, x.2 d)) (∏ d, c d) := by
  have m : MeasurePreserving (MeasurableEquiv.toLp 2 (Fin 3 → ℝ)) := PiLp.volume_preserving_toLp _
  rw [← HI.mp ((MeasurableEquiv.toLp 2 _).prodCongr (.toLp 2 _)) (m.prod m), ← HI.mp _ (volume_measurePreserving_arrowProdEquivProdArrow ℝ ℝ (Fin 3))]
  exact ⟨Integrable.fintype_prod fun d => (h d).1, (integral_fintype_prod_volume_eq_prod f).trans (prod_congr rfl fun d _ => (h d).2)⟩
lemma cm_odd {n} (h : n % 2 = 1) : cm n = 0 := by
  induction n using Nat.twoStepInduction with
  | zero => simp at h
  | one => exact cm1
  | more n ih _ => rw [cm2, ih (by omega), mul_zero]
lemma mo_zero (d n) {D : ℝ} (h : 0 < D) : mo n 0 (sg d / (2 * D)) = cm n * sg d ^ (n / 2) * √(1 / (2 * D)) ^ n := by
  have := (hgmom d n 0 h 0 0).eq (gcen d h 0 0 rfl n) (by simp)
  --> this : ↑(gmom d n 0 D 0 0) = ↑√(Real.pi / D) * Complex.exp (↑0 + ↑(sg d / (2 * D)) * 0 * 0 / 2) * (↑(cm n) * ↑(sg d / (2 * D)) ^ (n / 2))
  have p : 0 < √(Real.pi / D) := by positivity
  simp only [gmom, mul_zero, zero_div, add_zero, sub_zero, Complex.ofReal_zero, Complex.exp_zero, Real.exp_zero, mul_one] at this; norm_cast at this
  --> this : √(Real.pi / D) * mo n 0 (sg d / (2 * D)) = √(Real.pi / D) * (cm n * (sg d / (2 * D)) ^ (n / 2))
  rw [mul_left_cancel₀ p.ne' this]
  --> ⊢ cm n * (sg d / (2 * D)) ^ (n / 2) = cm n * sg d ^ (n / 2) * √(1 / (2 * D)) ^ n
  obtain ⟨k, rfl | rfl⟩ := n.even_or_odd'
  --> k : ℕ
  --> this : √(Real.pi / D) * mo (2 * k) 0 (sg d / (2 * D)) = √(Real.pi / D) * (cm (2 * k) * (sg d / (2 * D)) ^ (2 * k / 2))
  --> ⊢ cm (2 * k) * (sg d / (2 * D)) ^ (2 * k / 2) = cm (2 * k) * sg d ^ (2 * k / 2) * √(1 / (2 * D)) ^ (2 * k)
  · rw [pow_mul, Real.sq_sqrt (by positivity), Nat.mul_div_right _ two_pos]; /-> ⊢ cm (2 * k) * (sg d / (2 * D)) ^ k = cm (2 * k) * sg d ^ k * (1 / (2 * D)) ^ k -/ ring
  --> k : ℕ
  --> this : √(Real.pi / D) * mo (2 * k + 1) 0 (sg d / (2 * D)) = √(Real.pi / D) * (cm (2 * k + 1) * (sg d / (2 * D)) ^ ((2 * k + 1) / 2))
  --> ⊢ cm (2 * k + 1) * (sg d / (2 * D)) ^ ((2 * k + 1) / 2) = cm (2 * k + 1) * sg d ^ ((2 * k + 1) / 2) * √(1 / (2 * D)) ^ (2 * k + 1)
  · rw [cm_odd (by omega)]; /-> ⊢ 0 * (sg d / (2 * D)) ^ ((2 * k + 1) / 2) = 0 * sg d ^ ((2 * k + 1) / 2) * √(1 / (2 * D)) ^ (2 * k + 1) -/ simp
def mon (a : ℕ) (y : Space) : ℂ := ∏ d : Fin 3, (io d * y d) ^ mp a d
def Hp (a : ℕ) (y : Space) : ℂ := ∑ j ∈ range (hn a), hc a j * mon (hm a j) y
def gE (E : ℝ) (y : Space) : ℂ := Real.exp (-(E * ‖y‖ ^ 2))
def dg (a : ℕ) := mp a 0 + mp a 1 + mp a 2
lemma gE_eq (E y) : gE E y = ∏ d : Fin 3, E1 d E 0 0 (y d) := by rw [gE, nrm3]; simp [E1, Fin.prod_univ_three, ← Complex.exp_add]; /-> ⊢ Complex.exp (-(↑E * (↑(y.ofLp 0) ^ 2 + ↑(y.ofLp 1) ^ 2 + ↑(y.ofLp 2) ^ 2))) = Complex.exp (-(↑E * ↑(y.ofLp 0) ^ 2) + -(↑E * ↑(y.ofLp 1) ^ 2) + -(↑E * ↑(y.ofLp 2) ^ 2)) -/ ring_nf
lemma gE_add (E F y) : gE (E + F) y = conj (gE E y) * gE F y := by simp only [gE, Complex.conj_ofReal, add_mul, neg_add, Real.exp_add, Complex.ofReal_mul]
lemma mon_cj (a y) : conj (mon a y) = sg 1 ^ mp a 1 * mon a y := by simp only [mon, map_prod, map_pow, map_mul, io_cj, Complex.conj_ofReal, mul_assoc, mul_pow (sg _ : ℂ), prod_mul_distrib]; /-> ⊢ (∏ x, ↑(sg ↑x) ^ mp a ↑x) * ∏ x, (io ↑x * ↑(y.ofLp x)) ^ mp a ↑x = ↑(sg 1) ^ mp a 1 * ∏ x, (io ↑x * ↑(y.ofLp x)) ^ mp a ↑x -/ simp [Fin.prod_univ_three, sg]
def mA0 (A : ℕ) (y : Space × Space) : ℝ := (∑ k ∈ range nK, kc k * Real.exp (-(ka k * ‖y.1 - y.2‖ ^ 2))) * ∑ n ∈ range nN, nc A n * Real.exp (-(na A n * (‖y.1 + y.2‖ ^ 2 / 4)))
def gal (A t : ℕ) := ka (t / nN) + na A (t % nN) / 4
def ggm (A t : ℕ) := 2 * ka (t / nN) - na A (t % nN) / 2
def GT0 (A : ℕ) (E F : ℝ) (t k : ℕ) : ℝ := let C := F + gal A t; let D := E + gal A t - ggm A t * (ggm A t / (2 * C)) / 2
  if k = 0 then kc (t / nN) * nc A (t % nN) * (√(Real.pi / C) * √(Real.pi / D)) ^ 3 else √(1 / (2 * D))
def GRad (A J : ℕ) (E : ℝ) (a : ℕ) (F : ℝ) (b : ℕ) : ℝ := if 2 * J ≤ b ∧ (a + b) % 2 = 0 then
  ∑ t ∈ range (nK * nN), GT0 A E F t 0 * GT0 A E F t 1 ^ (2 * ((a + b) / 2 - J)) * ((ggm A t / (2 * (F + gal A t))) ^ (b - 2 * J) * (1 / (2 * (F + gal A t))) ^ J) else 0
lemma W3_eq (a) {b nl} (h : dg b < 2 * nl) (p w σ : ℝ) : ∏ d : Fin 3, ∑ j ∈ range (mp b d / 2 + 1), W1 d (mp a d) (mp b d) j * (p ^ (mp b d - 2 * j) * w ^ j * σ ^ (mp a d + (mp b d - 2 * j))) =
    ∑ J ∈ range nl, W3 a b J * if 2 * J ≤ dg b ∧ (dg a + dg b) % 2 = 0 then σ ^ (2 * ((dg a + dg b) / 2 - J)) * (p ^ (dg b - 2 * J) * w ^ J) else 0 := by
  rw [Fin.prod_univ_three, sum_mul_sum]; simp only [W3, sum_mul, Fin.val_zero, Fin.val_one, Fin.val_two]; simp only [mul_sum]
  refine Eq.symm ((sc3 fun _ _ => rfl).trans (rcongr fun i x => rcongr fun j y => rcongr fun k z => ?_))
  --> i : ℕ;  x : i < mp b 0 / 2 + 1;  j : ℕ;  y : j < mp b 1 / 2 + 1;  k : ℕ;  z : k < mp b 2 / 2 + 1
  --> ⊢ (long)
  unfold dg at *
  --> h : mp b 0 + mp b 1 + mp b 2 < 2 * nl  ⊢ (long)
  simp only [ite_mul, zero_mul, sum_ite_eq, mem_range]; rw [if_pos (by omega)]; split_ifs with c
  --> c : 2 * (i + j + k) ≤ mp b 0 + mp b 1 + mp b 2 ∧ (mp a 0 + mp a 1 + mp a 2 + (mp b 0 + mp b 1 + mp b 2)) % 2 = 0
  --> ⊢ (long)
  · rw [show 2 * (_ - _) = mp a 0 + (mp b 0 - 2 * i) + (mp a 1 + (mp b 1 - 2 * j)) + (mp a 2 + (mp b 2 - 2 * k)) by omega,
      show _ - 2 * (i + j + k) = mp b 0 - 2 * i + (mp b 1 - 2 * j) + (mp b 2 - 2 * k) by omega]; ring
  --> c : ¬(2 * (i + j + k) ≤ mp b 0 + mp b 1 + mp b 2 ∧ (mp a 0 + mp a 1 + mp a 2 + (mp b 0 + mp b 1 + mp b 2)) % 2 = 0)
  --> ⊢ W1 0 (mp a 0) (mp b 0) i * W1 1 (mp a 1) (mp b 1) j * W1 2 (mp a 2) (mp b 2) k * 0 = W1 0 (mp a 0) (mp b 0) i * (p ^ (mp b 0 - 2 * i) * w ^ i * σ ^ (mp a 0 + (mp b 0 - 2 * i))) * (W1 1 (mp a 1) (mp b 1) j * (p ^ (mp b 1 - 2 * j) * w ^ j * σ ^ (mp a 1 + (mp b 1 - 2 * j)))) * (W1 2 (mp a 2) (mp b 2) k * (p ^ (mp b 2 - 2 * k) * w ^ k * σ ^ (mp a 2 + (mp b 2 - 2 * k))))
  · obtain o | o | o : (mp a 0 + (mp b 0 - 2 * i)) % 2 = 1 ∨ (mp a 1 + (mp b 1 - 2 * j)) % 2 = 1 ∨ (mp a 2 + (mp b 2 - 2 * k)) % 2 = 1 := by omega
    all_goals simp [W1, cm_odd o]
def AG (A nl a b : ℕ) (f : Space × Space → ℂ) (α : ℕ → ℝ) := ∀ E F, 0 < E → 0 < F →
  HI (fun y => mA0 A y * (f y * (gE E y.1 * gE F y.2))) (∑ J ∈ range nl, α J * GRad A J E a F b : ℝ)
lemma AG_mon (H : Facts) {A nl} (hA : A < 3) (a b) (h : dg b < 2 * nl) : AG A nl (dg a) (dg b) (fun y => mon a y.1 * mon b y.2) (W3 a b) := fun E F e f => by
  --> ⊢ HI (fun y => ↑(mA0 A y) * ((fun y => mon a y.1 * mon b y.2) y * (gE E y.1 * gE F y.2))) ↑(∑ J ∈ range nl, W3 a b J * GRad A J E (dg a) F (dg b))
  have l {E} (e : 0 < E) {t} (h : t ∈ range (nK * nN)) : |ggm A t| / 2 < E + gal A t := by
    rw [mem_range] at h
    --> h : t < nK * nN
    have a : 0 ≤ ka (t / nN) := H.za 4 (by omega) 1 one_lt_two _ (Nat.div_lt_of_lt_mul (mul_comm nK _ ▸ h))
    have b : 0 ≤ na A (t % nN) := by
      have := H.za (8 + A) (by omega) 0 two_pos (t % nN)
      --> this : t % nN < zn (8 + A) 0 → 0 ≤ za (8 + A) 0 (t % nN)
      have m : t % nN < nN := Nat.mod_lt _ (Nat.pos_of_lt_mul_left h)
      interval_cases A <;> exact this m
    unfold gal ggm; /-> ⊢ |2 * ka (t / nN) - na A (t % nN) / 2| / 2 < E + (ka (t / nN) + na A (t % nN) / 4) -/ cases abs_choice (2 * ka (t / nN) - na A (t % nN) / 2) <;> linarith
  refine (HI.sum _ fun t ht => (HI.p33 fun d => hTE d (mp a d) (mp b d) (l e ht) (l f ht) 0 0).mul (kc (t / nN) * nc A (t % nN) : ℂ)).to (fun y => ?_) ?_
  --> y : Space × Space
  --> ⊢ ∑ i ∈ range (nK * nN), ↑(kc (i / nN)) * ↑(nc A (i % nN)) * ∏ d, Complex.exp (↑(ggm A i) * ↑(y.1.ofLp d, y.2.ofLp d).1 * ↑(y.1.ofLp d, y.2.ofLp d).2) * ((io ↑d * ↑(y.1.ofLp d, y.2.ofLp d).1) ^ mp a ↑d * E1 (↑d) (E + gal A i) (↑0) 0 (y.1.ofLp d, y.2.ofLp d).1 * ((io ↑d * ↑(y.1.ofLp d, y.2.ofLp d).2) ^ mp b ↑d * E1 (↑d) (F + gal A i) (↑0) 0 (y.1.ofLp d, y.2.ofLp d).2)) = …
  · rw [mA0, sum_mul_sum, sum_dm, Complex.ofReal_sum, sum_mul]; refine rcongr fun t _ => ?_
    --> t : ℕ;  x✝ : t < nK * nN
    --> ⊢ ↑(kc (t / nN)) * ↑(nc A (t % nN)) * ∏ d, Complex.exp (↑(ggm A t) * ↑(y.1.ofLp d, y.2.ofLp d).1 * ↑(y.1.ofLp d, y.2.ofLp d).2) * (… * E1 (↑d) (E + gal A t) (↑0) 0 (y.1.ofLp d, y.2.ofLp d).1 * (… * E1 (↑d) (F + gal A t) (↑0) 0 (y.1.ofLp d, y.2.ofLp d).2)) = ↑(kc (t / nN) * Real.exp (-(ka (t / nN) * ‖y.1 - y.2‖ ^ 2)) * (nc A (t % nN) * Real.exp (-(na A (t % nN) * (‖y.1 + y.2‖ ^ 2 / 4))))) * …
    have : (∏ d : Fin 3, Complex.exp (ggm A t * y.1 d * y.2 d)) * gE (E + gal A t) y.1 * gE (F + gal A t) y.2 =
        Real.exp (-(ka (t / nN) * ‖y.1 - y.2‖ ^ 2)) * Real.exp (-(na A (t % nN) * (‖y.1 + y.2‖ ^ 2 / 4))) * gE E y.1 * gE F y.2 := by
      simp only [gE, Fin.prod_univ_three, Complex.ofReal_exp, ← Complex.exp_add, nrm3, PiLp.sub_apply, PiLp.add_apply, ggm, gal]; congr 1; push_cast; ring
    simp only [prod_mul_distrib, Complex.ofReal_zero, ← gE_eq, Complex.ofReal_mul]; rw [← mon, ← mon]
    --> ⊢ ↑(kc (t / nN)) * ↑(nc A (t % nN)) * ((∏ x, Complex.exp (↑(ggm A t) * ↑(y.1.ofLp x) * ↑(y.2.ofLp x))) * (mon a y.1 * gE (E + gal A t) y.1 * (mon b y.2 * gE (F + gal A t) y.2))) = ↑(kc (t / nN)) * ↑(Real.exp (-(ka (t / nN) * ‖y.1 - y.2‖ ^ 2))) * (↑(nc A (t % nN)) * ↑(Real.exp …)) * (mon a y.1 * mon b y.2 * (gE E y.1 * gE F y.2))
    linear_combination kc (t / nN) * nc A (t % nN) * mon a y.1 * mon b y.2 * this
  --> ⊢ ∑ i ∈ range (nK * nN), ↑(kc (i / nN)) * ↑(nc A (i % nN)) * ∏ d, ↑(TE (↑d) (mp a ↑d) (mp b ↑d) fun k => two0 k (sg ↑d) (E + gal A i) 0 (F + gal A i) 0 (ggm A i)) = …
  have z (d m n A C γ) (h : 0 < A - γ * (γ / (2 * C)) / 2) : TE d m n (fun k => two0 k (sg d) A 0 C 0 γ) = √(Real.pi / C) * √(Real.pi / (A - γ * (γ / (2 * C)) / 2)) *
      ∑ j ∈ range (n / 2 + 1), W1 d m n j * ((γ / (2 * C)) ^ (n - 2 * j) * (1 / (2 * C)) ^ j * √(1 / (2 * (A - γ * (γ / (2 * C)) / 2))) ^ (m + (n - 2 * j))) := by
    simp only [TE, two0, OfNat.ofNat_ne_zero, one_ne_zero, if_false, if_true, Nat.reduceEqDiff, mul_zero, add_zero, zero_div, Real.exp_zero, mul_one, mo_zero _ _ h]
    congr 1; refine rcongr fun j _ => ?_
    --> j : ℕ;  x✝ : j < n / 2 + 1
    --> ⊢ hw n j * (sg d / (2 * C)) ^ j * ∑ x ∈ range (n - 2 * j + 1), ch (n - 2 * j) x * (γ / (2 * C)) ^ x * 0 ^ (n - 2 * j - x) * (cm (m + x) * sg d ^ ((m + x) / 2) * … ^ (m + x)) = W1 d m n j * ((γ / (2 * C)) ^ (n - 2 * j) * (1 / (2 * C)) ^ j * √(1 / (2 * (A - γ * (γ / (2 * C)) / 2))) ^ (m + (n - 2 * j)))
    rw [sum_range_succ, sum_eq_zero fun i l => by rw [zero_pow (Nat.sub_ne_zero_of_lt (mem_range.1 l))]; simp, Nat.sub_self, ch, Nat.choose_self, W1]; push_cast; /-> ⊢ hw n j * (sg d / (2 * C)) ^ j * (0 + 1 * (γ / (2 * C)) ^ (n - 2 * j) * 0 ^ 0 * (cm (m + (n - 2 * j)) * sg d ^ ((m + (n - 2 * j)) / 2) * …)) = hw n j * sg d ^ j * (cm (m + (n - 2 * j)) * sg d ^ ((m + (n - 2 * j)) / 2)) * ((γ / (2 * C)) ^ (n - 2 * j) * (1 / (2 * C)) ^ j * √(1 / (2 * (A - γ * (γ / (2 * C)) / 2))) ^ (m + (n - 2 * j))) -/ ring
  have g (J) : GRad A J E (dg a) F (dg b) = ∑ t ∈ range (nK * nN), GT0 A E F t 0 * if 2 * J ≤ dg b ∧ (dg a + dg b) % 2 = 0 then
      GT0 A E F t 1 ^ (2 * ((dg a + dg b) / 2 - J)) * ((ggm A t / (2 * (F + gal A t))) ^ (dg b - 2 * J) * (1 / (2 * (F + gal A t))) ^ J) else 0 := by
    unfold GRad; split_ifs; simp only [mul_assoc]; /-> h✝ : ¬(2 * J ≤ dg b ∧ (dg a + dg b) % 2 = 0)  ⊢ 0 = ∑ x ∈ range (nK * nN), GT0 A E F x 0 * 0 -/ simp
  simp only [← Complex.ofReal_prod, ← Complex.ofReal_mul, ← Complex.ofReal_sum, g, mul_sum]; congr 1; rw [sum_comm]; refine sum_congr rfl fun t ht => ?_
  --> t : ℕ;  ht : t ∈ range (nK * nN)
  --> ⊢ (kc (t / nN) * nc A (t % nN) * ∏ i, TE (↑i) (mp a ↑i) (mp b ↑i) fun k => two0 k (sg ↑i) (E + gal A t) 0 (F + gal A t) 0 (ggm A t)) = ∑ x ∈ range nl, W3 a b x * (GT0 A E F t 0 * if 2 * x ≤ dg b ∧ (dg a + dg b) % 2 = 0 then GT0 A E F t 1 ^ (2 * ((dg a + dg b) / 2 - x)) * ((ggm A t / (2 * (F + gal A t))) ^ (dg b - 2 * x) * (1 / (2 * (F + gal A t))) ^ x) else 0)
  simp only [mul_left_comm (W3 ..), ← mul_sum, ← W3_eq a h, z _ _ _ _ _ _ (D_pos (l e ht) (l f ht))]; rw [prod_mul_distrib, prod_const, ← mul_assoc]; rfl
lemma AG.lc {A nl a b n m g β} (c : ℕ → ℕ → ℝ) {f : ℕ → ℕ → _} {α : ℕ → ℕ → _} (h : ∀ i < n, ∀ j < m, AG A nl a b (f i j) (α i j))
    (e : ∀ y, g y = ∑ i ∈ range n, ∑ j ∈ range m, c i j * f i j y) (k : ∀ J, β J = ∑ i ∈ range n, ∑ j ∈ range m, c i j * α i j J) : AG A nl a b g β := fun E F p q =>
  (HI.sum _ fun i x => HI.sum _ fun j y => (h i (mem_range.1 x) j (mem_range.1 y) E F p q).mul (c i j : ℂ)).to (fun y => by rw [e]; sring) (by simp only [k]; push_cast; /-> ⊢ ∑ x ∈ range n, ∑ x_1 ∈ range m, ↑(c x x_1) * ∑ x_2 ∈ range nl, ↑(α x x_1 x_2) * ↑(GRad A x_2 E a F b) = ∑ x ∈ range nl, (∑ x_1 ∈ range n, ∑ x_2 ∈ range m, ↑(c x_1 x_2) * ↑(α x_1 x_2 x)) * ↑(GRad A x E a F b) -/ sring)
def Vl (a l : ℕ) := ∀ j < hn a, hm a j < nMon 0 ∧ dg (hm a j) = l
lemma vl (H : Facts) {l m} (a : l < nL) (b : m < 2 * l + 1) : Vl (l * l + m) l := (H.harm l a m b).1
lemma HH (H : Facts) {a c l k} (p : Vl a l) (q : Vl c k) : (∀ y, conj (Hp a y) * Hp c y = ∑ i ∈ range (hn a), ∑ j ∈ range (hn c), hh a c i j * mon (pm (hm a i) (hm c j)) y) ∧
    ∀ i < hn a, ∀ j < hn c, dg (pm (hm a i) (hm c j)) = l + k := by
  refine ⟨fun y => ?_, fun i x j z => ?_⟩
  --> y : Space
  --> ⊢ (starRingEnd ℂ) (Hp a y) * Hp c y = ∑ i ∈ range (hn a), ∑ j ∈ range (hn c), ↑(hh a c i j) * mon (pm (hm a i) (hm c j)) y
  · rw [Hp, Hp, map_sum, sum_mul_sum]; refine rcongr fun i x => rcongr fun j z => ?_
    --> i : ℕ;  x : i < hn a;  j : ℕ;  z : j < hn c
    --> ⊢ (starRingEnd ℂ) (↑(hc a i) * mon (hm a i) y) * (↑(hc c j) * mon (hm c j) y) = …
    rw [map_mul, mon_cj]; simp only [mon, hh, fun d : Fin 3 => H.pm _ (p i x).1 _ (q j z).1 d d.2, pow_add, prod_mul_distrib, Complex.conj_ofReal]; push_cast; /-> ⊢ ↑(hc a i) * (↑(sg 1) ^ mp (hm a i) 1 * ∏ x, (io ↑x * ↑(y.ofLp x)) ^ mp (hm a i) ↑x) * (↑(hc c j) * ∏ x, (io ↑x * ↑(y.ofLp x)) ^ mp (hm c j) ↑x) = ↑(hc a i) * ↑(hc c j) * ↑(sg 1) ^ mp (hm a i) 1 * ((∏ x, (io ↑x * ↑(y.ofLp x)) ^ mp (hm a i) ↑x) * ∏ x, (io ↑x * ↑(y.ofLp x)) ^ mp (hm c j) ↑x) -/ ring
  --> i : ℕ;  x : i < hn a;  j : ℕ;  z : j < hn c
  · rw [← (p i x).2, ← (q j z).2]; simp [dg, H.pm _ (p i x).1 _ (q j z).1]; /-> ⊢ mp (hm a i) 0 + mp (hm c j) 0 + (mp (hm a i) 1 + mp (hm c j) 1) + (mp (hm a i) 2 + mp (hm c j) 2) = mp (hm a i) 0 + mp (hm a i) 1 + mp (hm a i) 2 + (mp (hm c j) 0 + mp (hm c j) 1 + mp (hm c j) 2) -/ omega
def Ang (w : ℕ) (y : Space × Space) : ℂ := ∑ m ∈ range (2 * wl w 0 + 1), ∑ n ∈ range (2 * wl w 1 + 1), AW w m n * (Hp (wl w 0 * wl w 0 + m) y.1 * Hp (wl w 1 * wl w 1 + n) y.2)
lemma AG_AA (H : Facts) {A nl w v} (hA : A < 3) (L : nl ≤ nL) (p : wl w 0 < nl ∧ wl w 1 < nl) (q : wl v 0 < nl ∧ wl v 1 < nl) :
    AG A nl (wl w 0 + wl v 0) (wl w 1 + wl v 1) (fun y => conj (Ang w y) * Ang v y) (AA w v) := by
  have K {a b c d} (p' : Vl a (wl w 0)) (q' : Vl b (wl w 1)) (r : Vl c (wl v 0)) (s : Vl d (wl v 1)) :
      AG A nl (wl w 0 + wl v 0) (wl w 1 + wl v 1) (fun y => conj (Hp a y.1) * Hp c y.1 * (conj (Hp b y.2) * Hp d y.2)) (A4 a b c d) := by
    have k (e) (h : dg e = wl w 0 + wl v 0) : AG A nl (wl w 0 + wl v 0) (wl w 1 + wl v 1) (fun y => mon e y.1 * (conj (Hp b y.2) * Hp d y.2)) (H2 b d · e) := by
      refine .lc (n := hn b) (m := hn d) (hh b d) (f := fun i j y => mon e y.1 * mon (pm (hm b i) (hm d j)) y.2) (α := fun i j => W3 e (pm (hm b i) (hm d j)))
        (fun i x j y => ?_) (fun y => by rw [(HH H q' s).1]; sring) fun J => by simp only [H2, skip0]; /-> J : ℕ  ⊢ ∑ x ∈ range (hn b), ∑ x_1 ∈ range (hn d), W3 e (pm (hm b x) (hm d x_1)) J * hh b d x x_1 = ∑ i ∈ range (hn b), ∑ j ∈ range (hn d), hh b d i j * W3 e (pm (hm b i) (hm d j)) J -/ sum_perm
      --> i : ℕ;  x : i < hn b;  j : ℕ;  y : j < hn d
      --> ⊢ AG A nl (wl w 0 + wl v 0) (wl w 1 + wl v 1) (fun y => mon e y.1 * mon (pm (hm b i) (hm d j)) y.2) (W3 e (pm (hm b i) (hm d j)))
      have := (HH H q' s).2 i x j y; rw [← this, ← h]; /-> this : dg (pm (hm b i) (hm d j)) = wl w 1 + wl v 1  ⊢ AG A nl (dg e) (dg (pm (hm b i) (hm d j))) … (W3 e (pm (hm b i) (hm d j))) -/ exact AG_mon H hA _ _ (by omega)
    exact .lc (hh a c) (fun i x j y => k _ ((HH H p' r).2 i x j y)) (fun y => by rw [(HH H p' r).1]; sring) fun J => rfl
  have Z (a b c d J) (h : A4z b d J a c = 0) : A4 a b c d J = 0 := by
    simp only [A4z, H2z, sum_eq_zero_iff, ite_eq_left_iff, one_ne_zero, imp_false, not_not] at h
    --> h : ∀ i ∈ range (hn a), ∀ i_1 ∈ range (hn c), ∀ i_2 ∈ range (hn b), ∀ i_3 ∈ range (hn d), W3 (pm (hm a i) (hm c i_1)) (pm (hm b i_2) (hm d i_3)) J = 0
    exact sum_eq_zero fun i x => sum_eq_zero fun j y => mul_eq_zero_of_right _ (sum_eq_zero fun k z => sum_eq_zero fun l u => if_pos (h i x j y k z l u))
  have B {c d} (r : Vl c (wl v 0)) (s : Vl d (wl v 1)) : AG A nl (wl w 0 + wl v 0) (wl w 1 + wl v 1) (fun y => conj (Ang w y) * (Hp c y.1 * Hp d y.2)) (HA w · c d) := by
    refine .lc (AW w) (fun m x n y => K (vl H (by omega) x) (vl H (by omega) y) r s) (fun y => by simp only [Ang, map_sum, map_mul, Complex.conj_ofReal]; sring) fun J => rcongr fun m _ => rcongr fun n _ => ?_
    --> J m : ℕ;  x✝¹ : m < 2 * wl w 0 + 1;  n : ℕ;  x✝ : n < 2 * wl w 1 + 1
    --> ⊢ (if AWz w m n = 0 ∨ A4z (wl w 1 * wl w 1 + n) d J (wl w 0 * wl w 0 + m) c = 0 then 0 else AW w m n * A4 (wl w 0 * wl w 0 + m) (wl w 1 * wl w 1 + n) c d J) = AW w m n * A4 (wl w 0 * wl w 0 + m) (wl w 1 * wl w 1 + n) c d J
    rw [ite_eq_right_iff]; rintro (h | h); simp [AWz] at h; simp [h]; /-> h : A4z (wl w 1 * wl w 1 + n) d J (wl w 0 * wl w 0 + m) c = 0  ⊢ 0 = AW w m n * A4 (wl w 0 * wl w 0 + m) (wl w 1 * wl w 1 + n) c d J -/ rw [Z _ _ _ _ _ h, mul_zero]
  exact .lc (AW v) (fun m x n y => B (vl H (by omega) x) (vl H (by omega) y)) (fun y => by generalize Ang w y = z; unfold Ang; sring) fun J => rfl
def Rdl (z z' : ℕ) (P : ℕ → ℕ → ℝ) (y : Space × Space) : ℂ := ∑ s ∈ range (gM z), ∑ t ∈ range (gM z'), P s t * (gE (ex z s) y.1 * gE (ex z' t) y.2)
def GRR (A z a b c d : ℕ) (P Q : ℕ → ℕ → ℝ) (J : ℕ) := ∑ u ∈ range (gM (z + c)), ∑ v ∈ range (gM (z + d)), Q u v *
  ∑ s ∈ range (gM (z + a)), ∑ t ∈ range (gM (z + b)), P s t * GRad A J (ex (z + a) s + ex (z + c) u) (a + c) (ex (z + b) t + ex (z + d) v) (b + d)
def Shl (z nl g : ℕ) := ∀ l < nl, ∀ s < gM (z + l), 0.001 < ex (z + l) s ∧ ga 1 (sG (z + l) s) = ex (z + l) s ∧ ga 2 (sG (z + l) s) = ex (z + l) s ∧ gx (sG (z + l) s) = gx g ∧ gp (sG (z + l) s) = gp g
lemma pairI {A z nl g a b c d f α} (S : Shl z nl g) (p : a < nl ∧ b < nl) (q : c < nl ∧ d < nl) (h : AG A nl (a + c) (b + d) f α) (P Q) :
    HI (fun y => mA0 A y * (f y * (conj (Rdl (z + a) (z + b) P y) * Rdl (z + c) (z + d) Q y))) (∑ J ∈ range nl, α J * GRR A z a b c d P Q J : ℝ) := by
  have e {l s} (a : l < nl) (b : s ∈ range (gM (z + l))) : 0 < ex (z + l) s := by linarith [(S l a s (mem_range.1 b)).1]
  refine (HI.sum _ fun u x => HI.sum _ fun v y => (HI.sum _ fun s i => HI.sum _ fun t j =>
    (h _ _ (add_pos (e p.1 i) (e q.1 x)) (add_pos (e p.2 j) (e q.2 y))).mul (P s t : ℂ)).mul (Q u v : ℂ)).to (fun y => ?_) ?_
  --> y : Space × Space
  --> ⊢ ∑ i ∈ range (gM (z + c)), ∑ i_1 ∈ range (gM (z + d)), ↑(Q i i_1) * ∑ i_2 ∈ range (gM (z + a)), ∑ i_3 ∈ range (gM (z + b)), ↑(P i_2 i_3) * (↑(mA0 A y) * (f y * (gE (ex (z + a) i_2 + ex (z + c) i) y.1 * gE (ex (z + b) i_3 + ex (z + d) i_1) y.2))) = …
  · simp only [Rdl, map_sum, map_mul, Complex.conj_ofReal, gE_add]; sring
  --> ⊢ ∑ i ∈ range (gM (z + c)), ∑ i_1 ∈ range (gM (z + d)), ↑(Q i i_1) * ∑ i_2 ∈ range (gM (z + a)), ∑ i_3 ∈ range (gM (z + b)), ↑(P i_2 i_3) * ↑(∑ J ∈ range nl, α J * GRad A J (ex (z + a) i_2 + ex (z + c) i) (a + c) (ex (z + b) i_3 + ex (z + d) i_1) (b + d)) = …
  · symm; simp only [GRR]; push_cast; sring
def ctr (g : ℕ) : Space := !₂[gx g, 0, 0]
def phs (g : ℕ) (x : Space) : ℂ := Complex.exp (gp g * (I * x 1))
lemma phs_cj (g x) : conj (phs g x) * phs g x = 1 := by simp [phs, ← Complex.exp_conj, ← Complex.exp_add]
def orb (z l m r : ℕ) : Sw := lc (gM (z + l)) (GC (z + l) r) fun s => sph (l * l + m) fun _ => sG (z + l) s
lemma sph_ap {z nl g l s} (S : Shl z nl g) (p : l < nl) (q : s < gM (z + l)) (a x) : sph a (fun _ => sG (z + l) s) x = phs g x * (Hp a (x - ctr g) * gE (ex (z + l) s) (x - ctr g)) := by
  obtain ⟨e, h⟩ := S l p s q
  --> e : 1e-3 < ex (z + l) s
  --> h : ga 1 (sG (z + l) s) = ex (z + l) s ∧ ga 2 (sG (z + l) s) = ex (z + l) s ∧ gx (sG (z + l) s) = gx g ∧ gp (sG (z + l) s) = gp g
  have k (d : Fin 3) : ga d (sG (z + l) s) = ex (z + l) s := by fin_cases d; /-> ⊢ ga (↑((fun i => i) ⟨0, ⋯⟩)) (sG (z + l) s) = ex (z + l) s -/ exacts [rfl, h.1, h.2.1]
  rw [sph, lc_ap, Hp, sum_mul, mul_sum]; refine rcongr fun j _ => ?_
  --> j : ℕ;  x✝ : j < hn a
  --> ⊢ ↑(hc a j) * (pr3 fun d => bf (↑d) (sG (z + l) s) (mp (hm a j) ↑d)) x = phs g x * (↑(hc a j) * mon (hm a j) (x - ctr g) * gE (ex (z + l) s) (x - ctr g))
  rw [pr3_ap fun d => good_bf (k d ▸ e) _, mul_left_comm, mul_assoc]; simp only [bf, prod_mul_distrib]; congr 2
  --> ⊢ ∏ x_1, (io ↑x_1 * ↑(x.ofLp x_1) - ↑(gc (↑x_1) (sG (z + l) s))) ^ mp (hm a j) ↑x_1 = mon (hm a j) (x - ctr g)
  · simp [mon, Fin.prod_univ_three, io, gc, h, ctr]
  --> ⊢ ∏ x_1, E1 (↑x_1) (ga (↑x_1) (sG (z + l) s)) (↑(gb (↑x_1) (sG (z + l) s))) (gk (↑x_1) (sG (z + l) s)) (x.ofLp x_1) = phs g x * gE (ex (z + l) s) (x - ctr g)
  · simp only [gE_eq, phs, E1, ← Complex.exp_sum, ← Complex.exp_add, gb, gk, k]; congr 1; simp [Fin.sum_univ_three, io, gc, gq, h, ctr]; /-> ⊢ -(↑(ex (z + l) s) * ↑(x.ofLp 0) ^ 2) + 2 * ↑(ex (z + l) s) * ↑(gx g) * ↑(x.ofLp 0) + -(↑(ex (z + l) s) * ↑(gx g) ^ 2) + (-(↑(ex (z + l) s) * ↑(x.ofLp 1) ^ 2) + ↑(gp g) * (I * ↑(x.ofLp 1))) + -(↑(ex (z + l) s) * ↑(x.ofLp 2) ^ 2) = ↑(gp g) * (I * ↑(x.ofLp 1)) + (-(↑(ex (z + l) s) * ↑(x.ofLp 2) ^ 2) + (-(↑(ex (z + l) s) * ↑(x.ofLp 1) ^ 2) + -(↑(ex (z + l) s) * (↑(x.ofLp 0) - ↑(gx g)) ^ 2))) -/ ring
lemma Hp_int (a b) {E} (e : 0 < E) {l k} (p : Vl a l) (q : Vl b k) : HI (fun y => conj (Hp a y) * Hp b y * gE E y) (hG a b / (√(hG a a) * √(hG b b)) * (√(Real.pi / E) ^ 3 * √(1 / (2 * E)) ^ (l + k)) : ℝ) := by
  refine (HI.sum (range (hn a)) fun i _ => HI.sum (range (hn b)) fun j _ => (HI.p3 fun d => hgmom d (mp (hm a i) d + mp (hm b j) d) 0 e 0 0).mul (hh a b i j : ℂ)).to (fun y => ?_) ?_
  --> y : Space
  --> ⊢ ∑ i ∈ range (hn a), ∑ i_1 ∈ range (hn b), ↑(hh a b i i_1) * ∏ d, (io ↑d * ↑(y.ofLp d) - ↑0) ^ (mp (hm a i) ↑d + mp (hm b i_1) ↑d) * E1 (↑d) E (↑0) 0 (y.ofLp d) = …
  · simp only [Hp, map_sum, map_mul, mon_cj, Complex.conj_ofReal]; simp only [mon, hh, pow_add, prod_mul_distrib, gE_eq, Complex.ofReal_zero, sub_zero]; push_cast; sring
  --> ⊢ ∑ i ∈ range (hn a), ∑ i_1 ∈ range (hn b), ↑(hh a b i i_1) * ∏ d, ↑(gmom (↑d) (mp (hm a i) ↑d + mp (hm b i_1) ↑d) 0 E 0 0) = …
  simp only [← Complex.ofReal_prod, ← Complex.ofReal_mul, ← Complex.ofReal_sum, hh, hc]; congr 1
  --> ⊢ ∑ i ∈ range (hn a), ∑ i_1 ∈ range (hn b), hz a i / √(hG a a) * (hz b i_1 / √(hG b b)) * sg 1 ^ mp (hm a i) 1 * ∏ i_2, gmom (↑i_2) (mp (hm a i) ↑i_2 + mp (hm b i_1) ↑i_2) 0 E 0 0 = hG a b / (√(hG a a) * √(hG b b)) * …
  generalize √(hG a a) = x; generalize √(hG b b) = y; simp only [hG, mul_sum, sum_div, sum_mul]; refine rcongr fun i u => rcongr fun j v => ?_
  --> x y : ℝ;  i : ℕ;  u : i < hn a;  j : ℕ;  v : j < hn b
  --> ⊢ hz a i / x * (hz b j / y) * sg 1 ^ mp (hm a i) 1 * ∏ i_1, gmom (↑i_1) (mp (hm a i) ↑i_1 + mp (hm b j) ↑i_1) 0 E 0 0 = hz a i * (hz b j * ∏ d ∈ range 3, sg d ^ mp (hm a i) d * (cm (mp (hm a i) d + mp (hm b j) d) * sg d ^ ((mp (hm a i) d + mp (hm b j) d) / 2))) / (x * y) * …
  simp only [← (p i u).2, ← (q j v).2, dg, gmom, mul_zero, sub_zero, mo_zero _ _ e]; generalize √(Real.pi / E) = s; generalize √(1 / (2 * E)) = t
  --> s t : ℝ
  --> ⊢ … * ∏ i_1, s * Real.exp (0 + 0 / 2) * (cm … * sg ↑i_1 ^ ((mp (hm a i) ↑i_1 + mp (hm b j) ↑i_1) / 2) * t ^ (mp (hm a i) ↑i_1 + mp (hm b j) ↑i_1)) = … * (s ^ 3 * t ^ (mp (hm a i) 0 + mp (hm a i) 1 + mp (hm a i) 2 + (mp (hm b j) 0 + mp (hm b j) 1 + mp (hm b j) 2)))
  simp [Fin.prod_univ_three, prod_range_succ, sg]; ring
lemma orb_on (H : Facts) {A nl g l m r k n s} (hA : A < 3) (L : nl ≤ nL ∧ nl ≤ 8) (S : Shl (2 + 8 * A) nl g) (a : l < nl) (b : m < 2 * l + 1) (c : r < gN (2 + 8 * A + l))
    (d : k < nl) (e : n < 2 * k + 1) (f : s < gN (2 + 8 * A + k)) : wip one (orb (2 + 8 * A) l m r) (orb (2 + 8 * A) k n s) = (if k = l ∧ n = m then dl r s else 0 : ℝ) := by
  have K (u) (p : u < gM (2 + 8 * A + l)) (v) (q : v < gM (2 + 8 * A + k)) :=
    (((HI.mp (.subRight (ctr g)) (measurePreserving_sub_right _ _) _ _).2 (Hp_int _ _ (E := ex (2 + 8 * A + l) u + ex (2 + 8 * A + k) v)
      (by linarith [(S l a u p).1, (S k d v q).1]) (vl H (a.trans_le L.1) b) (vl H (d.trans_le L.1) e))).to
      (G := fun x => one x * (conj (sph (l * l + m) (fun _ => sG (2 + 8 * A + l) u) x) * sph (k * k + n) (fun _ => sG (2 + 8 * A + k) v) x)) (fun x => by
      --> u : ℕ;  p : u < gM (2 + 8 * A + l);  v : ℕ;  q : v < gM (2 + 8 * A + k);  x : Space
      --> ⊢ (starRingEnd ℂ) (Hp (l * l + m) ((MeasurableEquiv.subRight (ctr g)) x)) * Hp (k * k + n) ((MeasurableEquiv.subRight (ctr g)) x) * gE (ex (2 + 8 * A + l) u + ex (2 + 8 * A + k) v) ((MeasurableEquiv.subRight (ctr g)) x) = ↑(one x) * ((starRingEnd ℂ) ((sph (l * l + m) fun x => sG (2 + 8 * A + l) u) x) * (sph (k * k + n) fun x => sG (2 + 8 * A + k) v) x)
      rw [sph_ap S a p, sph_ap S d q, map_mul, mul_mul_mul_comm, phs_cj, gE_add, show MeasurableEquiv.subRight (ctr g) x = x - ctr g from rfl, map_mul, one]; push_cast; ring) rfl).2
  obtain ⟨-, p, q⟩ := H.harm l (by omega) m b
  --> p : 0 < hG (l * l + m) (l * l + m)
  --> q : ∀ k < nL, ∀ n < 2 * k + 1, k = l ∧ n = m ∨ hG (l * l + m) (k * k + n) = 0
  split_ifs with h
  --> h : k = l ∧ n = m  ⊢ wip one (orb (2 + 8 * A) l m r) (orb (2 + 8 * A) k n s) = ↑(dl r s)
  · obtain ⟨rfl, rfl⟩ := h
    --> a : k < nl;  c : r < gN (2 + 8 * A + k);  b : n < 2 * k + 1;  p : 0 < hG (k * k + n) (k * k + n)
    --> q : ∀ k_1 < nL, ∀ n_1 < 2 * k_1 + 1, k_1 = k ∧ n_1 = n ∨ hG (k * k + n) (k_1 * k_1 + n_1) = 0
    --> ⊢ wip one (orb (2 + 8 * A) k n r) (orb (2 + 8 * A) k n s) = ↑(dl r s)
    refine gs_on H (by omega) (fun u x v y => (K u x v y).trans ?_) r c s f
    --> u : ℕ;  x : u < gM (2 + 8 * A + k);  v : ℕ;  y : v < gM (2 + 8 * A + k)
    --> ⊢ ↑(hG (k * k + n) (k * k + n) / (√(hG (k * k + n) (k * k + n)) * √(hG (k * k + n) (k * k + n))) * (√(Real.pi / (ex (2 + 8 * A + k) u + ex (2 + 8 * A + k) v)) ^ 3 * √(1 / (2 * (ex (2 + 8 * A + k) u + ex (2 + 8 * A + k) v))) ^ (k + k))) = ↑(G0 (2 + 8 * A + k) u v)
    rw [Real.mul_self_sqrt p.le, div_self p.ne', one_mul, G0, if_neg (by omega), show (2 + 8 * A + k - 2) % 8 = k by omega]
  --> h : ¬(k = l ∧ n = m)  ⊢ wip one (orb (2 + 8 * A) l m r) (orb (2 + 8 * A) k n s) = ↑0
  · refine (lc_l tg1 fun u x => lc_r tg1 fun v y => K u x v y).trans ?_
    --> ⊢ ↑(∑ i ∈ range (gM (2 + 8 * A + l)), GC (2 + 8 * A + l) r i * ∑ i_1 ∈ range (gM (2 + 8 * A + k)), GC (2 + 8 * A + k) s i_1 * (hG (l * l + m) (k * k + n) / (√(hG (l * l + m) (l * l + m)) * √(hG (k * k + n) (k * k + n))) * (√(Real.pi / (ex (2 + 8 * A + l) i + ex (2 + 8 * A + k) i_1)) ^ 3 * √(1 / (2 * (ex (2 + 8 * A + l) i + ex (2 + 8 * A + k) i_1))) ^ (l + k)))) = ↑0
    simp [(q k (by omega) n e).resolve_left h]
end

end PartPair

section PartMod
open MeasureTheory Finset Numerics Fk
open scoped ComplexConjugate InnerProductSpace SchwartzMap ContDiff
open Complex (I)
noncomputable section
def mA (A : ℕ) (p : Space × Space) : ℝ := mA0 A (p.1 - ctr (modg A), p.2 - ctr (modg A))
def mdp (A : ℕ) (p : Space × Space) : ℝ := ‖p.1 - ctr (modg A) + (p.2 - ctr (modg A))‖ ^ 2 / 4
lemma mA_eq {A} (h : A < 3) (p) : mA A p = RF 4 1 (‖p.1 - p.2‖ ^ 2) * RF (8 + A) 0 (mdp A p) := by
  simp only [mA, mA0, sub_sub_sub_cancel_right]; /-> ⊢ (∑ x ∈ range nK, kc x * Real.exp (-(ka x * ‖p.1 - p.2‖ ^ 2))) * ∑ x ∈ range nN, nc A x * Real.exp (-(na A x * (‖p.1 - ctr (modg A) + (p.2 - ctr (modg A))‖ ^ 2 / 4))) = … -/ interval_cases A <;> rfl
lemma nA_part (H : Facts) (p) : ∑ A ∈ range 3, 1 / RF (8 + A) 0 (mdp A p) ≤ 1 ∧ ∀ A < 3, 0 < RF (8 + A) 0 (mdp A p) := by
  obtain ⟨w, a, b⟩ := rpart H ((p.1 0 + p.2 0) / 2)
  --> w : ℕ → ℝ;  a : ∑ A ∈ range 3, w A ≤ 1
  --> b : ∀ A < 3, 0 < w A ∧ ∀ (s : ℝ), ((p.1.ofLp 0 + p.2.ofLp 0) / 2 - gx (modg A)) ^ 2 ≤ s → 1 ≤ w A * RF (8 + A) 0 s
  have c (A) (h : A < 3) := (b A h).2 (mdp A p) (by rw [mdp, nrm3]; simp [ctr]; /-> A : ℕ;  h : A < 3  ⊢ ((p.1.ofLp 0 + p.2.ofLp 0) / 2 - gx (modg A)) ^ 2 ≤ ((p.1.ofLp 0 - gx (modg A) + (p.2.ofLp 0 - gx (modg A))) ^ 2 + (p.1.ofLp 1 + p.2.ofLp 1) ^ 2 + (p.1.ofLp 2 + p.2.ofLp 2) ^ 2) / 4 -/ linarith [sq_nonneg (p.1 1 + p.2 1), sq_nonneg (p.1 2 + p.2 2)])
  --> c : ∀ A < 3, 1 ≤ w A * RF (8 + A) 0 (mdp A p)
  have d (A h) := pos_of_mul_pos_right (one_pos.trans_le (c A h)) (b A h).1.le
  --> d : ∀ A < 3, 0 < RF (8 + A) 0 (mdp A p)
  exact ⟨(rle fun A h => (div_le_iff₀ (d A h)).2 (c A h)).trans a, d⟩
lemma mA_pos (H : Facts) {A} (h : A < 3) (p) : 0 < mA A p := mA_eq h p ▸ mul_pos ((rmin0 H four_pos).choose_spec _ (sq_nonneg _)).1 ((nA_part H p).2 A h)
lemma kA_sum (H : Facts) (p) : ∑ A ∈ range 3, 1 / mA A p ≤ 1 / RF 4 1 (‖p.1 - p.2‖ ^ 2) := by
  rw [rcongr fun A h => by rw [mA_eq h, ← one_div_mul_one_div], ← mul_sum]
  --> ⊢ 1 / RF 4 1 (‖p.1 - p.2‖ ^ 2) * ∑ i ∈ range 3, 1 / RF (8 + i) 0 (mdp i p) ≤ 1 / RF 4 1 (‖p.1 - p.2‖ ^ 2)
  exact mul_le_of_le_one_right (one_div_pos.2 ((rmin0 H four_pos).choose_spec _ (sq_nonneg _)).1).le (nA_part H p).1
lemma bd_of {α : Type} [MeasurableSpace α] {f : α → ℝ} (m : Measurable f) (C) (h : ∀ x, 0 ≤ f x ∧ f x ≤ C) : Bd f :=
  ⟨by fun_prop, |C|, by simp, fun x => by rw [Complex.norm_of_nonneg (h x).1, mul_one]; /-> ⊢ f x ≤ |C| -/ exact (h x).2.trans (le_abs_self _)⟩
lemma kA_bd (H : Facts) {A} (h : A < 3) : Bd fun p => 1 / mA A p := by
  obtain ⟨C, c⟩ := rmin0 H four_pos
  --> C : ℝ;  c : ∀ (s : ℝ), 0 ≤ s → 0 < RF (4 + 0) 1 s ∧ 1 / RF (4 + 0) 1 s ≤ C
  refine bd_of (measurable_const.div (Continuous.measurable (by unfold mA mA0; fun_prop))) C fun p => ⟨(one_div_pos.2 (mA_pos H h p)).le, ?_⟩
  --> p : Space × Space  ⊢ 1 / mA A p ≤ C
  exact ((single_le_sum (f := fun A => 1 / mA A p) (fun A h => (one_div_pos.2 (mA_pos H (mem_range.1 h) p)).le) (mem_range.2 h)).trans (kA_sum H p)).trans (c _ (sq_nonneg _)).2
def XF (N : ℕ) (e : ℕ → Sw) (X : ℕ → ℕ → ℝ) (p : Space × Space) : ℂ := ∑ a ∈ range N, ∑ b ∈ range N, X a b * (e a p.1 * e b p.2)
lemma bazley (H : Facts) {A n N} (hA : A < 3) {e : ℕ → Sw} (on : ∀ i < N, ∀ j < N, wip one (e i) (e j) = dl i j) {Ψ : FS} (L : Level 24 Ψ) (nm : ‖Ψ‖ = 1) {X W : ℕ → ℕ → ℕ → ℕ → ℝ}
    (h : ∀ i ∈ range n, ∀ j ∈ range n, ∀ k ∈ range n, ∀ l ∈ range n, HI (fun p => mA A p * (conj (XF N e (X i j) p) * XF N e (X k l) p)) (W i j k l)) :
    ∑ a ∈ range N, ∑ b ∈ range N, ∑ i ∈ range n, ∑ j ∈ range n, X i j a b * (mkCAR e on Ψ nm).G a b i j - (mkCAR e on Ψ nm).P2 n W / 2 ≤ Two (fun p => 1 / mA A p) Ψ := by
  obtain ⟨Θ, hΘ⟩ : ∃ Θ : Bool → Bool → ℕ → ℕ → FS, ∀ σ τ i j, An (e j) τ (An (e i) σ Ψ) = Θ σ τ i j := ⟨_, fun _ _ _ _ => rfl⟩
  have G (a b i j) : (mkCAR e on Ψ nm).G a b i j = ∑ σ, ∑ τ, (⟪Θ σ τ a b, Θ σ τ i j⟫_ℂ).re := by simp only [← hΘ]; /-> ⊢ (mkCAR e on Ψ nm).G a b i j = ∑ x, ∑ x_1, (⟪(An (e b) x_1) ((An (e a) x) Ψ), (An (e j) x_1) ((An (e i) x) Ψ)⟫_ℂ).re -/ rfl
  have K (σ τ) : 2 * (∑ a ∈ range N, ∑ b ∈ range N, ∑ i ∈ range n, ∑ j ∈ range n, X i j a b * ⟪Θ σ τ a b, Θ σ τ i j⟫_ℂ).re -
      (∑ i ∈ range n, ∑ j ∈ range n, ∑ k ∈ range n, ∑ l ∈ range n, ⟪Θ σ τ i j, Θ σ τ k l⟫_ℂ * W i j k l).re ≤ ∫ p, 1 / mA A p * ‖S2 Ψ σ τ p‖ ^ 2 := by
    let Y p : FS := ∑ i ∈ range n, ∑ j ∈ range n, XF N e (X i j) p • Θ σ τ i j
    have a := (HI.sum (range N) fun a _ => HI.sum (range N) fun b _ => HI.sum (range n) fun i _ => HI.sum (range n) fun j _ => (hS2 Ψ (Θ σ τ i j) (e a) (e b) σ τ).mul (X i j a b : ℂ)).to
      (G := fun p => ⟪S2 Ψ σ τ p, Y p⟫_ℂ) (fun p => by simp only [Y, inner_sum, inner_smul_right, XF]; sring) rfl
    --> a : HI (fun p => ⟪S2 Ψ σ τ p, Y p⟫_ℂ) (∑ i ∈ range N, ∑ i_1 ∈ range N, ∑ i_2 ∈ range n, ∑ i_3 ∈ range n, ↑(X i_2 i_3 i i_1) * ⟪(An (e i_1) τ) ((An (e i) σ) Ψ), Θ σ τ i_2 i_3⟫_ℂ)
    have b := (HI.sum _ fun i a => HI.sum _ fun j b => HI.sum _ fun k c => HI.sum _ fun l d => (h i a j b k c l d).mul ⟪Θ σ τ i j, Θ σ τ k l⟫_ℂ).to
      (G := fun p => mA A p * ⟪Y p, Y p⟫_ℂ) (fun p => by simp only [Y, sum_inner, inner_smul_left]; simp only [inner_sum, inner_smul_right]; sring) rfl
    --> b : HI (fun p => ↑(mA A p) * ⟪Y p, Y p⟫_ℂ) (∑ i ∈ range n, ∑ i_1 ∈ range n, ∑ i_2 ∈ range n, ∑ i_3 ∈ range n, ⟪Θ σ τ i i_1, Θ σ τ i_2 i_3⟫_ℂ * ↑(W i i_1 i_2 i_3))
    simp only [hΘ] at a; clear_value Y
    --> a : HI (fun p => ⟪S2 Ψ σ τ p, Y p⟫_ℂ) (∑ x ∈ range N, ∑ x_1 ∈ range N, ∑ x_2 ∈ range n, ∑ x_3 ∈ range n, ↑(X x_2 x_3 x x_1) * ⟪Θ σ τ x x_1, Θ σ τ x_2 x_3⟫_ℂ)
    refine ((a.re.mul 2).sub b.re).le ⟨(two_eq L (kA_bd H hA)).1 σ τ, rfl⟩ fun p => ?_
    --> p : Space × Space
    --> ⊢ 2 * (⟪S2 Ψ σ τ p, Y p⟫_ℂ).re - (↑(mA A p) * ⟪Y p, Y p⟫_ℂ).re ≤ 1 / mA A p * ‖S2 Ψ σ τ p‖ ^ 2
    have m := mA_pos H hA p
    --> m : 0 < mA A p
    rw [Complex.re_ofReal_mul, ← rin, ← rin, real_inner_self_eq_norm_sq]; grw [real_inner_le_norm]; field_simp; /-> ⊢ ‖Y p‖ * mA A p * (2 * ‖S2 Ψ σ τ p‖ - ‖Y p‖ * mA A p) ≤ ‖S2 Ψ σ τ p‖ ^ 2 -/ linarith only [sq_nonneg (‖S2 Ψ σ τ p‖ - mA A p * ‖Y p‖)]
  simp only [Complex.re_sum, Complex.re_ofReal_mul, mul_comm _ (W .. : ℂ)] at K
  --> K : ∀ (σ τ : Bool), 2 * ∑ x ∈ range N, ∑ x_1 ∈ range N, ∑ x_2 ∈ range n, ∑ x_3 ∈ range n, X x_2 x_3 x x_1 * (⟪Θ σ τ x x_1, Θ σ τ x_2 x_3⟫_ℂ).re - ∑ x ∈ range n, ∑ x_1 ∈ range n, ∑ x_2 ∈ range n, ∑ x_3 ∈ range n, W x x_1 x_2 x_3 * (⟪Θ σ τ x x_1, Θ σ τ x_2 x_3⟫_ℂ).re ≤ …
  simp only [CAR.P2, G, Two, Fintype.sum_bool, mul_add, sum_add_distrib]
  linarith only [K true true, K true false, K false true, K false false]
lemma ev_sum {ι} (s : Finset ι) (f : ι → FS) (l) : ev (∑ i ∈ s, f i) l = ∑ i ∈ s, ev (f i) l := map_sum (AddMonoidHom.mk' (fun Φ : FS => ev Φ l) fun _ _ => rfl) ..
lemma An_lc (n c f σ Ψ) : An (lc n c f) σ Ψ = ∑ i ∈ range n, (c i : ℂ) • An (f i) σ Ψ := by
  ext l; rw [ev_sum]
  --> l : List XS  ⊢ ev ((An (lc n c f) σ) Ψ) l = ∑ i ∈ range n, ev (↑(c i) • (An (f i) σ) Ψ) l
  exact ((HI.sum _ fun i _ => HI.mul ⟨ann_int (so_dom (f i) σ) Ψ l, rfl⟩ (c i : ℂ)).to (G := fun x => conj (so (lc n c f) σ x) * ev Ψ (x :: l))
    (fun x => by simp only [so, lc_ap, map_mul, map_sum, Complex.conj_ofReal]; sring) rfl).2
lemma P1_fun {N} {e : ℕ → Sw} (on : ∀ i < N, ∀ j < N, wip one (e i) (e j) = dl i j) {Ψ : FS} (nm : ‖Ψ‖ = 1) (F : ℕ → ℕ → ℝ) (m : ℕ → ℝ) :
    (mkCAR e on Ψ nm).P1 N (fun a b => ∑ k ∈ range N, F k a * F k b * m k) = ∑ k ∈ range N, m k * ∑ σ, ‖An (lc N (F k) e) σ Ψ‖ ^ 2 := by
  have G (a b) : (mkCAR e on Ψ nm).g a b = ∑ σ, (⟪An (e a) σ Ψ, An (e b) σ Ψ⟫_ℂ).re := rfl
  simp only [CAR.P1, G, An_lc, ← real_inner_self_eq_norm_sq, rin]
  --> ⊢ ∑ x ∈ range N, ∑ x_1 ∈ range N, (∑ k ∈ range N, F k x * F k x_1 * m k) * ∑ σ, (⟪(An (e x) σ) Ψ, (An (e x_1) σ) Ψ⟫_ℂ).re = ∑ x ∈ range N, m x * ∑ x_1, (⟪∑ i ∈ range N, ↑(F x i) • (An (e i) x_1) Ψ, ∑ i ∈ range N, ↑(F x i) • (An (e i) x_1) Ψ⟫_ℂ).re
  simp only [sum_inner, inner_sum, inner_smul_left, inner_smul_right, Complex.conj_ofReal, Complex.re_sum, Complex.re_ofReal_mul]; /-> ⊢ … = ∑ x ∈ range N, m x * ∑ x_1, ∑ x_2 ∈ range N, F x x_2 * ∑ x_3 ∈ range N, F x x_3 * (⟪(An (e x_3) x_1) Ψ, (An (e x_2) x_1) Ψ⟫_ℂ).re -/ sring
lemma modA (H : Facts) {A z n N nl} (hA : A < 3) (hz' : z = 2 + 8 * A) {ol om orr cn : ℕ → ℕ} {ix xj : ℕ → ℕ → ℕ → ℕ} {xn jw jr rl : ℕ → ℕ → ℕ} (xc R RP RR : ℕ → ℕ → ℕ → ℝ) (X W : ℕ → ℕ → ℕ → ℕ → ℝ)
    (L : nl ≤ nL ∧ nl ≤ 8) (S : Shl z nl (modg A))
    (hix : ∀ a < N, ol a < nl ∧ om a < 2 * ol a + 1 ∧ orr a < gN (z + ol a) ∧ ix (ol a) (om a) (orr a) = a)
    (hxi : ∀ l < nl, ∀ m < 2 * l + 1, ∀ r < gN (z + l), ix l m r < N ∧ ol (ix l m r) = l ∧ om (ix l m r) = m ∧ orr (ix l m r) = r)
    (hch : ∀ i < n, ∀ j < n, ∀ u < xn i j, ∀ c < cn (xj i j u), ∀ k < 2, wl (jw (xj i j u) c) k < nl ∧ rl (jr (xj i j u) c) k = wl (jw (xj i j u) c) k)
    (hX : ∀ i j a b, X i j a b = ∑ u ∈ range (xn i j), xc i j u * ∑ c ∈ range (cn (xj i j u)),
      if ol a = wl (jw (xj i j u) c) 0 ∧ ol b = wl (jw (xj i j u) c) 1 then AW (jw (xj i j u) c) (om a) (om b) * R (jr (xj i j u) c) (orr a) (orr b) else 0)
    (hP : ∀ p s t, RP p s t = ∑ a ∈ range (gN (z + rl p 0)), ∑ b ∈ range (gN (z + rl p 1)), R p a b * GC (z + rl p 0) a s * GC (z + rl p 1) b t)
    (hR : ∀ p r J, rl p 0 < nl ∧ rl p 1 < nl → rl r 0 < nl ∧ rl r 1 < nl → RR p r J = GRR A z (rl p 0) (rl p 1) (rl r 0) (rl r 1) (RP p) (RP r) J)
    (hW : ∀ i j k l, W i j k l = ∑ u ∈ range (xn i j), xc i j u * ∑ v ∈ range (xn k l), xc k l v * ∑ c ∈ range (cn (xj i j u)), ∑ d ∈ range (cn (xj k l v)), ∑ J ∈ range nl,
      AA (jw (xj i j u) c) (jw (xj k l v) d) J * RR (jr (xj i j u) c) (jr (xj k l v) d) J) :
    let e a := orb z (ol a) (om a) (orr a)
    (∀ i < N, ∀ j < N, wip one (e i) (e j) = dl i j) ∧
    ∀ i ∈ range n, ∀ j ∈ range n, ∀ k ∈ range n, ∀ l ∈ range n, HI (fun p => mA A p * (conj (XF N e (X i j) p) * XF N e (X k l) p)) (W i j k l) := by
  intro e; constructor
  --> e : ℕ → Sw  ⊢ ∀ i < N, ∀ j < N, wip one (e i) (e j) = ↑(dl i j)
  · intro i p j q; obtain ⟨a, b, c, d⟩ := hix i p; obtain ⟨a', b', c', d'⟩ := hix j q; subst hz'
    --> i : ℕ;  p : i < N;  j : ℕ;  q : j < N;  a : ol i < nl;  b : om i < 2 * ol i + 1
    --> d : ix (ol i) (om i) (orr i) = i;  a' : ol j < nl;  b' : om j < 2 * ol j + 1
    --> d' : ix (ol j) (om j) (orr j) = j;  S : Shl (2 + 8 * A) nl (modg A)
    --> hix : ∀ a < N, ol a < nl ∧ om a < 2 * ol a + 1 ∧ orr a < gN (2 + 8 * A + ol a) ∧ ix (ol a) (om a) (orr a) = a
    --> hxi : ∀ l < nl, ∀ m < 2 * l + 1, ∀ r < gN (2 + 8 * A + l), …
    --> hP : ∀ (p s t : ℕ), RP p s t = ∑ a ∈ range (gN (2 + 8 * A + rl p 0)), ∑ b ∈ range (gN (2 + 8 * A + rl p 1)), R p a b * GC (2 + 8 * A + rl p 0) a s * GC (2 + 8 * A + rl p 1) b t
    --> hR : ∀ (p r J : ℕ), rl p 0 < nl ∧ rl p 1 < nl → rl r 0 < nl ∧ rl r 1 < nl → RR p r J = GRR A (2 + 8 * A) (rl p 0) (rl p 1) (rl r 0) (rl r 1) (RP p) (RP r) J
    --> c : orr i < gN (2 + 8 * A + ol i);  c' : orr j < gN (2 + 8 * A + ol j)
    refine (orb_on H hA L S a b c a' b' c').trans (congrArg _ ?_)
    --> ⊢ (if ol j = ol i ∧ om j = om i then dl (orr i) (orr j) else 0) = dl i j
    by_cases h : i = j; /-> h : i = j -/ simp [h, dl]
    --> h : ¬i = j
    simp only [dl, if_neg h, ite_eq_right_iff]; intro x y; rw [x.1, x.2, ← y] at d'; /-> d' : ix (ol i) (om i) (orr i) = j;  x : ol j = ol i ∧ om j = om i;  y : orr i = orr j  ⊢ 1 = 0 -/ omega
  --> e : ℕ → Sw
  --> ⊢ ∀ i ∈ range n, ∀ j ∈ range n, ∀ k ∈ range n, ∀ l ∈ range n, HI (fun p => ↑(mA A p) * ((starRingEnd ℂ) (XF N e (X i j) p) * XF N e (X k l) p)) ↑(W i j k l)
  have re {l} (h : l < nl) (F : ℕ → ℕ → ℕ → ℂ) : ∑ a ∈ range N, (if ol a = l then F (ol a) (om a) (orr a) else 0) = ∑ m ∈ range (2 * l + 1), ∑ r ∈ range (gN (z + l)), F l m r := by
    rw [← sum_filter, ← sum_product']; refine sum_nbij' (fun a => (om a, orr a)) (fun p => ix l p.1 p.2) ?_ ?_ ?_ ?_ ?_ <;> simp only [mem_filter, mem_range, mem_product]
    --> ⊢ ∀ (a : ℕ), a < N ∧ ol a = l → om a < 2 * l + 1 ∧ orr a < gN (z + l)
    · rintro a ⟨p, rfl⟩; /-> a : ℕ;  p : a < N;  h : ol a < nl  ⊢ om a < 2 * ol a + 1 ∧ orr a < gN (z + ol a) -/ exact ⟨(hix a p).2.1, (hix a p).2.2.1⟩
    --> ⊢ ∀ (a : ℕ × ℕ), a.1 < 2 * l + 1 ∧ a.2 < gN (z + l) → ix l a.1 a.2 < N ∧ ol (ix l a.1 a.2) = l
    · intro a p; /-> a : ℕ × ℕ;  p : a.1 < 2 * l + 1 ∧ a.2 < gN (z + l) -/ simp only [hxi l h _ p.1 _ p.2, and_self]
    --> ⊢ ∀ (a : ℕ), a < N ∧ ol a = l → ix l (om a) (orr a) = a
    · rintro a ⟨p, rfl⟩; /-> a : ℕ;  p : a < N;  h : ol a < nl  ⊢ ix (ol a) (om a) (orr a) = a -/ exact (hix a p).2.2.2
    --> ⊢ ∀ (a : ℕ × ℕ), a.1 < 2 * l + 1 ∧ a.2 < gN (z + l) → (om (ix l a.1 a.2), orr (ix l a.1 a.2)) = a
    · intro a p; simp only [hxi l h _ p.1 _ p.2]
    --> ⊢ ∀ (a : ℕ), a < N ∧ ol a = l → F (ol a) (om a) (orr a) = F l (om a) (orr a)
    · rintro a ⟨p, rfl⟩; /-> a : ℕ;  p : a < N;  h : ol a < nl  ⊢ F (ol a) (om a) (orr a) = F (ol a) (om a) (orr a) -/ rfl
  let Ok w r := ∀ k < 2, wl w k < nl ∧ rl r k = wl w k
  let C w r := XF N e fun a b => if ol a = wl w 0 ∧ ol b = wl w 1 then AW w (om a) (om b) * R r (orr a) (orr b) else 0
  have hC {w r} (o : Ok w r) (p) : C w r p = phs (modg A) p.1 * (phs (modg A) p.2 *
      (Ang w (p.1 - ctr (modg A), p.2 - ctr (modg A)) * Rdl (z + wl w 0) (z + wl w 1) (RP r) (p.1 - ctr (modg A), p.2 - ctr (modg A)))) := by
    have a := o 0 two_pos; have b := o 1 one_lt_two
    --> a : wl w 0 < nl ∧ rl r 0 = wl w 0;  b : wl w 1 < nl ∧ rl r 1 = wl w 1
    have := re a.1 fun l m s => ∑ b ∈ range N, if ol b = wl w 1 then AW w m (om b) * R r s (orr b) * (orb z l m s p.1 * orb z (ol b) (om b) (orr b) p.2) else 0
    refine Eq.trans (rcongr fun a _ => by by_cases h : ol a = wl w 0 <;> simp [h, e, apply_ite Complex.ofReal]) (this.trans ?_)
    --> ⊢ (∑ m ∈ range (2 * wl w 0 + 1), ∑ r_1 ∈ range (gN (z + wl w 0)), ∑ b ∈ range N, if ol b = wl w 1 then ↑(AW w m (om b)) * ↑(R r r_1 (orr b)) * ((orb z (wl w 0) m r_1) p.1 * (orb z (ol b) (om b) (orr b)) p.2) else 0) = …
    simp only [fun m s => re b.1 fun l n t => AW w m n * R r s t * (orb z (wl w 0) m s p.1 * orb z l n t p.2)]
    --> ⊢ ∑ x ∈ range (2 * wl w 0 + 1), ∑ x_1 ∈ range (gN (z + wl w 0)), ∑ m ∈ range (2 * wl w 1 + 1), ∑ r_1 ∈ range (gN (z + wl w 1)), ↑(AW w x m) * ↑(R r x_1 r_1) * ((orb z (wl w 0) x x_1) p.1 * (orb z (wl w 1) m r_1) p.2) = …
    have k {l} (h : l < nl) (m r x) : orb z l m r x = phs (modg A) x * Hp (l * l + m) (x - ctr (modg A)) * ∑ s ∈ range (gM (z + l)), GC (z + l) r s * gE (ex (z + l) s) (x - ctr (modg A)) := by
      rw [orb, lc_ap, mul_sum]; /-> ⊢ ∑ i ∈ range (gM (z + l)), ↑(GC (z + l) r i) * (sph (l * l + m) fun x => sG (z + l) i) x = ∑ i ∈ range (gM (z + l)), … * (↑(GC (z + l) r i) * gE (ex (z + l) i) (x - ctr (modg A))) -/ exact rcongr fun s q => by rw [sph_ap S h q]; /-> s : ℕ;  q : s < gM (z + l)  ⊢ ↑(GC (z + l) r s) * (phs (modg A) x * (Hp (l * l + m) (x - ctr (modg A)) * gE (ex (z + l) s) (x - ctr (modg A)))) = … * (↑(GC (z + l) r s) * gE (ex (z + l) s) (x - ctr (modg A))) -/ ring
    simp only [Ang, sum_mul, mul_sum]; refine rcongr fun m _ => sum_comm.trans (rcongr fun n _ => ?_)
    --> hch : ∀ i < n✝, ∀ j < n✝, …;  m : ℕ;  x✝¹ : m < 2 * wl w 0 + 1;  x✝ : n < 2 * wl w 1 + 1
    --> ⊢ ∑ x ∈ range (gN (z + wl w 0)), ∑ r_1 ∈ range (gN (z + wl w 1)), ↑(AW w m n) * ↑(R r x r_1) * ((orb z (wl w 0) m x) p.1 * (orb z (wl w 1) n r_1) p.2) = phs (modg A) p.1 * (phs (modg A) p.2 * (↑(AW w m n) * (Hp (wl w 0 * wl w 0 + m) (p.1 - ctr (modg A)) * Hp (wl w 1 * wl w 1 + n) (p.2 - ctr (modg A))) * …))
    simp only [k a.1, k b.1, Rdl, hP, a.2, b.2]; push_cast; sring
  have K {w r v s} (o : Ok w r) (q : Ok v s) : HI (fun p => mA A p * (conj (C w r p) * C v s p)) (∑ J ∈ range nl, AA w v J * RR r s J : ℝ) := by
    have a := o 0 two_pos; have b := o 1 one_lt_two; have c := q 0 two_pos; have d := q 1 one_lt_two
    --> a : wl w 0 < nl ∧ rl r 0 = wl w 0;  b : wl w 1 < nl ∧ rl r 1 = wl w 1
    --> c : wl v 0 < nl ∧ rl s 0 = wl v 0;  d : wl v 1 < nl ∧ rl s 1 = wl v 1
    have m := measurePreserving_sub_right volume (ctr (modg A))
    --> m : MeasurePreserving (fun x => x - ctr (modg A)) volume volume
    refine ((HI.mp ((MeasurableEquiv.subRight (ctr (modg A))).prodCongr (.subRight (ctr (modg A)))) (m.prod m) _ _).2
      (pairI S ⟨a.1, b.1⟩ ⟨c.1, d.1⟩ (AG_AA H hA L.1 ⟨a.1, b.1⟩ ⟨c.1, d.1⟩) (RP r) (RP s))).to (fun p => ?_) ?_
    --> p : Space × Space  ⊢ (long)
    · have u (x a b) : conj (phs (modg A) x * a) * (phs (modg A) x * b) = conj a * b := by rw [map_mul, mul_mul_mul_comm, phs_cj, one_mul]
      rw [hC o, hC q, u, u, map_mul, mul_mul_mul_comm]; rfl
    --> ⊢ ↑(∑ J ∈ range nl, AA w v J * GRR A z (wl w 0) (wl w 1) (wl v 0) (wl v 1) (RP r) (RP s) J) = …
    · simp only [hR r s _ (by omega) (by omega), a.2, b.2, c.2, d.2]
  have E (i j p) : XF N e (X i j) p = ∑ u ∈ range (xn i j), xc i j u * ∑ c ∈ range (cn (xj i j u)), C (jw (xj i j u) c) (jr (xj i j u) c) p := by
    simp only [C, XF, hX, Complex.ofReal_sum, Complex.ofReal_mul, mul_sum, sum_mul]; refine (sc1 fun _ _ => sum_comm).trans (rcongr fun u _ => ?_); /-> u : ℕ;  x✝ : u < xn i j  ⊢ (long) -/ sum_perm
  clear_value C; simp only [mem_range]; intro i a j b k x l y
  --> i : ℕ;  a : i < n;  j : ℕ;  b : j < n;  k : ℕ;  x : k < n;  l : ℕ;  y : l < n
  refine (HI.sum _ fun u p => (HI.sum _ fun v q => (HI.sum _ fun c r => HI.sum _ fun d s => K (hch i a j b u (mem_range.1 p) c (mem_range.1 r))
    (hch k x l y v (mem_range.1 q) d (mem_range.1 s))).mul (xc k l v : ℂ)).mul (xc i j u : ℂ)).to (fun p => ?_) (by rw [hW]; push_cast; rfl)
  --> p : Space × Space
  --> ⊢ ∑ i_1 ∈ range (xn i j), ↑(xc i j i_1) * ∑ i_2 ∈ range (xn k l), ↑(xc k l i_2) * ∑ i_3 ∈ range (cn (xj i j i_1)), ∑ i_4 ∈ range (cn (xj k l i_2)), ↑(mA A p) * ((starRingEnd ℂ) (C (jw (xj i j i_1) i_3) (jr (xj i j i_1) i_3) p) * C (jw (xj k l i_2) i_4) (jr (xj k l i_2) i_4) p) = …
  simp only [E, map_sum, map_mul, Complex.conj_ofReal]; rw [sum_mul_sum, mul_sum]; refine rcongr fun u _ => ?_; rw [mul_sum, mul_sum]; refine rcongr fun v _ => ?_; sring
lemma cls_sum {q} {lo cl : ℕ → ℕ} (h : (∀ c < 8, lo (c + 1) ≤ q ∧ ∀ m < lo (c + 1) - lo c, cl (lo c + m) = c) ∧ ∀ m < q, cl m < 8 ∧ lo (cl m) ≤ m ∧ m < lo (cl m + 1))
    {c} (d) (l : c < 8) (F : ℕ → ℝ) (z : ∀ m < q, F m ≠ 0 → cl m = c ∧ cl m = d) : (if c = d then ∑ m ∈ range (lo (c + 1) - lo c), F (lo c + m) else 0) = ∑ m ∈ range q, F m := by
  split_ifs with e
  --> e : c = d  ⊢ ∑ m ∈ range (lo (c + 1) - lo c), F (lo c + m) = ∑ m ∈ range q, F m
  · rw [← sum_Ico_eq_sum_range]; refine sum_subset (fun m a => by have := (h.1 c l).1; simp at a ⊢; omega) fun m a b => ?_
    --> m : ℕ;  a : m ∈ range q;  b : m ∉ Ico (lo c) (lo (c + 1))  ⊢ F m = 0
    by_contra n; obtain rfl := (z m (mem_range.1 a) n).1; /-> n : ¬F m = 0;  l : cl m < 8;  z : ∀ m_1 < q, F m_1 ≠ 0 → cl m_1 = cl m ∧ cl m_1 = d;  e : cl m = d;  b : m ∉ Ico (lo (cl m)) (lo (cl m + 1))  ⊢ False -/ exact b (mem_Ico.2 (h.2 m (mem_range.1 a)).2)
  --> e : ¬c = d  ⊢ 0 = ∑ m ∈ range q, F m
  · exact (sum_eq_zero fun m a => by by_contra n; have := z m (mem_range.1 a) n; omega).symm
lemma fun_eq {z N} {ol om orr oq : ℕ → ℕ} {ci : ℕ → ℕ → ℕ} (h : ∀ a < N, oq a < 2 ∧ ∀ s < gM (z + ol a), ci a s < nB (oq a) ∧ ba (oq a) (ci a s) = ol a * ol a + om a ∧ ∀ d < 3, bg (oq a) (ci a s) d = sG (z + ol a) s)
    (F : ℕ → ℝ) : ∑ q ∈ range 2, lc (nB q) (fun n => ∑ a ∈ range N, F a * ∑ s ∈ range (gM (z + ol a)), if oq a = q ∧ ci a s = n then GC (z + ol a) (orr a) s else 0) (chi q) =
    lc N F fun a => orb z (ol a) (om a) (orr a) := by
  ext x; simp only [sw_sum, lc_ap, orb, sum_mul, mul_sum, Complex.ofReal_sum]
  --> x : Space
  --> ⊢ ∑ x_1 ∈ range 2, ∑ x_2 ∈ range (nB x_1), ∑ x_3 ∈ range N, ∑ i ∈ range (gM (z + ol x_3)), ↑(F x_3 * if oq x_3 = x_1 ∧ ci x_3 i = x_2 then GC (z + ol x_3) (orr x_3) i else 0) * (chi x_1 x_2) x = ∑ x_1 ∈ range N, ∑ i ∈ range (gM (z + ol x_1)), ↑(F x_1) * (↑(GC (z + ol x_1) (orr x_1) i) * (sph (ol x_1 * ol x_1 + om x_1) fun x => sG (z + ol x_1) i) x)
  refine (sc1 fun _ _ => sum_comm).trans (rcongr fun a p => (sc1 fun _ _ => sum_comm).trans (rcongr fun s q => ?_))
  --> a : ℕ;  p : a < N;  s : ℕ;  q : s < gM (z + ol a)
  --> ⊢ ∑ b ∈ range 2, ∑ x_1 ∈ range (nB b), ↑(F a * if oq a = b ∧ ci a s = x_1 then GC (z + ol a) (orr a) s else 0) * (chi b x_1) x = ↑(F a) * (↑(GC (z + ol a) (orr a) s) * (sph (ol a * ol a + om a) fun x => sG (z + ol a) s) x)
  obtain ⟨u, v, w⟩ := (h a p).2 s q
  --> u : ci a s < nB (oq a);  v : ba (oq a) (ci a s) = ol a * ol a + om a
  --> w : ∀ d < 3, bg (oq a) (ci a s) d = sG (z + ol a) s
  rw [sum_eq_single_of_mem _ (mem_range.2 (h a p).1) fun b _ n => by simp [n.symm]]
  --> ⊢ ∑ x_1 ∈ range (nB (oq a)), ↑(F a * if oq a = oq a ∧ ci a s = x_1 then GC (z + ol a) (orr a) s else 0) * (chi (oq a) x_1) x = …
  simp [apply_ite Complex.ofReal, u, chi, v, sph, fun d : Fin 3 => w d d.2, mul_assoc]
lemma m0GJ_eq (a b) : m0GJ a b = m0GJ0 a b := by
  unfold m0GJ
  --> ⊢ (if ∑ c ∈ range (m0cn a), ∑ d ∈ range (m0cn b), m0AAz (m0jw a c) (m0jw b d) = 0 then 0 else m0GJ0 a b) = m0GJ0 a b
  refine ite_eq_right_iff.2 fun h => (sum_eq_zero fun c x => sum_eq_zero fun d y => sum_eq_zero fun J z => ?_).symm
  --> h : ∑ c ∈ range (m0cn a), ∑ d ∈ range (m0cn b), m0AAz (m0jw a c) (m0jw b d) = 0;  c : ℕ
  --> x : c ∈ range (m0cn a);  d : ℕ;  y : d ∈ range (m0cn b);  J : ℕ;  z : J ∈ range m0nl
  --> ⊢ AA (m0jw a c) (m0jw b d) J * m0RR (m0jr a c) (m0jr b d) J = 0
  have := sum_eq_zero_iff.1 (sum_eq_zero_iff.1 (sum_eq_zero_iff.1 h c x) d y) J z
  --> this : (if wl (m0jw a c) 2 ≠ wl (m0jw b d) 2 ∧ AA (m0jw a c) (m0jw b d) J = 0 then 0 else 1) = 0
  simp at this; /-> this : ¬wl (m0jw a c) 2 = wl (m0jw b d) 2 ∧ AA (m0jw a c) (m0jw b d) J = 0 -/ simp [this]
theorem module0_le (H : Facts) {Ψ : FS} (L : Level 24 Ψ) (nm : ‖Ψ‖ = 1) :
    ∑ k ∈ range m0N, m0mu k * ∑ σ, ‖An (∑ q ∈ range 2, lc (nB q) (m0FC q k) (chi q)) σ Ψ‖ ^ 2 - m0const ≤ Two (fun p => 1 / mA 0 p) Ψ := by
  obtain ⟨on, h⟩ := modA H (A := 0) (by simp) (z := 2) rfl m0xc m0R m0RP m0RR m0X m0W H.m0sz H.m0g H.m0ix H.m0xi H.m0ch (fun i j a b => rcongr fun u _ => by
    --> i j a b u : ℕ;  x✝ : u < m0xn i j
    --> ⊢ (if m0Xz (m0xj i j u) (m0ol a) (m0om a) (m0ol b) (m0om b) = 0 then 0 else m0xc i j u * m0XJ (m0xj i j u) a b) = m0xc i j u * ∑ c ∈ range (m0cn (m0xj i j u)), if m0ol a = wl (m0jw (m0xj i j u) c) 0 ∧ m0ol b = wl (m0jw (m0xj i j u) c) 1 then AW (m0jw (m0xj i j u) c) (m0om a) (m0om b) * m0R (m0jr (m0xj i j u) c) (m0orr a) (m0orr b) else 0
    refine ite_eq_right_iff.2 fun h => (mul_eq_zero_of_right _ (sum_eq_zero fun c m => ite_eq_right_iff.2 fun e => ?_)).symm
    --> h : m0Xz (m0xj i j u) (m0ol a) (m0om a) (m0ol b) (m0om b) = 0;  c : ℕ
    --> m : c ∈ range (m0cn (m0xj i j u))
    --> e : m0ol a = wl (m0jw (m0xj i j u) c) 0 ∧ m0ol b = wl (m0jw (m0xj i j u) c) 1
    --> ⊢ AW (m0jw (m0xj i j u) c) (m0om a) (m0om b) * m0R (m0jr (m0xj i j u) c) (m0orr a) (m0orr b) = 0
    have := sum_eq_zero_iff.1 h c m; rw [if_pos e] at this; simp [AWz] at this; simp [this]) (fun _ _ _ => rfl) (fun p r J a b => by
    --> p r J : ℕ;  a : m0rl p 0 < m0nl ∧ m0rl p 1 < m0nl;  b : m0rl r 0 < m0nl ∧ m0rl r 1 < m0nl
    --> ⊢ m0RR p r J = GRR 0 2 (m0rl p 0) (m0rl p 1) (m0rl r 0) (m0rl r 1) (m0RP p) (m0RP r) J
    have R (J p r) : m0Rad J p r = GRad 0 J (m0se (m0pE p)) (m0pd p) (m0se (m0pE r)) (m0pd r) := by simp only [m0Rad, m0T1_eq]; /-> ⊢ (if 2 * J ≤ m0pd r ∧ (m0pd p + m0pd r) % 2 = 0 then ∑ x ∈ range (nK * nN), m0T1_f (m0pE p) (m0pE r) ((m0pd p + m0pd r) / 2 - J) x * m0T2 r J x else 0) = … -/ rfl
    unfold m0RR; split_ifs with c; swap; /-> c : ¬(2 * J ≤ m0rl p 1 + m0rl r 1 ∧ (m0rl p 0 + m0rl r 0 + (m0rl p 1 + m0rl r 1)) % 2 = 0)  ⊢ 0 = GRR 0 2 (m0rl p 0) (m0rl p 1) (m0rl r 0) (m0rl r 1) (m0RP p) (m0RP r) J -/ · simp only [GRR, GRad, if_neg c]; /-> ⊢ 0 = ∑ x ∈ range (gM (2 + m0rl r 0)), ∑ x_1 ∈ range (gM (2 + m0rl r 1)), m0RP r x x_1 * ∑ x ∈ range (gM (2 + m0rl p 0)), ∑ x_2 ∈ range (gM (2 + m0rl p 1)), m0RP p x x_2 * 0 -/ simp
    --> c : 2 * J ≤ m0rl p 1 + m0rl r 1 ∧ (m0rl p 0 + m0rl r 0 + (m0rl p 1 + m0rl r 1)) % 2 = 0
    --> ⊢ ∑ s ∈ range (gM (2 + m0rl r 0)), ∑ t ∈ range (gM (2 + m0rl r 1)), m0RP r s t * m0HR p J (m0sh (m0rl r 0) s) (m0sh (m0rl r 1) t) = …
    refine rcongr fun u x => rcongr fun v y => congrArg _ ?_; rw [m0HR_eq]; refine rcongr fun s i => rcongr fun t j => ?_
    --> u : ℕ;  x : u < gM (2 + m0rl r 0);  v : ℕ;  y : v < gM (2 + m0rl r 1);  s : ℕ
    --> i : s < gM (2 + m0rl p 0);  t : ℕ;  j : t < gM (2 + m0rl p 1)
    --> ⊢ m0RP p s t * m0Rad J (m0pi (m0rl p 0) s (m0sh (m0rl r 0) u)) (m0pi (m0rl p 1) t (m0sh (m0rl r 1) v)) = m0RP p s t * GRad 0 J (ex (2 + m0rl p 0) s + ex (2 + m0rl r 0) u) (m0rl p 0 + m0rl r 0) (ex (2 + m0rl p 1) t + ex (2 + m0rl r 1) v) (m0rl p 1 + m0rl r 1)
    simp only [R, H.m0pi _ a.1 s i _ b.1 u x, H.m0pi _ a.2 t j _ b.2 v y]) fun _ _ _ _ => by simp only [m0W, m0GJ_eq]; /-> x✝³ x✝² x✝¹ x✝ : ℕ  ⊢ (long) -/ rfl
  --> on : ∀ i < m0N, ∀ j < m0N, wip one ((fun a => orb 2 (m0ol a) (m0om a) (m0orr a)) i) ((fun a => orb 2 (m0ol a) (m0om a) (m0orr a)) j) = ↑(dl i j)
  --> h : ∀ i ∈ range m0n, ∀ j ∈ range m0n, ∀ k ∈ range m0n, ∀ l ∈ range m0n, HI (fun p => ↑(mA 0 p) * ((starRingEnd ℂ) (XF m0N (fun a => orb 2 (m0ol a) (m0om a) (m0orr a)) (m0X i j) p) * XF m0N (fun a => orb 2 (m0ol a) (m0om a) (m0orr a)) (m0X k l) p)) ↑(m0W i j k l)
  let t k i j m := if m0cl m = m0cl3 k i j then m0t0 k i j m else 0
  have T {k i j} (p : k < m0N) (q : i < m0n) (r : j < m0n) (f : ℕ → ℝ) :
      ∑ m ∈ range (m0lo (m0cl3 k i j + 1) - m0lo (m0cl3 k i j)), f (m0lo (m0cl3 k i j) + m) * m0tt k i j m = ∑ m ∈ range m0q, f m * t k i j m :=
    (rcongr fun m l => by rw [m0tt, if_pos l]).trans ((cls_sum' H.m0lo (H.m0z2 k p i q j r).1 fun m => f m * m0t0 k i j m).trans (by simp only [t, mul_ite, mul_zero]))
  refine le_trans (le_of_eq (congrArg (· - m0const) (Eq.trans ?_ (P1_fun on nm m0F m0mu).symm))) (le_trans (CAR.merged (n := m0n) (q := m0q) (mkCAR _ on Ψ nm)
    m0X m0W m0Z3 m0ZQ m0ZT m0ZS t m0ut m0C2 m0Z m0w m0u m0o m0M m0s H.m0l ?_ ?_ (fun k i j x p q r => T p q r (m0u · x))
    (fun p a k b i c j d => Z3_eq H.m0z2 (fun s => m0lo (s + 1) - m0lo s) m0tt p a k b i c j d (Nat.le_add_right ..)) rfl H.m0pQ H.m0pT H.m0pS H.m0pP H.m0pM) (bazley H (by simp) on L nm h))
  --> ⊢ … = ∑ k ∈ range m0N, m0mu k * ∑ σ, ‖(An (lc m0N (m0F k) fun a => orb 2 (m0ol a) (m0om a) (m0orr a)) σ) Ψ‖ ^ 2
  · unfold m0FC; /-> ⊢ ∑ k ∈ range m0N, m0mu k * ∑ σ, ‖(An (∑ q ∈ range 2, lc (nB q) (fun n => ∑ a ∈ range m0N, if m0F k a = 0 then 0 else m0F k a * m0EC q n a) (chi q)) σ) Ψ‖ ^ 2 = … -/ simp only [skip0, m0EC, fun_eq H.m0ci]
  --> ⊢ ∀ m < m0q, ∀ k < m0q, ∀ i < m0n, ∀ j < m0n, t (m0n + k) i j m = (m0X i j (m0n + m) (m0n + k) + m0X j i (m0n + k) (m0n + m)) * (m0s m / (2 * (m0s m ^ 2 + m0s k ^ 2)))
  · intro m a k b i c j d
    --> m : ℕ;  a : m < m0q;  k : ℕ;  b : k < m0q;  i : ℕ;  c : i < m0n;  j : ℕ;  d : j < m0n
    simp only [t, m0t0, if_neg (Nat.le_add_right m0n k).not_gt, Nat.add_sub_cancel_left]; refine ite_eq_left_iff.2 fun n => ?_
    --> n : ¬m0cl m = m0cl3 (m0n + k) i j
    --> ⊢ 0 = (m0X i j (m0n + m) (m0n + k) + m0X j i (m0n + k) (m0n + m)) * m0fl m k
    have x := H.m0ix _ (Nat.add_lt_add_left a m0n); have y := H.m0ix _ (Nat.add_lt_add_left b m0n)
    --> x : m0ol (m0n + m) < m0nl ∧ m0om (m0n + m) < 2 * m0ol (m0n + m) + 1 ∧ m0orr (m0n + m) < gN (2 + m0ol (m0n + m)) ∧ m0ix (m0ol (m0n + m)) (m0om (m0n + m)) (m0orr (m0n + m)) = m0n + m
    --> y : m0ol (m0n + k) < m0nl ∧ m0om (m0n + k) < 2 * m0ol (m0n + k) + 1 ∧ m0orr (m0n + k) < gN (2 + m0ol (m0n + k)) ∧ m0ix (m0ol (m0n + k)) (m0om (m0n + k)) (m0orr (m0n + k)) = m0n + k
    obtain ⟨u, v⟩ := (H.m0z3 i c j d _ x.1 _ x.2.1 _ y.1 _ y.2.1).resolve_left n
    --> u : ∑ u ∈ range (m0xn i j), m0Xz (m0xj i j u) (m0ol (m0n + m)) (m0om (m0n + m)) (m0ol (m0n + k)) (m0om (m0n + k)) = 0
    --> v : ∑ u ∈ range (m0xn j i), m0Xz (m0xj j i u) (m0ol (m0n + k)) (m0om (m0n + k)) (m0ol (m0n + m)) (m0om (m0n + m)) = 0
    rw [m0X, m0X, sum_eq_zero fun _ h => if_pos (sum_eq_zero_iff.1 u _ h), sum_eq_zero fun _ h => if_pos (sum_eq_zero_iff.1 v _ h)]; /-> ⊢ 0 = (0 + 0) * m0fl m k -/ simp
  --> ⊢ ∀ k < m0n + m0q, ∀ c < m0n + m0q, ∀ (i j a b : ℕ), i < m0n → j < m0n → a < m0n → b < m0n → m0Z k i j c a b = ∑ m ∈ range m0q, t k i j m * t c a b m
  · intro k p c s i j a b q r u v
    --> k : ℕ;  p : k < m0n + m0q;  c : ℕ;  s : c < m0n + m0q;  i j a b : ℕ;  q : i < m0n;  r : j < m0n
    --> u : a < m0n;  v : b < m0n
    simp only [m0Z]; split_ifs with e
    --> e : m0cl3 k i j = m0cl3 c a b
    --> ⊢ ∑ m ∈ range (m0lo (m0cl3 k i j + 1) - m0lo (m0cl3 k i j)), m0tt k i j m * m0tt c a b m = …
    · refine Eq.trans (rcongr fun m l => ?_) ((T p q r (t c a b)).trans (rcongr fun _ _ => mul_comm ..))
      --> m : ℕ;  l : m < m0lo (m0cl3 k i j + 1) - m0lo (m0cl3 k i j)
      --> ⊢ m0tt k i j m * m0tt c a b m = t c a b (m0lo (m0cl3 k i j) + m) * m0tt k i j m
      rw [mul_comm]; congr 1; /-> ⊢ m0tt c a b m = t c a b (m0lo (m0cl3 k i j) + m) -/ simp only [t, m0tt, ← e, if_pos l, (H.m0lo.1 _ (H.m0z2 k p i q j r).1).2 m l, if_true]
    --> e : ¬m0cl3 k i j = m0cl3 c a b  ⊢ 0 = ∑ m ∈ range m0q, t k i j m * t c a b m
    · exact (sum_eq_zero fun m _ => by simp only [t]; split_ifs <;> first | omega | simp).symm
lemma m1GJ_eq (a b) : m1GJ a b = m1GJ0 a b := …  -- left out, as it's much like another proof
theorem module1_le (H : Facts) {Ψ : FS} (L : Level 24 Ψ) (nm : ‖Ψ‖ = 1) :
    ∑ k ∈ range m1N, m1mu k * ∑ σ, ‖An (∑ q ∈ range 2, lc (nB q) (m1FC q k) (chi q)) σ Ψ‖ ^ 2 - m1const ≤ Two (fun p => 1 / mA 1 p) Ψ := …  -- left out, as it's much like another proof
lemma m2GJ_eq (a b) : m2GJ a b = m2GJ0 a b := …  -- left out, as it's much like another proof
theorem module2_le (H : Facts) {Ψ : FS} (L : Level 24 Ψ) (nm : ‖Ψ‖ = 1) :
    ∑ k ∈ range m2N, m2mu k * ∑ σ, ‖An (∑ q ∈ range 2, lc (nB q) (m2FC q k) (chi q)) σ Ψ‖ ^ 2 - m2const ≤ Two (fun p => 1 / mA 2 p) Ψ := …  -- left out, as it's much like another proof
end

end PartMod

section PartUp
open MeasureTheory Finset Numerics Fk
open scoped ComplexConjugate InnerProductSpace SchwartzMap ContDiff
open Complex (I)
noncomputable section
lemma slater0 {N} {f : ℕ → Sw} {s : ℕ → Bool} (o : ∀ i < N, ∀ j < N, wip one (f i) (f j) * dl (s i) (s j) = dl i j) : ∀ n ≤ N, ∃ Ψ : FS, Level n Ψ ∧ (∀ m t, ContDiff ℝ ∞ (comp m Ψ t)) ∧
    (∀ k < N, n ≤ k → An (f k) (s k) Ψ = 0) ∧ (∀ k < n, ∀ Y, ⟪An (f k) (s k) Y, Ψ⟫_ℂ = 0) ∧ ⟪Ψ, Ψ⟫_ℂ = 1 ∧ ∀ x, sl x Ψ = ∑ k ∈ range n, so (f k) (s k) x • An (f k) (s k) Ψ := by
  have z (l) : ev (0 : FS) l = 0 := rfl
  intro n; induction n with
  | zero =>
    --> ⊢ 0 ≤ N → ∃ Ψ, Level 0 Ψ ∧ … ∧ (∀ k < N, 0 ≤ k → (An (f k) (s k)) Ψ = 0) ∧ (∀ k < 0, …) ∧ ⟪Ψ, Ψ⟫_ℂ = 1 ∧ ∀ (x : XS), sl x Ψ = ∑ k ∈ range 0, …
    obtain ⟨Ψ, e⟩ : ∃ Ψ : FS, ∀ l, ev Ψ l = if l.length = 0 then 1 else 0 := ⟨Fk.mk (fun l => if l.length = 0 then 1 else 0)
      ⟨fun n => by cases n; exact (Dom.const 1).mono (by simp [envN]); simpa using Dom.zero, by simp, 1, fun l h => if_neg (by omega)⟩, fun _ => rfl⟩
    have L : Level 0 Ψ := fun l h => by rw [e, if_neg h]
    refine fun _ => ⟨Ψ, L, fun m t => by unfold comp; simp only [e, List.length_ofFn]; exact contDiff_const, fun k _ _ => by ext l; simp [ev_An, e, z], by simp, ?_, fun x => by ext l; /-> x✝ : 0 ≤ N;  x : XS;  l : List XS  ⊢ ev (sl x Ψ) l = ev (∑ k ∈ range 0, so (f k) (s k) x • (An (f k) (s k)) Ψ) l -/ simp [e, z]⟩
    --> x✝ : 0 ≤ N  ⊢ ⟪Ψ, Ψ⟫_ℂ = 1
    rw [L.inner]; /-> ⊢ ip 0 Ψ Ψ = 1 -/ simp [ip, e, Measure.real, volume_pi]
  | succ n ih =>
    --> n : ℕ
    --> ih : n ≤ N → ∃ Ψ, Level n Ψ ∧ (∀ (m : ℕ) (t : Fin m → Bool), ContDiff ℝ ∞ (comp m Ψ t)) ∧ (∀ k < N, n ≤ k → (An (f k) (s k)) Ψ = 0) ∧ (∀ k < n, ∀ (Y : FS), ⟪(An (f k) (s k)) Y, Ψ⟫_ℂ = 0) ∧ ⟪Ψ, Ψ⟫_ℂ = 1 ∧ ∀ (x : XS), sl x Ψ = ∑ k ∈ range n, so (f k) (s k) x • (An (f k) (s k)) Ψ
    --> ⊢ n + 1 ≤ N → ∃ Ψ, Level (n + 1) Ψ ∧ … ∧ (∀ k < N, n + 1 ≤ k → (An (f k) (s k)) Ψ = 0) ∧ (∀ k < n + 1, …) ∧ ⟪Ψ, Ψ⟫_ℂ = 1 ∧ ∀ (x : XS), sl x Ψ = ∑ k ∈ range (n + 1), …
    intro h; obtain ⟨Ψ, L, S, a, b, c, d⟩ := ih (by omega)
    --> h : n + 1 ≤ N;  Ψ : FS;  L : Level n Ψ;  S : ∀ (m : ℕ) (t : Fin m → Bool), ContDiff ℝ ∞ (comp m Ψ t)
    --> a : ∀ k < N, n ≤ k → (An (f k) (s k)) Ψ = 0;  b : ∀ k < n, ∀ (Y : FS), ⟪(An (f k) (s k)) Y, Ψ⟫_ℂ = 0
    --> c : ⟪Ψ, Ψ⟫_ℂ = 1;  d : ∀ (x : XS), sl x Ψ = ∑ k ∈ range n, so (f k) (s k) x • (An (f k) (s k)) Ψ
    have ac (k) (l : k < N) : An (f k) (s k) (Cr (f n) (s n) Ψ) = (dl k n : ℂ) • Ψ - Cr (f n) (s n) (An (f k) (s k) Ψ) := by rw [An_Cr, o k l n h]
    have aa (k Y) : An (f n) (s n) (An (f k) (s k) Y) = -An (f k) (s k) (An (f n) (s n) Y) := ann_ann (so_dom (f n) (s n)) (so_dom (f k) (s k)) Y
    have e (m) (r : Fin (m + 1) → XS) : ev (Cr (f n) (s n) Ψ) (.ofFn r) = _ := cr_ofFn (so (f n) (s n)) m (ev Ψ) r
    --> e : ∀ (m : ℕ) (r : Fin (m + 1) → XS), ev ((Cr (f n) (s n)) Ψ) (List.ofFn r) = ∑ i, (-1) ^ ↑i * (so (f n) (s n) (r i) * ev Ψ (List.ofFn fun j => r (i.succAbove j)))
    refine ⟨Cr (f n) (s n) Ψ, List.forall_iff_forall_tuple.2 fun m r q => ?_, fun m t => ?_, fun k l u => ?_, fun k l Y => ?_, ?_, fun x => ?_⟩
    --> m : ℕ;  r : Fin m → XS;  q : (List.ofFn r).length ≠ n + 1
    --> ⊢ ev ((Cr (f n) (s n)) Ψ) (List.ofFn r) = 0
    · cases m; /-> r : Fin 0 → XS -/ rfl
      --> r : Fin (n✝ + 1) → XS
      rw [e]; /-> ⊢ ∑ i, (-1) ^ ↑i * (so (f n) (s n) (r i) * ev Ψ (List.ofFn fun j => r (i.succAbove j))) = 0 -/ exact sum_eq_zero fun i _ => by rw [L _ (by simpa using q)]; /-> i : Fin (n✝ + 1);  x✝ : i ∈ univ  ⊢ (-1) ^ ↑i * (so (f n) (s n) (r i) * 0) = 0 -/ simp
    --> m : ℕ;  t : Fin m → Bool  ⊢ ContDiff ℝ ∞ (comp m ((Cr (f n) (s n)) Ψ) t)
    · cases m; /-> t : Fin 0 → Bool  ⊢ ContDiff ℝ ∞ (comp 0 ((Cr (f n) (s n)) Ψ) t) -/ exact contDiff_const (c := (0 : ℂ))
      --> t : Fin (n✝ + 1) → Bool  ⊢ ContDiff ℝ ∞ (comp (n✝ + 1) ((Cr (f n) (s n)) Ψ) t)
      unfold comp; simp only [e, so]
      --> ⊢ ContDiff ℝ ∞ fun x => ∑ i, (-1) ^ ↑i * (↑(dl (t i) (s n)) * (f n) (x i) * ev Ψ (List.ofFn fun j => (x (i.succAbove j), t (i.succAbove j))))
      exact .sum fun i _ => contDiff_const.mul ((contDiff_const.mul (((f n).smooth _).comp (contDiff_apply ℝ _ i))).mul
        ((S _ fun j => t (i.succAbove j)).comp (contDiff_pi.2 fun j => contDiff_apply ℝ _ (i.succAbove j))))
    --> k : ℕ;  l : k < N;  u : n + 1 ≤ k  ⊢ (An (f k) (s k)) ((Cr (f n) (s n)) Ψ) = 0
    · simp [ac k l, a k l (by omega), dl, show k ≠ n by omega]
    --> k : ℕ;  l : k < n + 1;  Y : FS  ⊢ ⟪(An (f k) (s k)) Y, (Cr (f n) (s n)) Ψ⟫_ℂ = 0
    · rw [Cr_adj]; rcases (Nat.le_of_lt_succ l).lt_or_eq with l | rfl
      --> l : k < n  ⊢ ⟪(An (f n) (s n)) ((An (f k) (s k)) Y), Ψ⟫_ℂ = 0
      · rw [aa, inner_neg_left, b k l, neg_zero]
      --> ih : k ≤ N → ∃ Ψ, Level k Ψ ∧ … ∧ (∀ k_1 < N, k ≤ k_1 → (An (f k_1) (s k_1)) Ψ = 0) ∧ (∀ k_1 < k, ∀ (Y : FS), ⟪(An (f k_1) (s k_1)) Y, Ψ⟫_ℂ = 0) ∧ ⟪Ψ, Ψ⟫_ℂ = 1 ∧ ∀ (x : XS), sl x Ψ = ∑ k ∈ range k, …
      --> h : k + 1 ≤ N;  L : Level k Ψ;  a : ∀ k_1 < N, k ≤ k_1 → (An (f k_1) (s k_1)) Ψ = 0
      --> b : ∀ k_1 < k, ∀ (Y : FS), ⟪(An (f k_1) (s k_1)) Y, Ψ⟫_ℂ = 0
      --> d : ∀ (x : XS), sl x Ψ = ∑ k ∈ range k, so (f k) (s k) x • (An (f k) (s k)) Ψ
      --> ac : ∀ k_1 < N, (An (f k_1) (s k_1)) ((Cr (f k) (s k)) Ψ) = ↑(dl k_1 k) • Ψ - (Cr (f k) (s k)) ((An (f k_1) (s k_1)) Ψ)
      --> aa : ∀ (k_1 : ℕ) (Y : FS), (An (f k) (s k)) ((An (f k_1) (s k_1)) Y) = -(An (f k_1) (s k_1)) ((An (f k) (s k)) Y)
      --> e : ∀ (m : ℕ) (r : Fin (m + 1) → XS), ev ((Cr (f k) (s k)) Ψ) (List.ofFn r) = ∑ i, (-1) ^ ↑i * (so (f k) (s k) (r i) * …)
      --> l : k < k + 1  ⊢ ⟪(An (f k) (s k)) ((An (f k) (s k)) Y), Ψ⟫_ℂ = 0
      · have := congrArg (⟪·, Ψ⟫_ℂ) (aa k Y); /-> this : ⟪(An (f k) (s k)) ((An (f k) (s k)) Y), Ψ⟫_ℂ = ⟪-(An (f k) (s k)) ((An (f k) (s k)) Y), Ψ⟫_ℂ -/ simpa [self_eq_neg] using this
    --> ⊢ ⟪(Cr (f n) (s n)) Ψ, (Cr (f n) (s n)) Ψ⟫_ℂ = 1
    · rw [Cr_adj, ac n h, a n h le_rfl, ← c]; /-> ⊢ ⟪↑(dl n n) • Ψ - (Cr (f n) (s n)) 0, Ψ⟫_ℂ = ⟪Ψ, Ψ⟫_ℂ -/ simp [dl]
    --> x : XS
    --> ⊢ sl x ((Cr (f n) (s n)) Ψ) = ∑ k ∈ range (n + 1), so (f k) (s k) x • (An (f k) (s k)) ((Cr (f n) (s n)) Ψ)
    · rw [sum_range_succ, ac n h, a n h le_rfl, rcongr fun k l => by rw [ac k (by omega), dl, if_neg l.ne],
        show sl x (Cr (f n) (s n) Ψ) = so (f n) (s n) x • Ψ - Cr (f n) (s n) (sl x Ψ) from sl_cre (so_dom (f n) (s n)) x Ψ, d]
      --> ⊢ so (f n) (s n) x • Ψ - (Cr (f n) (s n)) (∑ k ∈ range n, so (f k) (s k) x • (An (f k) (s k)) Ψ) = ∑ i ∈ range n, so (f i) (s i) x • (↑0 • Ψ - (Cr (f n) (s n)) ((An (f i) (s i)) Ψ)) + so (f n) (s n) x • (↑(dl n n) • Ψ - (Cr (f n) (s n)) 0)
      simp [dl, sub_eq_neg_add]
lemma HI.pr {α β : Type} [MeasureSpace α] [MeasureSpace β] [SigmaFinite (volume : Measure α)] [SigmaFinite (volume : Measure β)] {f : α → ℂ} {g : β → ℂ} {a b} (p : HI f a) (q : HI g b) :
    HI (fun x : α × β => f x.1 * g x.2) (a * b) := ⟨p.1.mul_prod q.1, (integral_prod_mul f g).trans (by rw [p.2, q.2])⟩
def Gam (N : ℕ) (f : ℕ → Sw) (s : ℕ → Bool) (x y : XS) := ∑ k ∈ range N, conj (so (f k) (s k) x) * so (f k) (s k) y
lemma dl_c (i j : ℕ) : (dl i j : ℂ) = if i = j then 1 else 0 := by unfold dl; /-> ⊢ ↑(if i = j then 1 else 0) = if i = j then 1 else 0 -/ split_ifs <;> rfl
lemma slater {n} {f : ℕ → Sw} {s : ℕ → Bool} (o : ∀ i < n + 1, ∀ j < n + 1, wip one (f i) (f j) * dl (s i) (s j) = dl i j) {U : Space → ℝ} (tU : TG U) (κ) :
    ∃ Ψ : FS, Level (n + 1) Ψ ∧ (∀ m t, ContDiff ℝ ∞ (comp m Ψ t)) ∧ ‖Ψ‖ ^ 2 = 1 ∧
    (∀ x y, (‖sl y (sl x Ψ)‖ ^ 2 : ℝ) = Gam (n + 1) f s x x * Gam (n + 1) f s y y - Gam (n + 1) f s x y * Gam (n + 1) f s y x) ∧ Integrable (KK Ψ (0 : Fin (n + 1))) ∧
    OneE n κ U Ψ = ∑ k ∈ range (n + 1), (κ * wK one (f k) + NN U (f k) + zee (s k) * NN one (f k)) := by
  obtain ⟨Ψ, L, S, -, b, c, d⟩ := slater0 o _ le_rfl
  --> Ψ : FS;  L : Level (n + 1) Ψ;  S : ∀ (m : ℕ) (t : Fin m → Bool), ContDiff ℝ ∞ (comp m Ψ t)
  --> b : ∀ k < n + 1, ∀ (Y : FS), ⟪(An (f k) (s k)) Y, Ψ⟫_ℂ = 0;  c : ⟪Ψ, Ψ⟫_ℂ = 1
  --> d : ∀ (x : XS), sl x Ψ = ∑ k ∈ range (n + 1), so (f k) (s k) x • (An (f k) (s k)) Ψ
  have ad (f σ x y) : ⟪Cr f σ x, y⟫_ℂ = ⟪x, An f σ y⟫_ℂ := by rw [← inner_conj_symm, Cr_adj, inner_conj_symm]
  have o0 {k l} (p : k < n + 1) (q : l < n + 1) (Y Z) : ⟪An (f k) (s k) Y, An (f l) (s l) Z⟫_ℂ = dl k l * ⟪Y, Z⟫_ℂ - ⟪An (f k) (s k) (Cr (f l) (s l) Y), Z⟫_ℂ := by
    rw [An_Cr, o k p l q, inner_sub_left, ad, inner_smul_left]; /-> ⊢ … = ↑(dl k l) * ⟪Y, Z⟫_ℂ - ((starRingEnd ℂ) ↑(dl k l) * ⟪Y, Z⟫_ℂ - ⟪(An (f k) (s k)) Y, (An (f l) (s l)) Z⟫_ℂ) -/ simp
  have o1 {k l} (p : k < n + 1) (q : l < n + 1) (Y) : ⟪An (f k) (s k) Y, An (f l) (s l) Ψ⟫_ℂ = dl k l * ⟪Y, Ψ⟫_ℂ := by rw [o0 p q, b k p, sub_zero]
  refine ⟨Ψ, L, S, by rw [← real_inner_self_eq_norm_sq, rin, c]; rfl, fun x y => ?_, ?_⟩
  --> x y : XS
  --> ⊢ ↑(‖sl y (sl x Ψ)‖ ^ 2) = Gam (n + 1) f s x x * Gam (n + 1) f s y y - Gam (n + 1) f s x y * Gam (n + 1) f s y x
  · have e : sl y (sl x Ψ) = -∑ k ∈ range (n + 1), so (f k) (s k) x • An (f k) (s k) (sl y Ψ) := by
      change Sl y _ = _; rw [d x, map_sum, ← sum_neg_distrib]; refine rcongr fun k _ => ?_
      --> k : ℕ;  x✝ : k < n + 1
      --> ⊢ (Sl y) (so (f k) (s k) x • (An (f k) (s k)) Ψ) = -(so (f k) (s k) x • (An (f k) (s k)) (sl y Ψ))
      rw [show An (f k) (s k) (sl y Ψ) = -Sl y (An (f k) (s k) Ψ) from ann_sl (so_dom (f k) (s k)) y Ψ]; /-> ⊢ (Sl y) (so (f k) (s k) x • (An (f k) (s k)) Ψ) = -(so (f k) (s k) x • -(Sl y) ((An (f k) (s k)) Ψ)) -/ simp
    rw [show ∀ Y : FS, ((‖Y‖ ^ 2 : ℝ) : ℂ) = ⟪Y, Y⟫_ℂ by simp, e, inner_neg_neg, d y]
    --> ⊢ ⟪∑ k ∈ range (n + 1), so (f k) (s k) x • (An (f k) (s k)) (∑ k ∈ range (n + 1), so (f k) (s k) y • (An (f k) (s k)) Ψ), ∑ k ∈ range (n + 1), so (f k) (s k) x • (An (f k) (s k)) (∑ k ∈ range (n + 1), so (f k) (s k) y • (An (f k) (s k)) Ψ)⟫_ℂ = …
    simp only [map_sum, map_smul, smul_sum, sum_inner, Gam, sum_mul_sum, ← sum_sub_distrib]; refine rcongr fun k p => rcongr fun l q => ?_
    --> k : ℕ;  p : k < n + 1;  l : ℕ;  q : l < n + 1  ⊢ (long)
    simp only [inner_sum, inner_smul_left, inner_smul_right]
    rw [rcongr fun i u => rcongr fun j v => by rw [o0 p u, o1 q v, o1 p v, ad, o1 q u, c]]
    simp only [dl_c, mul_sub, sum_sub_distrib, mul_ite, mul_one, mul_zero, sum_ite_eq, mem_range, p, q, if_true, sum_ite_irrel, sum_const_zero]; ring
  --> ⊢ Integrable (KK Ψ 0) volume ∧ OneE n κ U Ψ = ∑ k ∈ range (n + 1), (κ * wK one ⇑(f k) + NN U (f k) + zee (s k) * NN one (f k))
  obtain ⟨Θ, hΘ⟩ : ∃ Θ : ℕ → (Fin n → XS) → ℂ, ∀ k r, ev (An (f k) (s k) Ψ) (.ofFn r) = Θ k r := ⟨_, fun _ _ => rfl⟩
  have T {k l} (p : k ∈ range (n + 1)) (q : l ∈ range (n + 1)) : HI (fun r => conj (Θ k r) * Θ l r) (dl k l * n.factorial) := by
    have := o1 (mem_range.1 p) (mem_range.1 q) Ψ
    --> this : ⟪(An (f k) (s k)) Ψ, (An (f l) (s l)) Ψ⟫_ℂ = ↑(dl k l) * ⟪Ψ, Ψ⟫_ℂ
    rw [c, mul_one, Level.inner (Φ := An (f k) (s k) Ψ) (L.ann (so_dom (f k) (s k))), ip, div_eq_iff (mod_cast n.factorial_ne_zero)] at this
    --> this : ∫ (r : Fin n → XS), (starRingEnd ℂ) (ev ((An (f k) (s k)) Ψ) (List.ofFn r)) * ev ((An (f l) (s l)) Ψ) (List.ofFn r) = ↑(dl k l) * ↑n.factorial
    simp only [← hΘ]; /-> ⊢ HI (fun r => (starRingEnd ℂ) (ev ((An (f k) (s k)) Ψ) (List.ofFn r)) * ev ((An (f l) (s l)) Ψ) (List.ofFn r)) (↑(dl k l) * ↑n.factorial) -/ exact ⟨ip_int .., this⟩
  have D (g : ℕ → Sw) {w} (t : TG w) (z : Bool → ℝ) : HI (fun r : Fin (n + 1) → XS => z (r 0).2 * w (r 0).1 * ‖∑ k ∈ range (n + 1), so (g k) (s k) (r 0) * Θ k (Fin.tail r)‖ ^ 2)
      (n.factorial * ∑ k ∈ range (n + 1), z (s k) * NN w (g k)) := by
    have B (σ τ) : HI (fun b : Bool => (z b * dl b σ * dl b τ : ℂ)) (z σ * dl σ τ) := ⟨.of_finite, by rw [integral_fintype .of_finite]; /-> σ τ : Bool  ⊢ ∑ x, volume.real {x} • (↑(z x) * ↑(dl x σ) * ↑(dl x τ)) = ↑(z σ) * ↑(dl σ τ) -/ cases σ <;> simp [Measure.real, vol1, dlb]⟩
    have := (HI.mp _ (volume_preserving_piFinSuccAbove (fun _ : Fin (n + 1) => XS) 0) _ _).2
      ((HI.sum _ fun k p => HI.sum _ fun l q => ((hip t (g k) (g l)).pr (B (s k) (s l))).pr (T p q)).to
      (G := fun p => (z p.1.2 * w p.1.1 : ℝ) * (conj (∑ k ∈ range (n + 1), so (g k) (s k) p.1 * Θ k p.2) * ∑ k ∈ range (n + 1), so (g k) (s k) p.1 * Θ k p.2))
      (fun p => by simp only [so, map_sum, map_mul, Complex.conj_ofReal, Complex.ofReal_mul]; sring) rfl)
    refine this.re.to (fun r => by rw [Complex.re_ofReal_mul, ← rr, rr_self]; rfl) ?_
    --> ⊢ (∑ i ∈ range (n + 1), ∑ i_1 ∈ range (n + 1), wip w (g i) (g i_1) * (↑(z (s i)) * ↑(dl (s i) (s i_1))) * (↑(dl i i_1) * ↑n.factorial)).re = ↑n.factorial * …
    rw [Complex.re_sum, mul_sum]; refine sum_congr rfl fun k p => ?_
    --> k : ℕ;  p : k ∈ range (n + 1)
    --> ⊢ (∑ i ∈ range (n + 1), wip w (g k) (g i) * (↑(z (s k)) * ↑(dl (s k) (s i))) * (↑(dl k i) * ↑n.factorial)).re = ↑n.factorial * (z (s k) * NN w (g k))
    rw [sum_eq_single_of_mem k p fun l _ h => by simp [dl_c, h.symm]]; simp [dl, NN]; /-> ⊢ (wip w (g k) (g k)).re * z (s k) * ↑n.factorial = ↑n.factorial * (z (s k) * (wip w (g k) (g k)).re) -/ ring
  have E (x r) : ev Ψ (x :: .ofFn r) = ∑ k ∈ range (n + 1), so (f k) (s k) x * Θ k r := by rw [← ev_sl, d, ev_sum]; /-> ⊢ ∑ i ∈ range (n + 1), ev (so (f i) (s i) x • (An (f i) (s i)) Ψ) (List.ofFn r) = … -/ simp only [ev_smul, hΘ]
  have K : HI (KK Ψ (0 : Fin (n + 1))) (n.factorial * ∑ k ∈ range (n + 1), wK one (f k)) := by
    refine (HI.sum univ fun d _ => D (fun k => PP d (f k)) tg1 fun _ => 1 / 2).to (fun r => ?_) ?_
    --> r : Fin (n + 1) → XS
    --> ⊢ ∑ i, 1 / 2 * one (r 0).1 * ‖∑ k ∈ range (n + 1), so ((PP i) (f k)) (s k) (r 0) * Θ k (Fin.tail r)‖ ^ 2 = KK Ψ 0 r
    · induction r using Fin.consCases with | _ x r
      --> x : XS;  r : Fin n → XS
      --> ⊢ ∑ i, 1 / 2 * one (Fin.cons x r 0).1 * ‖∑ k ∈ range (n + 1), so ((PP i) (f k)) (s k) (Fin.cons x r 0) * Θ k (Fin.tail (Fin.cons x r))‖ ^ 2 = KK Ψ 0 (Fin.cons x r)
      have : (fun y => ev Ψ ((y, x.2) :: .ofFn r)) = ⇑(∑ k ∈ range (n + 1), (dl x.2 (s k) * Θ k r) • f k) := by ext y; simp only [E, sw_sum, so, smul_apply, smul_eq_mul]; /-> y : Space  ⊢ ∑ k ∈ range (n + 1), ↑(dl x.2 (s k)) * (f k) y * Θ k r = ∑ x_1 ∈ range (n + 1), ↑(dl x.2 (s x_1)) * Θ x_1 r * (f x_1) y -/ sum_perm
      simp only [KK, Fin.cons_zero, Fin.update_cons_zero, List.ofFn_cons, this, Fin.tail_cons, kd, Pf_sw, map_sum, map_smul]
      --> ⊢ ∑ x_1, 1 / 2 * one x.1 * ‖∑ x_2 ∈ range (n + 1), so ((PP x_1) (f x_2)) (s x_2) x * Θ x_2 r‖ ^ 2 = ∑ x_1, ‖(∑ x_2 ∈ range (n + 1), (↑(dl x.2 (s x_2)) * Θ x_2 r) • (PP x_1) (f x_2)) x.1‖ ^ 2 / 2
      simp only [sw_sum, smul_apply, smul_eq_mul, so, mul_right_comm _ (Θ ..), one]; /-> ⊢ ∑ x_1, 1 / 2 * 1 * ‖∑ x_2 ∈ range (n + 1), ↑(dl x.2 (s x_2)) * ((PP x_1) (f x_2)) x.1 * Θ x_2 r‖ ^ 2 = ∑ x_1, ‖∑ x_2 ∈ range (n + 1), ↑(dl x.2 (s x_2)) * ((PP x_1) (f x_2)) x.1 * Θ x_2 r‖ ^ 2 / 2 -/ sum_perm
    --> ⊢ ∑ i, ↑n.factorial * ∑ k ∈ range (n + 1), 1 / 2 * NN one ((PP i) (f k)) = ↑n.factorial * ∑ k ∈ range (n + 1), wK one ⇑(f k)
    · rw [← mul_sum, sum_comm]; congr 1
      --> ⊢ ∑ y ∈ range (n + 1), ∑ x, 1 / 2 * NN one ((PP x) (f y)) = ∑ k ∈ range (n + 1), wK one ⇑(f k)
      exact rcongr fun k _ => (HI.sum _ fun d _ => (hNN tg1 _).mul _).eq (hK tg1 _) fun x => by simp only [kd, Pf_sw]; /-> k : ℕ;  x✝ : k < n + 1;  x : Space  ⊢ ∑ i, 1 / 2 * (one x * ‖((PP i) (f k)) x‖ ^ 2) = one x * ∑ x_1, ‖((PP x_1) (f k)) x‖ ^ 2 / 2 -/ sring
  refine ⟨K.1, ?_⟩
  --> ⊢ OneE n κ U Ψ = ∑ k ∈ range (n + 1), (κ * wK one ⇑(f k) + NN U (f k) + zee (s k) * NN one (f k))
  rw [OneE, div_eq_iff (by positivity)]
  --> ⊢ ∫ (r : Fin (n + 1) → XS), Oned κ U Ψ 0 r = (∑ k ∈ range (n + 1), …) * ↑n.factorial
  refine ((((K.mul κ).add (D f tU fun _ => 1)).add (D f tg1 zee)).to (fun r => ?_) (by simp only [sum_add_distrib, ← mul_sum]; ring)).2
  --> r : Fin (n + 1) → XS
  --> ⊢ κ * KK Ψ 0 r + 1 * U (r 0).1 * ‖∑ k ∈ range (n + 1), so (f k) (s k) (r 0) * Θ k (Fin.tail r)‖ ^ 2 + zee (r 0).2 * one (r 0).1 * ‖∑ k ∈ range (n + 1), so (f k) (s k) (r 0) * Θ k (Fin.tail r)‖ ^ 2 = Oned κ U Ψ 0 r
  rw [← E, Oned, ← List.ofFn_cons, Fin.cons_self_tail, one]; /-> ⊢ κ * KK Ψ 0 r + 1 * U (r 0).1 * ‖ev Ψ (List.ofFn r)‖ ^ 2 + zee (r 0).2 * 1 * ‖ev Ψ (List.ofFn r)‖ ^ 2 = κ * KK Ψ 0 r + (U (r 0).1 + zee (r 0).2) * ‖ev Ψ (List.ofFn r)‖ ^ 2 -/ ring
def pfn (d x : ℕ) (t : ℝ) : ℂ := (io d * t) ^ upd d x * E1 d (upA d (upg d x)) (upb d (upg d x)) 0 t
def EE2 (d a b f h t : ℕ) := ∑ j ∈ range (fm (uf d f) + fm (uf d h) + 1), pc d f h j * ∑ i ∈ range (fm (uf d a) + fm (uf d b) + 1), pc d a b i *
  TE d (upd d (up d a b + i)) (upd d (up d f h + j)) (UB d (upg d (up d a b + i)) (upg d (up d f h + j)) t)
def ERI (a b c e : ℕ) := ∑ t ∈ range nEE, eec t * ∏ d : Fin 3, EE2 d (uk a d) (uk b d) (uk c d) (uk e d) t
def vU (p : Space × Space) := RF 3 0 (‖p.1 - p.2‖ ^ 2)
lemma hERI (H : Facts) {a b c e} (ha : a < nP 2) (hb : b < nP 2) (hc' : c < nP 2) (he : e < nP 2) :
    HI (fun p => vU p * (conj (prim 2 a p.1) * prim 2 b p.1 * (conj (prim 2 c p.2) * prim 2 e p.2))) (ERI a b c e) := by
  let B d a := bf d (fg (uf d a)) (fm (uf d a))
  let Ok d a := a < nUf ∧ 0 < ga d (fg (uf d a))
  have P {d a b} (h : d < 3) (p : Ok d a) (q : Ok d b) (t) : conj (B d a t) * B d b t = ∑ j ∈ range (fm (uf d a) + fm (uf d b) + 1), pc d a b j * pfn d (up d a b + j) t := by
    rw [rcongr (g := fun j => pc d a b j * ((io d * t) ^ j * E1 d (ga d (fg (uf d a)) + ga d (fg (uf d b))) (sg d * gb d (fg (uf d a)) + gb d (fg (uf d b)) : ℝ) 0 t))
      fun j l => by simp only [pfn, H.pair d h a p.1 b q.1 j l]]
    --> ⊢ (starRingEnd ℂ) (B d a t) * B d b t = ∑ i ∈ …, ↑(pc d a b i) * ((io d * ↑t) ^ i * E1 d (ga d (fg (uf d a)) + ga d (fg (uf d b))) (↑(sg d * gb d (fg (uf d a)) + gb d (fg (uf d b)))) 0 t)
    simp only [B, pc]; generalize uf d a = f; generalize uf d b = g
    --> f g : ℕ
    --> ⊢ (starRingEnd ℂ) (bf d (fg f) (fm f) t) * bf d (fg g) (fm g) t = ∑ i ∈ range (fm f + fm g + 1), ↑(sg d ^ fm f * Real.exp (gk d (fg f) + gk d (fg g)) * ∑ s ∈ range (fm f + 1), ∑ t ∈ range (fm g + 1), if s + t = i then ch (fm f) s * (0 - gc d (fg f)) ^ (fm f - s) * (ch (fm g) t * (0 - gc d (fg g)) ^ (fm g - t)) else 0) * ((io d * ↑t) ^ i * E1 d (ga d (fg f) + ga d (fg g)) (↑(sg d * gb d (fg f) + gb d (fg g))) 0 t)
    rw [bf_cj, bf, mul_mul_mul_comm, E1_mul, binom _ 0 _ (Nat.lt_add_one (fm f)), binom _ 0 _ (Nat.lt_add_one (fm g)),
      show ∀ A b k, E1 d A b k t = Real.exp k * E1 d A b 0 t by simp [E1, ← Complex.exp_add, add_comm]]
    --> ⊢ ((↑(sg d) ^ fm f * ∑ j ∈ range (fm f + 1), ↑(ch (fm f) j * (0 - gc d (fg f)) ^ (fm f - j)) * (io d * ↑t - ↑0) ^ j) * ∑ j ∈ range (fm g + 1), ↑(ch (fm g) j * (0 - gc d (fg g)) ^ (fm g - j)) * (io d * ↑t - ↑0) ^ j) * (↑(Real.exp (gk d (fg f) + gk d (fg g))) * E1 d (ga d (fg f) + ga d (fg g)) (↑(sg d) * ↑(gb d (fg f)) + ↑(gb d (fg g))) 0 t) = …
    simp only [Complex.ofReal_mul, Complex.ofReal_sum, Complex.ofReal_add, mul_sum, sum_mul]
    symm; refine (sc2 fun _ _ => sum_comm).trans (rcongr fun i x => rcongr fun j y => ?_)
    --> i : ℕ;  x : i < fm g + 1;  j : ℕ;  y : j < fm f + 1  ⊢ (long)
    rw [sum_eq_single_of_mem (j + i) (mem_range.2 (by omega)) fun k _ n => by simp [n.symm], if_pos rfl]; push_cast; ring
  have Q {d a b c e t} (h : d < 3) (p : Ok d a) (q : Ok d b) (r : Ok d c) (s : Ok d e) (l : t < nEE) :
      HI (fun p : ℝ × ℝ => gs (eea t) p.2 p.1 * (conj (B d a p.1) * B d b p.1 * (conj (B d c p.2) * B d e p.2))) (EE2 d a b c e t) := by
    have z : 0 ≤ eea t := H.za 3 (by omega) 0 two_pos t l
    have k {a b j} (p : Ok d a) (q : Ok d b) (l : j ∈ range (fm (uf d a) + fm (uf d b) + 1)) : |2 * eea t| / 2 < upA d (upg d (up d a b + j)) + eea t := by
      rw [(H.pair d h a p.1 b q.1 j (mem_range.1 l)).2.1, abs_of_nonneg (by positivity)]; /-> ⊢ 2 * eea t / 2 < ga d (fg (uf d a)) + ga d (fg (uf d b)) + eea t -/ linarith [p.2, q.2]
    simp only [EE2, Complex.ofReal_mul, Complex.ofReal_sum]
    --> ⊢ HI … (∑ x ∈ range (fm (uf d c) + fm (uf d e) + 1), ↑(pc d c e x) * ∑ x_1 ∈ range (fm (uf d a) + fm (uf d b) + 1), ↑(pc d a b x_1) * ↑(TE d (upd d (up d a b + x_1)) (upd d (up d c e + x)) (UB d (upg d (up d a b + x_1)) (upg d (up d c e + x)) t)))
    refine (HI.sum _ fun j y => (HI.sum _ fun i x => ((hTE d _ _ (k p q x) (k r s y) _ _).to
      (G := fun p => gs (eea t) p.2 p.1 * (pfn d (up d a b + i) p.1 * pfn d (up d c e + j) p.2)) (fun p => ?_) rfl).mul _).mul _).to (fun x => by rw [P h p q, P h r s]; sring) rfl
    --> j : ℕ;  y : j ∈ range (fm (uf d c) + fm (uf d e) + 1);  i : ℕ
    --> x : i ∈ range (fm (uf d a) + fm (uf d b) + 1);  p : ℝ × ℝ
    --> ⊢ Complex.exp (↑(2 * eea t) * ↑p.1 * ↑p.2) * ((io d * ↑p.1) ^ upd d (up d a b + i) * E1 d (upA d (upg d (up d a b + i)) + eea t) (↑(upb d (upg d (up d a b + i)))) 0 p.1 * ((io d * ↑p.2) ^ upd d (up d c e + j) * E1 d (upA d (upg d (up d c e + j)) + eea t) (↑(upb d (upg d (up d c e + j)))) 0 p.2)) = ↑(gs (eea t) p.2 p.1) * (pfn d (up d a b + i) p.1 * pfn d (up d c e + j) p.2)
    have m {a b c a' b' c' : ℂ} (u v : ℂ) (h : a + b + c = a' + b' + c') : a.exp * (u * b.exp * (v * c.exp)) = a'.exp * (u * b'.exp * (v * c'.exp)) := by
      have := congrArg Complex.exp h; simp only [Complex.exp_add] at this; /-> this : Complex.exp a * Complex.exp b * Complex.exp c = Complex.exp a' * Complex.exp b' * Complex.exp c' -/ linear_combination u * v * this
    simp only [pfn, gs, E1, Complex.ofReal_exp]; apply m; push_cast; ring
  have ok {a} (h : a < nP 2) (d : Fin 3) : Ok d (uk a d) := ⟨(H.up.2.2.2.2 a h d d.2).1, by rw [(H.up.2.2.2.2 a h d d.2).2]; /-> ha : a✝ < nP 2;  h : a < nP 2;  d : Fin 3  ⊢ 0 < ga (↑d) (fg (pf 2 a ↑d)) -/ linarith [H.ga _ (H.pf 2 (by simp) a h d d.2) d d.2]⟩
  have ap {a} (h : a < nP 2) (x) : prim 2 a x = ∏ d : Fin 3, B d (uk a d) (x d) := by
    simp only [B, fun d : Fin 3 => (H.up.2.2.2.2 a h d d.2).2]; /-> ⊢ (prim 2 a) x = ∏ x_1, bf (↑x_1) (fg (pf 2 a ↑x_1)) (fm (pf 2 a ↑x_1)) (x.ofLp x_1) -/ exact pr3_ap (fun d => good_bf (H.ga _ (H.pf 2 (by simp) a h d d.2) d d.2) _) x
  refine (HI.sum _ fun t l => (HI.p33 fun d => Q d.2 (ok ha d) (ok hb d) (ok hc' d) (ok he d) (mem_range.1 l)).mul (eec t : ℂ)).to (fun p => ?_) (by unfold ERI; push_cast; /-> ⊢ ∑ i ∈ range nEE, ↑(eec i) * ∏ d, ↑(EE2 (↑d) (uk a ↑d) (uk b ↑d) (uk c ↑d) (uk e ↑d) i) = ∑ x ∈ range nEE, ↑(eec x) * ∏ i, ↑(EE2 (↑i) (uk a ↑i) (uk b ↑i) (uk c ↑i) (uk e ↑i) x) -/ rfl)
  --> p : Space × Space
  --> ⊢ ∑ i ∈ range nEE, ↑(eec i) * ∏ d, ↑(gs (eea i) (p.1.ofLp d, p.2.ofLp d).2 (p.1.ofLp d, p.2.ofLp d).1) * ((starRingEnd ℂ) (B (↑d) (uk a ↑d) (p.1.ofLp d, p.2.ofLp d).1) * B (↑d) (uk b ↑d) (p.1.ofLp d, p.2.ofLp d).1 * ((starRingEnd ℂ) (B (↑d) (uk c ↑d) (p.1.ofLp d, p.2.ofLp d).2) * B (↑d) (uk e ↑d) (p.1.ofLp d, p.2.ofLp d).2)) = …
  rw [show vU p = ∑ t ∈ range nEE, eec t * ∏ d, gs (eea t) (p.2 d) (p.1 d) from rcongr (n := nEE) fun t _ => by
    --> t : ℕ;  x✝ : t < nEE
    --> ⊢ zc 3 0 t * Real.exp (-(za 3 0 t * ‖p.1 - p.2‖ ^ 2)) = eec t * ∏ d, gs (eea t) (p.2.ofLp d) (p.1.ofLp d)
    rw [nrm3]; simp only [gs, Fin.prod_univ_three, ← Real.exp_add, ← neg_add, ← mul_add]; /-> ⊢ zc 3 0 t * Real.exp (-(za 3 0 t * ((p.1 - p.2).ofLp 0 ^ 2 + (p.1 - p.2).ofLp 1 ^ 2 + (p.1 - p.2).ofLp 2 ^ 2))) = eec t * Real.exp (-(eea t * ((p.1.ofLp 0 - p.2.ofLp 0) ^ 2 + (p.1.ofLp 1 - p.2.ofLp 1) ^ 2 + (p.1.ofLp 2 - p.2.ofLp 2) ^ 2))) -/ rfl]
  --> ⊢ … = ↑(∑ t ∈ range nEE, eec t * ∏ d, gs (eea t) (p.2.ofLp d) (p.1.ofLp d)) * …
  simp only [ap ha, ap hb, ap hc', ap he, map_prod, prod_mul_distrib]; push_cast; sring
def UC (a b c e : ℕ) := (UD 0 a b + UD 1 a b) * (UD 0 c e + UD 1 c e) - UD 0 a e * UD 0 c b - UD 1 a e * UD 1 c b
lemma klein {n} (F : ℕ → ℕ → ℕ → ℕ → ℝ) (h : ∀ a < n, ∀ b < n, ∀ c < n, ∀ e < n, F b a e c = F a b c e ∧ F c e a b = F a b c e) :
    ∑ a ∈ range n, ∑ b ∈ range (a + 1), ∑ c ∈ range (a + 1), ∑ e ∈ range (a + 1), 4 / (1 + dl b a + dl c a + dl e a) * F a b c e = ∑ a ∈ range n, ∑ b ∈ range n, ∑ c ∈ range n, ∑ e ∈ range n, F a b c e := by
  let w (a b c e : ℕ) : ℝ := if b ≤ a ∧ c ≤ a ∧ e ≤ a then 4 / (1 + dl b a + dl c a + dl e a) else 0
  have r {a} (h : a < n) (f : ℕ → ℝ) : ∑ b ∈ range (a + 1), f b = ∑ b ∈ range n, if b ≤ a then f b else 0 := by rw [← sum_filter]; congr 1; ext; simp; /-> ⊢ a✝ ≤ a → a✝ < n -/ omega
  have k (a b c e : ℕ) : w a b c e + w b a e c + w c e a b + w e c b a = 4 := by
    obtain ⟨M, m⟩ : ∃ M, (a ≤ M ∧ b ≤ M ∧ c ≤ M ∧ e ≤ M) ∧ (a = M ∨ b = M ∨ c = M ∨ e = M) := ⟨max (max a b) (max c e), by omega⟩
    have v (a b c e) (m : (a ≤ M ∧ b ≤ M ∧ c ≤ M ∧ e ≤ M) ∧ (a = M ∨ b = M ∨ c = M ∨ e = M)) : w a b c e = 4 * dl a M / (dl a M + dl b M + dl c M + dl e M) := by
      by_cases x : a = M
      --> x : a = M
      · exact (if_pos (by omega)).trans (by simp [x, show dl M M = 1 from if_pos rfl])
      --> x : ¬a = M
      · exact (if_neg (by omega)).trans (by simp [show dl a M = 0 from if_neg x])
    have p : dl a M + dl b M + dl c M + dl e M ≠ 0 := by have := m.2; clear * - this; unfold dl; /-> this : a = M ∨ b = M ∨ c = M ∨ e = M  ⊢ ((((if a = M then 1 else 0) + if b = M then 1 else 0) + if c = M then 1 else 0) + if e = M then 1 else 0) ≠ 0 -/ split_ifs <;> first | omega | norm_num
    rw [v a b c e m, v b a e c (by omega), v c e a b (by omega), v e c b a (by omega)]; /-> ⊢ 4 * dl a M / (dl a M + dl b M + dl c M + dl e M) + 4 * dl b M / (dl b M + dl a M + dl e M + dl c M) + 4 * dl c M / (dl c M + dl e M + dl a M + dl b M) + 4 * dl e M / (dl e M + dl c M + dl b M + dl a M) = 4 -/ linear_combination 4 * mul_inv_cancel₀ p
  trans ∑ a ∈ range n, ∑ b ∈ range n, ∑ c ∈ range n, ∑ e ∈ range n, w a b c e * F a b c e
  --> ⊢ … = ∑ a ∈ range n, ∑ b ∈ range n, ∑ c ∈ range n, ∑ e ∈ range n, w a b c e * F a b c e
  · exact rcongr fun a p => by simp only [r p, w, ite_and, ite_mul, zero_mul, sum_ite_irrel, sum_const_zero]
  --> ⊢ ∑ a ∈ range n, ∑ b ∈ range n, ∑ c ∈ range n, ∑ e ∈ range n, w a b c e * F a b c e = …
  clear_value w
  let T (f : ℕ → ℕ → ℕ → ℕ → ℝ) := ∑ a ∈ range n, ∑ b ∈ range n, ∑ c ∈ range n, ∑ e ∈ range n, f a b c e
  have A (f : ℕ → ℕ → ℕ → ℕ → ℝ) : T (fun a b c e => f b a e c) = T f := by simp only [T]; /-> ⊢ ∑ x ∈ range n, ∑ x_1 ∈ range n, ∑ x_2 ∈ range n, ∑ x_3 ∈ range n, f x_1 x x_3 x_2 = ∑ a ∈ range n, ∑ b ∈ range n, ∑ c ∈ range n, ∑ e ∈ range n, f a b c e -/ sum_perm
  have B (f : ℕ → ℕ → ℕ → ℕ → ℝ) : T (fun a b c e => f c e a b) = T f := by simp only [T]; /-> ⊢ ∑ x ∈ range n, ∑ x_1 ∈ range n, ∑ x_2 ∈ range n, ∑ x_3 ∈ range n, f x_2 x_3 x x_1 = ∑ a ∈ range n, ∑ b ∈ range n, ∑ c ∈ range n, ∑ e ∈ range n, f a b c e -/ sum_perm
  have C : T (fun a b c e => w a b c e * F a b c e + w b a e c * F b a e c + w c e a b * F c e a b + w e c b a * F e c b a) = T fun a b c e => 4 * F a b c e :=
    rcongr fun a p => rcongr fun b q => rcongr fun c r => rcongr fun e s => by
      --> a : ℕ;  p : a < n;  b : ℕ;  q : b < n;  c : ℕ;  r : c < n;  e : ℕ;  s : e < n
      --> ⊢ (fun a b c e => w a b c e * F a b c e + w b a e c * F b a e c + w c e a b * F c e a b + w e c b a * F e c b a) a b c e = (fun a b c e => 4 * F a b c e) a b c e
      beta_reduce; rw [(h c r e s a p b q).1, (h a p b q c r e s).1, (h a p b q c r e s).2, ← k a b c e]; /-> ⊢ w a b c e * F a b c e + w b a e c * F a b c e + w c e a b * F a b c e + w e c b a * F a b c e = (w a b c e + w b a e c + w c e a b + w e c b a) * F a b c e -/ ring
  have x := A fun a b c e => w a b c e * F a b c e; have y := B fun a b c e => w a b c e * F a b c e; have z := A fun a b c e => w c e a b * F c e a b
  --> x : (T fun a b c e => w b a e c * F b a e c) = T fun a b c e => w a b c e * F a b c e
  --> y : (T fun a b c e => w c e a b * F c e a b) = T fun a b c e => w a b c e * F a b c e
  --> z : (T fun a b c e => w e c b a * F e c b a) = T fun a b c e => w c e a b * F c e a b
  simp only [T, sum_add_distrib, ← mul_sum] at C x y z; linarith only [C, x, y, z]
lemma rep_eq (H : Facts) : repulsion = ∑ a ∈ range (nP 2), ∑ b ∈ range (nP 2), ∑ c ∈ range (nP 2), ∑ e ∈ range (nP 2), UC a b c e * ERI a b c e := by
  rw [← klein]; swap
  --> ⊢ ∀ a < nP 2, ∀ b < nP 2, ∀ c < nP 2, ∀ e < nP 2, UC b a e c * ERI b a e c = UC a b c e * ERI a b c e ∧ UC c e a b * ERI c e a b = UC a b c e * ERI a b c e
  · intro a p b q c r e s
    --> a : ℕ;  p : a < nP 2;  b : ℕ;  q : b < nP 2;  c : ℕ;  r : c < nP 2;  e : ℕ;  s : e < nP 2
    have u (z a b) : UD z a b = UD z b a := rcongr fun _ _ => mul_comm ..
    refine ⟨congrArg₂ _ (by simp only [UC, u _ b a, u _ e c, u _ b c, u _ e a]; ring) (Complex.ofReal_injective ?_), congrArg₂ _ (by unfold UC; ring) (Complex.ofReal_injective ?_)⟩
    --> ⊢ ↑(ERI b a e c) = ↑(ERI a b c e)
    · rw [← Complex.conj_ofReal, ← (hERI H q p s r).2, ← (hERI H p q r s).2, ← integral_conj]; congr 1; funext x
      --> x : Space × Space
      --> ⊢ (starRingEnd ℂ) (↑(vU x) * ((starRingEnd ℂ) ((prim 2 b) x.1) * (prim 2 a) x.1 * ((starRingEnd ℂ) ((prim 2 e) x.2) * (prim 2 c) x.2))) = (fun p => ↑(vU p) * ((starRingEnd ℂ) ((prim 2 a) p.1) * (prim 2 b) p.1 * ((starRingEnd ℂ) ((prim 2 c) p.2) * (prim 2 e) p.2))) x
      simp only [map_mul, Complex.conj_ofReal, Complex.conj_conj]; /-> ⊢ ↑(vU x) * ((prim 2 b) x.1 * (starRingEnd ℂ) ((prim 2 a) x.1) * ((prim 2 e) x.2 * (starRingEnd ℂ) ((prim 2 c) x.2))) = ↑(vU x) * ((starRingEnd ℂ) ((prim 2 a) x.1) * (prim 2 b) x.1 * ((starRingEnd ℂ) ((prim 2 c) x.2) * (prim 2 e) x.2)) -/ ring
    --> ⊢ ↑(ERI c e a b) = ↑(ERI a b c e)
    · rw [← (hERI H r s p q).2, ← (hERI H p q r s).2]; refine (integral_prod_swap _).symm.trans (integral_congr_ae (.of_forall fun x => ?_))
      --> x : Space × Space
      --> ⊢ (fun z => ↑(vU z.swap) * ((starRingEnd ℂ) ((prim 2 c) z.swap.1) * (prim 2 e) z.swap.1 * ((starRingEnd ℂ) ((prim 2 a) z.swap.2) * (prim 2 b) z.swap.2))) x = (fun p => ↑(vU p) * ((starRingEnd ℂ) ((prim 2 a) p.1) * (prim 2 b) p.1 * ((starRingEnd ℂ) ((prim 2 c) p.2) * (prim 2 e) p.2))) x
      simp only [vU, Prod.fst_swap, Prod.snd_swap, norm_sub_rev x.2]; /-> ⊢ ↑(RF 3 0 (‖x.1 - x.2‖ ^ 2)) * ((starRingEnd ℂ) ((prim 2 c) x.2) * (prim 2 e) x.2 * ((starRingEnd ℂ) ((prim 2 a) x.1) * (prim 2 b) x.1)) = ↑(RF 3 0 (‖x.1 - x.2‖ ^ 2)) * ((starRingEnd ℂ) ((prim 2 a) x.1) * (prim 2 b) x.1 * ((starRingEnd ℂ) ((prim 2 c) x.2) * (prim 2 e) x.2)) -/ ring
  --> ⊢ repulsion = ∑ a ∈ range (nP 2), ∑ b ∈ range (a + 1), ∑ c ∈ range (a + 1), ∑ e ∈ range (a + 1), 4 / (1 + dl b a + dl c a + dl e a) * (UC a b c e * ERI a b c e)
  have ca (c : Prop) [Decidable c] (x : ℝ) : (if c then if c then x else 0 else x) = x := by split_ifs <;> rfl
  simp only [repulsion, ca, UE, Nat.reduceAdd]; refine rcongr fun a p => rcongr fun b q => rcongr fun c r => rcongr fun e s => ?_
  --> a : ℕ;  p : a < nP 2;  b : ℕ;  q : b < a + 1;  c : ℕ;  r : c < a + 1;  e : ℕ;  s : e < a + 1
  --> ⊢ (long)
  have q : b < nP 2 := by omega
  have r : c < nP 2 := by omega
  have s : e < nP 2 := by omega
  rw [ite_eq_iff']; refine ⟨fun h => ?_, fun _ => congrArg₂ _ rfl ?_⟩
  --> h : (UZ a b = 0 ∨ UZ c e = 0) ∧ (UZ a e = 0 ∨ UZ c b = 0)
  --> ⊢ 0 = 4 / (1 + dl b a + dl c a + dl e a) * (UC a b c e * ERI a b c e)
  · have z {a b} (p : a < nP 2) (q : b < nP 2) (h : UZ a b = 0) := (H.uz a p b q).resolve_left (by omega)
    --> z : ∀ {a b : ℕ}, a < nP 2 → b < nP 2 → UZ a b = 0 → UD 0 a b = 0 ∧ UD 1 a b = 0
    rcases h with ⟨u | u, v | v⟩ <;> simp [UC, z (by assumption) (by assumption) u, z (by assumption) (by assumption) v]
  --> x✝ : ¬((UZ a b = 0 ∨ UZ c e = 0) ∧ (UZ a e = 0 ∨ UZ c b = 0))  ⊢ (long)
  · simp only [ERI, Fin.prod_univ_three, EE2, TE, UC, UB, two0, OfNat.ofNat_ne_zero, one_ne_zero, if_false, if_true, Nat.reduceEqDiff, Nat.reduceAdd, Fin.val_zero, Fin.val_one, Fin.val_two]
def UU := Us nAll fun i => if ug i < 3 then -(nucZ (ug i) * ucf i) else 0
theorem trial (H : Facts) : ∃ Ψ : FS, Level 24 Ψ ∧ (∀ t, ContDiff ℝ ∞ (comp 24 Ψ t)) ∧ ‖Ψ‖ ^ 2 = 1 ∧ Integrable (KK Ψ (0 : Fin 24)) ∧
    OneE 23 (1 + 92 * eeps) UU Ψ + Two vU Ψ + enn + 600 * udl = upper := by
  obtain ⟨n0, n1, g0, g1, -⟩ := H.up
  --> n0 : gN 0 = 17;  n1 : gN 1 = 7;  g0 : gM 0 = nP 2;  g1 : gM 1 = nP 2
  let ob z i := lc (nP 2) (GC z i) (prim 2)
  let f k := if 17 ≤ k then ob 1 (k - 17) else ob 0 k
  have w0 (a) (p : a < nP 2) (b) (q : b < nP 2) : wip one (prim 2 a) (prim 2 b) = US a b := by simpa only [Wf0 H, Op0, US] using hPW H three_pos two_pos two_pos (by simp) p q
  have o0 := gs_on H (z := 0) (by simp) (f := prim 2) (g0 ▸ w0); have o1 := gs_on H (z := 1) (by simp) (f := prim 2) (g1 ▸ w0)
  --> o0 : ∀ i < gN 0, ∀ j < gN 0, wip one (lc (gM 0) (GC 0 i) (prim 2)) (lc (gM 0) (GC 0 j) (prim 2)) = ↑(dl i j)
  --> o1 : ∀ i < gN 1, ∀ j < gN 1, wip one (lc (gM 1) (GC 1 i) (prim 2)) (lc (gM 1) (GC 1 j) (prim 2)) = ↑(dl i j)
  rw [g0, n0] at o0; rw [g1, n1] at o1
  --> o0 : ∀ i < 17, ∀ j < 17, wip one (lc (nP 2) (GC 0 i) (prim 2)) (lc (nP 2) (GC 0 j) (prim 2)) = ↑(dl i j)
  --> o1 : ∀ i < 7, ∀ j < 7, wip one (lc (nP 2) (GC 1 i) (prim 2)) (lc (nP 2) (GC 1 j) (prim 2)) = ↑(dl i j)
  have tU : TG UU := tg_Us H le_rfl _
  obtain ⟨Ψ, L, S, N, T, K, O⟩ := slater (n := 23) (f := f) (s := fun k => decide (17 ≤ k)) (fun i a j b => by
    --> i : ℕ;  a : i < 23 + 1;  j : ℕ;  b : j < 23 + 1
    --> ⊢ wip one (f i) (f j) * ↑(dl (decide (17 ≤ i)) (decide (17 ≤ j))) = ↑(dl i j)
    by_cases p : 17 ≤ i <;> by_cases q : 17 ≤ j <;> simp only [f, p, q, if_true, if_false, decide_true, decide_false, dlb, Complex.ofReal_one, mul_one]
    --> p : 17 ≤ i;  q : 17 ≤ j  ⊢ wip one (ob 1 (i - 17)) (ob 1 (j - 17)) = ↑(dl i j)
    · rw [o1 _ (by omega) _ (by omega)]; /-> ⊢ ↑(dl (i - 17) (j - 17)) = ↑(dl i j) -/ simp only [dl, show i - 17 = j - 17 ↔ i = j by omega]
    --> p : 17 ≤ i;  q : ¬17 ≤ j  ⊢ wip one (ob 1 (i - 17)) (ob 0 j) * ↑0 = ↑(dl i j)
    · simp [dl, show i ≠ j by omega]
    --> p : ¬17 ≤ i;  q : 17 ≤ j  ⊢ wip one (ob 0 i) (ob 1 (j - 17)) * ↑0 = ↑(dl i j)
    · simp [dl, show i ≠ j by omega]
    --> p : ¬17 ≤ i;  q : ¬17 ≤ j  ⊢ wip one (ob 0 i) (ob 0 j) = ↑(dl i j)
    · exact o0 _ (by omega) _ (by omega)) tU (1 + 92 * eeps)
  --> Ψ : FS;  L : Level (23 + 1) Ψ;  S : ∀ (m : ℕ) (t : Fin m → Bool), ContDiff ℝ ∞ (comp m Ψ t)
  --> N : ‖Ψ‖ ^ 2 = 1
  --> T : ∀ (x y : XS), ↑(‖sl y (sl x Ψ)‖ ^ 2) = Gam (23 + 1) f (fun k => decide (17 ≤ k)) x x * Gam (23 + 1) f (fun k => decide (17 ≤ k)) y y - Gam (23 + 1) f (fun k => decide (17 ≤ k)) x y * Gam (23 + 1) f (fun k => decide (17 ≤ k)) y x
  --> K : Integrable (KK Ψ 0) volume
  --> O : OneE 23 (1 + 92 * eeps) UU Ψ = ∑ k ∈ range (23 + 1), ((1 + 92 * eeps) * wK one ⇑(f k) + NN UU (f k) + zee (decide (17 ≤ k)) * NN one (f k))
  have sm {M : Type} [AddCommMonoid M] (F : Sw → Bool → M) : ∑ k ∈ range (23 + 1), F (f k) (decide (17 ≤ k)) = ∑ i ∈ range (gN 0), F (ob 0 i) false + ∑ i ∈ range (gN 1), F (ob 1 i) true := by
    rw [n0, n1]; /-> ⊢ … = ∑ i ∈ range 17, F (ob 0 i) false + ∑ i ∈ range 7, F (ob 1 i) true -/ exact (sum_range_add _ 17 7).trans (congrArg₂ _ (rcongr fun i h => by simp [f, not_le.2 h]) (by simp [f]))
  refine ⟨Ψ, L, S _, N, K, ?_⟩
  --> ⊢ OneE 23 (1 + 92 * eeps) UU Ψ + Two vU Ψ + enn + 600 * udl = upper
  have t : Two vU Ψ = repulsion / 2 := by
    have G (x y σ τ) : Gam (23 + 1) f (fun k => decide (17 ≤ k)) (x, σ) (y, τ) = dl σ τ * ∑ a ∈ range (nP 2), ∑ b ∈ range (nP 2), UD σ.toNat a b * (conj (prim 2 a x) * prim 2 b y) := by
      rw [Gam, sm fun f s => conj (so f s (x, σ)) * so f s (y, τ)]
      --> ⊢ ∑ i ∈ range (gN 0), (starRingEnd ℂ) (so (ob 0 i) false (x, σ)) * so (ob 0 i) false (y, τ) + ∑ i ∈ range (gN 1), (starRingEnd ℂ) (so (ob 1 i) true (x, σ)) * so (ob 1 i) true (y, τ) = …
      cases σ <;> cases τ <;> simp [so, dlb, ob, lc_ap, UD] <;> sring
    have J (σ τ) : ∫ p, vU p * ‖S2 Ψ σ τ p‖ ^ 2 = ∑ a ∈ range (nP 2), ∑ b ∈ range (nP 2), ∑ c ∈ range (nP 2), ∑ e ∈ range (nP 2),
        (dl σ σ * dl τ τ * UD σ.toNat a b * UD τ.toNat c e - dl σ τ * dl τ σ * UD σ.toNat a e * UD τ.toNat c b) * ERI a b c e := by
      apply Complex.ofReal_injective; rw [← integral_complex_ofReal]; simp only [Complex.ofReal_sum, Complex.ofReal_mul, Complex.ofReal_sub]
      --> ⊢ ∫ (x : Space × Space), ↑(vU x) * ↑(‖S2 Ψ σ τ x‖ ^ 2) = ∑ x ∈ range (nP 2), ∑ x_1 ∈ range (nP 2), ∑ x_2 ∈ range (nP 2), ∑ x_3 ∈ range (nP 2), (↑(dl σ σ) * ↑(dl τ τ) * ↑(UD σ.toNat x x_1) * ↑(UD τ.toNat x_2 x_3) - ↑(dl σ τ) * ↑(dl τ σ) * ↑(UD σ.toNat x x_3) * ↑(UD τ.toNat x_2 x_1)) * ↑(ERI x x_1 x_2 x_3)
      refine ((HI.sum _ fun a p => HI.sum _ fun b q => HI.sum _ fun c r => HI.sum _ fun e s =>
        (hERI H (mem_range.1 p) (mem_range.1 q) (mem_range.1 r) (mem_range.1 s)).mul _).to (fun p => ?_) rfl).2
      --> p : Space × Space
      --> ⊢ ∑ i ∈ range (nP 2), ∑ i_1 ∈ range (nP 2), ∑ i_2 ∈ range (nP 2), ∑ i_3 ∈ range (nP 2), (↑(dl σ σ) * ↑(dl τ τ) * ↑(UD σ.toNat i i_1) * ↑(UD τ.toNat i_2 i_3) - ↑(dl σ τ) * ↑(dl τ σ) * ↑(UD σ.toNat i i_3) * ↑(UD τ.toNat i_2 i_1)) * (↑(vU p) * ((starRingEnd ℂ) ((prim 2 i) p.1) * (prim 2 i_1) p.1 * ((starRingEnd ℂ) ((prim 2 i_2) p.2) * (prim 2 i_3) p.2))) = ↑(vU p) * ↑(‖S2 Ψ σ τ p‖ ^ 2)
      simp only [S2, T, G, sub_mul, mul_sub, sum_sub_distrib]; congr 1 <;> sring
    simp only [Two, J, rep_eq H]; congr 1; refine (sc4 fun _ _ => sc4 fun _ _ => rfl).trans ?_; sgo; simp [dlb, UC]; ring
  have E (z) (c : ℝ) : ∑ i ∈ range (gN z), ((1 + 92 * eeps) * wK one (ob z i) + NN UU (ob z i) + c * NN one (ob z i)) = ∑ a ∈ range (nP 2), ∑ b ∈ range (nP 2), UD z a b *
      ((1 + 92 * eeps) * PG 0 i1 0 1 2 a b + ∑ i ∈ range nAll, (if ug i < 3 then -(nucZ (ug i) * ucf i) else 0) * PG 0 i 0 0 2 a b + c * US a b) := by
    have k {w} (t : TG w) (P) {m : ℕ → ℕ → ℝ} (h : ∀ a < nP 2, ∀ b < nP 2, wip w (prim 2 a) (Op P (prim 2 b)) = m a b) (i) :
        (wip w (ob z i) (Op P (ob z i))).re = ∑ a ∈ range (nP 2), ∑ b ∈ range (nP 2), GC z i a * (GC z i b * m a b) := by
      rw [Op_lc, lc_l t fun a p => lc_r t (h a p), Complex.ofReal_re]; /-> ⊢ ∑ i_1 ∈ range (nP 2), GC z i i_1 * ∑ i_2 ∈ range (nP 2), GC z i i_2 * m i_1 i_2 = … -/ simp only [mul_sum]
    obtain ⟨V, v⟩ : ∃ V : ℕ → ℕ → ℝ, ∀ a b, ∑ i ∈ range nAll, (if ug i < 3 then -(nucZ (ug i) * ucf i) else 0) * PG 0 i 0 0 2 a b = V a b := ⟨_, fun _ _ => rfl⟩
    have a := k tg1 0 (m := US) (by simpa only [Op0] using w0)
    --> a : ∀ (i : ℕ), (wip one (ob z i) (Op 0 (ob z i))).re = ∑ a ∈ range (nP 2), ∑ b ∈ range (nP 2), GC z i a * (GC z i b * US a b)
    have b := k tg1 1 (m := PG 0 i1 0 1 2) fun a p b q => by simpa only [Wf0 H, Op0] using hPW H three_pos two_pos one_lt_two (by simp) p q
    --> b : ∀ (i : ℕ), (wip one (ob z i) (Op 1 (ob z i))).re = ∑ a ∈ range (nP 2), ∑ b ∈ range (nP 2), GC z i a * (GC z i b * PG 0 i1 0 1 2 a b)
    have d := k tU 0 (m := V) fun a p b q => by rw [← v, ← hUs H le_rfl _ three_pos two_pos (by simp) p q]; /-> a : ℕ;  p : a < nP 2;  b : ℕ;  q : b < nP 2  ⊢ wip UU (prim 2 a) (Op 0 (prim 2 b)) = wip (fun x => Us nAll (fun i => if ug i < 3 then -(nucZ (ug i) * ucf i) else 0) x * Wf 0 x) (prim 2 a) (Op 0 (prim 2 b)) -/ simp only [Wf0 H, one, mul_one, UU]
    --> d : ∀ (i : ℕ), (wip UU (ob z i) (Op 0 (ob z i))).re = ∑ a ∈ range (nP 2), ∑ b ∈ range (nP 2), GC z i a * (GC z i b * V a b)
    simp only [Op0, Op1] at a b d; simp only [wK_TT, NN, a, b, d, v]; simp only [mul_sum, ← sum_add_distrib, UD]; sring
  rw [O, t, sm fun f s => (1 + 92 * eeps) * wK one f + NN UU f + zee s * NN one f, E, E, upper, add_comm _ (∑ a ∈ _, ∑ b ∈ _, (_ + _))]
  simp only [skip0, ← sum_add_distrib]; rw [add_assoc, add_assoc]; refine congrArg₂ _ ?_ (by ring); sgo; simp only [zee, if_true, Bool.false_eq_true, if_false]; /-> x✝³ : ℕ;  x✝² : x✝³ ∈ range (nP 2);  x✝¹ : ℕ;  x✝ : x✝¹ ∈ range (nP 2)  ⊢ (long) -/ ring
end

end PartUp

section PartMain
open MeasureTheory Finset Numerics Fk
open scoped ComplexConjugate InnerProductSpace SchwartzMap ContDiff
noncomputable section
def Pau (u : ℕ) (ψ : Cf 24 → ℂ) := ∀ i j : Fin 24, i ≠ j → (i.1 < u ↔ j.1 < u) → ∀ x, ψ (x ∘ Equiv.swap i j) = -ψ x
lemma zee_sum {n u} (h : u ≤ n) {s : Fin n → Bool} {π : Equiv.Perm (Fin n)} (e : s ∘ π = s0 n u) : ∑ i, zee (s i) = 1.3 * ((u : ℝ) - n / 2) := by
  rw [← Equiv.sum_comp π]; simp only [show ∀ i, s (π i) = decide (i.1 < u) from congrFun e]
  --> ⊢ ∑ x, zee (decide (↑x < u)) = 1.3 * (↑u - ↑n / 2)
  obtain ⟨k, rfl⟩ := Nat.exists_eq_add_of_le h
  --> k : ℕ;  h : u ≤ u + k;  s : Fin (u + k) → Bool;  π : Equiv.Perm (Fin (u + k))
  --> e : s ∘ ⇑π = s0 (u + k) u  ⊢ ∑ x, zee (decide (↑x < u)) = 1.3 * (↑u - ↑(u + k) / 2)
  rw [← sum_range fun i => zee (decide (i < u)), sum_range_add]; simp [sum_range, zee]; /-> ⊢ ↑u * 0.65 + -(↑k * 0.65) = 1.3 * (↑u - (↑u + ↑k) / 2) -/ ring
lemma bd_Us (H : Facts) {n} (h : n ≤ nAll) (c) : Bd (Us n c) := by
  simp only [Bd, Us]; push_cast; refine Dom.sum _ fun i a => Dom.cmul ?_ _
  --> i : ℕ;  a : i ∈ range n  ⊢ Dom (fun x => 1) fun x => ↑(Gu i x)
  have l := (mem_range.1 a).trans_le h; have := (H.wi i l 0 H.sz.1 0 three_pos).1
  --> l : i < nAll;  this : 0 ≤ ua i
  exact bd_of (tg_Gu H l).1.continuous.measurable 1 fun x => ⟨(GA_pos ..).le, by rw [Gu_r]; simp; /-> x : Space  ⊢ 0 ≤ ua i * ‖x - !₂[cx (ug i), 0, 0]‖ ^ 2 -/ positivity⟩
lemma Us_nuc (n) (c : ℕ → ℝ) (x) : Us n (fun i => if ug i < 3 then nucZ (ug i) * c i else 0) x =
    ∑ A ∈ range 3, nZ A * ∑ i ∈ range n, (if ug i = A then c i else 0) * Real.exp (-(ua i * ‖x - ax (nX A)‖ ^ 2)) := by
  simp only [mul_sum]; rw [sum_comm]; refine rcongr fun i _ => ?_
  --> i : ℕ;  x✝ : i < n
  --> ⊢ … i * Gu i x = ∑ x_1 ∈ range 3, nZ x_1 * ((if ug i = x_1 then c i else 0) * Real.exp (-(ua i * ‖x - ax (nX x_1)‖ ^ 2)))
  have z (A) : nucZ A = nZ A := by simp [nucZ, nZ]
  have y (A) : nucX A = nX A := by simp [nucX, nX]
  by_cases h : ug i < 3 <;> simp [h, Gu_r, cx, z, y, ax, mul_assoc]
theorem lower_le (H : Facts) {u ψ} (hu : u ≤ 24) (t : Test ψ) (nm : Nm ψ = 1) (P : Pau u ψ) : lower ≤ Eng ψ + 1.3 * ((u : ℝ) - (24 : ℕ) / 2) := by
  obtain ⟨Ψ, L, N, C⟩ := embed t nm P
  --> Ψ : FS;  L : Level 24 Ψ;  N : ‖Ψ‖ = 1
  --> C : ∀ (s : Fin 24 → Bool), ∃ c π, (comp 24 Ψ s = fun x => c * ψ (x ∘ ⇑π)) ∧ (c = 0 ∨ s ∘ ⇑π = s0 24 u)
  have sz := H.sz
  --> sz : 0 < nR 2 ∧ nR 1 ≤ nR 2 ∧ nS ≤ nU ∧ nU ≤ nV ∧ nV ≤ nAll ∧ i1 < nAll ∧ ua i1 = 0 ∧ nRs ≤ nU
  let U x := Us nU uc x + 0.65
  let v p := ∑ A ∈ range 3, 1 / mA A p
  have bU : Bd U := by simp only [Bd, U, Complex.ofReal_add]; /-> ⊢ Dom (fun x => 1) fun x => ↑(Us nU uc x) + ↑0.65 -/ exact Dom.add (bd_Us H (by omega) _) (.const _)
  have bv : Bd v := by simp only [Bd, v, Complex.ofReal_sum]; /-> ⊢ Dom (fun x => 1) fun x => ∑ i ∈ range 3, ↑(1 / mA i x) -/ exact Dom.sum _ fun A h => kA_bd H (mem_range.1 h)
  have T (s) : Test (comp 24 Ψ s) := by obtain ⟨c, π, e, -⟩ := C s; /-> c : ℂ;  π : Equiv.Perm (Fin 24);  e : comp 24 Ψ s = fun x => c * ψ (x ∘ ⇑π) -/ exact e ▸ t.cov c π
  have E := (energy_id (n := 22) L (KK_int T 0) bU bv kap).2
  --> E : ∑ s, (En kap U v (comp (22 + 2) Ψ s) + (∑ i, zee (s i)) * Nm (comp (22 + 2) Ψ s)) = ↑(22 + 2).factorial * (OneE (22 + 1) kap U Ψ + Two v Ψ)
  rw [sum_congr rfl (g := fun s => Nm (comp 24 Ψ s) * (En kap U v ψ + 1.3 * ((u : ℝ) - (24 : ℕ) / 2))) fun s _ => by
    --> s : Fin 24 → Bool;  x✝ : s ∈ univ
    --> ⊢ En kap U v (comp (22 + 2) Ψ s) + (∑ i, zee (s i)) * Nm (comp (22 + 2) Ψ s) = Nm (comp 24 Ψ s) * (En kap U v ψ + 1.3 * (↑u - ↑24 / 2))
    obtain ⟨c, π, e, h⟩ := C s; rw [e, (En_cov c π ψ kap U v).1, (En_cov c π ψ kap U v).2]
    --> c : ℂ;  π : Equiv.Perm (Fin 24);  e : comp 24 Ψ s = fun x => c * ψ (x ∘ ⇑π)
    --> h : c = 0 ∨ s ∘ ⇑π = s0 24 u
    --> ⊢ ‖c‖ ^ 2 * En kap U v ψ + (∑ i, zee (s i)) * (‖c‖ ^ 2 * Nm ψ) = ‖c‖ ^ 2 * Nm ψ * …
    rcases h with h | h; simp [h]; rw [zee_sum hu h, nm]; ring, ← sum_mul, Nm_comp L, N, one_pow, mul_one] at E
  --> E : ↑(Nat.factorial 24) * (En kap U v ψ + 1.3 * (↑u - ↑24 / 2)) = …
  have E : En kap U v ψ + 1.3 * ((u : ℝ) - (24 : ℕ) / 2) = OneE 23 kap U Ψ + Two v Ψ := mul_left_cancel₀ (by positivity) E
  have e0 : 0 < eps := (H.maj 0 four_pos 0 (by simp)).1
  have A := _root_.compare t bU bv 1 (24 * fermi - 276 * dlt - cW) e0.le le_rfl fun x p q => by
    --> x : Cf 24;  p : ∀ (i : Fin 24) (A : ℕ), x i ≠ ax (nX A);  q : ∀ (i j : Fin 24), j ≠ i → x i ≠ x j
    --> ⊢ 1 * (pot U v x + (24 * fermi - 276 * dlt - cW) - Vc x) ≤ ∑ i, (∑ A ∈ range 3, nZ A * eps * (‖x i - ax (nX A)‖ ^ 2)⁻¹ + ∑ j ∈ univ.erase i, 0 * (‖x i - x j‖ ^ 2)⁻¹)
    have a (i) := rle (n := 3) fun A h => mul_le_mul_of_nonneg_left (rmaj H (z := A) (by omega) (norm_sub_pos_iff.2 (p i A))) (show 0 ≤ nZ A by unfold nZ; /-> ⊢ 0 ≤ if A = 0 then 16 else if A = 1 then 5 else 4 -/ positivity)
    --> a : ∀ (i : Fin 24), ∑ i_1 ∈ range 3, nZ i_1 * (1 / ‖x i - ax (nX i_1)‖) ≤ ∑ i_1 ∈ range 3, nZ i_1 * (RF i_1 0 (‖x i - ax (nX i_1)‖ ^ 2) + rep i_1 * (‖x i - ax (nX i_1)‖ ^ 2)⁻¹)
    have b (i) : ∑ j ∈ univ.erase i, (v (x i, x j) / 2 + RF 4 0 (‖x i - x j‖ ^ 2) / 2) ≤ ∑ j ∈ univ.erase i, (dlt / 2 + 1 / ‖x i - x j‖ / 2) := sum_le_sum fun j h => by
      --> i j : Fin 24;  h : j ∈ univ.erase i
      --> ⊢ v (x i, x j) / 2 + RF 4 0 (‖x i - x j‖ ^ 2) / 2 ≤ dlt / 2 + 1 / ‖x i - x j‖ / 2
      have : RF 4 0 _ + 1 / RF 4 1 _ ≤ dlt + _ := rmin H four_pos (norm_sub_pos_iff.2 (q i j (ne_of_mem_erase h)))
      --> this : RF 4 0 (‖x i - x j‖ ^ 2) + 1 / RF 4 1 (‖x i - x j‖ ^ 2) ≤ dlt + 1 / ‖x i - x j‖
      linarith only [this, show v (x i, x j) ≤ 1 / RF 4 1 (‖x i - x j‖ ^ 2) from kA_sum H _]
    have c (y) : Us nU uc y = Us nU hcf y - ∑ A ∈ range 3, nZ A * RF A 0 (‖y - ax (nX A)‖ ^ 2) := by
      rw [← (Us_nuc nU ncf y).trans (rcongr (g := fun A => nZ A * RF A 0 (‖y - ax (nX A)‖ ^ 2)) fun A h => by simp only [RF, zn, zc, za, if_pos h])]; /-> ⊢ Us nU uc y = Us nU hcf y - Us nU (fun i => if ug i < 3 then nucZ (ug i) * ncf i else 0) y -/ simp only [Us, uc, sub_mul, sum_sub_distrib]
    have := sum_le_sum (s := univ) fun i _ => show U (x i) + ∑ j ∈ univ.erase i, v (x i, x j) / 2 + ∑ j ∈ univ.erase i, RF 4 0 (‖x i - x j‖ ^ 2) / 2 + (fermi - 23 / 2 * dlt) ≤
        Us nU hcf (x i) + 0.65 + fermi + (-∑ A ∈ range 3, nZ A * (1 / ‖x i - ax (nX A)‖) + ∑ j ∈ univ.erase i, 1 / ‖x i - x j‖ / 2) + ∑ A ∈ range 3, nZ A * eps * (‖x i - ax (nX A)‖ ^ 2)⁻¹ by
      have a := a i; have b := b i
      --> a : ∑ i_1 ∈ range 3, nZ i_1 * (1 / ‖x i - ax (nX i_1)‖) ≤ ∑ i_1 ∈ range 3, nZ i_1 * (RF i_1 0 (‖x i - ax (nX i_1)‖ ^ 2) + rep i_1 * (‖x i - ax (nX i_1)‖ ^ 2)⁻¹)
      --> b : ∑ j ∈ univ.erase i, (v (x i, x j) / 2 + RF 4 0 (‖x i - x j‖ ^ 2) / 2) ≤ ∑ j ∈ univ.erase i, (dlt / 2 + 1 / ‖x i - x j‖ / 2)
      rw [sum_add_distrib, sum_add_distrib, sum_const, card_erase_of_mem (mem_univ _), card_fin, nsmul_eq_mul] at b
      --> b : ∑ x_1 ∈ univ.erase i, v (x i, x x_1) / 2 + ∑ x_1 ∈ univ.erase i, RF 4 0 (‖x i - x x_1‖ ^ 2) / 2 ≤ ↑(24 - 1) * (dlt / 2) + ∑ x_1 ∈ univ.erase i, 1 / ‖x i - x x_1‖ / 2
      simp only [U, c, sum_range_succ, sum_range_zero, rep, Nat.reduceLT, if_true] at a ⊢; push_cast at b; /-> b : … ≤ 23 * (dlt / 2) + …;  a : 0 + nZ 0 * (1 / ‖x i - ax (nX 0)‖) + nZ 1 * (1 / ‖x i - ax (nX 1)‖) + nZ 2 * (1 / ‖x i - ax (nX 2)‖) ≤ 0 + nZ 0 * (RF 0 0 (‖x i - ax (nX 0)‖ ^ 2) + eps * (‖x i - ax (nX 0)‖ ^ 2)⁻¹) + nZ 1 * (RF 1 0 (‖x i - ax (nX 1)‖ ^ 2) + eps * (‖x i - ax (nX 1)‖ ^ 2)⁻¹) + nZ 2 * (RF 2 0 (‖x i - ax (nX 2)‖ ^ 2) + eps * (‖x i - ax (nX 2)‖ ^ 2)⁻¹)  ⊢ (long) -/ linarith only [a, b]
    --> this : ∑ i, (U (x i) + ∑ j ∈ univ.erase i, v (x i, x j) / 2 + ∑ j ∈ univ.erase i, RF 4 0 (‖x i - x j‖ ^ 2) / 2 + (fermi - 23 / 2 * dlt)) ≤ ∑ i, (Us nU hcf (x i) + 0.65 + fermi + (-∑ A ∈ range 3, nZ A * (1 / ‖x i - ax (nX A)‖) + ∑ j ∈ univ.erase i, 1 / ‖x i - x j‖ / 2) + ∑ A ∈ range 3, nZ A * eps * (‖x i - ax (nX A)‖ ^ 2)⁻¹)
    have o := onsager H x
    --> o : ∑ i, (Us nU hcf (x i) + 0.65 + fermi) - cW ≤ ∑ i, ∑ j ∈ univ.erase i, RF 4 0 (‖x i - x j‖ ^ 2) / 2
    simp only [Vc, pot, zero_mul, sum_const_zero, sum_add_distrib, sum_const, card_fin, nsmul_eq_mul] at this o ⊢; push_cast at this o; linarith only [this, o]
  --> A : 1 * (En 1 U v ψ + (24 * fermi - 276 * dlt - cW + ENN) * Nm ψ - Eng ψ) ≤ (200 * eps + 184 * 0) * ∑ i, ∫ (x : Cf 24), ki ψ i x
  have W : Two v Ψ = ∑ A ∈ range 3, Two (fun p => 1 / mA A p) Ψ := by
    simp only [Two, v, sum_mul, fun σ τ => integral_finset_sum (range 3) fun A h => (two_eq L (kA_bd H (mem_range.1 h))).1 σ τ]; /-> ⊢ (∑ x, ∑ x_1, ∑ i ∈ range 3, ∫ (a : Space × Space), 1 / mA i a * ‖S2 Ψ x x_1 a‖ ^ 2 ∂volume) / 2 = ∑ A ∈ range 3, (∑ x, ∑ x_1, ∫ (p : Space × Space), 1 / mA A p * ‖S2 Ψ x x_1 p‖ ^ 2) / 2 -/ sring
  have ky (k) : fmu (KM + k) = yv k := by unfold fmu; /-> ⊢ (if KM + k < m0N then m0mu (KM + k) else if KM + k < m0N + m1N then m1mu (KM + k - m0N) else if KM + k < KM then m2mu (KM + k - (m0N + m1N)) else yv (KM + k - KM)) = yv k -/ rw [if_neg, if_neg, if_neg, Nat.add_sub_cancel_left] <;> unfold KM <;> omega
  have sp (σ : Bool) (F : ℕ → ℝ) : ∑ k ∈ range nFun, (fmu k - if k < KM then 0 else min (fmu k) (0.65 + zee σ)) * F k =
      ∑ k ∈ range nFun, fmu k * F k - ∑ k ∈ range nY, min (yv k) (0.65 + zee σ) * F (KM + k) := by
    simp only [sub_mul, sum_sub_distrib]; congr 1; rw [nFun, sum_range_add]; /-> ⊢ ∑ x ∈ range KM, (if x < KM then 0 else min (fmu x) (0.65 + zee σ)) * F x + ∑ x ∈ range nY, (if KM + x < KM then 0 else min (fmu (KM + x)) (0.65 + zee σ)) * F (KM + x) = … -/ simp [sum_range, ky]
  have O := lift (n := 23) L T bU kap nFun ffun (fun σ k => fmu k - if k < KM then 0 else min (fmu k) (0.65 + zee σ)) fun σ f => by
    --> σ : Bool;  f : Sw
    --> ⊢ 0 ≤ h1 kap U σ ⇑f + ∑ k ∈ range nFun, (fmu k - if k < KM then 0 else min (fmu k) (0.65 + zee σ)) * ‖wip one (ffun k) f‖ ^ 2
    have : h1 kap U σ f = kap * wK one f + NN (Us nU uc) f + (0.65 + zee σ) * NN one f :=
      (((((hK tg1 f).mul _).add (hNN (tg_Us H (by omega) _) f)).add ((hNN tg1 f).mul _)).to (fun x => by simp only [U, one]; ring) rfl).2
    have b := rle (n := nY) fun k _ => mul_le_mul_of_nonneg_right (min_le_right (yv k) (0.65 + zee σ)) (sq_nonneg ‖wip one (ffun (KM + k)) f‖)
    --> b : ∑ i ∈ range nY, min (yv i) (0.65 + zee σ) * ‖wip one (ffun (KM + i)) f‖ ^ 2 ≤ ∑ i ∈ range nY, (0.65 + zee σ) * ‖wip one (ffun (KM + i)) f‖ ^ 2
    rw [← mul_sum] at b; rw [sp]
    --> b : … ≤ (0.65 + zee σ) * ∑ i ∈ range nY, ‖wip one (ffun (KM + i)) f‖ ^ 2
    --> ⊢ 0 ≤ h1 kap U σ ⇑f + (∑ k ∈ range nFun, fmu k * ‖wip one (ffun k) f‖ ^ 2 - ∑ k ∈ range nY, min (yv k) (0.65 + zee σ) * ‖wip one (ffun (KM + k)) f‖ ^ 2)
    linarith only [this, b, (one_tot H f).1, mul_le_mul_of_nonneg_left (one_tot H f).2 (show 0 ≤ 0.65 + zee σ by cases σ <;> norm_num [zee])]
  --> O : 0 ≤ OneE 23 kap U Ψ + ∑ σ, ∑ k ∈ range nFun, (fmu k - if k < KM then 0 else min (fmu k) (0.65 + zee σ)) * ‖(An (ffun k) σ) Ψ‖ ^ 2
  have M : ∑ σ, ∑ k ∈ range nFun, fmu k * ‖An (ffun k) σ Ψ‖ ^ 2 ≤ Two v Ψ + m0const + m1const + m2const + ∑ k ∈ range nY, yv k * ∑ σ, ‖An (ffun (KM + k)) σ Ψ‖ ^ 2 := by
    rw [sum_comm, nFun, sum_range_add]; simp only [← mul_sum, ky, add_le_add_iff_right]; rw [KM, sum_range_add, sum_range_add, W]
    --> ⊢ ∑ x ∈ range m0N, fmu x * ∑ i, ‖(An (ffun x) i) Ψ‖ ^ 2 + ∑ x ∈ range m1N, fmu (m0N + x) * ∑ i, ‖(An (ffun (m0N + x)) i) Ψ‖ ^ 2 + ∑ x ∈ range m2N, fmu (m0N + m1N + x) * ∑ i, ‖(An (ffun (m0N + m1N + x)) i) Ψ‖ ^ 2 ≤ ∑ A ∈ range 3, Two (fun p => 1 / mA A p) Ψ + m0const + m1const + m2const
    have f {k} {c : ℕ → ℕ → ℝ} (h : ∀ q n, FC q k n = c q n) : ffun k = ∑ q ∈ range 2, lc (nB q) (c q) (chi q) := by rw [← funext₂ h, sum2]; /-> ⊢ ffun k = lc (nB 0) ((fun a => FC a k) 0) (chi 0) + lc (nB 1) ((fun a => FC a k) 1) (chi 1) -/ rfl
    have a := module0_le H L N; have b := module1_le H L N; have c := module2_le H L N
    --> a : ∑ k ∈ range m0N, m0mu k * ∑ σ, ‖(An (∑ q ∈ range 2, lc (nB q) (m0FC q k) (chi q)) σ) Ψ‖ ^ 2 - m0const ≤ Two (fun p => 1 / mA 0 p) Ψ
    --> b : ∑ k ∈ range m1N, m1mu k * ∑ σ, ‖(An (∑ q ∈ range 2, lc (nB q) (m1FC q k) (chi q)) σ) Ψ‖ ^ 2 - m1const ≤ Two (fun p => 1 / mA 1 p) Ψ
    --> c : ∑ k ∈ range m2N, m2mu k * ∑ σ, ‖(An (∑ q ∈ range 2, lc (nB q) (m2FC q k) (chi q)) σ) Ψ‖ ^ 2 - m2const ≤ Two (fun p => 1 / mA 2 p) Ψ
    rw [rcongr (g := fun k => fmu k * ∑ σ, ‖An (ffun k) σ Ψ‖ ^ 2) fun k h => by rw [fmu, if_pos h, f fun q n => if_pos h]] at a
    --> a : ∑ i ∈ range m0N, fmu i * ∑ σ, ‖(An (ffun i) σ) Ψ‖ ^ 2 - m0const ≤ Two (fun p => 1 / mA 0 p) Ψ
    rw [rcongr (g := fun k => fmu (m0N + k) * ∑ σ, ‖An (ffun (m0N + k)) σ Ψ‖ ^ 2) fun k h => by rw [f (c := (m1FC · k)) (by simp [FC, h])]; congr 1; simp [fmu, h]] at b
    --> b : ∑ i ∈ range m1N, fmu (m0N + i) * ∑ σ, ‖(An (ffun (m0N + i)) σ) Ψ‖ ^ 2 - m1const ≤ Two (fun p => 1 / mA 1 p) Ψ
    rw [rcongr (g := fun k => fmu (m0N + m1N + k) * ∑ σ, ‖An (ffun (m0N + m1N + k)) σ Ψ‖ ^ 2) fun k h => by
      --> k : ℕ;  h : k < m2N
      --> ⊢ m2mu k * ∑ σ, ‖(An (∑ q ∈ range 2, lc (nB q) (m2FC q k) (chi q)) σ) Ψ‖ ^ 2 = fmu (m0N + m1N + k) * ∑ σ, ‖(An (ffun (m0N + m1N + k)) σ) Ψ‖ ^ 2
      have n : ¬m0N + m1N + k < m0N := by omega
      rw [f (c := (m2FC · k)) (by simp [FC, KM, h, n])]; congr 1; simp [fmu, KM, h, n]] at c
    --> c : ∑ i ∈ range m2N, fmu (m0N + m1N + i) * ∑ σ, ‖(An (ffun (m0N + m1N + i)) σ) Ψ‖ ^ 2 - m2const ≤ Two (fun p => 1 / mA 2 p) Ψ
    rw [sum_range_succ, sum2]; /-> ⊢ … ≤ Two (fun p => 1 / mA 0 p) Ψ + Two (fun p => 1 / mA 1 p) Ψ + Two (fun p => 1 / mA 2 p) Ψ + m0const + m1const + m2const -/ linarith only [a, b, c]
  have Y : ∑ k ∈ range nY, yv k * ∑ σ, ‖An (ffun (KM + k)) σ Ψ‖ ^ 2 - ∑ σ, ∑ k ∈ range nY, min (yv k) (0.65 + zee σ) * ‖An (ffun (KM + k)) σ Ψ‖ ^ 2 ≤ ∑ k ∈ range nY, (yv k + max (yv k - 1.3) 0) := by
    rw [sum_comm, ← sum_sub_distrib]; refine rle fun k h => ?_
    --> k : ℕ;  h : k < nY
    --> ⊢ … - ∑ x, min (yv k) (0.65 + zee x) * ‖(An (ffun (KM + k)) x) Ψ‖ ^ 2 ≤ yv k + max (yv k - 1.3) 0
    rw [mul_sum, ← sum_sub_distrib]; simp only [← sub_mul]
    --> ⊢ ∑ x, (yv k - min (yv k) (0.65 + zee x)) * ‖(An (ffun (KM + k)) x) Ψ‖ ^ 2 ≤ yv k + max (yv k - 1.3) 0
    refine (sum_le_sum fun σ _ => mul_le_of_le_one_right (sub_nonneg.2 (min_le_left ..)) ((An_le _ σ N).trans (y_nrm H h))).trans ?_
    --> ⊢ ∑ i, (yv k - min (yv k) (0.65 + zee i)) ≤ yv k + max (yv k - 1.3) 0
    have := (H.yg.2 k h).1; clear * - this
    --> this : 0 ≤ yv k
    simp only [Fintype.sum_bool, zee, if_true, Bool.false_eq_true, if_false, min_def, max_def]; /-> ⊢ (yv k - if yv k ≤ 0.65 + 0.65 then yv k else 0.65 + 0.65) + (yv k - if yv k ≤ 0.65 + -0.65 then yv k else 0.65 + -0.65) ≤ yv k + if yv k - 1.3 ≤ 0 then 0 else yv k - 1.3 -/ split_ifs <;> linarith
  simp only [sp, sum_sub_distrib] at O
  --> O : 0 ≤ OneE 23 kap U Ψ + (∑ x, ∑ k ∈ range nFun, fmu k * ‖(An (ffun k) x) Ψ‖ ^ 2 - ∑ x, ∑ k ∈ range nY, min (yv k) (0.65 + zee x) * ‖(An (ffun (KM + k)) x) Ψ‖ ^ 2)
  have k : En kap U v ψ = En 1 U v ψ - 200 * eps * ∑ i, ∫ x, ki ψ i x := by simp only [En, kap]; /-> ⊢ ((1 - 200 * eps) * ∑ i, ∫ (x : Cf 24), ki ψ i x) + ∫ (x : Cf 24), pot U v x * ‖ψ x‖ ^ 2 = ((1 * ∑ i, ∫ (x : Cf 24), ki ψ i x) + ∫ (x : Cf 24), pot U v x * ‖ψ x‖ ^ 2) - … -/ ring
  rw [nm, show ENN = enn from rfl] at A; rw [lower]; /-> A : 1 * (En 1 U v ψ + (24 * fermi - 276 * dlt - cW + enn) * 1 - Eng ψ) ≤ …  ⊢ enn + 24 * fermi - 276 * dlt - cW - m0const - m1const - m2const - ∑ k ∈ range nY, (yv k + max (yv k - 1.3) 0) ≤ Eng ψ + 1.3 * (↑u - ↑24 / 2) -/ linarith only [A, E, O, M, Y, k]
lemma sort_ex {n} (s : Fin n → Bool) : ∃ u ≤ n, ∃ π : Equiv.Perm (Fin n), s ∘ π = s0 n u := by
  have m := Tuple.monotone_sort fun i => !s i; generalize Tuple.sort (fun i => !s i) = π at m
  --> π : Equiv.Perm (Fin n);  m : Monotone ((fun i => !s i) ∘ ⇑π)
  have p : ∀ i : Fin n, s (π i) → i.1 < n := fun i _ => i.2
  have e : ∃ k, ∀ i : Fin n, s (π i) → i.1 < k := ⟨n, p⟩
  refine ⟨Nat.find e, Nat.find_le p, π, funext fun i => Bool.eq_iff_iff.2 ?_⟩
  --> i : Fin n  ⊢ (s ∘ ⇑π) i = true ↔ s0 n (Nat.find e) i = true
  rw [s0, decide_eq_true_iff]; refine ⟨Nat.find_spec e i, fun h => ?_⟩
  --> h : ↑i < Nat.find e  ⊢ (s ∘ ⇑π) i = true
  have := Nat.find_min e h; push Not at this; obtain ⟨j, a, b⟩ := this
  --> j : Fin n;  a : s (π j) = true;  b : ↑i ≤ ↑j
  simpa [a, Bool.le_iff_imp] using m b
theorem le_upper (H : Facts) {Q : ℝ} (h : ∀ u ≤ 24, ∀ ψ, Test ψ → Nm ψ = 1 → Pau u ψ → Q ≤ Eng ψ + 1.3 * ((u : ℝ) - (24 : ℕ) / 2)) : Q ≤ upper := by
  obtain ⟨Ψ, L, S, N, K, V⟩ := trial H
  --> Ψ : FS;  L : Level 24 Ψ;  S : ∀ (t : Fin 24 → Bool), ContDiff ℝ ∞ (comp 24 Ψ t);  N : ‖Ψ‖ ^ 2 = 1
  --> K : Integrable (KK Ψ 0) volume;  V : OneE 23 (1 + 92 * eeps) UU Ψ + Two vU Ψ + enn + 600 * udl = upper
  have bU : Bd UU := bd_Us H le_rfl _
  have bv : Bd vU := by
    simp only [Bd, vU, RF, Complex.ofReal_sum, Complex.ofReal_mul]; refine Dom.sum _ fun i a => Dom.cmul ?_ _
    --> i : ℕ;  a : i ∈ range (zn 3 0)
    --> ⊢ Dom (fun x => 1) fun x => ↑(Real.exp (-(za 3 0 i * ‖x.1 - x.2‖ ^ 2)))
    have := H.za 3 (by omega) 0 two_pos i (mem_range.1 a)
    --> this : 0 ≤ za 3 0 i
    exact bd_of (by fun_prop) 1 fun x => ⟨(Real.exp_pos _).le, by simp; /-> x : Space × Space  ⊢ 0 ≤ za 3 0 i * ‖x.1 - x.2‖ ^ 2 -/ positivity⟩
  have e0 : 0 < eeps := (H.maj 3 (by simp) 0 (by simp)).1
  have A {ψ : Cf 24 → ℂ} (t : Test ψ) := _root_.compare t bU bv (-1) (600 * udl) le_rfl (half_pos e0).le fun x p q => by
    --> ψ : Cf 24 → ℂ;  t : Test ψ;  x : Cf 24;  p : ∀ (i : Fin 24) (A : ℕ), x i ≠ ax (nX A)
    --> q : ∀ (i j : Fin 24), j ≠ i → x i ≠ x j
    --> ⊢ -1 * (pot UU vU x + 600 * udl - Vc x) ≤ ∑ i, (∑ A ∈ range 3, nZ A * 0 * (‖x i - ax (nX A)‖ ^ 2)⁻¹ + ∑ j ∈ univ.erase i, eeps / 2 * (‖x i - x j‖ ^ 2)⁻¹)
    have := sum_le_sum (s := univ) fun i _ => show -∑ A ∈ range 3, nZ A * (1 / ‖x i - ax (nX A)‖) + ∑ j ∈ univ.erase i, 1 / ‖x i - x j‖ / 2 ≤
        UU (x i) + 25 * udl + ∑ j ∈ univ.erase i, (vU (x i, x j) / 2 + eeps / 2 * (‖x i - x j‖ ^ 2)⁻¹) by
      refine add_le_add ?_ (sum_le_sum fun j h => ?_)
      --> ⊢ -∑ A ∈ range 3, nZ A * (1 / ‖x i - ax (nX A)‖) ≤ UU (x i) + 25 * udl
      · have a (A) (h : A < 3) : ∑ k ∈ range nAll, (if ug k = A then ucf k else 0) * Real.exp (-(ua k * ‖x i - ax (nX A)‖ ^ 2)) ≤ udl + 1 / ‖x i - ax (nX A)‖ := by
          refine le_trans (le_add_of_le_of_nonneg ?_ (one_div_pos.2 ((rmin0 H (by omega)).choose_spec _ (sq_nonneg _)).1).le) (rmin H (z := A + 1) (by omega) (norm_sub_pos_iff.2 (p i A)))
          --> ⊢ … ≤ RF (4 + (A + 1)) 0 (‖x i - ax (nX A)‖ ^ 2)
          interval_cases A <;> exact le_rfl
        have c : UU (x i) = -Us nAll (fun i => if ug i < 3 then nucZ (ug i) * ucf i else 0) (x i) := by simp [UU, Us, ← sum_neg_distrib, neg_ite]
        simp only [c, Us_nuc, sum_range_succ, sum_range_zero, show nZ 0 = 16 from rfl, show nZ 1 = 5 from rfl, show nZ 2 = 4 from rfl]; linarith only [a 0 (by simp), a 1 (by simp), a 2 (by simp)]
      --> j : Fin 24;  h : j ∈ univ.erase i
      --> ⊢ 1 / ‖x i - x j‖ / 2 ≤ vU (x i, x j) / 2 + eeps / 2 * (‖x i - x j‖ ^ 2)⁻¹
      · have : _ ≤ vU (x i, x j) + eeps * _ := rmaj H (z := 3) (by simp) (norm_sub_pos_iff.2 (q i j (ne_of_mem_erase h))); /-> this : 1 / ‖(x i, x j).1 - (x i, x j).2‖ ≤ vU (x i, x j) + eeps * (‖(x i, x j).1 - (x i, x j).2‖ ^ 2)⁻¹ -/ linarith only [this]
    --> this : ∑ i, (-∑ A ∈ range 3, nZ A * (1 / ‖x i - ax (nX A)‖) + ∑ j ∈ univ.erase i, 1 / ‖x i - x j‖ / 2) ≤ ∑ i, (UU (x i) + 25 * udl + ∑ j ∈ univ.erase i, (vU (x i, x j) / 2 + eeps / 2 * (‖x i - x j‖ ^ 2)⁻¹))
    simp only [Vc, pot, mul_zero, zero_mul, sum_const_zero, sum_add_distrib, sum_const, card_fin, nsmul_eq_mul] at this ⊢; push_cast at this; linarith only [this]
  --> A : ∀ {ψ : Cf 24 → ℂ}, Test ψ → -1 * (En 1 UU vU ψ + (600 * udl + ENN) * Nm ψ - Eng ψ) ≤ (200 * 0 + 184 * (eeps / 2)) * ∑ i, ∫ (x : Cf 24), ki ψ i x
  obtain ⟨I, E⟩ := energy_id (n := 22) L K bU bv (1 + 92 * eeps)
  --> I : ∀ (s : Fin (22 + 2) → Bool) (i : Fin (22 + 2)), Integrable (ki (comp (22 + 2) Ψ s) i) volume
  --> E : ∑ s, (En (1 + 92 * eeps) UU vU (comp (22 + 2) Ψ s) + (∑ i, zee (s i)) * Nm (comp (22 + 2) Ψ s)) = ↑(22 + 2).factorial * (OneE (22 + 1) (1 + 92 * eeps) UU Ψ + Two vU Ψ)
  have B (s : Fin 24 → Bool) : Nm (comp 24 Ψ s) * (Q - enn - 600 * udl) ≤ En (1 + 92 * eeps) UU vU (comp 24 Ψ s) + (∑ i, zee (s i)) * Nm (comp 24 Ψ s) := by
    obtain ⟨u, hu, π, e⟩ := sort_ex s
    --> u : ℕ;  hu : u ≤ 24;  π : Equiv.Perm (Fin 24);  e : s ∘ ⇑π = s0 24 u
    have pm (s) (π : Equiv.Perm (Fin 24)) (x) : comp 24 Ψ (s ∘ π) (x ∘ π) = (π.sign : ℤ) * comp 24 Ψ s x := ev_perm 24 Ψ (fun i => (x i, s i)) π
    have := cutoff (S (s0 24 u)) ((int_spin _).1.1 (sq_int _ Ψ) _) (I _) bU bv (1 + 92 * eeps) (Q - enn - 600 * udl - 1.3 * ((u : ℝ) - (24 : ℕ) / 2)) (up := u) (fun i j a b x => by
      --> i j : Fin 24;  a : i ≠ j;  b : ↑i < u ↔ ↑j < u;  x : Fin 24 → Space
      --> ⊢ comp 24 Ψ (s0 24 u) (x ∘ ⇑(Equiv.swap i j)) = -comp 24 Ψ (s0 24 u) x
      have := pm (s0 24 u) (.swap i j) x
      --> this : comp 24 Ψ (s0 24 u ∘ ⇑(Equiv.swap i j)) (x ∘ ⇑(Equiv.swap i j)) = ↑↑(Equiv.Perm.sign (Equiv.swap i j)) * comp 24 Ψ (s0 24 u) x
      rw [show s0 24 u ∘ Equiv.swap i j = s0 24 u from funext (Equiv.apply_swap_eq_self (by simp [s0, b])), Equiv.Perm.sign_swap a] at this; simpa using this) fun φ t P => by
      --> φ : Cf 24 → ℂ;  t : Test φ
      --> P : ∀ (i j : Fin 24), i ≠ j → (↑i < u ↔ ↑j < u) → ∀ (x : Fin 24 → Space), φ (x ∘ ⇑(Equiv.swap i j)) = -φ x
      --> ⊢ (Q - enn - 600 * udl - 1.3 * (↑u - ↑24 / 2)) * Nm φ ≤ En (1 + 92 * eeps) UU vU φ
      rcases (show 0 ≤ Nm φ by unfold Nm; positivity).eq_or_lt with z | p
      --> z : 0 = Nm φ
      · have := (Continuous.ae_eq_iff_eq volume (t.1.continuous.norm.fun_pow 2) continuous_zero).1 ((integral_eq_zero_iff_of_nonneg (fun x => by positivity) t.nm).1 z.symm)
        --> this : (fun i => ‖φ i‖ ^ 2) = 0
        have c := (En_cov 0 1 φ (1 + 92 * eeps) UU vU).1
        --> c : (En (1 + 92 * eeps) UU vU fun x => 0 * φ (x ∘ ⇑1)) = ‖0‖ ^ 2 * En (1 + 92 * eeps) UU vU φ
        obtain rfl : φ = fun _ => 0 := funext fun x => by simpa using congrFun this x
        --> t : Test fun x => 0
        --> P : ∀ (i j : Fin 24), i ≠ j → (↑i < u ↔ ↑j < u) → ∀ (x : Fin 24 → Space), (fun x => 0) (x ∘ ⇑(Equiv.swap i j)) = -(fun x => 0) x
        --> z : 0 = Nm fun x => 0;  this : (fun i => ‖(fun x => 0) i‖ ^ 2) = 0
        --> c : (En (1 + 92 * eeps) UU vU fun x => 0 * (fun x => 0) (x ∘ ⇑1)) = ‖0‖ ^ 2 * En (1 + 92 * eeps) UU vU fun x => 0
        --> ⊢ ((Q - enn - 600 * udl - 1.3 * (↑u - ↑24 / 2)) * Nm fun x => 0) ≤ En (1 + 92 * eeps) UU vU fun x => 0
        simp only [zero_mul] at c; rw [← z, c]; /-> c : (En (1 + 92 * eeps) UU vU fun x => 0) = ‖0‖ ^ 2 * En (1 + 92 * eeps) UU vU fun x => 0  ⊢ (Q - enn - 600 * udl - 1.3 * (↑u - ↑24 / 2)) * 0 ≤ ‖0‖ ^ 2 * En (1 + 92 * eeps) UU vU fun x => 0 -/ simp
      --> p : 0 < Nm φ
      obtain ⟨a, b⟩ := En_cov (√(Nm φ)⁻¹ : ℝ) 1 φ (1 + 92 * eeps) UU vU
      --> a : (En (1 + 92 * eeps) UU vU fun x => ↑√(Nm φ)⁻¹ * φ (x ∘ ⇑1)) = ‖↑√(Nm φ)⁻¹‖ ^ 2 * En (1 + 92 * eeps) UU vU φ
      --> b : (Nm fun x => ↑√(Nm φ)⁻¹ * φ (x ∘ ⇑1)) = ‖↑√(Nm φ)⁻¹‖ ^ 2 * Nm φ
      rw [Complex.norm_real, Real.norm_eq_abs, sq_abs, Real.sq_sqrt (inv_pos.2 p).le] at a b; rw [inv_mul_cancel₀ p.ne'] at b
      --> a : (En (1 + 92 * eeps) UU vU fun x => ↑√(Nm φ)⁻¹ * φ (x ∘ ⇑1)) = (Nm φ)⁻¹ * En (1 + 92 * eeps) UU vU φ
      --> b : (Nm fun x => ↑√(Nm φ)⁻¹ * φ (x ∘ ⇑1)) = 1
      have c := h u hu _ (t.cov _ 1) b fun i j a b x => (congrArg _ (P i j a b x)).trans (mul_neg ..)
      --> c : Q ≤ (Eng fun x => ↑√(Nm φ)⁻¹ * φ (x ∘ ⇑1)) + 1.3 * (↑u - ↑24 / 2)
      have d := A (t.cov (√(Nm φ)⁻¹ : ℝ) 1); rw [b, show ENN = enn from rfl] at d
      --> d : -1 * ((En 1 UU vU fun x => ↑√(Nm φ)⁻¹ * φ (x ∘ ⇑1)) + (600 * udl + enn) * 1 - Eng fun x => ↑√(Nm φ)⁻¹ * φ (x ∘ ⇑1)) ≤ (200 * 0 + 184 * (eeps / 2)) * ∑ i, ∫ (x : Cf 24), ki (fun x => ↑√(Nm φ)⁻¹ * φ (x ∘ ⇑1)) i x
      rw [← le_inv_mul_iff₀' p, ← a]; unfold En at d ⊢; linarith only [c, d]
    --> this : (Q - enn - 600 * udl - 1.3 * (↑u - ↑24 / 2)) * Nm (comp 24 Ψ (s0 24 u)) ≤ En (1 + 92 * eeps) UU vU (comp 24 Ψ (s0 24 u))
    obtain ⟨a, b⟩ := En_cov ((π.sign : ℤ) : ℂ)⁻¹ π (comp 24 Ψ (s ∘ π)) (1 + 92 * eeps) UU vU
    --> a : (En (1 + 92 * eeps) UU vU fun x => (↑↑(Equiv.Perm.sign π))⁻¹ * comp 24 Ψ (s ∘ ⇑π) (x ∘ ⇑π)) = ‖(↑↑(Equiv.Perm.sign π))⁻¹‖ ^ 2 * En (1 + 92 * eeps) UU vU (comp 24 Ψ (s ∘ ⇑π))
    --> b : (Nm fun x => (↑↑(Equiv.Perm.sign π))⁻¹ * comp 24 Ψ (s ∘ ⇑π) (x ∘ ⇑π)) = ‖(↑↑(Equiv.Perm.sign π))⁻¹‖ ^ 2 * Nm (comp 24 Ψ (s ∘ ⇑π))
    simp only [pm, inv_mul_cancel_left₀ (Int.cast_ne_zero.2 (Units.ne_zero _) : ((π.sign : ℤ) : ℂ) ≠ 0)] at a b
    --> a : (En (1 + 92 * eeps) UU vU fun x => comp 24 Ψ s x) = …
    --> b : (Nm fun x => comp 24 Ψ s x) = ‖(↑↑(Equiv.Perm.sign π))⁻¹‖ ^ 2 * Nm (comp 24 Ψ (s ∘ ⇑π))
    rw [zee_sum hu e, a, b, e]; /-> ⊢ ‖(↑↑(Equiv.Perm.sign π))⁻¹‖ ^ 2 * Nm (comp 24 Ψ (s0 24 u)) * (Q - enn - 600 * udl) ≤ ‖(↑↑(Equiv.Perm.sign π))⁻¹‖ ^ 2 * En (1 + 92 * eeps) UU vU (comp 24 Ψ (s0 24 u)) + 1.3 * (↑u - ↑24 / 2) * (‖(↑↑(Equiv.Perm.sign π))⁻¹‖ ^ 2 * Nm (comp 24 Ψ (s0 24 u))) -/ linarith only [mul_le_mul_of_nonneg_left this (sq_nonneg ‖((π.sign : ℤ) : ℂ)⁻¹‖)]
  have := (sum_le_sum fun s _ => B s).trans_eq E
  --> this : ∑ i, Nm (comp 24 Ψ i) * (Q - enn - 600 * udl) ≤ ↑(22 + 2).factorial * (OneE (22 + 1) (1 + 92 * eeps) UU Ψ + Two vU Ψ)
  rw [← sum_mul, Nm_comp L, N, mul_one] at this
  --> this : ↑(Nat.factorial 24) * (Q - enn - 600 * udl) ≤ …
  have : Q - enn - 600 * udl ≤ OneE 23 (1 + 92 * eeps) UU Ψ + Two vU Ψ := le_of_mul_le_mul_left this (by positivity)
  linarith only [this, V]
theorem bounds (H : Facts) (n : lower ≤ -20) : lower ≤ quantity ∧ quantity ≤ upper := by
  have e (u) : energyInField 1.3 24 u nuclei = sInf {E | ∃ ψ, Test ψ ∧ Nm ψ = 1 ∧ Pau u ψ ∧ E = Eng ψ} + 1.3 * ((u : ℝ) - (24 : ℕ) / 2) := by
    refine congrArg (sInf · + _) (Set.ext fun E => exists_congr fun ψ => ⟨?_, ?_⟩)
    --> E : ℝ;  ψ : (Fin 24 → Space) → ℂ  ⊢ (long)
    · exact fun ⟨a, b, c, d, e, f⟩ => ⟨⟨a, b⟩, e, fun i j p q x => Complex.ext (c i j p q x) (d i j p q x), f⟩
    --> E : ℝ;  ψ : (Fin 24 → Space) → ℂ  ⊢ (long)
    · exact fun ⟨a, b, c, d⟩ => ⟨a.1, a.2, fun i j p q x => congrArg Complex.re (c i j p q x), fun i j p q x => congrArg Complex.im (c i j p q x), b, d⟩
  constructor
  --> ⊢ lower ≤ quantity
  · refine le_ciInf fun u => ?_
    --> u : Fin 25  ⊢ lower ≤ energyInField 1.3 24 (↑u) nuclei
    rw [e, ← sub_le_iff_le_add]; refine Real.le_sInf ?_ (by push_cast; /-> ⊢ lower - 1.3 * (↑↑u - 24 / 2) ≤ 0 -/ linarith [u.1.cast_nonneg (α := ℝ)])
    --> ⊢ ∀ x ∈ {E | ∃ ψ, Test ψ ∧ Nm ψ = 1 ∧ Pau (↑u) ψ ∧ E = Eng ψ}, lower - 1.3 * (↑↑u - ↑24 / 2) ≤ x
    rintro _ ⟨ψ, a, b, c, rfl⟩; /-> ψ : Cf 24 → ℂ;  a : Test ψ;  b : Nm ψ = 1;  c : Pau (↑u) ψ  ⊢ lower - 1.3 * (↑↑u - ↑24 / 2) ≤ Eng ψ -/ exact sub_le_iff_le_add.2 (lower_le H u.is_le a b c)
  --> ⊢ quantity ≤ upper
  · refine le_upper H fun u h ψ a b c => (ciInf_le (Finite.bddBelow_range _) (⟨u, by omega⟩ : Fin 25)).trans ?_
    --> u : ℕ;  h : u ≤ 24;  ψ : Cf 24 → ℂ;  a : Test ψ;  b : Nm ψ = 1;  c : Pau u ψ
    --> ⊢ energyInField 1.3 24 (↑⟨u, ⋯⟩) nuclei ≤ Eng ψ + 1.3 * (↑u - ↑24 / 2)
    rw [e, add_le_add_iff_right]; refine csInf_le ⟨lower - 1.3 * ((u : ℝ) - (24 : ℕ) / 2), ?_⟩ ⟨ψ, a, b, c, rfl⟩
    --> ⊢ lower - 1.3 * (↑u - ↑24 / 2) ∈ lowerBounds {E | ∃ ψ, Test ψ ∧ Nm ψ = 1 ∧ Pau (↑⟨u, ⋯⟩) ψ ∧ E = Eng ψ}
    rintro _ ⟨ψ, a, b, c, rfl⟩; /-> a✝ : Test ψ✝;  b✝ : Nm ψ✝ = 1;  c✝ : Pau u ψ✝;  c : Pau (↑⟨u, ⋯⟩) ψ  ⊢ lower - 1.3 * (↑u - ↑24 / 2) ≤ Eng ψ -/ exact sub_le_iff_le_add.2 (lower_le H h a b c)
end

end PartMain

theorem main : Facts → Claim (-445.9875) ∧ ¬Claim (-440.300998) :=
  fun H => by
    --> ⊢ Claim (-445.9875) ∧ ¬Claim (-440.300998)
    have a := H.lower; have b := H.upper
    --> a : -445.9875 ≤ Numerics.lower;  b : Numerics.upper < -440.300998
    have c := bounds H (by have := H.small; /-> this : Numerics.lower ≤ -20  ⊢ Numerics.lower ≤ -20 -/ linarith)
    --> c : Numerics.lower ≤ quantity ∧ quantity ≤ Numerics.upper
    exact ⟨by unfold Claim; linarith [c.1], by unfold Claim; /-> ⊢ ¬-440.300998 ≤ quantity -/ linarith [c.2]⟩
```
